# Unrestricted Hartree-Fock energy of LiMgHF: bounds proved in Lean

## Problem

I want rigorous lower and upper bounds on the unrestricted Hartree-Fock energy of a model transition state for passing a hydrogen atom from HF to LiMg, in hartree. I mean the global infimum over 13 spin-up and 12 spin-down real orbitals, orthonormal within each spin, with no spatial symmetry imposed. The model is nonrelativistic, with no basis set. The nuclei are fixed points, and the energy includes their repulsion. The Lean file below gives their positions in bohr.

## Result

The exact value is between -310.61 and -307.045. The bounds differ by 1.1% of the size of the lower one.

## The claim in Lean 4

```lean
import Mathlib

open MeasureTheory

abbrev Space := EuclideanSpace ℝ (Fin 3)

/-- `N` quantum particles: their masses, their potential energy, and a condition on their wave function. -/
structure Particles (N : ℕ) where
  mass : Fin N → ℝ
  potential : (Fin N → Space) → ℝ
  Allowed : ((Fin N → Space) → ℝ) → Prop

def Particles.IsState {N : ℕ} (S : Particles N) (ψ : (Fin N → Space) → ℝ) : Prop :=
  ContDiff ℝ (⊤ : ℕ∞) ψ ∧ HasCompactSupport ψ ∧ S.Allowed ψ ∧ ∫ x, ψ x ^ 2 = 1

noncomputable def kinetic {N : ℕ} (mass : Fin N → ℝ) (ψ : (Fin N → Space) → ℝ)
    (x : Fin N → Space) : ℝ :=
  ∑ i, ∑ k, fderiv ℝ ψ x (Pi.single i (EuclideanSpace.single k 1)) ^ 2 / (2 * mass i)

noncomputable def Particles.energy {N : ℕ} (S : Particles N) (ψ : (Fin N → Space) → ℝ) : ℝ :=
  ∫ x, (kinetic S.mass ψ x + S.potential x * ψ x ^ 2)

noncomputable def Particles.groundEnergy {N : ℕ} (S : Particles N) : ℝ :=
  sInf (S.energy '' {ψ | S.IsState ψ})

/-- The Pauli principle for electrons, of which the first `up` have spin up and the rest spin down. -/
def Pauli {N : ℕ} (up : ℕ) (ψ : (Fin N → Space) → ℝ) : Prop :=
  ∀ i j : Fin N, i ≠ j → (i.val < up ↔ j.val < up) → ∀ x, ψ (x ∘ Equiv.swap i j) = -ψ x

/-- The Coulomb energy of electrons at `x`, among nuclei given as (charge, position). -/
noncomputable def coulomb {N : ℕ} (nuclei : List (ℝ × Space)) (x : Fin N → Space) : ℝ :=
  ∑ i, ((∑ j ∈ Finset.Iio i, 1 / ‖x i - x j‖) - (nuclei.map fun n => n.1 / ‖x i - n.2‖).sum)

/-- The Coulomb repulsion of the nuclei, with each pair counted once. -/
noncomputable def nuclearRepulsion : List (ℝ × Space) → ℝ
  | [] => 0
  | n :: rest => (rest.map fun m => n.1 * m.1 / ‖n.2 - m.2‖).sum + nuclearRepulsion rest

/-- `N` electrons, `up` of them with spin up, among fixed nuclei. -/
noncomputable def molecule (N up : ℕ) (nuclei : List (ℝ × Space)) : Particles N where
  mass _ := 1
  potential x := coulomb nuclei x + nuclearRepulsion nuclei
  Allowed := Pauli up

/-- The same particles, with a further condition on their wave function. -/
def Particles.restrict {N : ℕ} (S : Particles N) (P : ((Fin N → Space) → ℝ) → Prop) : Particles N :=
  { S with Allowed := fun ψ => S.Allowed ψ ∧ P ψ }

/-- The same particles, with `V` added to their potential energy. -/
def Particles.perturb {N : ℕ} (S : Particles N) (V : (Fin N → Space) → ℝ) : Particles N :=
  { S with potential := fun x => S.potential x + V x }

/-- The energy levels, by the min-max principle. They are counted from 0, with multiplicity. -/
noncomputable def Particles.level {N : ℕ} (S : Particles N) (k : ℕ) : ℝ :=
  sInf {E | ∃ ψ : Fin (k + 1) → (Fin N → Space) → ℝ, ∀ c : Fin (k + 1) → ℝ, ∑ a, c a ^ 2 = 1 →
    S.IsState (∑ a, c a • ψ a) ∧ S.energy (∑ a, c a • ψ a) ≤ E}

noncomputable def mean {N : ℕ} (f ψ : (Fin N → Space) → ℝ) : ℝ :=
  ∫ x, f x * ψ x ^ 2

/-- The value of `A` in the ground state, or its least value if there are several: the lower limit of
`A ψ` as the energy of `ψ` tends to the lowest. -/
noncomputable def Particles.groundValue {N : ℕ} (S : Particles N) (A : ((Fin N → Space) → ℝ) → ℝ) : ℝ :=
  sSup {a | ∃ ε > 0, ∀ ψ, S.IsState ψ → S.energy ψ ≤ S.groundEnergy + ε → a ≤ A ψ}

noncomputable def gradientEnergy (φ : Space → ℝ) : ℝ :=
  ∫ r, ∑ k, fderiv ℝ φ r (EuclideanSpace.single k 1) ^ 2 / 2

noncomputable def selfRepulsion (ρ : Space → ℝ) : ℝ :=
  (∫ r, ∫ r', ρ r * ρ r' / ‖r - r'‖) / 2

/-- The classical Coulomb energy of the nuclei and of electrons with the density `ρ`. -/
noncomputable def electrostatic (nuclei : List (ℝ × Space)) (ρ : Space → ℝ) : ℝ :=
  nuclearRepulsion nuclei + selfRepulsion ρ - ∫ r, (nuclei.map fun n => n.1 / ‖r - n.2‖).sum * ρ r

def AreOrbitals {n : ℕ} (φ : Fin n → Space → ℝ) : Prop :=
  (∀ i, ContDiff ℝ (⊤ : ℕ∞) (φ i) ∧ HasCompactSupport (φ i)) ∧
    ∀ i j, ∫ r, φ i r * φ j r = if i = j then 1 else 0

/-- The kinetic and exchange energy of the electrons of one spin. -/
noncomputable def oneSpin {n : ℕ} (φ : Fin n → Space → ℝ) : ℝ :=
  (∑ i, gradientEnergy (φ i)) - ∑ i, ∑ j, selfRepulsion (φ i * φ j)

/-- The energy of the Slater determinant with the spin-up orbitals `α` and the spin-down orbitals `β`. -/
noncomputable def hartreeFock {n m : ℕ} (nuclei : List (ℝ × Space)) (α : Fin n → Space → ℝ)
    (β : Fin m → Space → ℝ) : ℝ :=
  oneSpin α + oneSpin β + electrostatic nuclei fun r => (∑ i, α i r ^ 2) + ∑ i, β i r ^ 2

noncomputable def nuclei : List (ℝ × Space) :=
  [(9, !₂[0, 0, -4.49]), (1, !₂[0, 0, -2.31]), (3, !₂[0, 0, 7.03]),
   (12, !₂[0, 0, 1.802])]

noncomputable def quantity : ℝ :=
  sInf {E | ∃ (α : Fin 13 → Space → ℝ) (β : Fin 12 → Space → ℝ),
    AreOrbitals α ∧ AreOrbitals β ∧ E = hartreeFock nuclei α β}

def Claim (bound : ℝ) : Prop :=
  bound ≤ quantity
```

## Numerical facts

These assertions were checked in ball arithmetic. The proof assumes them, as the proposition `Facts` about exact real numbers, with their definitions in the namespace `Numerics`. A body of `...` stands for an array in the certificate.

```python
def dN() -> Nat: ...
def dNT() -> Nat: ...
def dNN() -> Nat: ...
def dBox() -> Nat: ...
def dRoot() -> Nat: ...
def dKa(i: Nat) -> Nat: ...
def dKb(i: Nat) -> Nat: ...
def dTop(i: Nat) -> Nat: ...
def dS0(i: Nat) -> Real: ...
def dS1(i: Nat) -> Real: ...
def dZ0(i: Nat) -> Real: ...
def dZ1(i: Nat) -> Real: ...
def dEta() -> Real: ...
@table(dNT())
def nSm(c: Nat) -> Real:
    return (dS0(c)+dS1(c))/2
@table(dNT())
def nZm(c: Nat) -> Real:
    return (dZ0(c)+dZ1(c))/2
@table(dNT())
def nDs(c: Nat) -> Real:
    return (dS1(c)-dS0(c))/2
@table(dNT())
def nDz(c: Nat) -> Real:
    return (dZ1(c)-dZ0(c))/2
@table(dNT())
def nVol(c: Nat) -> Real:
    return pi*(dS1(c)-dS0(c))*(dZ1(c)-dZ0(c))
@table(dNT())
def nSv(c: Nat) -> Real:
    return sqrt(nVol(c))
@table(dNT())
def nR0(c: Nat) -> Real:
    return sqrt(dS0(c))
@table(dNT())
def nR1(c: Nat) -> Real:
    return sqrt(dS1(c))
assert all(0<=dS0(c) and dS0(c)<dS1(c) and dZ0(c)<dZ1(c) for c in range(dNT()))
assert all(c==d or dS1(c)<=dS0(d) or dS1(d)<=dS0(c) or dZ1(c)<=dZ0(d) or dZ1(d)<=dZ0(c) for c in range(dNT()) for d in range(dNT()))
assert all(i<dTop(i) or (dKa(i)<i and dKb(i)<i and dTop(dKa(i))<=dTop(i) and dTop(dKb(i))<=dTop(i) and dS0(dKa(i))<=dS0(i) and dZ0(dKa(i))<=dZ0(i) and dS1(i)<=dS1(dKb(i)) and dZ1(i)<=dZ1(dKb(i)) and ((dS0(dKb(i))<=dS1(dKa(i)) and dZ1(i)<=dZ1(dKa(i)) and dZ0(dKb(i))<=dZ0(i)) or (dZ0(dKb(i))<=dZ1(dKa(i)) and dS1(i)<=dS1(dKa(i)) and dS0(dKb(i))<=dS0(i)))) for i in range(dNN()))
assert dN()<=dNT() and 0<dEta() and dEta()<1 and (dBox()<dNN() and dTop(dBox())<=dN() and dS0(dBox())<=0) and (dRoot()<dNN() and dTop(dRoot())<=dNT() and dS0(dRoot())<=0)
@table(dNT(),54)
def nM0(c: Nat, a: Nat) -> Real:
    return (nDz(c)**a/(real(a)+1) if a%2==0 else 0)
@table(dNT(),41)
def nPs(c: Nat, a: Nat) -> Real:
    return nDs(c)**a
@table(dNT(),41)
def nPz(c: Nat, a: Nat) -> Real:
    return nDz(c)**a
@table(dNT(),5,54)
def nMS(c: Nat, e: Nat, a: Nat) -> Real:
    return sum((nDs(c)**(x0+a)/(real((x0+a))+1) if (x0+a)%2==0 else 0)*nSm(c)**(e//2-x0)*choose(e//2,x0) for x0 in range(e//2+1)) if e%2==0 else sum((nR1(c)**(2*x1+e+2)-nR0(c)**(2*x1+e+2))/(nDs(c)*(2*x1+e+2))*(-nSm(c))**(a-x1)*choose(a,x1) for x1 in range(a+1))
def dNB() -> Nat: ...
def dNP() -> Nat: ...
def dNC() -> Nat: ...
def dML() -> Nat: ...
def dGr(i: Nat, j: Nat) -> Nat: ...
def dJj(i: Nat, j: Nat) -> Nat: ...
def dSz(i: Nat, j: Nat) -> Nat: ...
def dAct(i: Nat, j: Nat) -> Nat: ...
def dLen(i: Nat) -> Nat: ...
def dLo(i: Nat, j: Nat) -> Real: ...
def dHi(i: Nat, j: Nat) -> Real: ...
def dWw(i: Nat, j: Nat, k: Nat) -> Real: ...
def dCA(i: Nat, j: Nat, k: Nat, l: Nat) -> Real: ...
def dCB(i: Nat, j: Nat, k: Nat, l: Nat) -> Real: ...
def nLo(b: Nat, d: Nat, k: Nat) -> Real:
    return dLo(dGr(b,d),k)
def nHi(b: Nat, d: Nat, k: Nat) -> Real:
    return dHi(dGr(b,d),k)
def nJj(b: Nat, d: Nat, k: Nat) -> Nat:
    return dJj(dGr(b,d),k)
def nWw(b: Nat, d: Nat, i: Nat, k: Nat) -> Real:
    return dWw(dGr(b,d),i,k)
assert all(nJj(b,d,k)<4 and nLo(b,d,0)<=nLo(b,d,k) and nLo(b,d,k)<=nHi(b,d,k) and nHi(b,d,k)<=nHi(b,d,0) for b in range(dNB()) for d in range(2) for k in range(6))
assert all(dAct(c,i)<dNB() and all(((nLo(dAct(c,i),0,k)<=dS0(c) and dS1(c)<=nHi(dAct(c,i),0,k)) or dS1(c)<=nLo(dAct(c,i),0,k) or nHi(dAct(c,i),0,k)<=dS0(c)) and ((nLo(dAct(c,i),1,k)<=dZ0(c) and dZ1(c)<=nHi(dAct(c,i),1,k)) or dZ1(c)<=nLo(dAct(c,i),1,k) or nHi(dAct(c,i),1,k)<=dZ0(c)) for k in range(6)) for c in range(dNT()) for i in range(dLen(c)))
assert all((dS1(c)<=nLo(b,0,0) or nHi(b,0,0)<=dS0(c) or dZ1(c)<=nLo(b,1,0) or nHi(b,1,0)<=dZ0(c)) or sum(1 if dAct(c,k)==b else 0 for k in range(dLen(c)))==1 for c in range(dNT()) for b in range(dNB()))
assert all(nHi(b,0,0)<=dS1(dRoot()) and dZ0(dRoot())<=nLo(b,1,0) and nHi(b,1,0)<=dZ1(dRoot()) for b in range(dNB()))
@table(8,8)
def nCh(n: Nat, e: Nat) -> Real:
    return choose(n,e)
def nBin(n: Nat, e: Nat, d: Real) -> Real:
    return 0 if n<e else nCh(n,e)*d**(n-e)
def nBloc(b: Nat, d: Nat, i: Nat, u: Real, v: Real, e: Nat) -> Real:
    return sum(nWw(b,d,i,k)*((nHi(b,d,k)-nLo(b,d,k))**2*nBin(nJj(b,d,k)+2,e,(u+v)/2-nLo(b,d,k))-2*(nHi(b,d,k)-nLo(b,d,k))*nBin(nJj(b,d,k)+3,e,(u+v)/2-nLo(b,d,k))+nBin(nJj(b,d,k)+4,e,(u+v)/2-nLo(b,d,k))) if nLo(b,d,k)<=u and v<=nHi(b,d,k) else 0 for k in range(6))
@table(dNT(),8,dML(),4)
def nBs(c: Nat, a: Nat, k: Nat, i: Nat) -> Real:
    return nBloc(dAct(c,k),0,i,dS0(c),dS1(c),a)
@table(dNT(),8,dML(),4)
def nBz(c: Nat, a: Nat, k: Nat, i: Nat) -> Real:
    return nBloc(dAct(c,k),1,i,dZ0(c),dZ1(c),a)
def nCo(p: Nat, b: Nat, i: Nat, l: Nat) -> Real:
    return dCA(p,b,i,l) if p<dNC() else dCB(p-dNC(),b,i,l)
@table(dNP(),dNB(),4)
def nNz(p: Nat, b: Nat, i: Nat) -> Nat:
    return 4 if nCo(p,b,i,3)!=0 else 3 if nCo(p,b,i,2)!=0 else 2 if nCo(p,b,i,1)!=0 else 1 if nCo(p,b,i,0)!=0 else 0
@table(dNP(),dNB())
def nNi(p: Nat, b: Nat) -> Nat:
    return 4 if nNz(p,b,3)!=0 else 3 if nNz(p,b,2)!=0 else 2 if nNz(p,b,1)!=0 else 1 if nNz(p,b,0)!=0 else 0
@table(dNP(),dNB())
def nNl(p: Nat, b: Nat) -> Nat:
    return max(max(nNz(p,b,0),nNz(p,b,1)),max(nNz(p,b,2),nNz(p,b,3)))
@table(dNP(),dNT(),8,8)
def nP(p: Nat, c: Nat, a: Nat, b: Nat) -> Real:
    return sum(nBs(c,a,k,i)*sum(dCA(p,dAct(c,k),i,l)*nBz(c,b,k,l) for l in range(nNl(p,dAct(c,k)))) for k in range(dLen(c)) for i in range(nNi(p,dAct(c,k)))) if p<dNC() else sum(nBs(c,a,k,i)*sum(dCB(p-dNC(),dAct(c,k),i,l)*nBz(c,b,k,l) for l in range(nNl(p,dAct(c,k)))) for k in range(dLen(c)) for i in range(nNi(p,dAct(c,k))))
def nGrad(p: Nat) -> Real:
    return sum(nVol(c)*sum(sum((4*(real(x2)+(0+0)+1)*((real(x2)+1)*(nP(p,c,(x2+1),x3) if (x2+1)<8 and x3<8 else 0))+4*nSm(c)*((real(x2)+1)*(((real((x2+1))+1)*(nP(p,c,((x2+1)+1),x3) if ((x2+1)+1)<8 and x3<8 else 0)) if (x2+1)<8 and x3<8 else 0))+((real(x3)+1)*(((real((x3+1))+1)*(nP(p,c,x2,((x3+1)+1)) if x2<8 and ((x3+1)+1)<8 else 0)) if x2<8 and (x3+1)<8 else 0)))*sum(sum(nP(p,c,x4,x5)*nM0(c,x5+x3) for x5 in range(8))*nMS(c,0,x4+x2) for x4 in range(8)) for x3 in range(8)) for x2 in range(8)) for c in range(dNT()))

def dDeg(i: Nat, j: Nat) -> Nat: ...
def dTouch(i: Nat, j: Nat) -> Nat: ...
def dPhi() -> Nat: ...
def dNear(i: Nat) -> Nat: ...
def dLN(i: Nat) -> Real: ...
def dEb(i: Nat) -> Real: ...
def dAn(i: Nat) -> Real: ...
def dVb(i: Nat) -> Real: ...
def dWout() -> Real: ...
def nZ(n: Nat) -> Real:
    return real(9) if n==0 else real(1) if n==1 else real(12) if n==2 else real(3)
def nPos(n: Nat) -> Real:
    return -4.49 if n==0 else -2.31 if n==1 else 1.802 if n==2 else 7.03
@table(4,dNT())
def nOm(n: Nat, c: Nat) -> Real:
    return dS1(c)+max((dZ0(c)-nPos(n))**2,(dZ1(c)-nPos(n))**2)
@table(4,dNT())
def nRmin(n: Nat, c: Nat) -> Real:
    return sqrt(dS0(c)+max(0,max(dZ0(c)-nPos(n),nPos(n)-dZ1(c)))**2)
@table(4,dNT(),3,3)
def nQ(n: Nat, c: Nat, a: Nat, b: Nat) -> Real:
    return (nSm(c)+(nZm(c)-nPos(n))**2 if b==0 else 2*(nZm(c)-nPos(n)) if b==1 else 1) if a==0 else real(1) if a==1 and b==0 else 0
@table(20,20,10)
def nTc(a: Nat, b: Nat, j: Nat) -> Real:
    return (-1/4)**(a+b-j)*choose(2*(a+b-j),a+b-j)*factorial(a+b-j)/factorial(a)/factorial(b-2*j)/factorial(j)
def nDeg(n: Nat, c: Nat) -> Nat:
    return min(dDeg(n,c),20)
@table(4,dNT(),20,20)
def nG(n: Nat, c: Nat, a: Nat, b: Nat) -> Real:
    return sum(nTc(a,b,j)*nQ(n,c,0,1)**(b-2*j)/nQ(n,c,0,0)**(a+b-j) for j in range(b//2+1))/sqrt(nQ(n,c,0,0)) if a<nDeg(n,c) and b<nDeg(n,c) else 0
@table(4,dNT())
def nGe(n: Nat, c: Nat) -> Real:
    deg=nDeg(n,c)
    @table(39,39)
    def gg(a: Nat, b: Nat) -> Real:
        return sum(sum(nG(n,c,(a+1-deg+x10),(b+1-deg+x11))*nG(n,c,(a-(a+1-deg+x10)),(b-(b+1-deg+x11))) for x11 in range(min(b+1,deg)-(b+1-deg))) for x10 in range(min(a+1,deg)-(a+1-deg)))
    return sum(sum(abs(sum(sum(nQ(n,c,(x6+1-39+x8),(x7+1-39+x9))*gg((x6-(x6+1-39+x8)),(x7-(x7+1-39+x9))) for x9 in range(min(x7+1,3)-(x7+1-39))) for x8 in range(min(x6+1,3)-(x6+1-39)))-(real(1) if x6<1 and x7<1 else 0))*(nPs(c,x6)*nPz(c,x7)) for x7 in range(41)) for x6 in range(41))
assert all((dTouch(n,c)==0 and 0<nRmin(n,c) and nGe(n,c)<=0.1 and 0<=(nG(n,c,0,0)+abs(nG(n,c,0,0))-sum(sum(abs(nG(n,c,x12,x13))*(nPs(c,x12)*nPz(c,x13)) for x13 in range(20)) for x12 in range(20)))+0.9/sqrt(nOm(n,c))) or (dTouch(n,c)!=0 and 4*nOm(n,c)<=dLN(n)**2) for c in range(dNT()) for n in range(4))
@table(dNT(),20,20)
def nW(c: Nat, a: Nat, b: Nat) -> Real:
    return (nP(dPhi(),c,a,b) if a<8 and b<8 else 0)-sum(nZ(n)*(nG(n,c,a,b) if dTouch(n,c)==0 else 0) for n in range(4))
assert all(sum(nZ(n)*(nGe(n,c)/nRmin(n,c) if dTouch(n,c)==0 else 0) for n in range(4))<=dEb(min(c,dN())) for c in range(dNT()))
assert all(2*dEb(min(c,dN()))+sum((3.2*nZ(n)/(1+(nRmin(n,c)/dLN(n))**2))**2/(4*dAn(min(c,dN()))) for n in range(4))<=dVb(min(c,dN())) for c in range(dNT()))
assert 2*dEb(dN())+sum((3.2*nZ(n)/(1+(1000000/dLN(n))**2))**2/(4*dAn(dN())) for n in range(4))<=dVb(dN()) and 0.000025<=dEb(dN()) and 1000000000000<=dS1(dRoot()) and dZ0(dRoot())<=-2000000 and 2000000<=dZ1(dRoot()) and dWout()<=0
assert all(0<dAn(c) for c in range(dN()+1))
assert all(0<dLN(n) for n in range(4))
assert all(c<dN() or dWout()<=(nW(c,0,0)+abs(nW(c,0,0))-sum(sum(abs(nW(c,x14,x15))*(nPs(c,x14)*nPz(c,x15)) for x15 in range(20)) for x14 in range(20))) for c in range(dNT()))
assert all(dNear(c)<4 and 0<nOm(dNear(c),c) for c in range(dNT()))
@table(dN())
def nWl(c: Nat) -> Real:
    return (nW(c,0,0)+abs(nW(c,0,0))-sum(sum(abs(nW(c,x16,x17))*(nPs(c,x16)*nPz(c,x17)) for x17 in range(20)) for x16 in range(20)))
@table(dN())
def nWm(c: Nat) -> Real:
    return sum(sum(nW(c,x18,x19)*nM0(c,x19+0) for x19 in range(20))*nMS(c,0,x18+0) for x18 in range(20))
@table(dN())
def nW2(c: Nat) -> Real:
    @table(20,20)
    def pp(a: Nat, b: Nat) -> Real:
        return nW(c,a,b)
    @table(20,20)
    def hh(a: Nat, b: Nat) -> Real:
        return sum(pp(a,x23)*nM0(c,x23+b) for x23 in range(20))
    return sum(sum(pp(x20,x21)*sum(hh(x22,x21)*nMS(c,0,x22+x20) for x22 in range(20)) for x21 in range(20)) for x20 in range(20))

def dOid(i: Nat, j: Nat, k: Nat) -> Nat: ...
def dNQ() -> Nat: ...
def dPid(i: Nat, j: Nat, k: Nat, l: Nat) -> Nat: ...
def dPf(i: Nat, j: Nat) -> Nat: ...
def dPi(i: Nat, j: Nat) -> Nat: ...
def dPa(i: Nat, j: Nat) -> Nat: ...
def dPl(i: Nat, j: Nat) -> Nat: ...
def dJ() -> Nat: ...
def dEc(i: Nat, j: Nat, k: Nat) -> Real: ...
def nMm(r: Nat) -> Nat:
    return 1 if r<2 else 0
def nRa(i: Nat) -> Nat:
    return i if i<2 else i-2
def nCnt(s: Nat, m: Nat) -> Nat:
    return 9-s if m==0 else 2 if m==1 else 0
def nOff(m: Nat) -> Nat:
    return 2 if m==0 else 0
@table(2,2,9,9)
def nS(s: Nat, m: Nat, i: Nat, j: Nat) -> Real:
    @table(dNT() if i<nCnt(s,m) and j<nCnt(s,m) else 0,8,8)
    def hh(c: Nat, a: Nat, b: Nat) -> Real:
        return sum(nP(dOid(s,m,i),c,a,x27)*nM0(c,x27+b) for x27 in range(8))
    return sum(nVol(c)*sum(sum(nP(dOid(s,m,j),c,x24,x25)*sum(hh(c,x26,x25)*nMS(c,2*m,x26+x24) for x26 in range(8)) for x25 in range(8)) for x24 in range(8)) for c in range(dNT())) if i<nCnt(s,m) and j<nCnt(s,m) else 0
@table(2,2,9,9)
def nT(s: Nat, m: Nat, a: Nat, j: Nat) -> Real:
    return ((real(1) if a==j else 0)-sum(sum(nS(s,m,a,x29)*nT(s,m,x28,x29) for x29 in range(nCnt(s,m)))*nT(s,m,x28,j) for x28 in range(a)))/sqrt(nS(s,m,a,a)-sum(sum(nS(s,m,a,x31)*nT(s,m,x30,x31) for x31 in range(nCnt(s,m)))**2 for x30 in range(a)))
assert all(0<nS(s,m,a,a)-sum(sum(nS(s,m,a,x33)*nT(s,m,x32,x33) for x33 in range(nCnt(s,m)))**2 for x32 in range(a)) for s in range(2) for m in range(2) for a in range(nCnt(s,m)))
@table(2,11,dNT(),8,8)
def nU(s: Nat, r: Nat, c: Nat, a: Nat, b: Nat) -> Real:
    return sum(nT(s,nMm(r),r-nOff(nMm(r)),j)*nP(dOid(s,nMm(r),j),c,a,b) for j in range(nCnt(s,nMm(r))))
assert all(c<dN() or all(nU(s,r,c,a,b)==0 for a in range(8) for b in range(8)) for s in range(2) for r in range(2+(9-s)) for c in range(dNT()))
def nCg(x: Nat, y: Nat, k: Nat) -> Real:
    return (real(1) if k==(y+1)%3 else 0) if x==2 else (real(1) if k==x+1 else 0) if y==2 else (1/2 if 2<k else 0) if x!=y else real(1) if k==0 else 1/2 if k==3+x else -1/2 if k==4-x else 0
def nC(i: Nat, a: Nat, k: Nat) -> Real:
    return nCg(min(i//2,2),min(a//2,2),k)
def nPid(s: Nat, i: Nat, a: Nat, k: Nat) -> Nat:
    return dPid(s,nRa(i),nRa(a),(k+1)//2)
assert all(nC(i,a,k)==0 or (dPl(s,nPid(s,i,a,k))==(k+1)//2 and ((dPi(s,nPid(s,i,a,k))==nRa(i) and dPa(s,nPid(s,i,a,k))==nRa(a)) or (dPi(s,nPid(s,i,a,k))==nRa(a) and dPa(s,nPid(s,i,a,k))==nRa(i)))) for s in range(2) for i in range(4+(9-s)) for a in range(4+(9-s)) for k in range(5))
@table(2)
def nEM(s: Nat) -> Real:
    @table(dNQ(),dNT(),16,16)
    def rr(p: Nat, c: Nat, a: Nat, b: Nat) -> Real:
        return ((sum(sum(nU(s,dPi(s,p),c,(a+1-8+x34),(b+1-8+x35))*nU(s,dPa(s,p),c,(a-(a+1-8+x34)),(b-(b+1-8+x35))) for x35 in range(min(b+1,8)-(b+1-8))) for x34 in range(min(a+1,8)-(a+1-8))) if a<15 and b<15 else 0) if (nMm(dPi(s,p))+nMm(dPa(s,p))-dPl(s,p))==0 else (nSm(c)*(sum(sum(nU(s,dPi(s,p),c,(a+1-8+x36),(b+1-8+x37))*nU(s,dPa(s,p),c,(a-(a+1-8+x36)),(b-(b+1-8+x37))) for x37 in range(min(b+1,8)-(b+1-8))) for x36 in range(min(a+1,8)-(a+1-8))) if a<15 and b<15 else 0)+(0 if a==0 else (sum(sum(nU(s,dPi(s,p),c,((a-1)+1-8+x38),(b+1-8+x39))*nU(s,dPa(s,p),c,((a-1)-((a-1)+1-8+x38)),(b-(b+1-8+x39))) for x39 in range(min(b+1,8)-(b+1-8))) for x38 in range(min((a-1)+1,8)-((a-1)+1-8))) if (a-1)<15 and b<15 else 0))))+1/(4*pi)*((4*(real(a)+dPl(s,p)+1)*((real(a)+1)*(nP(dPf(s,p),c,(a+1),b) if (a+1)<8 and b<8 else 0))+4*nSm(c)*((real(a)+1)*(((real((a+1))+1)*(nP(dPf(s,p),c,((a+1)+1),b) if ((a+1)+1)<8 and b<8 else 0)) if (a+1)<8 and b<8 else 0))+((real(b)+1)*(((real((b+1))+1)*(nP(dPf(s,p),c,a,((b+1)+1)) if a<8 and ((b+1)+1)<8 else 0)) if a<8 and (b+1)<8 else 0))) if a<8 and b<8 else 0)
    @table(dNQ(),dNT(),16,16)
    def hh(p: Nat, c: Nat, a: Nat, b: Nat) -> Real:
        return sum(rr(p,c,a,x40)*nM0(c,x40+b) for x40 in range(16))
    @table(dNQ(),dNT(),8,8)
    def mm(p: Nat, c: Nat, a: Nat, b: Nat) -> Real:
        return sum(hh(p,c,x41,b)*nMS(c,2*dPl(s,p),x41+a) for x41 in range(16))
    @table(dNQ())
    def mq(p: Nat) -> Real:
        return sum(nOm(dNear(c),c)*(nVol(c)*sum(sum(rr(p,c,x42,x43)*sum(hh(p,c,x44,x43)*nMS(c,2*dPl(s,p),x44+x42) for x44 in range(16)) for x43 in range(16)) for x42 in range(16))) for c in range(dNT()))
    def ii(p: Nat, q: Nat) -> Real:
        return sum(nVol(c)*sum(sum(nP(dPf(s,q),c,x45,x46)*mm(p,c,x45,x46) for x46 in range(8)) for x45 in range(8)) for c in range(dNT()))
    return 3/2*show(sum(abs(sum(0 if nC(i,b,k)*nC(i,a,k)==0 else nC(i,b,k)*nC(i,a,k)*ii(nPid(s,i,b,k),nPid(s,i,a,k)) for k in range(5))) for i in range(4+(9-s)) for b in range(4+(9-s)) for a in range(4+(9-s))))+show(64*pi/dEta()*sum(nC(i,b,k)*nC(i,b,k)*mq(nPid(s,i,b,k)) for i in range(4+(9-s)) for b in range(4+(9-s)) for k in range(5)))
def nWt(x: Nat, y: Nat, l: Nat) -> Nat:
    return (2 if x==1 and y==0 else 1) if l==x+y or (l==0 and x==y) else 0
@table(2,11,dN(),16,16)
def nKP(s: Nat, r: Nat, c: Nat, a: Nat, b: Nat) -> Real:
    return sum(0 if nWt(nMm(i),nMm(r),l)==0 else nWt(nMm(i),nMm(r),l)*((sum(sum(nU(s,i,c,(a+1-8+x47),(b+1-8+x48))*nP(dPf(s,dPid(s,i,r,l)),c,(a-(a+1-8+x47)),(b-(b+1-8+x48))) for x48 in range(min(b+1,8)-(b+1-8))) for x47 in range(min(a+1,8)-(a+1-8))) if a<15 and b<15 else 0) if (nMm(i)+l-nMm(r))==0 else (nSm(c)*(sum(sum(nU(s,i,c,(a+1-8+x49),(b+1-8+x50))*nP(dPf(s,dPid(s,i,r,l)),c,(a-(a+1-8+x49)),(b-(b+1-8+x50))) for x50 in range(min(b+1,8)-(b+1-8))) for x49 in range(min(a+1,8)-(a+1-8))) if a<15 and b<15 else 0)+(0 if a==0 else (sum(sum(nU(s,i,c,((a-1)+1-8+x51),(b+1-8+x52))*nP(dPf(s,dPid(s,i,r,l)),c,((a-1)-((a-1)+1-8+x51)),(b-(b+1-8+x52))) for x52 in range(min(b+1,8)-(b+1-8))) for x51 in range(min((a-1)+1,8)-((a-1)+1-8))) if (a-1)<15 and b<15 else 0)))) for i in range(2+(9-s)) for l in range(3))
@table(2,11,dN(),27,27)
def nRP(s: Nat, r: Nat, c: Nat, a: Nat, b: Nat) -> Real:
    return -1/2*((4*(real(a)+nMm(r)+1)*((real(a)+1)*(nU(s,r,c,(a+1),b) if (a+1)<8 and b<8 else 0))+4*nSm(c)*((real(a)+1)*(((real((a+1))+1)*(nU(s,r,c,((a+1)+1),b) if ((a+1)+1)<8 and b<8 else 0)) if (a+1)<8 and b<8 else 0))+((real(b)+1)*(((real((b+1))+1)*(nU(s,r,c,a,((b+1)+1)) if a<8 and ((b+1)+1)<8 else 0)) if a<8 and (b+1)<8 else 0))) if a<8 and b<8 else 0)+sum(sum(nU(s,r,c,(a+1-20+x53),(b+1-20+x54))*nW(c,(a-(a+1-20+x53)),(b-(b+1-20+x54))) for x54 in range(min(b+1,8)-(b+1-20))) for x53 in range(min(a+1,8)-(a+1-20)))-(nKP(s,r,c,a,b) if a<16 and b<16 else 0)
@table(2,11,dN(),27,8)
def nRh(s: Nat, r: Nat, c: Nat, a: Nat, b: Nat) -> Real:
    return sum(nRP(s,r,c,a,x55)*nM0(c,x55+b) for x55 in range(27))
@table(2,11,dN(),8,8)
def nRo(s: Nat, r: Nat, c: Nat, a: Nat, b: Nat) -> Real:
    return sum(nRh(s,r,c,x56,b)*nMS(c,2*nMm(r),x56+a) for x56 in range(27))
@table(2,11,11)
def nE(s: Nat, r: Nat, q: Nat) -> Real:
    return sum(nVol(c)*sum(sum(nU(s,q,c,x57,x58)*nRo(s,r,c,x57,x58) for x58 in range(8)) for x57 in range(8)) for c in range(dN()))
@table(2,11)
def nKu(s: Nat, r: Nat) -> Real:
    @table(dN(),16,8)
    def hh(c: Nat, a: Nat, b: Nat) -> Real:
        return sum(nKP(s,r,c,a,x62)*nM0(c,x62+b) for x62 in range(16))
    return sum(nVol(c)*sum(sum(nU(s,r,c,x59,x60)*sum(hh(c,x61,x60)*nMS(c,2*nMm(r),x61+x59) for x61 in range(16)) for x60 in range(8)) for x59 in range(8)) for c in range(dN()))
@table(2,11,dN())
def nRm(s: Nat, r: Nat, c: Nat) -> Real:
    return sum(sum((nRP(s,r,c,x63,x64)-(sum(dEc(s,r,x65)*nU(s,nOff(nMm(r))+x65,c,x63,x64) for x65 in range(nCnt(s,nMm(r)))) if x63<8 and x64<8 else 0))*nM0(c,x64+0) for x64 in range(27))*nMS(c,nMm(r),x63+0) for x63 in range(27))
@table(2,11,dN())
def nR2(s: Nat, r: Nat, c: Nat) -> Real:
    @table(27,27)
    def pp(a: Nat, b: Nat) -> Real:
        return (nRP(s,r,c,a,b)-(sum(dEc(s,r,x69)*nU(s,nOff(nMm(r))+x69,c,a,b) for x69 in range(nCnt(s,nMm(r)))) if a<8 and b<8 else 0))
    @table(27,27)
    def hh(a: Nat, b: Nat) -> Real:
        return sum(pp(a,x70)*nM0(c,x70+b) for x70 in range(27))
    return sum(sum(pp(x66,x67)*sum(hh(x68,x67)*nMS(c,2*nMm(r),x68+x66) for x68 in range(27)) for x67 in range(27)) for x66 in range(27))
@table(2,11,dN())
def nUm(s: Nat, r: Nat, c: Nat) -> Real:
    return sum(sum(nU(s,r,c,x71,x72)*nM0(c,x72+0) for x72 in range(8))*nMS(c,nMm(r),x71+0) for x71 in range(8))
@table(2,11,dN())
def nUs(s: Nat, r: Nat, c: Nat) -> Real:
    return dS1(c)**nMm(r)*sum(sum(abs(nU(s,r,c,x73,x74))*(nPs(c,x73)*nPz(c,x74)) for x74 in range(8)) for x73 in range(8))**2
@table(2,11,dN(),8,8)
def nUo(s: Nat, r: Nat, c: Nat, a: Nat, b: Nat) -> Real:
    return sum(sum(nU(s,r,c,x75,x76)*nM0(c,x76+b) for x76 in range(8))*nMS(c,2*nMm(r),x75+a) for x75 in range(8))
@table(2,11,11,dN())
def nOv(s: Nat, r: Nat, q: Nat, c: Nat) -> Real:
    return sum(sum(nU(s,q,c,x77,x78)*nUo(s,r,c,x77,x78) for x78 in range(8)) for x77 in range(8))
def nUv(s: Nat, r: Nat, c: Nat) -> Real:
    return nOv(s,r,r,c)-nUm(s,r,c)**2
@table(2,11,dN(),9,9)
def nUr(s: Nat, r: Nat, c: Nat, a: Nat, b: Nat) -> Real:
    return (2*(((real(a)+1)*(nU(s,r,c,(a+1),b) if (a+1)<8 and b<8 else 0)) if a<8 and b<8 else 0) if nMm(r)==0 else (nU(s,r,c,a,b) if a<8 and b<8 else 0)+2*(nSm(c)*(((real(a)+1)*(nU(s,r,c,(a+1),b) if (a+1)<8 and b<8 else 0)) if a<8 and b<8 else 0)+(0 if a==0 else (((real((a-1))+1)*(nU(s,r,c,((a-1)+1),b) if ((a-1)+1)<8 and b<8 else 0)) if (a-1)<8 and b<8 else 0))))
@table(2,11,dN(),8,8)
def nUz(s: Nat, r: Nat, c: Nat, a: Nat, b: Nat) -> Real:
    return ((real(b)+1)*(nU(s,r,c,a,(b+1)) if a<8 and (b+1)<8 else 0))
@table(2,11,dN(),9,9)
def nUro(s: Nat, r: Nat, c: Nat, a: Nat, b: Nat) -> Real:
    return sum(sum(nUr(s,r,c,x79,x80)*nM0(c,x80+b) for x80 in range(9))*nMS(c,2-2*nMm(r),x79+a) for x79 in range(9))
@table(2,11,dN(),8,8)
def nUzo(s: Nat, r: Nat, c: Nat, a: Nat, b: Nat) -> Real:
    return sum(sum(nUz(s,r,c,x81,x82)*nM0(c,x82+b) for x82 in range(8))*nMS(c,2*nMm(r),x81+a) for x81 in range(8))
@table(2,11,11,dN())
def nGd(s: Nat, r: Nat, q: Nat, c: Nat) -> Real:
    return sum(sum(nUr(s,q,c,x83,x84)*nUro(s,r,c,x83,x84) for x84 in range(9)) for x83 in range(9))+sum(sum(nUz(s,q,c,x85,x86)*nUzo(s,r,c,x85,x86) for x86 in range(8)) for x85 in range(8))+(0 if nMm(r)==0 else sum(sum(nU(s,q,c,x87,x88)*sum(sum(nU(s,r,c,x89,x90)*nM0(c,x90+x88) for x90 in range(8))*nMS(c,0,x89+x87) for x89 in range(8)) for x88 in range(8)) for x87 in range(8))) if nMm(r)==nMm(q) else 0
@table(dNT(),16,16)
def nRJ(c: Nat, a: Nat, b: Nat) -> Real:
    return sum((1+real(nMm(r)))*((sum(sum(nU(s,r,c,(a+1-8+x91),(b+1-8+x92))*nU(s,r,c,(a-(a+1-8+x91)),(b-(b+1-8+x92))) for x92 in range(min(b+1,8)-(b+1-8))) for x91 in range(min(a+1,8)-(a+1-8))) if a<15 and b<15 else 0) if nMm(r)==0 else (nSm(c)*(sum(sum(nU(s,r,c,(a+1-8+x93),(b+1-8+x94))*nU(s,r,c,(a-(a+1-8+x93)),(b-(b+1-8+x94))) for x94 in range(min(b+1,8)-(b+1-8))) for x93 in range(min(a+1,8)-(a+1-8))) if a<15 and b<15 else 0)+(0 if a==0 else (sum(sum(nU(s,r,c,((a-1)+1-8+x95),(b+1-8+x96))*nU(s,r,c,((a-1)-((a-1)+1-8+x95)),(b-(b+1-8+x96))) for x96 in range(min(b+1,8)-(b+1-8))) for x95 in range(min((a-1)+1,8)-((a-1)+1-8))) if (a-1)<15 and b<15 else 0)))) for s in range(2) for r in range(2+(9-s)))+1/(4*pi)*((4*(real(a)+(0+0)+1)*((real(a)+1)*(nP(dJ(),c,(a+1),b) if (a+1)<8 and b<8 else 0))+4*nSm(c)*((real(a)+1)*(((real((a+1))+1)*(nP(dJ(),c,((a+1)+1),b) if ((a+1)+1)<8 and b<8 else 0)) if (a+1)<8 and b<8 else 0))+((real(b)+1)*(((real((b+1))+1)*(nP(dJ(),c,a,((b+1)+1)) if a<8 and ((b+1)+1)<8 else 0)) if a<8 and (b+1)<8 else 0))) if a<8 and b<8 else 0)
@table(dNT())
def nRJ2(c: Nat) -> Real:
    @table(16,16)
    def pp(a: Nat, b: Nat) -> Real:
        return nRJ(c,a,b)
    @table(16,16)
    def hh(a: Nat, b: Nat) -> Real:
        return sum(pp(a,x100)*nM0(c,x100+b) for x100 in range(16))
    return sum(sum(pp(x97,x98)*sum(hh(x99,x98)*nMS(c,0,x99+x97) for x99 in range(16)) for x98 in range(16)) for x97 in range(16))
@table(dNT())
def nRJJ(c: Nat) -> Real:
    return sum(sum(nP(dJ(),c,x101,x102)*sum(sum(nRJ(c,x103,x104)*nM0(c,x104+x102) for x104 in range(16))*nMS(c,0,x103+x101) for x103 in range(16)) for x102 in range(8)) for x101 in range(8))
@table(dNT())
def nRJP(c: Nat) -> Real:
    return sum(sum(nP(dPhi(),c,x105,x106)*sum(sum(nRJ(c,x107,x108)*nM0(c,x108+x106) for x108 in range(16))*nMS(c,0,x107+x105) for x107 in range(16)) for x106 in range(8)) for x105 in range(8))
@table(dNT())
def nLJP(c: Nat) -> Real:
    return sum(sum((4*(real(x109)+(0+0)+1)*((real(x109)+1)*(nP(dJ(),c,(x109+1),x110) if (x109+1)<8 and x110<8 else 0))+4*nSm(c)*((real(x109)+1)*(((real((x109+1))+1)*(nP(dJ(),c,((x109+1)+1),x110) if ((x109+1)+1)<8 and x110<8 else 0)) if (x109+1)<8 and x110<8 else 0))+((real(x110)+1)*(((real((x110+1))+1)*(nP(dJ(),c,x109,((x110+1)+1)) if x109<8 and ((x110+1)+1)<8 else 0)) if x109<8 and (x110+1)<8 else 0)))*sum(sum(nP(dPhi(),c,x111,x112)*nM0(c,x112+x110) for x112 in range(8))*nMS(c,0,x111+x109) for x111 in range(8)) for x110 in range(8)) for x109 in range(8))

def dMk() -> Nat: ...
def dTy(i: Nat) -> Nat: ...
def dNY() -> Nat: ...
def dNG() -> Nat: ...
def dNK() -> Nat: ...
def dNJ() -> Nat: ...
def dNR() -> Nat: ...
def dND() -> Nat: ...
def dRi(i: Nat) -> Nat: ...
def dRr(i: Nat) -> Nat: ...
def dNRu() -> Nat: ...
def dZi(i: Nat) -> Nat: ...
def dZr(i: Nat) -> Nat: ...
def dNZu() -> Nat: ...
def dTH(i: Nat) -> Real: ...
def dLL(i: Nat) -> Real: ...
def dSG(i: Nat) -> Real: ...
def dHH(i: Nat) -> Real: ...
def dRM(i: Nat, j: Nat) -> Real: ...
def dRN(i: Nat, j: Nat) -> Real: ...
def dXS(i: Nat, j: Nat) -> Real: ...
def dRG(i: Nat) -> Real: ...
def dB(i: Nat) -> Real: ...
def dBh(i: Nat, j: Nat) -> Real: ...
def dBl(i: Nat, j: Nat) -> Real: ...
def dRS(i: Nat, j: Nat) -> Real: ...
def dBb(i: Nat) -> Real: ...
def dCh(i: Nat, j: Nat, k: Nat) -> Real: ...
def dTT(i: Nat) -> Real: ...
def dGC(i: Nat, j: Nat, k: Nat, l: Nat) -> Real: ...
@table(dN())
def nRho(c: Nat) -> Real:
    return nMS(c,1,0)
@table(dNY(),dNY(),dNG())
def nCC(a: Nat, b: Nat, t: Nat) -> Real:
    return sum(dCh(t,a,k)*dCh(t,b,k) for k in range(dNK()))
@table(dMk()+1,dNJ())
def nFac(a: Nat, j: Nat) -> Real:
    return sqrt(factorial(j+a)*factorial(j))
@table(dNRu(),dNG(),dMk()+1,dNJ())
def nFt(u: Nat, t: Nat, a: Nat, j: Nat) -> Real:
    return exp(-(dTT(t)*nRho(dRr(u)))**2)*(dTT(t)*nRho(dRr(u)))**(j+a+j)/nFac(a,j)
@table(dNRu(),dNRu(),dMk()+1,dNG())
def nRt(u: Nat, v: Nat, a: Nat, t: Nat) -> Real:
    return sum(nFt(u,t,a,j)*nFt(v,t,a,j) for j in range(dNJ()))
@table(dNZu(),dNZu(),dNG())
def nEz(u: Nat, v: Nat, t: Nat) -> Real:
    return exp(-(dTT(t)*(nZm(dZr(u))-nZm(dZr(v))))**2)
@table(dN()+9,dN()+9,dMk()+1)
def nKT(c: Nat, d: Nat, m: Nat) -> Real:
    return (sum(nCC(dTy(c),dTy(d),t)*nEz(dZi(c),dZi(d),t)*nRt(dRi(c),dRi(d),m,t) for t in range(dNG())) if c<dN() and d<dN() else 0) if d<=c else 0
def nK(m: Nat, c: Nat, d: Nat) -> Real:
    return nKT(max(c,d),min(c,d),m)
@table(dN())
def nDres(c: Nat) -> Real:
    return sum(nCC(dTy(c),dTy(c),t)*(1-(nRt(dRi(c),dRi(c),0,t)+2*sum(nRt(dRi(c),dRi(c),a+1,t) for a in range(dMk()))))/2 for t in range(dNG()))+0.0000001
assert all(dTy(c)<dNY() for c in range(dN()+1))
assert all(0<dTH(a) and 0<dLL(b) and 0<dXS(a,b) and dLL(b)/(4*dTH(a))<=(2-3*dXS(a,b)**2-dXS(a,b)**4)/(4*dXS(a,b)) for a in range(dNY()) for b in range(dNY()))
def nEnv(x: Real, l: Real, r: Real) -> Real:
    y=max(r/l,x)
    return (y**3+2*y+(2-3*x**2-x**4)/(4*x))/(1+y**2)**2/l
def nUU(a: Nat, b: Nat, r: Real) -> Real:
    return (nEnv(dXS(a,b),dLL(b),r)+nEnv(dXS(b,a),dLL(a),r))/2-dBb(a)-dBb(b)
assert nUU(dTy(dN()),dTy(dN()),0)<=0 and dRG(0)<=0 and 0<dND()
assert all(nUU(dTy(c),dTy(dN()),min(sqrt(dS1(dBox()))-nR1(c),min(dZ0(c)-dZ0(dBox()),dZ1(dBox())-dZ1(c))))<=0 for c in range(dN()))
assert all(0<=dB(c) and 0<=nDres(c) and dS0(dRr(dRi(c)))==dS0(c) and dS1(dRr(dRi(c)))==dS1(c) and dZ0(dZr(dZi(c)))==dZ0(c) and dZ1(dZr(dZi(c)))==dZ1(c) for c in range(dN()))
assert all(nMS(c,2,0)-nRho(c)**2<=dSG(dTy(c)) and nMS(c,4,0)-4*nRho(c)*nMS(c,3,0)+6*nRho(c)**2*nMS(c,2,0)-3*nRho(c)**4<=3*dSG(dTy(c))**2 and nDz(c)**2/3<=dSG(dTy(c)) and 0<dHH(dTy(c)) and max(nRho(c)-nR0(c),nR1(c)-nRho(c))**2+nDz(c)**2<=dHH(dTy(c))**2 for c in range(dN()))
def nBp(a: Nat, b: Nat, i: Nat) -> Real:
    return dBh(a,b) if dRG(i+1)<=dRS(a,b) else dBl(a,b)
@table(dNR()+1,dNG())
def nEg(i: Nat, t: Nat) -> Real:
    return exp(-(dTT(t)*dRG(i))**2)
@table(dNY(),dNY(),dNR())
def nKl(a: Nat, b: Nat, i: Nat) -> Real:
    return min(sum(min(nCC(a,b,t)*nEg(i,t),nCC(a,b,t)*nEg(i+1,t)) for t in range(dNG())),0.9999*nBp(a,b,i))
def nSlack(a: Nat, b: Nat, i: Nat, j: Nat) -> Real:
    bp=nBp(a,b,i)
    v=dSG(a)+dSG(b)
    w=(dHH(a)+dHH(b))/dND()
    x=-(dHH(a)+dHH(b))+(2*real(j)+1)*w
    k=nUU(a,b,max(dRG(i)+(x-w),dRM(a,b)))
    g=dGC(0,a,b,i)
    p=dGC(1,a,b,i)
    q=dGC(2,a,b,i)
    return min(bp-k,1/(bp-nKl(a,b,i))-p*v-q*(3*v**2)+g*x+p*x**2+q*x**4-abs(g+2*p*x+4*q*x**3)*w-1/(bp-k))
assert all(dRG(i+1)<dRN(a,b) or (0<=dRG(i) and nKl(a,b,i)<nBp(a,b,i) and 0<=dGC(1,a,b,i) and 0<=dGC(2,a,b,i) and all(0<nSlack(a,b,i,j) for j in range(dND()))) for i in range(dNR()) for a in range(dNY()) for b in range(a+1))
assert all(dTy(c)<dTy(d) or (dRN(dTy(c),dTy(d))<=sqrt((nRho(c)-nRho(d))**2+(nZm(c)-nZm(d))**2) and dBl(dTy(c),dTy(d))<=min(dB(c),dB(d)) and (dBh(dTy(c),dTy(d))<=min(dB(c),dB(d)) or dRS(dTy(c),dTy(d))<=sqrt((nRho(c)-nRho(d))**2+(nZm(c)-nZm(d))**2)) and sqrt((nRho(c)+nRho(d))**2+(nZm(c)-nZm(d))**2)<dRG(dNR()) and dRM(dTy(c),dTy(d))<=sqrt(max(0,max(nR0(c)-nR1(d),nR0(d)-nR1(c)))**2+max(0,max(dZ0(c)-dZ1(d),dZ0(d)-dZ1(c)))**2)) for c in range(dN()) for d in range(dN()))

def dE() -> Nat: ...
def dOwn(i: Nat, j: Nat) -> Nat: ...
def dNc(i: Nat, j: Nat) -> Nat: ...
def dNk(i: Nat, j: Nat) -> Nat: ...
def dPc(i: Nat, j: Nat) -> Nat: ...
def dPk(i: Nat, j: Nat) -> Nat: ...
def dRl(i: Nat, j: Nat) -> Nat: ...
def dRn(i: Nat) -> Nat: ...
def dRx() -> Nat: ...
def dMS() -> Nat: ...
def dMG() -> Nat: ...
def dStar() -> Nat: ...
def dA(i: Nat) -> Real: ...
def dW(i: Nat, j: Nat) -> Real: ...
def dZeta(i: Nat) -> Real: ...
def dD(i: Nat, j: Nat) -> Real: ...
def dCg(i: Nat, j: Nat) -> Real: ...
def dKap() -> Real: ...
def dGnd() -> Real: ...
def nFp(c: Nat, k: Nat) -> Real:
    return dS0(c) if k==0 else dS1(c) if k==1 else dZ0(c) if k==2 else dZ1(c)
def nFro(c: Nat, k: Nat) -> Real:
    return dZ1(c) if k==0 else dZ0(c) if k==1 else dS1(c) if k==2 else dS0(c)
def nUp(c: Nat, k: Nat) -> Real:
    return dZ0(c) if k==0 else dZ1(c) if k==1 else dS0(c) if k==2 else dS1(c)
assert all(dE()<=dOwn(c,k) or (dNc(c,k)<dN() and dNk(c,k)<4 and dOwn(dNc(c,k),dNk(c,k))==dOwn(c,k) and dPc(dNc(c,k),dNk(c,k))==c and dPk(dNc(c,k),dNk(c,k))==k and dNk(c,k)//2==k//2 and nFp(dNc(c,k),dNk(c,k))==nFp(c,k) and nFro(dNc(c,k),dNk(c,k))==nUp(c,k)) for c in range(dN()) for k in range(4))
@table(3,dN())
def nA(j: Nat, c: Nat) -> Real:
    return (1-dEta())/(4*pi) if j==2 else dA(c)
def nTr(j: Nat, c: Nat) -> Real:
    return dW(j,c)*(nR1(c)-nR0(c))**2/(8*nA(j,c))
def nTz(j: Nat, c: Nat) -> Real:
    return dW(j,c)*(dZ1(c)-dZ0(c))**2/(8*nA(j,c))
def nFr(j: Nat, c: Nat, d: Nat) -> Real:
    return 1+nTr(j,c)/(1-nTr(j,c))/max(1,6*dS0(c)/(nR1(c)+nR0(c))**2) if d==0 else 1+nTz(j,c)/(1-nTz(j,c))*(2/3)
@table(3,dN(),4)
def nCond(j: Nat, c: Nat, k: Nat) -> Real:
    return 2*(4*(dS0(c) if k==0 else dS1(c))/(dS1(c)-dS0(c))**2 if k<2 else 1/(dZ1(c)-dZ0(c))**2)/nFr(j,c,k//2)
def nGg(j: Nat, c: Nat, k: Nat) -> Real:
    return nVol(c)*nA(j,c)*nCond(j,c,k)
assert all((0<nA(j,c) and 0<=dW(j,c) and nTr(j,c)<1 and nTz(j,c)<1) and all(dE()<=dOwn(c,k) or 0<nCond(j,c,k) for k in range(4)) for j in range(3) for c in range(dN()))
@table(3,dE())
def nRes(j: Nat, e: Nat) -> Real:
    return sum((nUp(c,k)-nFro(c,k))**2/nGg(j,c,k) if dOwn(c,k)==e else 0 for c in range(dN()) for k in range(4))
@table(dE()+1,dN())
def nInc(e: Nat, c: Nat) -> Real:
    return sum(nUp(c,k)-nFro(c,k) if dOwn(c,k)==e else 0 for k in range(4))/nSv(c)
@table(3,dN(),4)
def nSh(j: Nat, c: Nat, k: Nat) -> Real:
    return (nUp(c,k)-nFro(c,k))/nGg(j,c,k)/nRes(j,dOwn(c,k)) if dOwn(c,k)<dE() else 0
def nRv(j: Nat, r: Nat, d: Nat) -> Real:
    return nInc(r,d) if r<dE() else sum(nSh(j,(r-dE())//2,2*((r-dE())%2)+i)*nInc(dOwn((r-dE())//2,2*((r-dE())%2)+i),d) for i in range(2))
@table(3,dE()+dN()*2)
def nRw(j: Nat, r: Nat) -> Real:
    return 1/nRes(j,r) if r<dE() else nGg(j,(r-dE())//2,2*((r-dE())%2))/(3*nFr(j,(r-dE())//2,(r-dE())%2))
assert all(dRl(c,k)<dE()+dN()*2 for c in range(dN()) for k in range(dRn(c)))
assert all(sum(1 if dRl(c,k)==r else 0 for k in range(dRn(c)))==1 or nRv(j,r,c)==0 for j in range(3) for r in range(dE()+dN()*2) for c in range(dN()))
@table(3,dN(),dRx())
def nRc(j: Nat, c: Nat, k: Nat) -> Real:
    return nRw(j,dRl(c,k))*nRv(j,dRl(c,k),c)
@table(dN(),dN(),3)
def nLT(c: Nat, d: Nat, m: Nat) -> Real:
    return (sum(nRc(m,c,k)*nRv(m,dRl(c,k),d) for k in range(dRn(c)))) if d<=c else 0
def nL(m: Nat, c: Nat, d: Nat) -> Real:
    return nLT(max(c,d),min(c,d),m)
@table(dN(),dN(),dMG()+1)
def nKGT(c: Nat, d: Nat, m: Nat) -> Real:
    return ((sum(dCg(c,t)*dCg(d,t)*nEz(dZi(c),dZi(d),t)*nRt(dRi(c),dRi(d),m,t) for t in range(dNG()))+(dKap() if m==0 else 0))*nSv(c)*nSv(d)) if d<=c else 0
def nKG(m: Nat, c: Nat, d: Nat) -> Real:
    return nKGT(max(c,d),min(c,d),m)
def nKS(l: Nat, c: Nat, d: Nat) -> Real:
    return (nKG(l,c,d) if l<=dMG() else 0)+(dD(min(l,dMS()+1),c)-dD(dMS()+1,c) if c==d else 0)
def nCen(l: Nat, c: Nat) -> Real:
    return nA(2,c)*real(l)**2/nSm(c)-dZeta(c)
def nMa(l: Nat, c: Nat, d: Nat) -> Real:
    return nL(2,c,d)+(nCen(l,c)+(dGnd() if l==0 and c==dStar() else 0) if c==d else 0)
def nMb(l: Nat, c: Nat, d: Nat) -> Real:
    return nKS(l,c,d)+(dD(dMS()+1,c) if c==d else 0)
assert dMG()<=dMS()
assert all(0<dZeta(c) and 0<dW(2,c) for c in range(dN()))
assert all(l<=dMG() or (0<dD(l,c) and 1<=dD(l,c)*nCen(l,c)) for l in range(dMS()+2) for c in range(dN()))
assert all(psd(dN()+dN(),lambda i,j:(nMa(l,i,j) if j<dN() else (real(1) if i==j-dN() else 0)) if i<dN() else ((real(1) if j==i-dN() else 0) if j<dN() else nMb(l,i-dN(),j-dN()))) for l in range(dMG()+1))

def dM1() -> Nat: ...
def dMa() -> Nat: ...
def dMg() -> Nat: ...
def dRa(i: Nat, j: Nat) -> Nat: ...
def dRg(i: Nat, j: Nat) -> Nat: ...
def dRw(i: Nat, j: Nat) -> Nat: ...
def dOa(i: Nat, j: Nat) -> Nat: ...
def dOw(i: Nat, j: Nat) -> Nat: ...
def dMu(i: Nat) -> Real: ...
def dV(i: Nat, j: Nat) -> Real: ...
def dEe(i: Nat) -> Real: ...
def dWr(i: Nat, j: Nat) -> Real: ...
def dWp(i: Nat, j: Nat, k: Nat) -> Real: ...
def dSp(i: Nat, j: Nat) -> Real: ...
def dSc() -> Real: ...
def dEps() -> Real: ...
def dTt() -> Real: ...
def dAv(i: Nat, j: Nat) -> Real: ...
def dWv(i: Nat, j: Nat) -> Real: ...
def dMv(i: Nat, j: Nat) -> Real: ...
def dGc(i: Nat, j: Nat, k: Nat, l: Nat) -> Real: ...
def dGw(i: Nat, j: Nat, k: Nat) -> Real: ...
@table(2,11,11)
def nB0(s: Nat, r: Nat, q: Nat) -> Real:
    return sum(nVol(c)*(dTH(dTy(c))*nGd(s,r,q,c)/2+(dBb(dTy(c))+dB(c))*nOv(s,r,q,c)+(nDres(c)-dB(c))*(nUm(s,r,c)*nUm(s,q,c))) for c in range(dN()))
@table(2,11)
def nBe(s: Nat, r: Nat) -> Real:
    return sum(nVol(c)*(8*dAn(c)*nGd(s,r,r,c)/2+dVb(c)*nOv(s,r,r,c)) for c in range(dN()))
def nH(s: Nat, r: Nat, q: Nat) -> Real:
    return nE(s,r,q)+nB0(s,r,q)-(dMu(s) if r==q else 0)
def nLc(s: Nat, c: Nat) -> Real:
    return dMu(s)+dBb(dTy(c))+dVb(c)
assert 0<dSc() and 0<dEps() and 0<dTt() and dMS()+2<=dM1() and dMa()<=dM1() and dMg()<=dM1() and 2<=dMg() and dTH(dTy(dN()))+8*dAn(dN())<=1
assert all(nLc(s,dN())<=dWout() for s in range(2))
assert all(0<dEe(c) and 0<dWr(s,c) and dA(c)<=(1-dTH(dTy(c))-8*dAn(c))/2 for s in range(2) for c in range(dN()))
assert all(dB(c)+sum(nUv(s,nRa(i),c)/dZeta(c)+2*nUs(s,nRa(i),c)/dW(2,c) for i in range(4+(9-s)))+dWr(s,c)+sum(dWp(s,nRa(i),c) for i in range(4+(9-s)))<=dW(s,c)+(nWl(c)-dEe(c)-nLc(s,c)) for s in range(2) for c in range(dN()))
assert all(dV(s,c)+nDres(c)+sum(2*nUv(s,nRa(i),c)/dW(2,c)+dD(dMS()+1,c)*nUm(s,nRa(i),c)**2 for i in range(4+(9-s)))<=nWm(c)-(nW2(c)-nWm(c)**2)/dEe(c)-nLc(s,c) for s in range(2) for c in range(dN()))
assert all(0<=dSp(s,nRa(i)) and all(0<dWp(s,nRa(i),c) for c in range(dN())) and dSp(s,nRa(i))*sum(nVol(c)*nUv(s,nRa(i),c)/dWp(s,nRa(i),c) for c in range(dN()))<=1 for s in range(2) for i in range(4+(9-s)))
@table(2,11,dN())
def nUb(s: Nat, r: Nat, c: Nat) -> Real:
    return nSv(c)*nUm(s,r,c)
@table(2,11,dN())
def nRb(s: Nat, r: Nat, c: Nat) -> Real:
    return nSv(c)*nRm(s,r,c)
def nDist(a: Nat, b: Nat) -> Nat:
    return (a-b)+(b-a)
def nPm(s: Nat, m: Nat, c: Nat, d: Nat) -> Real:
    return sum(nUm(s,nOff(m)+a,c)*nUm(s,nOff(m)+a,d) for a in range(nCnt(s,m)))
def nAq(s: Nat, m: Nat, c: Nat, d: Nat) -> Real:
    return nL(s,c,d)+(dV(s,c)+dA(c)*real(m)**2/nSm(c) if c==d else 0)-(nPm(s,0,c,d)*nKS(m,c,d)+nPm(s,1,c,d)*(nKS(nDist(m,1),c,d)+nKS(m+1,c,d)))+sum(dSp(s,nOff(m)+a)*(nUb(s,nOff(m)+a,c)*nUb(s,nOff(m)+a,d)) for a in range(nCnt(s,m)))
def nWa(s: Nat, m: Nat, a: Nat, d: Nat) -> Real:
    return nRb(s,nOff(m)+a,d)-sum(nUb(s,nOff(m)+a,c)*nAq(s,m,c,d) for c in range(dN()))
@table(2,dN(),dN())
def nAq0(s: Nat, d: Nat, c: Nat) -> Real:
    return nAq(s,0,c,d)
@table(2,9,dN())
def nWa0(s: Nat, a: Nat, d: Nat) -> Real:
    return nRb(s,nOff(0)+a,d)-sum(nUb(s,nOff(0)+a,c)*nAq0(s,d,c) for c in range(dN()))
@table(2,2,dN())
def nWa1(s: Nat, a: Nat, d: Nat) -> Real:
    return nWa(s,1,a,d)
def nWb(s: Nat, m: Nat, a: Nat, d: Nat) -> Real:
    return nWa0(s,a,d) if m==0 else nWa1(s,a,d) if m==1 else nWa(s,m,a,d)
def nCm(s: Nat, m: Nat, a: Nat, b: Nat) -> Real:
    return nH(s,nOff(m)+a,nOff(m)+b)-sum((nWb(s,m,a,d)+nRb(s,nOff(m)+a,d))*nUb(s,nOff(m)+b,d) for d in range(dN()))
def nAm(s: Nat, m: Nat, i: Nat, j: Nat) -> Real:
    return ((nAq(s,m,i,j) if j<dN() else nWb(s,m,j-dN(),i)/dSc()) if i<dN() else nWb(s,m,i-dN(),j)/dSc() if j<dN() else (nCm(s,m,i-dN(),j-dN())+nCm(s,m,j-dN(),i-dN()))/(2*dSc()**2)) if i<dN()+nCnt(s,m) and j<dN()+nCnt(s,m) else real(1) if i==j else 0
def nRka(s: Nat, m: Nat) -> Nat:
    return dRa(s,m) if m<dMa() else 0
def nRkg(s: Nat, m: Nat) -> Nat:
    return dRg(s,m) if m<dMg() else 0
def nRkw(s: Nat, m: Nat) -> Nat:
    return dRw(s,m) if m<dMg() else 0
def dXg() -> Nat: ...
def dNA() -> Nat: ...
def dXa() -> Nat: ...
@table(2,dMg(),dN()+9,dXg())
def nGv(s: Nat, m: Nat, c: Nat, k: Nat) -> Real:
    return sum(dWv(c,dOw(s,m)+j)*dGc(s,m,j,k) for j in range(nRkw(s,m)))
def nDbF(s: Nat, m: Nat, c: Nat, d: Nat) -> Real:
    return sum(dGw(s,m,k)*nGv(s,m,c,k)*nGv(s,m,d,k) for k in range(nRkg(s,m)))
@table(dMg(),dN()+9,dN()+10)
def nDbT(m: Nat, c: Nat, d: Nat) -> Real:
    return nDbF(0,m,c,d) if d<=c else nDbF(1,m,d-1,c)
def nDb(s: Nat, m: Nat, c: Nat, d: Nat) -> Real:
    return (nDbT(m,max(c,d),min(c,d)) if s==0 else nDbT(m,min(c,d),max(c,d)+1)) if m<dMg() else nDbF(s,m,c,d)
def nBtF(s: Nat, m: Nat, c: Nat, d: Nat) -> Real:
    return sum(dAv(c,dOa(s,m)+k)*dAv(d,dOa(s,m)+k) for k in range(nRka(s,m)))
@table(dMa(),dN()+9,dN()+10)
def nBtT(m: Nat, c: Nat, d: Nat) -> Real:
    return nBtF(0,m,c,d) if d<=c else nBtF(1,m,d-1,c)
def nBt(s: Nat, m: Nat, c: Nat, d: Nat) -> Real:
    return (nBtT(m,max(c,d),min(c,d)) if s==0 else nBtT(m,min(c,d),max(c,d)+1)) if m<dMa() else nBtF(s,m,c,d)
def nKd(s: Nat, m: Nat, c: Nat, d: Nat) -> Real:
    return nK(0,c,d)*nDb(s,m,c,d)+sum(nK(a+1,c,d)*(nDb(s,nDist(m,a+1),c,d)+nDb(s,m+(a+1),c,d)) if nDist(m,a+1)<dMg() else 0 for a in range(dMk()))
def nKb(s: Nat, m: Nat, c: Nat, d: Nat) -> Real:
    return nK(0,c,d)*nBt(s,m,c,d)+sum(nK(a+1,c,d)*(nBt(s,nDist(m,a+1),c,d)+nBt(s,m+(a+1),c,d)) if nDist(m,a+1)<dMa() else 0 for a in range(dMk()))
nEp=1+dSc()**2
def nLamF(s: Nat, m: Nat, c: Nat, d: Nat) -> Real:
    return (nAm(s,min(m,dM1()),c,d)-nKd(s,m,c,d)+sum(dWv(c,dOw(s,m)+k)*dMv(d,dOw(s,m)+k)+dWv(d,dOw(s,m)+k)*dMv(c,dOw(s,m)+k) for k in range(nRkw(s,m))))/nEp-(dEps() if c==d else 0)
@table(dMa(),dN()+9,dN()+10)
def nLamT(m: Nat, c: Nat, d: Nat) -> Real:
    return nLamF(0,m,c,d) if d<=c else nLamF(1,m,d-1,c)
def nLam(s: Nat, m: Nat, c: Nat, d: Nat) -> Real:
    return (nLamT(m,max(c,d),min(c,d)) if s==0 else nLamT(m,min(c,d),max(c,d)+1)) if m<dMa() else nLamF(s,m,c,d)
def nX(s: Nat, m: Nat, a: Nat, c: Nat) -> Real:
    return nUb(s,nOff(m)+a,c) if c<dN() else dSc() if c==dN()+a else 0
def nLf(s: Nat, m: Nat, c: Nat, d: Nat) -> Real:
    return nEp*(nLam(s,m,c,d)+(dEps() if c==d else 0))
def nCost(s: Nat, m: Nat) -> Real:
    @table(dN()+9,nRkg(s,m))
    def lg(c: Nat, k: Nat) -> Real:
        return dGw(s,m,k)*sum(nLam(s,m,c,e)*nGv(s,m,e,k) for e in range(dN()+9))
    @table(dN()+9,dN()+9)
    def ld(c: Nat, d: Nat) -> Real:
        return sum(lg(c,k)*nGv(s,m,d,k) for k in range(nRkg(s,m)))
    @table(dN()+9,dN()+9)
    def am(c: Nat, d: Nat) -> Real:
        return nAm(s,min(m,dM1()),c,d)
    def rr(c: Nat, d: Nat) -> Real:
        return am(c,d)-nLf(s,m,c,d)+2*(sum(nLf(s,m,c,e)*nX(s,m,d-dN(),e) for e in range(dN()+9))/dSc() if dN()<=d and d<dN()+nCnt(s,m) else 0)+2*(ld(c,d)-nKd(s,m,c,d)/2)
    def row(c: Nat) -> Real:
        return sum((2*(((rr(c,d)+rr(d,c))/2)**2) if d<c else ((rr(c,d)+rr(d,c))/2)**2 if c==d else 0) for d in range(dN()+9))
    return show(sum(row(x113) for x113 in range(dN()+9))/(4*dEps()))+show(sum((ld(c,d)-nKd(s,m,c,d)/2)*nDb(s,m,c,d) for c in range(dN()+9) for d in range(dN()+9)))-show(sum(nX(s,m,a,c)*am(c,d)*nX(s,m,a,d) for a in range(nCnt(s,m)) for c in range(dN()+9) for d in range(dN()+9)))
@table(2)
def nSpin(s: Nat) -> Real:
    return show(sum(nKu(s,nRa(i)) for i in range(4+(9-s))))/2+dMu(s)*(4+(9-s))-nEM(s)-show(sum(nBe(s,nRa(i)) for i in range(4+(9-s))))-show(sum(sum(nVol(c)*(nR2(s,nRa(i),c)-nRm(s,nRa(i),c)**2) for i in range(4+(9-s)))/dWr(s,c) for c in range(dN())))-(nCost(s,0)+2*sum(nCost(s,m+1) for m in range(dMg()-1)))-sum(nB0(s,nRa(i),nRa(i)) for i in range(4+(9-s)))
nLow=show(nSpin(0)+nSpin(1)+nGrad(dPhi())/(8*pi))
nHigh=show(sum(sum(nE(s,nRa(i),nRa(i))+nKu(s,nRa(i))/2+nBe(s,nRa(i))/2 for i in range(4+(9-s)))+nEM(s)/3 for s in range(2))-nGrad(dJ())/(8*pi)+sum(nVol(c)*nRJJ(c) for c in range(dNT()))+show(sum(nOm(dNear(c),c)*(nVol(c)*nRJ2(c)) for c in range(dNT())))*(32*pi)-sum(nVol(c)*nRJP(c) for c in range(dNT()))+sum(nVol(c)*nLJP(c) for c in range(dNT()))/(4*pi))
def nDf(c: Nat) -> Real:
    return nK(0,c,c)+2*sum(nK(a+1,c,c) for a in range(dMk()))
def nDa(s: Nat, m: Nat, c: Nat, d: Nat) -> Real:
    return sum(abs(dGw(s,m,k))*nGv(s,m,c,k)*nGv(s,m,d,k) for k in range(nRkg(s,m)))
def nTail(s: Nat, c: Nat, d: Nat) -> Real:
    return 2*dTt()/nEp*(nAm(s,dM1(),c,d)-sum(nDa(s,x114,c,d)*sum(nK(x115+1,c,d) if dM1()<=x114+(x115+1) else 0 for x115 in range(dMk())) for x114 in range(dMg())))-sum(nBt(s,x116,c,d)*sum(nK(x117+1,c,d) if dM1()<=x116+(x117+1) else 0 for x117 in range(dMk())) for x116 in range(dMa()))-(dTt()*(2*dEps()+nDf(c)) if c==d else 0)
assert all(psd(dN()+9,lambda c,d:(2*(nTail(s,c,d)) if d<c else nTail(s,c,d) if c==d else 0)) for s in range(2))
@table(dNA(),dN()+9)
def nAt(k: Nat, e: Nat) -> Real:
    return dAv(e,k)
@table(2,dMa(),dN()+9,dXa())
def nLA(s: Nat, m: Nat, c: Nat, k: Nat) -> Real:
    return sum(nLam(s,m,c,e)*nAt(dOa(s,m)+k,e) for e in range(dN()+9)) if k<nRka(s,m) else 0
def nZs(s: Nat, m: Nat, c: Nat, d: Nat) -> Real:
    return 2*dTt()*nLam(s,m,c,d)-nKb(s,m,c,d)-(dTt()*nDf(c) if c==d else 0)
assert all(dM1()<=6*p+q or psd(dN()+9,lambda c,d:2*sum(nLA(s,6*p+q,c,k)*dAv(d,dOa(s,6*p+q)+k) for k in range(nRka(s,6*p+q)))+(2*(nZs(s,6*p+q,c,d)) if d<c else nZs(s,6*p+q,c,d) if c==d else 0)) for s in range(2) for p in range(dM1()//6+1) for q in range(6))

nEnn=9/2.18+27/11.52+108/6.292+3/9.34+12/4.112+36/5.228
assert -310.61<=show(nLow+nEnn)
assert show(nHigh+nEnn)<-307.045
```

## Proof

Comments that start with `-->` or `/->` are Lean's own output: what is new in the first goal and its hypotheses before the next tactic, apart from very long entries. In them, … is a subterm that hasn't changed since that goal or hypothesis was last shown.

```lean
-- Left out here: 815 repetitive declarations (Config, unit, unitOf, …, integral_cuboid_grid).
section
noncomputable section
namespace HF
open QM Real Filter Topology
variable {f g φ σ : Space → ℝ}

@[fun_prop] structure C1c (f : Space → ℝ) : Prop where
  smooth : ContDiff ℝ 1 f
  compact : HasCompactSupport f

theorem C1c.trial (hf : C1c f) : Trial f := .of_fderiv (hf.1.differentiable one_ne_zero) fun n => by
  --> ⊢ ∃ C, ∀ (x : Space), (1 + ‖x‖) ^ n * (|f x| + ‖fderiv ℝ f x‖) ≤ C
  have h1 := hf.1.continuous
  --> h1 : Continuous f
  have h2 := hf.1.continuous_fderiv one_ne_zero
  --> h2 : Continuous (fderiv ℝ f)
  have h3 : HasCompactSupport fun x => (1 + ‖x‖) ^ n * (|f x| + ‖fderiv ℝ f x‖) :=
    (hf.2.abs.add (hf.2.fderiv ℝ).norm).mul_left
  obtain ⟨C, hC⟩ := h3.exists_bound_of_continuous (by fun_prop)
  --> C : ℝ;  hC : ∀ (x : Space), ‖(1 + ‖x‖) ^ n * (|f x| + ‖fderiv ℝ f x‖)‖ ≤ C
  exact ⟨C, fun x => (le_abs_self _).trans (hC x)⟩
theorem C1c.cont (hf : C1c f) : Continuous f := hf.1.continuous
theorem C1c.ofTest (hf : Test f) : C1c f := ⟨hf.1.of_le (by simp), hf.2⟩
theorem C1c.zero : C1c fun _ => 0 := ⟨contDiff_const, .zero⟩
theorem C1c.add (hf : C1c f) (hg : C1c g) : C1c fun x => f x + g x := ⟨hf.1.add hg.1, hf.2.add hg.2⟩
theorem C1c.sub (hf : C1c f) (hg : C1c g) : C1c fun x => f x - g x := ⟨hf.1.sub hg.1, hf.2.sub hg.2⟩
theorem C1c.const_mul (hf : C1c f) (c : ℝ) : C1c fun x => c * f x := ⟨contDiff_const.mul hf.1, hf.2.mul_left⟩
theorem C1c.mul (hf : C1c f) (hg : C1c g) : C1c fun x => f x * g x := ⟨hf.1.mul hg.1, hg.2.mul_left⟩
theorem C1c.sum {ι : Type*} (s : Finset ι) {u : ι → Space → ℝ} (h : ∀ i ∈ s, C1c (u i)) :
    C1c fun x => ∑ i ∈ s, u i x := Growth.sum_closed C1c .zero .add s h
theorem C1c.comb {ι : Type*} (s : Finset ι) (c : ι → ℝ) {u : ι → Space → ℝ} (h : ∀ i, C1c (u i)) :
    C1c fun x => ∑ i ∈ s, c i * u i x := .sum s fun i _ => (h i).const_mul _
theorem cont_pd (hf : ContDiff ℝ 1 f) (v : Space) : Continuous (pd v f) :=
  (hf.continuous_fderiv one_ne_zero).clm_apply continuous_const
theorem cont_gradSq (hf : ContDiff ℝ 1 f) : Continuous (gradSq f) :=
  continuous_finset_sum _ fun _ _ => (cont_pd hf _).pow 2

def cl (f g : Space → ℝ) : ℝ := ∫ x, ∫ y, f x * g y / ‖x - y‖
def pot (g : Space → ℝ) (x : Space) : ℝ := ∫ y, g y / ‖x - y‖
theorem cl_pot : cl f g = ∫ x, f x * pot g x := by simp only [cl, pot, mul_div_assoc, integral_const_mul]

theorem conv_dom {F : ℕ → Space → ℝ} (h : Converges F f) : ∃ b, Rapid b ∧ ∀ n x, |F n x| ≤ b x := by
  have hb (x) : BddAbove (Set.range fun n => |F n x|) := by
    obtain ⟨C, hC⟩ := h.decay 0
    --> C : ℝ;  hC : ∀ (n : ℕ) (x : Space), (1 + ‖x‖) ^ 0 * |F n x| ≤ C
    exact ⟨C, by rintro _ ⟨n, rfl⟩; /-> n : ℕ  ⊢ (fun n => |F n x|) n ≤ C -/ simpa using hC n x⟩
  refine ⟨fun x => ⨆ n, |F n x|, ⟨.iSup fun n => (h.measurable n).abs, fun k => ?_⟩, fun n x => le_ciSup (hb x) n⟩
  --> k : ℕ  ⊢ ∃ C, ∀ (x : Space), (1 + ‖x‖) ^ k * |⨆ n, |F n x|| ≤ C
  obtain ⟨C, hC⟩ := h.decay k
  --> C : ℝ;  hC : ∀ (n : ℕ) (x : Space), (1 + ‖x‖) ^ k * |F n x| ≤ C
  refine ⟨C, fun x => ?_⟩
  --> x : Space
  rw [abs_of_nonneg (Real.iSup_nonneg fun _ => abs_nonneg _), Real.mul_iSup_of_nonneg (by positivity)]
  --> ⊢ ⨆ i, (1 + ‖x‖) ^ k * |F i x| ≤ C
  exact ciSup_le fun n => hC n x

theorem cl_tendsto {F G : ℕ → Space → ℝ} (hF : Converges F f) (hG : Converges G g) (hf : Rapid f) (hg : Rapid g) :
    Tendsto (fun n => cl (F n) (G n)) atTop (𝓝 (cl f g)) := by
  have e {f g : Space → ℝ} (hf : Rapid f) (hg : Rapid g) : cl f g = ∫ p : Space × Space, f p.1 * g p.2 / ‖p.1 - p.2‖ :=
    (integral_prod _ (Electrostatics.integrable hf hg)).symm
  obtain ⟨a, ha, ha'⟩ := conv_dom hF
  --> a : Space → ℝ;  ha : Rapid a;  ha' : ∀ (n : ℕ) (x : Space), |F n x| ≤ a x
  obtain ⟨b, hb, hb'⟩ := conv_dom hG
  --> b : Space → ℝ;  hb : Rapid b;  hb' : ∀ (n : ℕ) (x : Space), |G n x| ≤ b x
  have rF (n) := ha.mono (hF.measurable n) (ha' n)
  --> rF : ∀ (n : ℕ), Rapid (F n)
  have rG (n) := hb.mono (hG.measurable n) (hb' n)
  --> rG : ∀ (n : ℕ), Rapid (G n)
  simp only [e hf hg, e (rF _) (rG _)]
  --> ⊢ Tendsto (fun n => ∫ (p : Space × Space), F n p.1 * G n p.2 / ‖p.1 - p.2‖) atTop (𝓝 (∫ (p : Space × Space), f p.1 * g p.2 / ‖p.1 - p.2‖))
  refine tendsto_integral_of_dominated_convergence _ (fun n => (Electrostatics.integrable (rF n) (rG n)).1)
    (Electrostatics.integrable ha hb) (fun n => .of_forall fun p => ?_) ?_
  --> n : ℕ;  p : Space × Space  ⊢ ‖F n p.1 * G n p.2 / ‖p.1 - p.2‖‖ ≤ a p.1 * b p.2 / ‖p.1 - p.2‖
  · simp only [norm_div, norm_mul, norm_norm, Real.norm_eq_abs, abs_norm]
    --> ⊢ |F n p.1| * |G n p.2| / ‖p.1 - p.2‖ ≤ a p.1 * b p.2 / ‖p.1 - p.2‖
    have := (abs_nonneg _).trans (ha' n p.1)
    --> this : 0 ≤ a p.1
    gcongr
    --> ⊢ |F n p.1| ≤ a p.1
    exacts [ha' _ _, hb' _ _]
  --> ⊢ ∀ᵐ (a : Space × Space), Tendsto (fun n => F n a.1 * G n a.2 / ‖a.1 - a.2‖) atTop (𝓝 (f a.1 * g a.2 / ‖a.1 - a.2‖))
  · filter_upwards [Measure.quasiMeasurePreserving_fst.ae hF.tendsto, Measure.quasiMeasurePreserving_snd.ae hG.tendsto] with p h1 h2
    --> p : Space × Space;  h1 : Tendsto (fun x => F x p.1) atTop (𝓝 (f p.1))
    --> h2 : Tendsto (fun x => G x p.2) atTop (𝓝 (g p.2))
    --> ⊢ Tendsto (fun n => F n p.1 * G n p.2 / ‖p.1 - p.2‖) atTop (𝓝 (f p.1 * g p.2 / ‖p.1 - p.2‖))
    exact (h1.mul h2).div_const _

theorem slow_dir (k : Fin 3) : Slow fun x : Space => x k / ‖x‖ := …  -- left out, as it's much like another proof

theorem weak_inv (k : Fin 3) : WeakDeriv (unit k) (fun x : Space => ‖x‖⁻¹) fun x => -((‖x‖ ^ 2)⁻¹ * (x k / ‖x‖)) := by
  refine .of_lines (Weight.inv_norm .id) ((Weight.inv_norm_sq .id).mul_slow (slow_dir k)).neg ?_
  --> ⊢ ∀ᵐ (x : Space), (Continuous fun t => ‖x + t • unit k‖⁻¹) ∧ {t | ¬HasDerivAt (fun t => ‖x + t • unit k‖⁻¹) (-((‖x + t • unit k‖ ^ 2)⁻¹ * ((x + t • unit k).ofLp k / ‖x + t • unit k‖))) t}.Countable
  filter_upwards [ae_line_misses (.id ℝ Space) Function.surjective_id 0 (unit k)] with y hx
  --> y : Space;  hx : ∀ (t : ℝ), (ContinuousLinearMap.id ℝ Space) (y + t • unit k) ≠ 0
  --> ⊢ (Continuous fun t => ‖y + t • unit k‖⁻¹) ∧ {t | ¬HasDerivAt (fun t => ‖y + t • unit k‖⁻¹) (-((‖y + t • unit k‖ ^ 2)⁻¹ * ((y + t • unit k).ofLp k / ‖y + t • unit k‖))) t}.Countable
  have hr (t : ℝ) : 0 < ‖y + t • unit k‖ := norm_pos_iff.2 (hx t)
  have hk (t : ℝ) : (y + t • unit k) k = y k + t := by simp [unit]
  refine ⟨Continuous.inv₀ (by fun_prop) fun t => (hr t).ne', Set.countable_empty.mono fun t ht => ?_⟩
  --> t : ℝ
  --> ht : t ∈ {t | ¬HasDerivAt (fun t => ‖y + t • unit k‖⁻¹) (-((‖y + t • unit k‖ ^ 2)⁻¹ * ((y + t • unit k).ofLp k / ‖y + t • unit k‖))) t}
  --> ⊢ t ∈ ∅
  have hl := (hasDerivAt_id' t).const_add (y k)
  --> hl : HasDerivAt (fun x => y.ofLp k + x) 1 t
  have hn := ((hl.fun_pow 2).add_const (‖y‖ ^ 2 - y k ^ 2)).sqrt (Hardy.norm_line y k t ▸ (pow_pos (hr t) 2).ne')
  --> hn : HasDerivAt (fun y_1 => √((y.ofLp k + y_1) ^ 2 + (‖y‖ ^ 2 - y.ofLp k ^ 2))) (↑2 * (y.ofLp k + t) ^ (2 - 1) * 1 / (2 * √((y.ofLp k + t) ^ 2 + (‖y‖ ^ 2 - y.ofLp k ^ 2)))) t
  simp only [← Hardy.norm_line, Real.sqrt_sq (norm_nonneg _)] at hn
  --> hn : HasDerivAt (fun y_1 => ‖y + y_1 • unit k‖) (↑2 * (y.ofLp k + t) ^ (2 - 1) * 1 / (2 * ‖y + t • unit k‖)) t
  refine ht ((hn.fun_inv (hr t).ne').congr_deriv ?_)
  --> ⊢ -(↑2 * (y.ofLp k + t) ^ (2 - 1) * 1 / (2 * ‖y + t • unit k‖)) / ‖y + t • unit k‖ ^ 2 = -((‖y + t • unit k‖ ^ 2)⁻¹ * ((y + t • unit k).ofLp k / ‖y + t • unit k‖))
  rw [hk]; norm_num; /-> ⊢ -(2 * (y.ofLp k + t) / (2 * ‖y + t • unit k‖)) / ‖y + t • unit k‖ ^ 2 = -((‖y + t • unit k‖ ^ 2)⁻¹ * ((y.ofLp k + t) / ‖y + t • unit k‖)) -/ ring

theorem fundamental0 (h : Test φ) : ∫ x, ‖x‖⁻¹ * lap φ x = -(4 * π) * φ 0 := …  -- left out, as it's proved elsewhere

theorem pot_lap (h : Test φ) (x : Space) : pot (lap φ) x = -(4 * π) * φ x := by
  have ht : Test fun y => φ (y - -x) := h.comp (by fun_prop) (by fun_prop)
  have e (v : Space) (f : Space → ℝ) : pd v (fun y => f (y - -x)) = fun y => pd v f (y - -x) := funext fun y => pd_translate _
  have := fundamental0 ht
  --> this : ∫ (x_1 : Space), ‖x_1‖⁻¹ * lap (fun y => φ (y - -x)) x_1 = -(4 * π) * φ (0 - -x)
  simp only [lap, e] at this
  --> this : ∫ (x_1 : Space), ‖x_1‖⁻¹ * ∑ x_2, pd (unit x_2) (pd (unit x_2) φ) (x_1 - -x) = -(4 * π) * φ (0 - -x)
  rw [pot, ← integral_add_right_eq_self _ x]
  --> ⊢ ∫ (x_1 : Space), lap φ (x_1 + x) / ‖x - (x_1 + x)‖ ∂volume = -(4 * π) * φ x
  simpa [lap, div_eq_inv_mul] using this

theorem cl_lower (hσ : Rapid σ) (hφ : Trial φ) : 2 * (∫ x, σ x * φ x) - (∫ x, gradSq φ x) / (4 * π) ≤ cl σ σ := by
  obtain ⟨F, hF⟩ := hφ.exists_approximates
  --> F : ℕ → Space → ℝ;  hF : Approximates F φ
  refine le_of_tendsto' (((hF.value.integral_mul hσ.weight).const_mul 2).sub (hF.gradSq.integral.div_const _)) fun n => ?_
  --> n : ℕ  ⊢ (2 * ∫ (x : Space), σ x * F n x) - (∫ (x : Space), gradSq (F n) x) / (4 * π) ≤ cl σ σ
  have h := hF.test n
  --> h : Test (F n)
  generalize F n = ψ at *
  --> ψ : Space → ℝ;  h : Test ψ
  --> ⊢ (2 * ∫ (x : Space), σ x * ψ x) - (∫ (x : Space), gradSq ψ x) / (4 * π) ≤ cl σ σ
  have hp (x) : pot (fun y => -(4 * π)⁻¹ * lap ψ y) x = ψ x := by
    simp only [pot, mul_div_assoc, integral_const_mul]
    --> ⊢ -(4 * π)⁻¹ * ∫ (a : Space), lap ψ a / ‖x - a‖ = ψ x
    rw [← pot, pot_lap h]; /-> ⊢ -(4 * π)⁻¹ * (-(4 * π) * ψ x) = ψ x -/ field_simp
  have := coulomb_tangent_le hσ (h.lap.const_mul (-(4 * π)⁻¹)).rapid
  --> this : (2 * ∫ (x : Space) (y : Space), σ x * (-(4 * π)⁻¹ * lap ψ y) / ‖x - y‖) - ∫ (x : Space) (y : Space), -(4 * π)⁻¹ * lap ψ x * (-(4 * π)⁻¹ * lap ψ y) / ‖x - y‖ ≤ ∫ (x : Space) (y : Space), σ x * σ y / ‖x - y‖
  change 2 * cl σ _ - cl _ _ ≤ cl σ σ at this
  --> this : ((2 * cl σ fun y => -(4 * π)⁻¹ * lap ψ y) - cl (fun x => -(4 * π)⁻¹ * lap ψ x) fun y => -(4 * π)⁻¹ * lap ψ y) ≤ cl σ σ
  rw [cl_pot, cl_pot] at this
  --> this : (2 * ∫ (x : Space), σ x * pot (fun y => -(4 * π)⁻¹ * lap ψ y) x) - ∫ (x : Space), -(4 * π)⁻¹ * lap ψ x * pot (fun y => -(4 * π)⁻¹ * lap ψ y) x ≤ cl σ σ
  simp only [hp, mul_assoc, integral_const_mul] at this
  --> this : (2 * ∫ (x : Space), σ x * ψ x) - -(4 * π)⁻¹ * ∫ (a : Space), lap ψ a * ψ a ≤ cl σ σ
  have e : ∫ x, lap ψ x * ψ x = -∫ x, gradSq ψ x := by
    simp only [lap, gradSq, Finset.sum_mul]
    --> ⊢ ∫ (x : Space), ∑ i, pd (unit i) (pd (unit i) ψ) x * ψ x = -∫ (x : Space), ∑ k, pd (unit k) ψ x ^ 2
    rw [integral_finset_sum, integral_finset_sum, ← Finset.sum_neg_distrib]
    --> ⊢ ∑ i, ∫ (a : Space), pd (unit i) (pd (unit i) ψ) a * ψ a = ∑ x, -∫ (a : Space), pd (unit x) ψ a ^ 2
    · refine Finset.sum_congr rfl fun k _ => ?_
      --> k : Fin 3;  x✝ : k ∈ Finset.univ
      --> ⊢ ∫ (a : Space), pd (unit k) (pd (unit k) ψ) a * ψ a = -∫ (a : Space), pd (unit k) ψ a ^ 2
      simp only [sq, by_parts (h.pd _).tempered h.trial, neg_neg]
    --> ⊢ ∀ i ∈ Finset.univ, Integrable (fun x => pd (unit i) ψ x ^ 2) volume
    all_goals intro k _; fun_prop
  rw [e] at this
  --> this : (2 * ∫ (x : Space), σ x * ψ x) - -(4 * π)⁻¹ * -∫ (x : Space), gradSq ψ x ≤ cl σ σ
  exact le_trans (le_of_eq (by ring)) this

theorem loc_inv : LocallyIntegrable fun x : Space => ‖x‖⁻¹ := by
  obtain ⟨n, hn⟩ := Weight.inv_norm (E := Space) .id
  rw [← locallyIntegrableOn_univ]
  have e (x : Space) : ‖x‖⁻¹ / (1 + ‖x‖) ^ n * (1 + ‖x‖) ^ n = ‖x‖⁻¹ := div_mul_cancel₀ _ (by positivity)
  simpa only [e] using (hn.locallyIntegrable.locallyIntegrableOn Set.univ).mul_continuousOn (g := fun x => (1 + ‖x‖) ^ n)
    (Continuous.continuousOn (by fun_prop)) isClosed_univ.isLocallyClosed

theorem pot_conv : pot g = convolution (fun x : Space => ‖x‖⁻¹) g (.mul ℝ ℝ) := by
  ext x; rw [convolution_mul_swap]; /-> x : Space  ⊢ pot g x = ∫ (t : Space), ‖x - t‖⁻¹ * g t ∂volume -/ simp [pot, div_eq_inv_mul]
theorem pot_smooth (h : Test g) : ContDiff ℝ (⊤ : ℕ∞) (pot g) := by
  rw [pot_conv]; exact h.2.contDiff_convolution_right _ loc_inv h.1
theorem pd_pot (h : Test g) (v) : pd v (pot g) = pot (pd v g) := by
  ext x
  rw [pot_conv, pot_conv, pd_of_hasFDerivAt (h.2.hasFDerivAt_convolution_right _ loc_inv (C1c.ofTest h).1 x),
    convolution_precompR_apply _ loc_inv (h.2.fderiv ℝ) (h.1.continuous_fderiv (by simp))]
  rfl
theorem lap_pot (h : Test g) (x) : lap (pot g) x = -(4 * π) * g x := by
  rw [← pot_lap h]
  --> ⊢ lap (pot g) x = pot (lap g) x
  simp only [lap, pd_pot h, pd_pot (h.pd _), pot, Finset.sum_div]
  --> ⊢ ∑ k, ∫ (y : Space), pd (unit k) (pd (unit k) g) y / ‖x - y‖ = ∫ (y : Space), ∑ i, pd (unit i) (pd (unit i) g) y / ‖x - y‖
  rw [integral_finset_sum]; intro k _; /-> k : Fin 3;  a✝ : k ∈ Finset.univ  ⊢ Integrable (fun y => pd (unit k) (pd (unit k) g) y / ‖x - y‖) volume -/ fun_prop

theorem pot_decay (h : Test g) : ∃ C R : ℝ, ∀ x, R < ‖x‖ → ‖x‖ * |pot g x| ≤ C := by
  obtain ⟨R, hR, h0⟩ := h.2.exists_pos_le_norm
  --> R : ℝ;  hR : 0 < R;  h0 : ∀ (x : Space), R ≤ ‖x‖ → g x = 0
  refine ⟨∫ y, 2 * |g y|, 2 * R, fun x hx => ?_⟩
  --> x : Space;  hx : 2 * R < ‖x‖  ⊢ ‖x‖ * |pot g x| ≤ ∫ (y : Space), 2 * |g y|
  rw [← abs_norm, ← abs_mul, pot, ← integral_const_mul, ← Real.norm_eq_abs]
  --> ⊢ ‖∫ (a : Space), ‖x‖ * (g a / ‖x - a‖)‖ ≤ ∫ (y : Space), 2 * |g y|
  refine norm_integral_le_of_norm_le (h.integrable.abs.const_mul 2) (.of_forall fun y => ?_)
  --> y : Space  ⊢ ‖‖x‖ * (g y / ‖x - y‖)‖ ≤ 2 * |g y|
  rcases le_total R ‖y‖ with hy | hy
  --> hy : R ≤ ‖y‖
  · simp [h0 y hy]
  --> hy : ‖y‖ ≤ R
  have := norm_sub_norm_le x y
  --> this : ‖x‖ - ‖y‖ ≤ ‖x - y‖
  simp only [norm_mul, norm_div, Real.norm_eq_abs, abs_norm]
  --> ⊢ ‖x‖ * (|g y| / ‖x - y‖) ≤ 2 * |g y|
  rw [← mul_div_assoc, div_le_iff₀ (by linarith)]
  --> ⊢ ‖x‖ * |g y| ≤ 2 * |g y| * ‖x - y‖
  nlinarith [abs_nonneg (g y)]

theorem cut_exists (h : Test g) (R : ℝ) {ε : ℝ} (hε : 0 < ε) :
    ∃ χ : Space → ℝ, Test χ ∧ (∀ x, ‖x‖ ≤ R → χ x = 1) ∧ ∫ x, pot g x ^ 2 * gradSq χ x ≤ ε := by
  obtain ⟨C, R', hC⟩ := pot_decay h
  --> C R' : ℝ;  hC : ∀ (x : Space), R' < ‖x‖ → ‖x‖ * |pot g x| ≤ C
  let b : ContDiffBump (0 : Space) := ⟨2, 3, by norm_num, by norm_num⟩
  have hb : Test b := ⟨b.contDiff, b.hasCompactSupport⟩
  obtain ⟨n, h0, h1, h2, h3⟩ := ((eventually_gt_atTop (0:ℝ)).and ((eventually_gt_atTop R).and ((eventually_gt_atTop R').and
    ((tendsto_id.const_div_atTop (C ^ 2 * ∫ x, gradSq b x)).eventually_le_const hε)))).exists
  --> n : ℝ;  h0 : 0 < n;  h1 : R < n;  h2 : R' < n;  h3 : (C ^ 2 * ∫ (x : Space), gradSq (↑b) x) / id n ≤ ε
  refine ⟨fun x => b (n⁻¹ • x), hb.comp (Proper.id.smul (by positivity)) (by fun_prop), fun x hx => b.one_of_mem_closedBall ?_, ?_⟩
  --> x : Space;  hx : ‖x‖ ≤ R  ⊢ n⁻¹ • x ∈ Metric.closedBall 0 b.rIn
  · simp [b, norm_smul, abs_of_pos h0, inv_mul_le_iff₀ h0]; /-> ⊢ ‖x‖ ≤ n * 2 -/ linarith
  --> ⊢ ∫ (x : Space), pot g x ^ 2 * gradSq (fun x => ↑b (n⁻¹ • x)) x ≤ ε
  have e (x) : gradSq (fun x => b (n⁻¹ • x)) x = n⁻¹ ^ 2 * gradSq b (n⁻¹ • x) := by
    simp only [gradSq, Smoothing.pd_scale, mul_pow, Finset.mul_sum]
  have nn (f x) : 0 ≤ gradSq f x := by unfold gradSq; /-> ⊢ 0 ≤ ∑ k, pd (unit k) f x ^ 2 -/ positivity
  refine le_trans (integral_mono_of_nonneg (g := fun x => (C / n) ^ 2 * (n⁻¹ ^ 2 * gradSq b (n⁻¹ • x)))
    (.of_forall fun x => mul_nonneg (sq_nonneg _) (nn _ _))
    (((hb.gradSq.integrable.comp_smul (by positivity)).const_mul _).const_mul _) (.of_forall fun x => ?_)) (le_trans (le_of_eq ?_) h3)
  --> x : Space  ⊢ (fun x => …) x ≤ (fun x => (C / n) ^ 2 * (n⁻¹ ^ 2 * gradSq (↑b) (n⁻¹ • x))) x
  · simp only [e]
    --> ⊢ pot g x ^ 2 * (n⁻¹ ^ 2 * gradSq (↑b) (n⁻¹ • x)) ≤ (C / n) ^ 2 * (n⁻¹ ^ 2 * gradSq (↑b) (n⁻¹ • x))
    rcases le_total ‖x‖ n with hx | hx
    --> hx : ‖x‖ ≤ n
    · have := (b.eventuallyEq_one_of_mem_ball (x := n⁻¹ • x) (by simp [b, norm_smul, abs_of_pos h0, inv_mul_lt_iff₀ h0]; linarith)).fderiv_eq (𝕜 := ℝ)
      --> this : fderiv ℝ (↑b) (n⁻¹ • x) = fderiv ℝ 1 (n⁻¹ • x)
      simp [gradSq, pd, this]
    --> hx : n ≤ ‖x‖
    · refine mul_le_mul_of_nonneg_right ?_ (mul_nonneg (sq_nonneg _) (nn _ _))
      --> ⊢ pot g x ^ 2 ≤ (C / n) ^ 2
      rw [← sq_abs]; gcongr
      --> ⊢ |pot g x| ≤ C / n
      rw [le_div_iff₀ h0]; /-> ⊢ |pot g x| * n ≤ C -/ nlinarith [hC x (by linarith), abs_nonneg (pot g x)]
  --> ⊢ ∫ (a : Space), (C / n) ^ 2 * (n⁻¹ ^ 2 * gradSq (↑b) (n⁻¹ • a)) = (C ^ 2 * ∫ (x : Space), gradSq (↑b) x) / id n
  · rw [integral_const_mul, integral_const_mul, Measure.integral_comp_inv_smul_of_nonneg _ _ h0.le]
    --> ⊢ (C / n) ^ 2 * (n⁻¹ ^ 2 * n ^ Module.finrank ℝ Space • ∫ (x : Space), gradSq (↑b) x) = …
    simp; /-> ⊢ (C / n) ^ 2 * ((n ^ 2)⁻¹ * (n ^ 3 * ∫ (x : Space), gradSq (↑b) x)) = … / n -/ field_simp

theorem cl_upper (hσ : C1c σ) {M : ℝ} (H : ∀ ψ, Test ψ → 2 * (∫ x, σ x * ψ x) - (∫ x, gradSq ψ x) / (4 * π) ≤ M) :
    cl σ σ ≤ M := by
  obtain ⟨F, hF⟩ := hσ.trial.exists_approximates
  --> F : ℕ → Space → ℝ;  hF : Approximates F σ
  have r := hσ.trial.rapid
  --> r : Rapid σ
  suffices 2 * cl σ σ - cl σ σ ≤ M by linarith
  refine le_of_tendsto' (((cl_tendsto r.converges hF.value r r).const_mul 2).sub (cl_tendsto hF.value hF.value r r)) fun n => ?_
  --> n : ℕ  ⊢ 2 * cl σ (F n) - cl (F n) (F n) ≤ M
  have h := hF.test n
  --> h : Test (F n)
  generalize F n = g at *
  --> g : Space → ℝ;  h : Test g  ⊢ 2 * cl σ g - cl g g ≤ M
  refine le_of_forall_pos_le_add fun ε hε => ?_
  --> ε : ℝ;  hε : 0 < ε  ⊢ 2 * cl σ g - cl g g ≤ M + ε
  obtain ⟨R, -, h0⟩ := h.2.exists_pos_le_norm
  --> R : ℝ;  h0 : ∀ (x : Space), R ≤ ‖x‖ → g x = 0
  obtain ⟨R', -, h0'⟩ := hσ.2.exists_pos_le_norm
  --> R' : ℝ;  h0' : ∀ (x : Space), R' ≤ ‖x‖ → σ x = 0
  obtain ⟨χ, hχ, h1, h2⟩ := cut_exists h (max R R') (ε := ε * (4 * π)) (by positivity)
  --> χ : Space → ℝ;  hχ : Test χ;  h1 : ∀ (x : Space), ‖x‖ ≤ max R R' → χ x = 1
  --> h2 : ∫ (x : Space), pot g x ^ 2 * gradSq χ x ≤ ε * (4 * π)
  have hp := pot_smooth h
  --> hp : ContDiff ℝ (↑⊤) (pot g)
  have hψ := hχ.mul_smooth hp
  --> hψ : Test fun x => χ x * pot g x
  have hw := hχ.mul_smooth hψ.1
  --> hw : Test fun x => χ x * (χ x * pot g x)
  have := H _ hψ
  --> this : (2 * ∫ (x : Space), σ x * (χ x * pot g x)) - (∫ (x : Space), gradSq (fun x => χ x * pot g x) x) / (4 * π) ≤ M
  have e1 (x) : σ x * (χ x * pot g x) = σ x * pot g x := by
    rcases le_total R' ‖x‖ with hx | hx
    --> hx : R' ≤ ‖x‖
    · simp [h0' x hx]
    --> hx : ‖x‖ ≤ R'
    · simp [h1 x (le_max_of_le_right hx)]
  have e2 (x) : g x * (χ x * (χ x * pot g x)) = g x * pot g x := by
    rcases le_total R ‖x‖ with hx | hx
    --> hx : R ≤ ‖x‖
    · simp [h0 x hx]
    --> hx : ‖x‖ ≤ R
    · simp [h1 x (le_max_of_le_left hx)]
  have e3 (x) : gradSq (fun x => χ x * pot g x) x = ∑ k, pd (unit k) (pot g) x * pd (unit k) (fun x => χ x * (χ x * pot g x)) x + pot g x ^ 2 * gradSq χ x := by
    simp only [gradSq, pd_mul (hχ.differentiable x) (hψ.differentiable x), pd_mul (hχ.differentiable x) (hp.differentiable (by simp) x), Fin.sum_univ_three]
    ring
  have i1 (k) := ((hw.pd (unit k)).smooth_mul (Calculus.contDiff_pd hp (unit k))).integrable
  --> i1 : ∀ (k : Fin 3), Integrable (fun x => pd (unit k) (pot g) x * pd (unit k) (fun x => χ x * (χ x * pot g x)) x) volume
  simp only [e1, e3] at this
  --> this : (2 * ∫ (x : Space), σ x * pot g x) - (∫ (x : Space), ∑ k, pd (unit k) (pot g) x * pd (unit k) (fun x => χ x * (χ x * pot g x)) x + pot g x ^ 2 * gradSq χ x) / (4 * π) ≤ M
  rw [integral_add (integrable_finset_sum _ fun k _ => i1 k) (hχ.gradSq.smooth_mul (hp.pow 2)).integrable,
    integral_finset_sum _ fun k _ => i1 k] at this
  --> this : (2 * ∫ (x : Space), σ x * pot g x) - ((∑ i, ∫ (a : Space), pd (unit i) (pot g) a * pd (unit i) (fun x => χ x * (χ x * pot g x)) a) + ∫ (a : Space), pot g a ^ 2 * gradSq χ a) / (4 * π) ≤ M
  simp only [hw.by_parts ((Calculus.contDiff_pd hp _).of_le (by simp)), Finset.sum_neg_distrib] at this
  --> this : (2 * ∫ (x : Space), σ x * pot g x) - ((-∑ x, ∫ (x_1 : Space), pd (unit x) (pd (unit x) (pot g)) x_1 * (χ x_1 * (χ x_1 * pot g x_1))) + …) / (4 * π) ≤ M
  rw [← integral_finset_sum _ fun k _ => (hw.smooth_mul (Calculus.contDiff_pd (Calculus.contDiff_pd hp _) _)).integrable] at this
  --> this : (2 * ∫ (x : Space), σ x * pot g x) - ((-∫ (a : Space), ∑ i, pd (unit i) (pd (unit i) (pot g)) a * (χ a * (χ a * pot g a))) + …) / (4 * π) ≤ M
  have e4 := lap_pot h
  --> e4 : ∀ (x : Space), lap (pot g) x = -(4 * π) * g x
  simp only [lap] at e4
  --> e4 : ∀ (x : Space), ∑ k, pd (unit k) (pd (unit k) (pot g)) x = -(4 * π) * g x
  simp only [← Finset.sum_mul, e4, mul_assoc, e2, integral_const_mul, ← cl_pot] at this
  --> this : 2 * cl σ g - (-(-(4 * π) * cl g g) + ∫ (a : Space), pot g a ^ 2 * gradSq χ a) / (4 * π) ≤ M
  rw [← div_le_iff₀ (by positivity)] at h2
  --> h2 : (∫ (x : Space), pot g x ^ 2 * gradSq χ x) / (4 * π) ≤ ε
  rw [add_div, neg_mul, neg_neg, mul_div_cancel_left₀ _ (by positivity)] at this
  --> this : 2 * cl σ g - (cl g g + (∫ (a : Space), pot g a ^ 2 * gradSq χ a) / (4 * π)) ≤ M
  linarith
end HF
end
end

-- Module Fourier
section
noncomputable section
namespace HF
open Real Filter Topology Finset
abbrev UI := unitInterval

theorem cint {X : Type*} [TopologicalSpace X] [CompactSpace X] [MeasurableSpace X] [OpensMeasurableSpace X] {μ : Measure X} [IsFiniteMeasure μ]
    {f : X → ℝ} (h : Continuous f) : Integrable f μ := h.integrable_of_hasCompactSupport (.of_compactSpace _)
macro "icont" : tactic => `(tactic| (intros; exact cint (by fun_prop)))

theorem ui_int (f : ℝ → ℝ) : ∫ t : UI, f t = ∫ t in (0:ℝ)..1, f t := by
  rw [intervalIntegral.integral_of_le zero_le_one, ← integral_Icc_eq_integral_Ioc, ← integral_subtype measurableSet_Icc]
theorem ui_aff (f : ℝ → ℝ) (a b : ℝ) : (b - a) * ∫ t : UI, f (a + (b - a) * t) = ∫ t in a..b, f t := by
  rw [ui_int fun t => f (a + (b - a) * t), intervalIntegral.mul_integral_comp_add_mul]; /-> ⊢ ∫ (x : ℝ) in a + (b - a) * 0..a + (b - a) * 1, f x = ∫ (t : ℝ) in a..b, f t -/ simp

def ang (t : UI) : ℝ := -π + (π - -π) * t
@[fun_prop] theorem cont_ang : Continuous ang := by unfold ang; /-> ⊢ Continuous fun t => -π + (π - -π) * ↑t -/ fun_prop
theorem ang_int (f : ℝ → ℝ) : ∫ t, f (ang t) = (π - -π)⁻¹ * ∫ t in -π..π, f t := by
  rw [← ui_aff, inv_mul_cancel_left₀ (by linarith [pi_pos])]; /-> ⊢ ∫ (t : ↑UI), f (ang t) = ∫ (t : ↑UI), f (-π + (π - -π) * ↑t) -/ rfl
def cas (m : ℤ) (t : UI) : ℝ := cos (m * ang t) + sin (m * ang t)
@[fun_prop] theorem cont_cas (m) : Continuous (cas m) := by unfold cas; /-> ⊢ Continuous fun t => cos (↑m * ang t) + sin (↑m * ang t) -/ fun_prop
@[simp] theorem cas_zero (t) : cas 0 t = 1 := by simp [cas]
def fc (m : ℤ) (f : UI → ℝ) : ℝ := ∫ t, cas m t * f t
def Ms (M : ℕ) : Finset ℤ := Icc (-M) M
theorem mem_Ms {M : ℕ} {m : ℤ} : m ∈ Ms M ↔ m.natAbs ≤ M := by simp only [Ms, mem_Icc]; omega
theorem Ms_neg (M) (f : ℤ → ℝ) : ∑ m ∈ Ms M, f (-m) = ∑ m ∈ Ms M, f m :=
  sum_equiv (Equiv.neg ℤ) (by simp [mem_Ms]) (by simp)
theorem Ms_sum (M) (f : ℤ → ℝ) : ∑ m ∈ Ms M, f m = f 0 + ∑ k ∈ range M, (f (k + 1) + f (-(k + 1))) := by
  induction M with
  --> ⊢ ∑ m ∈ Ms 0, f m = f 0 + ∑ k ∈ range 0, (f (↑k + 1) + f (-(↑k + 1)))
  | zero => simp [Ms]
  | succ M ih =>
    --> ih : ∑ m ∈ Ms M, f m = f 0 + ∑ k ∈ range M, (f (↑k + 1) + f (-(↑k + 1)))
    --> ⊢ ∑ m ∈ Ms (M + 1), f m = f 0 + ∑ k ∈ range (M + 1), (f (↑k + 1) + f (-(↑k + 1)))
    have : Ms (M + 1) = insert ((M:ℤ) + 1) (insert (-((M:ℤ) + 1)) (Ms M)) := by ext m; simp only [mem_insert, mem_Ms]; /-> m : ℤ  ⊢ m.natAbs ≤ M + 1 ↔ m = ↑M + 1 ∨ m = -(↑M + 1) ∨ m.natAbs ≤ M -/ omega
    rw [this, sum_insert, sum_insert, ih, sum_range_succ]; /-> ⊢ f (↑M + 1) + (f (-(↑M + 1)) + (f 0 + ∑ k ∈ range M, (f (↑k + 1) + f (-(↑k + 1))))) = f 0 + (∑ x ∈ range M, (f (↑x + 1) + f (-(↑x + 1))) + (f (↑M + 1) + f (-(↑M + 1)))) -/ ring
    --> ⊢ -(↑M + 1) ∉ Ms M
    all_goals simp only [mem_insert, mem_Ms]; omega
theorem Ms_top : Tendsto Ms atTop atTop :=
  tendsto_atTop_finset_of_monotone (fun a b h m => by simp only [mem_Ms]; omega) fun m => ⟨m.natAbs, mem_Ms.2 le_rfl⟩

theorem cas_mul (a b : ℤ) (t) : cas a t * cas b t = (cas (a - b) t + cas (b - a) t + cas (a + b) t - cas (-(a + b)) t) / 2 := by
  simp only [cas]; push_cast
  --> ⊢ (cos (↑a * ang t) + sin (↑a * ang t)) * (cos (↑b * ang t) + sin (↑b * ang t)) = (cos ((↑a - ↑b) * ang t) + sin ((↑a - ↑b) * ang t) + (cos ((↑b - ↑a) * ang t) + sin ((↑b - ↑a) * ang t)) + (cos ((↑a + ↑b) * ang t) + sin ((↑a + ↑b) * ang t)) - (cos (-(↑a + ↑b) * ang t) + sin (-(↑a + ↑b) * ang t))) / 2
  simp only [sub_mul, add_mul (a:ℝ), neg_mul, cos_neg, sin_neg, cos_add, sin_add, cos_sub, sin_sub]; ring
theorem cas_pair (a : ℤ) (t t') : cas a t * cas a t' + cas (-a) t * cas (-a) t' = 2 * cos (a * (ang t - ang t')) := by
  simp only [cas]; push_cast
  --> ⊢ (cos (↑a * ang t) + sin (↑a * ang t)) * (cos (↑a * ang t') + sin (↑a * ang t')) + (cos (-↑a * ang t) + sin (-↑a * ang t)) * (cos (-↑a * ang t') + sin (-↑a * ang t')) = 2 * cos (↑a * (ang t - ang t'))
  simp only [mul_sub, neg_mul, cos_neg, sin_neg, cos_sub]; /-> ⊢ … + (cos (↑a * ang t) + -sin (↑a * ang t)) * (cos (↑a * ang t') + -sin (↑a * ang t')) = 2 * (cos (↑a * ang t) * cos (↑a * ang t') + sin (↑a * ang t) * sin (↑a * ang t')) -/ ring

theorem fc_deriv {F F' : ℝ → ℝ} (h : ∀ x, HasDerivAt F (F' x) x) (hc : Continuous F') (hp : F (-π) = F π) (m : ℤ) :
    fc (-m) (fun t => F' (ang t)) = m * fc m fun t => F (ang t) := by
  have hF : Continuous F := continuous_iff_continuousAt.2 fun x => (h x).continuousAt
  have := intervalIntegral.integral_eq_sub_of_hasDerivAt (a := -π) (b := π)
    (fun x _ => (((hasDerivAt_id' x).const_mul (m:ℝ)).cos.fun_sub ((hasDerivAt_id' x).const_mul (m:ℝ)).sin).fun_mul (h x))
    (Continuous.intervalIntegrable (by fun_prop) _ _)
  --> this : ∫ (y : ℝ) in -π..π, (-sin (↑m * y) * (↑m * 1) - cos (↑m * y) * (↑m * 1)) * F y + (cos (↑m * y) - sin (↑m * y)) * F' y = (cos (↑m * π) - sin (↑m * π)) * F π - (cos (↑m * -π) - sin (↑m * -π)) * F (-π)
  have e := congrArg ((π - -π)⁻¹ * ·) this
  --> e : (π - -π)⁻¹ * ∫ (y : ℝ) in -π..π, (-sin (↑m * y) * (↑m * 1) - cos (↑m * y) * (↑m * 1)) * F y + (cos (↑m * y) - sin (↑m * y)) * F' y = (π - -π)⁻¹ * ((cos (↑m * π) - sin (↑m * π)) * F π - (cos (↑m * -π) - sin (↑m * -π)) * F (-π))
  simp only [← ang_int] at e
  --> e : ∫ (t : ↑UI), (-sin (↑m * ang t) * (↑m * 1) - cos (↑m * ang t) * (↑m * 1)) * F (ang t) + (cos (↑m * ang t) - sin (↑m * ang t)) * F' (ang t) = …
  simp only [hp, mul_neg, cos_neg, sin_neg, sin_int_mul_pi, neg_zero, sub_self, mul_zero] at e
  --> e : ∫ (t : ↑UI), (-sin (↑m * ang t) * (↑m * 1) - cos (↑m * ang t) * (↑m * 1)) * F (ang t) + (cos (↑m * ang t) - sin (↑m * ang t)) * F' (ang t) = 0
  rw [← sub_eq_zero, fc, fc, ← integral_const_mul, ← integral_sub (by icont) (by icont), ← e]
  --> ⊢ ∫ (a : ↑UI), cas (-m) a * F' (ang a) - ↑m * (cas m a * F (ang a)) = ∫ (t : ↑UI), (-sin (↑m * ang t) * (↑m * 1) - cos (↑m * ang t) * (↑m * 1)) * F (ang t) + (cos (↑m * ang t) - sin (↑m * ang t)) * F' (ang t)
  congr with t; simp [cas]; /-> t : ↑UI  ⊢ (cos (↑m * ang t) + -sin (↑m * ang t)) * F' (ang t) - ↑m * ((cos (↑m * ang t) + sin (↑m * ang t)) * F (ang t)) = (-(sin (↑m * ang t) * ↑m) - cos (↑m * ang t) * ↑m) * F (ang t) + … -/ ring

theorem int_cas (m : ℤ) : ∫ t, cas m t = if m = 0 then 1 else 0 := by
  split_ifs with h
  --> h : m = 0  ⊢ ∫ (t : ↑UI), cas m t = 1
  · simp [h]
  --> h : ¬m = 0  ⊢ ∫ (t : ↑UI), cas m t = 0
  · simpa [fc, h] using fc_deriv (fun x => hasDerivAt_const x (1:ℝ)) continuous_const rfl m

variable {f g : UI → ℝ}
theorem fc_cas_mul (hf : Continuous f) (a b : ℤ) :
    fc a (fun t => cas b t * f t) = (fc (a - b) f + fc (b - a) f + fc (a + b) f - fc (-(a + b)) f) / 2 := by
  simp only [fc]
  --> ⊢ ∫ (t : ↑UI), cas a t * (cas b t * f t) = ((((∫ (t : ↑UI), cas (a - b) t * f t) + ∫ (t : ↑UI), cas (b - a) t * f t) + ∫ (t : ↑UI), cas (a + b) t * f t) - ∫ (t : ↑UI), cas (-(a + b)) t * f t) / 2
  rw [← integral_add, ← integral_add, ← integral_sub, ← integral_div]
  --> ⊢ … = ∫ (a_1 : ↑UI), (cas (a - b) a_1 * f a_1 + cas (b - a) a_1 * f a_1 + cas (a + b) a_1 * f a_1 - cas (-(a + b)) a_1 * f a_1) / 2
  · congr with t; rw [← mul_assoc, cas_mul]; /-> t : ↑UI  ⊢ (cas (a - b) t + cas (b - a) t + cas (a + b) t - cas (-(a + b)) t) / 2 * f t = (cas (a - b) t * f t + cas (b - a) t * f t + cas (a + b) t * f t - cas (-(a + b)) t * f t) / 2 -/ ring
  --> ⊢ Integrable (fun a_1 => cas (a - b) a_1 * f a_1 + cas (b - a) a_1 * f a_1 + cas (a + b) a_1 * f a_1) volume
  all_goals icont
theorem cas_orth (a b : ℤ) : ∫ t, cas a t * cas b t = if a = b then 1 else 0 := by
  have := fc_cas_mul (f := fun _ => 1) continuous_const a b
  --> this : (fc a fun t => cas b t * 1) = ((((fc (a - b) fun x => 1) + fc (b - a) fun x => 1) + fc (a + b) fun x => 1) - fc (-(a + b)) fun x => 1) / 2
  simp only [fc, mul_one, int_cas, neg_eq_zero, sub_eq_zero, eq_comm (a := b)] at this
  --> this : ∫ (t : ↑UI), cas a t * cas b t = ((((if a = b then 1 else 0) + if a = b then 1 else 0) + if a + b = 0 then 1 else 0) - if a + b = 0 then 1 else 0) / 2
  rw [this]; /-> ⊢ ((((if a = b then 1 else 0) + if a = b then 1 else 0) + if a + b = 0 then 1 else 0) - if a + b = 0 then 1 else 0) / 2 = if a = b then 1 else 0 -/ ring

def trig (M : ℕ) (y : ℤ → ℝ) (t : UI) : ℝ := ∑ m ∈ Ms M, y m * cas m t
@[fun_prop] theorem cont_trig (M y) : Continuous (trig M y) := by unfold trig; /-> ⊢ Continuous fun t => ∑ m ∈ Ms M, y m * cas m t -/ fun_prop
theorem int_trig (hf : Continuous f) (M y) : ∫ t, trig M y t * f t = ∑ m ∈ Ms M, y m * fc m f := by
  simp only [trig, sum_mul, mul_assoc]
  --> ⊢ ∫ (t : ↑UI), ∑ x ∈ Ms M, y x * (cas x t * f t) = ∑ m ∈ Ms M, y m * fc m f
  rw [integral_finset_sum _ (by icont)]; /-> ⊢ ∑ i ∈ Ms M, ∫ (a : ↑UI), y i * (cas i a * f a) = ∑ m ∈ Ms M, y m * fc m f -/ simp only [integral_const_mul, fc]
theorem fc_trig (M y m) : fc m (trig M y) = if m ∈ Ms M then y m else 0 := by
  simp only [fc, mul_comm (cas m _)]
  --> ⊢ ∫ (t : ↑UI), trig M y t * cas m t = if m ∈ Ms M then y m else 0
  rw [int_trig (cont_cas m)]; /-> ⊢ ∑ m_1 ∈ Ms M, y m_1 * fc m_1 (cas m) = if m ∈ Ms M then y m else 0 -/ simp [fc, cas_orth]

theorem parseval (hf : Continuous f) : HasSum (fun m => fc m f ^ 2) (∫ t, f t ^ 2) := by
  have hp : -π < π := by linarith [pi_pos]
  obtain ⟨F, hF, rfl⟩ : ∃ F : ℝ → ℝ, Continuous F ∧ f = fun t => F (ang t) :=
    ⟨fun x => f (Set.projIcc 0 1 zero_le_one ((x + π) / (π - -π))), by fun_prop, by
      --> ⊢ f = fun t => (fun x => f (Set.projIcc 0 1 ⋯ ((x + π) / (π - -π)))) (ang t)
      ext t; /-> t : ↑UI  ⊢ f t = (fun x => f (Set.projIcc 0 1 ⋯ ((x + π) / (π - -π)))) (ang t) -/ simp only [ang, neg_add_cancel_comm, mul_div_cancel_left₀ _ (sub_pos.2 hp).ne', Set.projIcc_val]⟩
  --> ⊢ HasSum (fun m => (fc m fun t => F (ang t)) ^ 2) (∫ (t : ↑UI), (fun t => F (ang t)) t ^ 2)
  have H := hasSum_sq_fourierCoeffOn (f := fun x => (F x : ℂ)) hp
    ((memLp_two_iff_integrable_sq_norm (Continuous.aestronglyMeasurable (by fun_prop))).2 (Continuous.integrableOn_Ioc (by fun_prop)))
  --> H : HasSum (fun i => ‖fourierCoeffOn hp (fun x => ↑(F x)) i‖ ^ 2) ((π - -π)⁻¹ • ∫ (x : ℝ) in -π..π, ‖↑(F x)‖ ^ 2)
  have e (m : ℤ) : fourierCoeffOn hp (fun x => (F x : ℂ)) m = (∫ t, cos (m * ang t) * F (ang t) : ℝ) + (-∫ t, sin (m * ang t) * F (ang t) : ℝ) * Complex.I := by
    rw [fourierCoeffOn_eq_integral, ang_int fun x => cos (m * x) * F x, ang_int fun x => sin (m * x) * F x]
    --> ⊢ (1 / (π - -π)) • ∫ (x : ℝ) in -π..π, (fourier (-m)) ↑x • ↑(F x) = ↑((π - -π)⁻¹ * ∫ (t : ℝ) in -π..π, cos (↑m * t) * F t) + ↑(-((π - -π)⁻¹ * ∫ (t : ℝ) in -π..π, sin (↑m * t) * F t)) * Complex.I
    have (x : ℝ) : fourier (-m) (x : AddCircle (π - -π)) • (F x : ℂ) = (cos (m * x) * F x : ℝ) - (sin (m * x) * F x : ℝ) * Complex.I := by
      have : 2 * π * Complex.I * (-m : ℤ) * x / (π - -π : ℝ) = -(m * x) * Complex.I := by
        have := Complex.ofReal_ne_zero.2 pi_ne_zero
        --> this : ↑π ≠ 0
        push_cast; rw [sub_neg_eq_add, ← two_mul]; /-> ⊢ 2 * ↑π * Complex.I * -↑m * ↑x / (2 * ↑π) = -(↑m * ↑x) * Complex.I -/ field_simp
      rw [fourier_coe_apply, this, Complex.exp_mul_I]; simp; /-> ⊢ (Complex.cos (↑m * ↑x) + -(Complex.sin (↑m * ↑x) * Complex.I)) * ↑(F x) = Complex.cos (↑m * ↑x) * ↑(F x) - Complex.sin (↑m * ↑x) * ↑(F x) * Complex.I -/ ring
    simp only [this]
    --> ⊢ (1 / (π - -π)) • ∫ (x : ℝ) in -π..π, ↑(cos (↑m * x) * F x) - ↑(sin (↑m * x) * F x) * Complex.I = …
    rw [intervalIntegral.integral_sub, intervalIntegral.integral_mul_const, intervalIntegral.integral_ofReal, intervalIntegral.integral_ofReal]
    --> ⊢ (1 / (π - -π)) • (↑(∫ (x : ℝ) in -π..π, cos (↑m * x) * F x) - ↑(∫ (x : ℝ) in -π..π, sin (↑m * x) * F x) * Complex.I) = …
    · simp; /-> ⊢ (↑π + ↑π)⁻¹ * … = (↑π + ↑π)⁻¹ * ↑(∫ (x : ℝ) in -π..π, cos (↑m * x) * F x) + -((↑π + ↑π)⁻¹ * ↑(∫ (x : ℝ) in -π..π, sin (↑m * x) * F x) * Complex.I) -/ ring
    --> ⊢ IntervalIntegrable (fun x => ↑(cos (↑m * x) * F x)) volume (-π) π
    all_goals exact Continuous.intervalIntegrable (by fun_prop) _ _
  have e2 (m : ℤ) : fc m (fun t => F (ang t)) = (∫ t, cos (m * ang t) * F (ang t)) + ∫ t, sin (m * ang t) * F (ang t) := by
    simp only [fc, cas, add_mul]; /-> ⊢ ∫ (t : ↑UI), cos (↑m * ang t) * F (ang t) + sin (↑m * ang t) * F (ang t) = … -/ rw [integral_add] <;> icont
  have e3 (m) : ‖fourierCoeffOn hp (fun x => (F x : ℂ)) m‖ ^ 2 = (fc m (fun t => F (ang t)) ^ 2 + fc (-m) (fun t => F (ang t)) ^ 2) / 2 := by
    rw [e, Complex.sq_norm, Complex.normSq_add_mul_I, e2, e2]; simp [integral_neg]; /-> ⊢ (∫ (t : ↑UI), cos (↑m * ang t) * F (ang t)) ^ 2 + (∫ (t : ↑UI), sin (↑m * ang t) * F (ang t)) ^ 2 = (((∫ (t : ↑UI), cos (↑m * ang t) * F (ang t)) + ∫ (t : ↑UI), sin (↑m * ang t) * F (ang t)) ^ 2 + ((∫ (t : ↑UI), cos (↑m * ang t) * F (ang t)) + -∫ (a : ↑UI), sin (↑m * ang a) * F (ang a)) ^ 2) / 2 -/ ring
  simp only [e3, Complex.norm_real, Real.norm_eq_abs, sq_abs, smul_eq_mul, ← ang_int] at H
  --> H : HasSum (fun i => ((fc i fun t => F (ang t)) ^ 2 + (fc (-i) fun t => F (ang t)) ^ 2) / 2) (∫ (t : ↑UI), F (ang t) ^ 2)
  have S : Summable fun m => fc m (fun t => F (ang t)) ^ 2 :=
    (H.summable.mul_left 2).of_nonneg_of_le (fun _ => sq_nonneg _) fun m => by linarith [sq_nonneg (fc (-m) fun t => F (ang t))]
  have := H.unique ((S.hasSum.add ((Equiv.neg ℤ).hasSum_iff.2 S.hasSum)).div_const 2)
  --> this : ∫ (t : ↑UI), F (ang t) ^ 2 = (∑' (b : ℤ), (fc b fun t => F (ang t)) ^ 2 + ∑' (b : ℤ), (fc b fun t => F (ang t)) ^ 2) / 2
  rw [this, add_self_div_two]; /-> ⊢ HasSum (fun m => (fc m fun t => F (ang t)) ^ 2) (∑' (b : ℤ), (fc b fun t => F (ang t)) ^ 2) -/ exact S.hasSum
theorem fc_bessel (hf : Continuous f) (s : Finset ℤ) : ∑ m ∈ s, fc m f ^ 2 ≤ ∫ t, f t ^ 2 :=
  sum_le_hasSum s (fun _ _ => sq_nonneg _) (parseval hf)
theorem fc_lim (hf : Continuous f) : Tendsto (fun M => ∑ m ∈ Ms M, fc m f ^ 2) atTop (𝓝 (∫ t, f t ^ 2)) :=
  Tendsto.comp (g := fun s => ∑ m ∈ s, fc m f ^ 2) (parseval hf) Ms_top
theorem fc_add (hf : Continuous f) (hg : Continuous g) (m) : fc m (fun t => f t + g t) = fc m f + fc m g := by
  simp only [fc, mul_add]; /-> ⊢ ∫ (t : ↑UI), cas m t * f t + cas m t * g t = (∫ (t : ↑UI), cas m t * f t) + ∫ (t : ↑UI), cas m t * g t -/ rw [integral_add] <;> icont
theorem fc_const_mul (c : ℝ) (m) : fc m (fun t => c * f t) = c * fc m f := by
  simp only [fc, mul_left_comm _ c, integral_const_mul]
theorem fc_lim₂ (hf : Continuous f) (hg : Continuous g) : Tendsto (fun M => ∑ m ∈ Ms M, fc m f * fc m g) atTop (𝓝 (∫ t, f t * g t)) := by
  convert (((fc_lim (f := fun t => f t + g t) (by fun_prop)).sub (fc_lim hf)).sub (fc_lim hg)).div_const 2 using 2
  --> x✝ : ℕ
  --> ⊢ ∑ m ∈ Ms x✝, fc m f * fc m g = (∑ m ∈ Ms x✝, (fc m fun t => f t + g t) ^ 2 - ∑ m ∈ Ms x✝, fc m f ^ 2 - ∑ m ∈ Ms x✝, fc m g ^ 2) / 2
  · simp only [fc_add hf hg, ← sum_sub_distrib, sum_div]; /-> ⊢ ∑ m ∈ Ms x✝, fc m f * fc m g = ∑ i ∈ Ms x✝, ((fc i f + fc i g) ^ 2 - fc i f ^ 2 - fc i g ^ 2) / 2 -/ exact sum_congr rfl fun _ _ => by ring
  --> ⊢ ∫ (t : ↑UI), f t * g t = (((∫ (t : ↑UI), (f t + g t) ^ 2) - ∫ (t : ↑UI), f t ^ 2) - ∫ (t : ↑UI), g t ^ 2) / 2
  · rw [← integral_sub, ← integral_sub, ← integral_div]
    --> ⊢ ∫ (t : ↑UI), f t * g t = ∫ (a : ↑UI), ((f a + g a) ^ 2 - f a ^ 2 - g a ^ 2) / 2
    · congr with t; /-> t : ↑UI  ⊢ f t * g t = ((f t + g t) ^ 2 - f t ^ 2 - g t ^ 2) / 2 -/ ring
    --> ⊢ Integrable (fun a => (f a + g a) ^ 2 - f a ^ 2) volume
    all_goals icont

theorem trig_lim (hf : Continuous f) (hg : Continuous g) (μ : ℤ) :
    Tendsto (fun M => fc μ fun t => trig M (fc · f) t * trig M (fc · g) t) atTop (𝓝 (fc μ fun t => f t * g t)) := by
  let L {f : UI → ℝ} (h : Continuous f) : Lp ℝ 2 (volume : Measure UI) := ContinuousMap.toLp 2 volume ℝ ⟨f, h⟩
  have Li {f g : UI → ℝ} (hf : Continuous f) (hg : Continuous g) : inner ℝ (L hf) (L hg) = ∫ t, f t * g t := by
    simp [L, ContinuousMap.inner_toLp, mul_comm]
  have Ln {f g : UI → ℝ} (hf : Continuous f) (hg : Continuous g) : ‖L hf - L hg‖ ^ 2 = ∫ t, (f t - g t) ^ 2 := by
    have : L hf - L hg = L (hf.sub hg) := (map_sub _ _ _).symm
    rw [this, ← real_inner_self_eq_norm_sq, Li]; /-> ⊢ ∫ (t : ↑UI), (f - g) t * (f - g) t = ∫ (t : ↑UI), (f t - g t) ^ 2 -/ simp [sq]
  have key {f : UI → ℝ} (hf : Continuous f) (μ) : Tendsto (fun M => L ((cont_cas μ).mul (cont_trig M (fc · f)))) atTop (𝓝 (L ((cont_cas μ).mul hf))) := by
    rw [tendsto_iff_norm_sub_tendsto_zero]
    --> ⊢ Tendsto (fun e => ‖L ⋯ - L ⋯‖) atTop (𝓝 0)
    have := (((fc_lim hf).const_sub (∫ t, f t ^ 2)).const_mul 2).sqrt
    --> this : Tendsto (fun x => √(2 * ((∫ (t : ↑UI), f t ^ 2) - ∑ m ∈ Ms x, fc m f ^ 2))) atTop (𝓝 √(2 * ((∫ (t : ↑UI), f t ^ 2) - ∫ (t : ↑UI), f t ^ 2)))
    simp only [sub_self, mul_zero, Real.sqrt_zero] at this
    --> this : Tendsto (fun x => √(2 * ((∫ (t : ↑UI), f t ^ 2) - ∑ m ∈ Ms x, fc m f ^ 2))) atTop (𝓝 0)
    refine squeeze_zero (fun _ => norm_nonneg _) (fun M => Real.le_sqrt_of_sq_le ?_) this
    --> M : ℕ  ⊢ ‖L ⋯ - L ⋯‖ ^ 2 ≤ 2 * ((∫ (t : ↑UI), f t ^ 2) - ∑ m ∈ Ms M, fc m f ^ 2)
    have e := Ln (cont_trig M (fc · f)) hf
    --> e : ‖L ⋯ - L hf‖ ^ 2 = ∫ (t : ↑UI), (trig M (fun x => fc x f) t - f t) ^ 2
    rw [norm_sub_sq_real, ← real_inner_self_eq_norm_sq, ← real_inner_self_eq_norm_sq, Li, Li, Li, int_trig hf, int_trig (cont_trig _ _),
      sum_congr rfl fun m hm => by rw [fc_trig, if_pos hm]] at e
    --> e : ∑ m ∈ Ms M, fc m f * fc m f - 2 * ∑ m ∈ Ms M, fc m f * fc m f + ∫ (t : ↑UI), f t * f t = …
    simp only [← sq] at e
    --> e : ∑ x ∈ Ms M, fc x f ^ 2 - 2 * ∑ x ∈ Ms M, fc x f ^ 2 + ∫ (t : ↑UI), f t ^ 2 = …
    rw [Ln]
    --> ⊢ ∫ (t : ↑UI), ((cas μ * trig M fun x => fc x f) t - (cas μ * f) t) ^ 2 ≤ …
    refine le_trans (integral_mono (g := fun t => 2 * (trig M (fc · f) t - f t) ^ 2) (by icont) (by icont) fun t => ?_) (by rw [integral_const_mul]; /-> ⊢ 2 * ∫ (a : ↑UI), (trig M (fun x => fc x f) a - f a) ^ 2 ≤ … -/ linarith)
    --> t : ↑UI  ⊢ … ≤ (fun t => 2 * (trig M (fun x => fc x f) t - f t) ^ 2) t
    simp only [Pi.mul_apply, ← mul_sub, mul_pow]
    --> ⊢ cas μ t ^ 2 * (trig M (fun x => fc x f) t - f t) ^ 2 ≤ 2 * (trig M (fun x => fc x f) t - f t) ^ 2
    gcongr; unfold cas; /-> ⊢ (cos (↑μ * ang t) + sin (↑μ * ang t)) ^ 2 ≤ 2 -/ nlinarith [sin_sq_add_cos_sq (μ * ang t), sq_nonneg (sin (μ * ang t) - cos (μ * ang t))]
  have := (key hf μ).inner (𝕜 := ℝ) (key hg 0)
  --> this : Tendsto (fun t => inner ℝ (L ⋯) (L ⋯)) atTop (𝓝 (inner ℝ (L ⋯) (L ⋯)))
  simpa only [Li, Pi.mul_apply, cas_zero, one_mul, mul_assoc, fc] using this

/-- Hartley products act like shifts, once summed over signs. -/
theorem hartley (A B : ℕ) (w : ℕ → ℕ → ℝ) (hf : Continuous f) (hg : Continuous g) :
    ∑ a ∈ Ms A, ∑ l ∈ Ms B, w a.natAbs l.natAbs * (fc l (fun t => cas a t * f t) * fc l fun t => cas a t * g t) =
    ∑ a ∈ Ms A, ∑ l ∈ Ms B, w a.natAbs l.natAbs * (fc (l + a) f * fc (l + a) g) := by
  have sym (F : ℤ → ℤ → ℝ) : ∑ a ∈ Ms A, ∑ l ∈ Ms B, F a l = ∑ a ∈ Ms A, ∑ l ∈ Ms B, (F a l + F a (-l) + F (-a) l + F (-a) (-l)) / 4 := by
    simp only [← sum_div, sum_add_distrib, Ms_neg]
    --> ⊢ ∑ a ∈ Ms A, ∑ l ∈ Ms B, F a l = (∑ x ∈ Ms A, ∑ x_1 ∈ Ms B, F x x_1 + ∑ a ∈ Ms A, ∑ l ∈ Ms B, F a l + ∑ x ∈ Ms A, ∑ x_1 ∈ Ms B, F (-x) x_1 + ∑ x ∈ Ms A, ∑ x_1 ∈ Ms B, F (-x) x_1) / 4
    rw [Ms_neg A fun a => ∑ l ∈ Ms B, F a l]; /-> ⊢ ∑ a ∈ Ms A, ∑ l ∈ Ms B, F a l = (… + ∑ m ∈ Ms A, ∑ l ∈ Ms B, F m l + ∑ m ∈ Ms A, ∑ l ∈ Ms B, F m l) / 4 -/ ring
  rw [sym]; conv_rhs => rw [sym]
  refine sum_congr rfl fun a _ => sum_congr rfl fun l _ => ?_
  --> a : ℤ;  x✝¹ : a ∈ Ms A;  l : ℤ;  x✝ : l ∈ Ms B  ⊢ (long)
  simp only [Int.natAbs_neg, fc_cas_mul hf, fc_cas_mul hg, sub_eq_add_neg, neg_add, neg_neg, add_comm a, add_comm (-a)]
  ring

theorem shift_sum (B M : ℕ) (a : ℤ) (F : ℤ → ℤ → ℝ) (h : ∀ l, F l (l + a) ≠ 0 → l.natAbs ≤ B ∧ (l + a).natAbs ≤ M) :
    ∑ l ∈ Ms B, F l (l + a) = ∑ m ∈ Ms M, F (m - a) m := by
  refine sum_bij_ne_zero (fun l _ _ => l + a) (fun l _ h0 => mem_Ms.2 (h l h0).2) (by intros; omega) (fun m _ h0 => ?_) (by simp)
  --> m : ℤ;  x✝ : m ∈ Ms M;  h0 : F (m - a) m ≠ 0
  --> ⊢ ∃ a_1, ∃ (_ : a_1 ∈ Ms B) (_ : F a_1 (a_1 + a) ≠ 0), a_1 + a = m
  exact ⟨m - a, mem_Ms.2 (h _ (by simpa)).1, by simpa, by simp⟩
end HF
end
end

-- Module Cell
section
noncomputable section
namespace HF
open QM Real Filter Topology Finset

def sq2 (x : Space) : ℝ := x 0 ^ 2 + x 1 ^ 2
def pt (ρ z φ : ℝ) : Space := !₂[ρ * cos φ, ρ * sin φ, z]
@[simp] theorem pt0 (ρ z φ) : pt ρ z φ 0 = ρ * cos φ := rfl
@[simp] theorem pt1 (ρ z φ) : pt ρ z φ 1 = ρ * sin φ := rfl
@[simp] theorem pt2 (ρ z φ) : pt ρ z φ 2 = z := rfl
@[simp] theorem sq2_pt (ρ z φ) : sq2 (pt ρ z φ) = ρ ^ 2 := by
  simp only [sq2, pt0, pt1]; linear_combination ρ ^ 2 * sin_sq_add_cos_sq φ
@[fun_prop] theorem cont_sq2 : Continuous sq2 := by unfold sq2; fun_prop
variable {X : Type*} [TopologicalSpace X]
@[fun_prop] theorem cont_pt {a b c : X → ℝ} (ha : Continuous a) (hb : Continuous b) (hc : Continuous c) :
    Continuous fun x => pt (a x) (b x) (c x) := by
  refine (PiLp.continuous_toLp 2 _).comp (continuous_pi fun i => ?_)
  fin_cases i <;> simp <;> fun_prop
@[fun_prop] theorem cont_int1 [FirstCountableTopology X] [LocallyCompactSpace X] {f : X → UI → ℝ} (h : Continuous ↿f) :
    Continuous fun x => ∫ t, f x t := by
  simpa using continuous_parametric_integral_of_continuous (μ := volume) (f := f) h isCompact_univ
@[fun_prop] theorem cont_int2 [FirstCountableTopology X] [LocallyCompactSpace X] {f : X → UI × UI → ℝ} (h : Continuous ↿f) :
    Continuous fun x => ∫ t, f x t := by
  simpa using continuous_parametric_integral_of_continuous (μ := volume) (f := f) h isCompact_univ

structure Rect where
  s0 : ℝ
  s1 : ℝ
  z0 : ℝ
  z1 : ℝ
namespace Rect
variable (R : Rect) {f g : Space → ℝ}
def ok : Prop := 0 ≤ R.s0 ∧ R.s0 < R.s1 ∧ R.z0 < R.z1
def set : Set Space := {x | sq2 x ∈ Set.Ico R.s0 R.s1 ∧ x 2 ∈ Set.Ico R.z0 R.z1}
def vol : ℝ := π * (R.s1 - R.s0) * (R.z1 - R.z0)
def S (σ : UI) : ℝ := R.s0 + (R.s1 - R.s0) * σ
def Z (σ : UI) : ℝ := R.z0 + (R.z1 - R.z0) * σ
def P (t : UI) (p : UI × UI) : Space := pt √(R.S p.1) (R.Z p.2) (ang t)
def av (f : Space → ℝ) (t : UI) : ℝ := ∫ p, f (R.P t p)
def xs (f : Space → ℝ) (m : ℤ) : ℝ := √R.vol * fc m (R.av f)
def gb (f g : Space → ℝ) : ℝ := R.vol * ∫ t, R.av f t * R.av g t
def cov (f g : Space → ℝ) : ℝ := (∫ x in R.set, f x * g x) - R.gb f g
@[fun_prop] theorem cont_S : Continuous R.S := by unfold S; /-> ⊢ Continuous fun σ => R.s0 + (R.s1 - R.s0) * ↑σ -/ fun_prop
@[fun_prop] theorem cont_Z : Continuous R.Z := by unfold Z; /-> ⊢ Continuous fun σ => R.z0 + (R.z1 - R.z0) * ↑σ -/ fun_prop
@[fun_prop] theorem cont_P {a : X → UI} {b : X → UI × UI} (ha : Continuous a) (hb : Continuous b) :
    Continuous fun x => R.P (a x) (b x) := by unfold P; /-> ⊢ Continuous[inst✝, _] fun x => pt (√(R.S (b x).1)) (R.Z (b x).2) (ang (a x)) -/ fun_prop
@[fun_prop] theorem cont_av (hf : Continuous f) : Continuous (R.av f) := cont_int2 (by fun_prop)
theorem meas : MeasurableSet R.set :=
  (cont_sq2.measurable measurableSet_Ico).inter ((by fun_prop : Measurable fun x : Space => x 2) measurableSet_Ico)
theorem intOn (hf : Continuous f) : IntegrableOn f R.set := by
  refine (hf.continuousOn.integrableOn_compact (isCompact_closedBall 0 √(R.s1 + R.z0 ^ 2 + R.z1 ^ 2))).mono_set ?_
  --> ⊢ R.set ⊆ Metric.closedBall 0 √(R.s1 + R.z0 ^ 2 + R.z1 ^ 2)
  rintro x ⟨⟨-, h1⟩, h2, h3⟩
  --> x : Space;  h1 : sq2 x < R.s1;  h2 : R.z0 ≤ x.ofLp 2;  h3 : x.ofLp 2 < R.z1
  --> ⊢ x ∈ Metric.closedBall 0 √(R.s1 + R.z0 ^ 2 + R.z1 ^ 2)
  rw [mem_closedBall_zero_iff]; refine le_sqrt_of_sq_le ?_
  --> ⊢ ‖x‖ ^ 2 ≤ R.s1 + R.z0 ^ 2 + R.z1 ^ 2
  rw [Sphere.norm_sq]; unfold sq2 at h1
  --> h1 : x.ofLp 0 ^ 2 + x.ofLp 1 ^ 2 < R.s1
  --> ⊢ x.ofLp 0 ^ 2 + x.ofLp 1 ^ 2 + x.ofLp 2 ^ 2 ≤ R.s1 + R.z0 ^ 2 + R.z1 ^ 2
  rcases le_total 0 (x 2) <;> nlinarith [sq_nonneg R.z0, sq_nonneg R.z1]
variable {R}
theorem ok.vol_pos (h : R.ok) : 0 < R.vol := mul_pos (mul_pos pi_pos (sub_pos.2 h.2.1)) (sub_pos.2 h.2.2)
theorem ok.S_mem (h : R.ok) (σ) : R.s0 ≤ R.S σ ∧ R.S σ ≤ R.s1 := by
  unfold S; /-> ⊢ R.s0 ≤ R.s0 + (R.s1 - R.s0) * ↑σ ∧ R.s0 + (R.s1 - R.s0) * ↑σ ≤ R.s1 -/ constructor <;> nlinarith [h.2.1, σ.2.1, σ.2.2]
theorem ok.Z_mem (h : R.ok) (σ) : R.z0 ≤ R.Z σ ∧ R.Z σ ≤ R.z1 := by
  unfold Z; /-> ⊢ R.z0 ≤ R.z0 + (R.z1 - R.z0) * ↑σ ∧ R.z0 + (R.z1 - R.z0) * ↑σ ≤ R.z1 -/ constructor <;> nlinarith [h.2.2, σ.2.1, σ.2.2]
theorem ok.S_nn (h : R.ok) (σ) : 0 ≤ R.S σ := h.1.trans (h.S_mem σ).1
theorem ok.sq2_P (h : R.ok) (t p) : sq2 (R.P t p) = R.S p.1 := by rw [P, sq2_pt, sq_sqrt (h.S_nn _)]

theorem ok.int_nn (h : R.ok) (hg : Continuous g) (h0 : ∀ x, 0 ≤ g x) : ∫ x in R.set, g x = R.vol * ∫ t, R.av g t := by
  have key (a b : ℝ) (hab : a < b) (F : ℝ → ℝ) (hF : Continuous F) (h0 : ∀ x, 0 ≤ F x) :
      ∫⁻ x in Set.Ioo a b, ENNReal.ofReal (F x) = .ofReal ((b - a) * ∫ t : UI, F (a + (b - a) * t)) := by
    rw [ui_aff, intervalIntegral.integral_of_le hab.le, integral_Ioc_eq_integral_Ioo,
      ofReal_integral_eq_lintegral_ofReal (hF.integrableOn_Icc.mono_set Set.Ioo_subset_Icc_self) (.of_forall h0)]
  have hp : -π < π := by linarith [pi_pos]
  let G (z s : ℝ) := π * ∫ t, g (pt √s z (ang t))
  have G0 (z s) : 0 ≤ G z s := mul_nonneg pi_pos.le (integral_nonneg fun _ => h0 _)
  have Gc : Continuous ↿G := continuous_const.mul (cont_int1 (by fun_prop))
  have e : ∫⁻ x in R.set, ENNReal.ofReal (g x) = ∫⁻ p in Set.Ico R.z0 R.z1 ×ˢ (Set.Ico R.s0 R.s1 ∩ Set.Ioi 0), .ofReal (G p.1 p.2) := by
    rw [← lintegral_indicator R.meas, Coordinates.lintegral_cylindrical (Measurable.indicator (by fun_prop) R.meas),
      ← Set.inter_univ (Set.Ico R.z0 R.z1), ← Set.prod_inter_prod, ← setLIntegral_indicator (measurableSet_Ico.prod measurableSet_Ico)]
    --> ⊢ ∫⁻ (p : ℝ × ℝ) in Set.univ ×ˢ Set.Ioi 0, ENNReal.ofReal (1 / 2) * ∫⁻ (φ : ℝ) in Set.Ioo (-π) π, R.set.indicator (fun x => ENNReal.ofReal (g x)) !₂[√p.2 * cos φ, √p.2 * sin φ, p.1] = ∫⁻ (a : ℝ × ℝ) in Set.univ ×ˢ Set.Ioi 0, (Set.Ico R.z0 R.z1 ×ˢ Set.Ico R.s0 R.s1).indicator (fun p => ENNReal.ofReal (G p.1 p.2)) a ∂volume
    refine setLIntegral_congr_fun (MeasurableSet.univ.prod measurableSet_Ioi) fun p ⟨_, h1⟩ => ?_
    --> p : ℝ × ℝ;  x✝ : p ∈ Set.univ ×ˢ Set.Ioi 0;  left✝ : p.1 ∈ Set.univ;  h1 : p.2 ∈ Set.Ioi 0
    --> ⊢ ENNReal.ofReal (1 / 2) * ∫⁻ (φ : ℝ) in Set.Ioo (-π) π, R.set.indicator (fun x => ENNReal.ofReal (g x)) !₂[√p.2 * cos φ, √p.2 * sin φ, p.1] = (Set.Ico R.z0 R.z1 ×ˢ Set.Ico R.s0 R.s1).indicator (fun p => ENNReal.ofReal (G p.1 p.2)) p
    have m (φ) : !₂[√p.2 * cos φ, √p.2 * sin φ, p.1] ∈ R.set ↔ p ∈ Set.Ico R.z0 R.z1 ×ˢ Set.Ico R.s0 R.s1 := by
      change sq2 (pt _ _ _) ∈ _ ∧ _ ↔ _
      --> ⊢ sq2 (pt (√p.2) p.1 φ) ∈ Set.Ico R.s0 R.s1 ∧ !₂[√p.2 * cos φ, √p.2 * sin φ, p.1].ofLp 2 ∈ Set.Ico R.z0 R.z1 ↔ …
      rw [sq2_pt, sq_sqrt (le_of_lt h1)]; /-> ⊢ p.2 ∈ Set.Ico R.s0 R.s1 ∧ … ↔ … -/ exact and_comm
    by_cases hm : p ∈ Set.Ico R.z0 R.z1 ×ˢ Set.Ico R.s0 R.s1
    --> hm : p ∈ Set.Ico R.z0 R.z1 ×ˢ Set.Ico R.s0 R.s1
    · simp only [Set.indicator_of_mem hm, Set.indicator_of_mem ((m _).2 hm)]
      --> ⊢ ENNReal.ofReal (1 / 2) * ∫⁻ (φ : ℝ) in Set.Ioo (-π) π, ENNReal.ofReal (g !₂[√p.2 * cos φ, √p.2 * sin φ, p.1]) = ENNReal.ofReal (G p.1 p.2)
      erw [key _ _ hp (fun φ => g (pt √p.2 p.1 φ)) (by fun_prop) fun _ => h0 _, ← ENNReal.ofReal_mul (by norm_num)]
      --> ⊢ ENNReal.ofReal (1 / 2 * ((π - -π) * ∫ (t : ↑UI), g (pt (√p.2) p.1 (-π + (π - -π) * ↑t)))) = ENNReal.ofReal (G p.1 p.2)
      simp only [G, ang, ← mul_assoc]; congr 2; /-> ⊢ 1 / 2 * (π - -π) = π -/ ring
    --> hm : p ∉ Set.Ico R.z0 R.z1 ×ˢ Set.Ico R.s0 R.s1
    · simp only [Set.indicator_of_notMem hm, Set.indicator_of_notMem ((m _).not.2 hm)]; /-> ⊢ ENNReal.ofReal (1 / 2) * ∫⁻ (φ : ℝ) in Set.Ioo (-π) π, 0 = 0 -/ simp
  have ae : (Set.Ico R.s0 R.s1 ∩ Set.Ioi 0 : Set ℝ) =ᵐ[volume] Set.Ioo R.s0 R.s1 := by
    refine (Ioo_ae_eq_Ico.symm.inter (ae_eq_refl _)).trans (.of_eq (Set.inter_eq_left.2 fun x hx => h.1.trans_lt hx.1))
  have Gc' : Continuous fun p : ℝ × ℝ => G p.1 p.2 := Gc
  rw [Coordinates.lintegral_box _ _ Gc'.measurable.ennreal_ofReal, ← Measure.restrict_congr_set Ioo_ae_eq_Ico, Measure.restrict_congr_set ae] at e
  --> e : … = ∫⁻ (a : ℝ) in Set.Ioo R.z0 R.z1, ∫⁻ (b : ℝ) in Set.Ioo R.s0 R.s1, ENNReal.ofReal (G (a, b).1 (a, b).2)
  simp only [fun z => key _ _ h.2.1 (G z) (Gc.comp (.prodMk_right z)) (G0 z)] at e
  --> e : … = ∫⁻ (a : ℝ) in Set.Ioo R.z0 R.z1, ENNReal.ofReal ((R.s1 - R.s0) * ∫ (t : ↑UI), G a (R.s0 + (R.s1 - R.s0) * ↑t))
  have n1 (z) := mul_nonneg (sub_pos.2 h.2.1).le (integral_nonneg (μ := volume) fun t : UI => G0 z (R.s0 + (R.s1 - R.s0) * t))
  --> n1 : ∀ (z : ℝ), 0 ≤ (R.s1 - R.s0) * ∫ (x : ↑UI), G z (R.s0 + (R.s1 - R.s0) * ↑x)
  rw [key _ _ h.2.2 (fun a => (R.s1 - R.s0) * ∫ t : UI, G a (R.s0 + (R.s1 - R.s0) * t)) (continuous_const.mul (cont_int1 (Gc.comp (f := fun p : ℝ × UI => (p.1, R.S p.2)) (by fun_prop)))) n1] at e
  --> e : … = ENNReal.ofReal ((R.z1 - R.z0) * ∫ (t : ↑UI), (R.s1 - R.s0) * ∫ (t_1 : ↑UI), G (R.z0 + (R.z1 - R.z0) * ↑t) (R.s0 + (R.s1 - R.s0) * ↑t_1))
  rw [integral_eq_lintegral_of_nonneg_ae (.of_forall h0) hg.aestronglyMeasurable, e,
    ENNReal.toReal_ofReal (mul_nonneg (sub_pos.2 h.2.2).le (integral_nonneg fun _ => n1 _))]
  --> ⊢ (R.z1 - R.z0) * ∫ (x : ↑UI), (R.s1 - R.s0) * ∫ (x_1 : ↑UI), G (R.z0 + (R.z1 - R.z0) * ↑x) (R.s0 + (R.s1 - R.s0) * ↑x_1) = R.vol * ∫ (t : ↑UI), R.av g t
  simp only [av]
  --> ⊢ … = R.vol * ∫ (t : ↑UI) (p : ↑UI × ↑UI), g (R.P t p)
  rw [integral_integral_swap (f := fun t p => g (R.P t p)) (cint (by fun_prop)), Measure.volume_eq_prod, integral_prod_symm _ (cint (cont_int1 (by fun_prop)))]
  --> ⊢ … = R.vol * ∫ (y : ↑UI) (x : ↑UI) (t : ↑UI), g (R.P t (x, y))
  simp only [G, integral_const_mul, P, S, Z, vol]; /-> ⊢ (R.z1 - R.z0) * ((R.s1 - R.s0) * (π * ∫ (a : ↑UI) (a_1 : ↑UI) (t : ↑UI), g (pt (√(R.s0 + (R.s1 - R.s0) * ↑a_1)) (R.z0 + (R.z1 - R.z0) * ↑a) (ang t)))) = π * (R.s1 - R.s0) * (R.z1 - R.z0) * ∫ (y : ↑UI) (x : ↑UI) (t : ↑UI), g (pt (√(R.s0 + (R.s1 - R.s0) * ↑x)) (R.z0 + (R.z1 - R.z0) * ↑y) (ang t)) -/ ring

theorem ok.int (h : R.ok) (hg : Continuous g) : ∫ x in R.set, g x = R.vol * ∫ t, R.av g t := by
  have a := h.int_nn (g := fun x => |g x|) hg.abs fun _ => abs_nonneg _
  --> a : ∫ (x : Space) in R.set, |g x| = R.vol * ∫ (t : ↑UI), R.av (fun x => |g x|) t
  have b := h.int_nn (g := fun x => |g x| - g x) (by fun_prop) fun _ => sub_nonneg.2 (le_abs_self _)
  --> b : ∫ (x : Space) in R.set, |g x| - g x = R.vol * ∫ (t : ↑UI), R.av (fun x => |g x| - g x) t
  have e (t) : R.av (fun x => |g x| - g x) t = R.av (fun x => |g x|) t - R.av g t := integral_sub (by icont) (by icont)
  simp only [e] at b
  --> b : ∫ (x : Space) in R.set, |g x| - g x = R.vol * ∫ (t : ↑UI), R.av (fun x => |g x|) t - R.av g t
  rw [integral_sub (R.intOn hg.abs) (R.intOn hg), integral_sub (cint (R.cont_av hg.abs)) (cint (R.cont_av hg))] at b
  --> b : (∫ (a : Space) in R.set, |g a|) - ∫ (a : Space) in R.set, g a = R.vol * (∫ (a : ↑UI), R.av (fun x => |g x|) a ∂volume - ∫ (a : ↑UI), R.av g a ∂volume)
  linarith

theorem av_comb {ι : Type*} (s : Finset ι) (c : ι → ℝ) {u : ι → Space → ℝ} (hu : ∀ i, Continuous (u i)) (t) :
    R.av (fun x => ∑ i ∈ s, c i * u i x) t = ∑ i ∈ s, c i * R.av (u i) t := by
  rw [av, integral_finset_sum _ (by icont)]; /-> ⊢ ∑ i ∈ s, ∫ (a : ↑UI × ↑UI), c i * u i (R.P t a) = ∑ i ∈ s, c i * R.av (u i) t -/ simp only [integral_const_mul, av]
theorem xs_comb {ι : Type*} (s : Finset ι) (c : ι → ℝ) {u : ι → Space → ℝ} (hu : ∀ i, Continuous (u i)) (m) :
    R.xs (fun x => ∑ i ∈ s, c i * u i x) m = ∑ i ∈ s, c i * R.xs (u i) m := by
  have := fun i => R.cont_av (hu i)
  --> this : ∀ (i : ι), Continuous (R.av (u i))
  simp only [xs, fc, av_comb s c hu, mul_sum]
  --> ⊢ √R.vol * ∫ (t : ↑UI), ∑ i ∈ s, cas m t * (c i * R.av (u i) t) = ∑ i ∈ s, c i * (√R.vol * ∫ (t : ↑UI), cas m t * R.av (u i) t)
  rw [integral_finset_sum _ (by icont), mul_sum]
  --> ⊢ ∑ i ∈ s, √R.vol * ∫ (a : ↑UI), cas m a * (c i * R.av (u i) a) = …
  simp only [mul_left_comm _ (c _), integral_const_mul]
theorem av_sub (hf : Continuous f) (hg : Continuous g) (t) : R.av (fun x => f x - g x) t = R.av f t - R.av g t :=
  integral_sub (by icont) (by icont)
theorem xs_sub (hf : Continuous f) (hg : Continuous g) (m) : R.xs (fun x => f x - g x) m = R.xs f m - R.xs g m := by
  have := R.cont_av hf; have := R.cont_av hg
  --> this✝ : Continuous (R.av f);  this : Continuous (R.av g)
  simp only [xs, fc, av_sub hf hg, mul_sub]; /-> ⊢ √R.vol * ∫ (t : ↑UI), cas m t * R.av f t - cas m t * R.av g t = (√R.vol * ∫ (t : ↑UI), cas m t * R.av f t) - √R.vol * ∫ (t : ↑UI), cas m t * R.av g t -/ rw [integral_sub (by icont) (by icont), mul_sub]
theorem ok.gb_lim (h : R.ok) (hf : Continuous f) (hg : Continuous g) :
    Tendsto (fun M => ∑ m ∈ Ms M, R.xs f m * R.xs g m) atTop (𝓝 (R.gb f g)) := by
  refine ((fc_lim₂ (R.cont_av hf) (R.cont_av hg)).const_mul R.vol).congr fun M => ?_
  --> M : ℕ  ⊢ R.vol * ∑ m ∈ Ms M, fc m (R.av f) * fc m (R.av g) = ∑ m ∈ Ms M, R.xs f m * R.xs g m
  rw [mul_sum]; /-> ⊢ ∑ i ∈ Ms M, R.vol * (fc i (R.av f) * fc i (R.av g)) = ∑ m ∈ Ms M, R.xs f m * R.xs g m -/ exact sum_congr rfl fun m _ => by rw [xs, xs, mul_mul_mul_comm, mul_self_sqrt h.vol_pos.le]
theorem ok.cov_eq (h : R.ok) (hf : Continuous f) (hg : Continuous g) :
    R.cov f g = R.vol * ∫ t, ((∫ p, f (R.P t p) * g (R.P t p)) - R.av f t * R.av g t) := by
  rw [cov, h.int (by fun_prop), gb, ← mul_sub, ← integral_sub (cint (R.cont_av (by fun_prop))) (cint (f := fun t => R.av f t * R.av g t) ((R.cont_av hf).mul (R.cont_av hg)))]
  --> ⊢ R.vol * ∫ (a : ↑UI), R.av (fun x => f x * g x) a - R.av f a * R.av g a ∂volume = …
  rfl
end Rect

section prob
variable {Y : Type*} [TopologicalSpace Y] [CompactSpace Y] [MeasurableSpace Y] [OpensMeasurableSpace Y] {μ : Measure Y} [IsProbabilityMeasure μ] {f g : Y → ℝ}
theorem int_centre (hf : Continuous f) (hg : Continuous g) (a b : ℝ) :
    ∫ x, (f x - a) * (g x - b) ∂μ = (∫ x, f x * g x ∂μ) - b * (∫ x, f x ∂μ) - a * (∫ x, g x ∂μ) + a * b := by
  simp only [show ∀ x, (f x - a) * (g x - b) = f x * g x - b * f x - a * g x + a * b from fun _ => by ring]
  --> ⊢ ∫ (x : Y), f x * g x - b * f x - a * g x + a * b ∂μ = …
  rw [integral_add, integral_sub, integral_sub, integral_const_mul, integral_const_mul]; /-> ⊢ ∫ (a : Y), f a * g a ∂μ - b * ∫ (a : Y), f a ∂μ - a * ∫ (a : Y), g a ∂μ + ∫ (a_1 : Y), a * b ∂μ = … -/ simp
  --> ⊢ Integrable (fun a => f a * g a) μ
  all_goals icont
theorem jensen (hf : Continuous f) : (∫ x, f x ∂μ) ^ 2 ≤ ∫ x, f x ^ 2 ∂μ := by
  have := int_centre (μ := μ) hf hf (∫ x, f x ∂μ) (∫ x, f x ∂μ)
  --> this : ∫ (x : Y), (f x - ∫ (x : Y), f x ∂μ) * (f x - ∫ (x : Y), f x ∂μ) ∂μ = ∫ (x : Y), f x * f x ∂μ - (∫ (x : Y), f x ∂μ) * ∫ (x : Y), f x ∂μ - (∫ (x : Y), f x ∂μ) * ∫ (x : Y), f x ∂μ + (∫ (x : Y), f x ∂μ) * ∫ (x : Y), f x ∂μ
  have := (integral_nonneg fun x => mul_self_nonneg (f x - ∫ x, f x ∂μ)).trans_eq this
  --> this : 0 ≤ ∫ (x : Y), f x * f x ∂μ - (∫ (x : Y), f x ∂μ) * ∫ (x : Y), f x ∂μ - (∫ (x : Y), f x ∂μ) * ∫ (x : Y), f x ∂μ + (∫ (x : Y), f x ∂μ) * ∫ (x : Y), f x ∂μ
  simp only [sq]; /-> ⊢ (∫ (x : Y), f x ∂μ) * ∫ (x : Y), f x ∂μ ≤ ∫ (x : Y), f x * f x ∂μ -/ linarith
theorem int_cs (hf : Continuous f) (hg : Continuous g) : (∫ x, f x * g x ∂μ) ^ 2 ≤ (∫ x, f x ^ 2 ∂μ) * ∫ x, g x ^ 2 ∂μ := …  -- left out, as it's much like another proof
theorem young {e : ℝ} (he : 0 < e) (a b : ℝ) : 2 * (a * b) ≤ a * a / e + e * (b * b) := by
  have : a * a / e + e * (b * b) - 2 * (a * b) = (a - e * b) ^ 2 / e := by field_simp; ring
  linarith [show 0 ≤ (a - e * b) ^ 2 / e by positivity]
theorem int_young (hf : Continuous f) (hg : Continuous g) {e : ℝ} (he : 0 < e) :
    2 * ∫ x, f x * g x ∂μ ≤ (∫ x, f x * f x ∂μ) / e + e * ∫ x, g x * g x ∂μ := by
  rw [← integral_const_mul, ← integral_const_mul, ← integral_div, ← integral_add (by icont) (by icont)]
  --> ⊢ ∫ (a : Y), 2 * (f a * g a) ∂μ ≤ ∫ (a : Y), f a * f a / e + e * (g a * g a) ∂μ
  exact integral_mono (by icont) (by icont) fun x => young he _ _
theorem cov_young (hf : Continuous f) (hg : Continuous g) {e : ℝ} (he : 0 < e) :
    2 * ((∫ x, f x * g x ∂μ) - (∫ x, f x ∂μ) * ∫ x, g x ∂μ) ≤ ((∫ x, f x * f x ∂μ) - (∫ x, f x ∂μ) * ∫ x, f x ∂μ) / e +
      e * ((∫ x, g x * g x ∂μ) - (∫ x, g x ∂μ) * ∫ x, g x ∂μ) := by
  have := int_young (μ := μ) (f := fun x => f x - ∫ x, f x ∂μ) (g := fun x => g x - ∫ x, g x ∂μ) (by fun_prop) (by fun_prop) he
  --> this : 2 * ∫ (x : Y), (f x - ∫ (x : Y), f x ∂μ) * (g x - ∫ (x : Y), g x ∂μ) ∂μ ≤ (∫ (x : Y), (f x - ∫ (x : Y), f x ∂μ) * (f x - ∫ (x : Y), f x ∂μ) ∂μ) / e + e * ∫ (x : Y), (g x - ∫ (x : Y), g x ∂μ) * (g x - ∫ (x : Y), g x ∂μ) ∂μ
  rw [int_centre hf hg, int_centre hf hf, int_centre hg hg] at this
  simp only [sub_add_cancel] at this; /-> this : 2 * (∫ (x : Y), f x * g x ∂μ - (∫ (x : Y), g x ∂μ) * ∫ (x : Y), f x ∂μ) ≤ (∫ (x : Y), f x * f x ∂μ - (∫ (x : Y), f x ∂μ) * ∫ (x : Y), f x ∂μ) / e + e * (∫ (x : Y), g x * g x ∂μ - (∫ (x : Y), g x ∂μ) * ∫ (x : Y), g x ∂μ) -/ linarith
end prob

structure Grid (N : ℕ) (R : ℕ → Rect) : Prop where
  ok : ∀ c < N, (R c).ok
  disj : ∀ c < N, ∀ d < N, ∀ x ∈ (R c).set, x ∈ (R d).set → c = d
def Out (N : ℕ) (R : ℕ → Rect) (x : Space) : Prop := ∀ c < N, x ∉ (R c).set
def pw (N : ℕ) (R : ℕ → Rect) (g : ℕ → Space → ℝ) (x : Space) : ℝ := ∑ c ∈ range N, (R c).set.indicator (g c) x
variable {N : ℕ} {R : ℕ → Rect} {x : Space} {f : Space → ℝ} {g : ℕ → Space → ℝ}
theorem in_or_out (N R x) : (∃ c < N, x ∈ (R c).set) ∨ Out N R x := by
  unfold Out; by_contra! h; obtain ⟨h, c, a, b⟩ := h; /-> h : ∀ c < N, x ∉ (R c).set;  c : ℕ;  a : c < N;  b : x ∈ (R c).set  ⊢ False -/ exact h c a b
theorem Grid.mono (G : Grid N R) {M : ℕ} (h : M ≤ N) : Grid M R :=
  ⟨fun c _ => G.ok c (by omega), fun c _ d _ => G.disj c (by omega) d (by omega)⟩
theorem Grid.pw_in (G : Grid N R) {c} (hc : c < N) (hx : x ∈ (R c).set) : pw N R g x = g c x := by
  rw [pw, sum_eq_single_of_mem c (mem_range.2 hc), Set.indicator_of_mem hx]
  --> ⊢ ∀ b ∈ range N, b ≠ c → (R b).set.indicator (g b) x = 0
  exact fun d hd h => Set.indicator_of_notMem (fun h' => h (G.disj d (mem_range.1 hd) c hc x h' hx)) _
theorem Out.pw (h : Out N R x) : pw N R g x = 0 := sum_eq_zero fun c hc => Set.indicator_of_notMem (h c (mem_range.1 hc)) _
theorem pw_int (h : ∀ c < N, IntegrableOn (g c) (R c).set) :
    Integrable (pw N R g) ∧ ∫ x, pw N R g x = ∑ c ∈ range N, ∫ x in (R c).set, g c x := by
  have (c) (hc : c ∈ range N) := (h c (mem_range.1 hc)).integrable_indicator (R c).meas
  --> this : ∀ c ∈ range N, Integrable ((R c).set.indicator (g c)) volume
  exact ⟨integrable_finset_sum _ this, (integral_finset_sum _ this).trans (sum_congr rfl fun c _ => integral_indicator (R c).meas)⟩
theorem Grid.sum_le (G : Grid N R) (hf : Integrable f) (hg : ∀ c, Continuous (g c)) (h : ∀ c < N, ∀ x ∈ (R c).set, g c x ≤ f x)
    (ho : ∀ x, Out N R x → 0 ≤ f x) : ∑ c ∈ range N, ∫ x in (R c).set, g c x ≤ ∫ x, f x := by
  obtain ⟨a, b⟩ := pw_int (N := N) fun c _ => (R c).intOn (hg c)
  --> a : Integrable (pw N R g) volume
  --> b : ∫ (x : Space), pw N R g x = ∑ c ∈ range N, ∫ (x : Space) in (R c).set, g c x
  refine b ▸ integral_mono a hf fun x => ?_
  --> x : Space  ⊢ pw N R g x ≤ f x
  rcases in_or_out N R x with ⟨c, hc, hx⟩ | hx
  --> c : ℕ;  hc : c < N;  hx : x ∈ (R c).set
  · rw [G.pw_in hc hx]; /-> ⊢ g c x ≤ f x -/ exact h c hc x hx
  --> hx : Out N R x
  · rw [hx.pw]; /-> ⊢ 0 ≤ f x -/ exact ho x hx
theorem Grid.int_eq (G : Grid N R) (hg : ∀ c, Continuous (g c)) (h : ∀ c < N, ∀ x ∈ (R c).set, f x = g c x)
    (ho : ∀ x, Out N R x → f x = 0) : Integrable f ∧ ∫ x, f x = ∑ c ∈ range N, ∫ x in (R c).set, g c x := by
  have : f = pw N R g := funext fun x => by
    --> x : Space  ⊢ f x = pw N R g x
    rcases in_or_out N R x with ⟨c, hc, hx⟩ | hx
    --> c : ℕ;  hc : c < N;  hx : x ∈ (R c).set
    · rw [G.pw_in hc hx]; /-> ⊢ f x = g c x -/ exact h c hc x hx
    --> hx : Out N R x
    · rw [hx.pw]; /-> ⊢ f x = 0 -/ exact ho x hx
  exact this ▸ pw_int fun c _ => (R c).intOn (hg c)
end HF
end
end

-- Module Perron
section
noncomputable section
namespace HF
open Matrix
open scoped MatrixOrder

variable {ι κ : Type*} [Fintype ι] [DecidableEq ι]

theorem tr_nonneg {A B : Matrix ι ι ℝ} (hA : A.PosSemidef) (hB : ∀ y, 0 ≤ y ⬝ᵥ B *ᵥ y) : 0 ≤ (A * B).trace := by
  obtain ⟨C, rfl⟩ := CStarAlgebra.nonneg_iff_eq_star_mul_self.1 hA.nonneg
  --> C : Matrix ι ι ℝ;  hA : (star C * C).PosSemidef  ⊢ 0 ≤ (star C * C * B).trace
  rw [Matrix.mul_assoc, trace_mul_comm, Matrix.mul_assoc]
  --> ⊢ 0 ≤ (C * (B * star C)).trace
  exact Finset.sum_nonneg fun i _ => hB (C i)

theorem tr_nonneg' {A B : Matrix ι ι ℝ} (hA : A.PosSemidef) (hB : B.PosSemidef) : 0 ≤ (A * B).trace :=
  tr_nonneg hA fun y => by simpa using hB.dotProduct_mulVec_nonneg y

theorem tr_sq_pos {A : Matrix ι ι ℝ} (h : Aᵀ = A) (h0 : A ≠ 0) : 0 < (A * A).trace := by
  have h1 := (posSemidef_conjTranspose_mul_self A).trace_nonneg
  --> h1 : 0 ≤ (Aᴴ * A).trace
  have h2 := (trace_conjTranspose_mul_self_eq_zero_iff (A := A)).not.2 h0
  --> h2 : ¬(Aᴴ * A).trace = 0
  rw [conjTranspose_eq_transpose_of_trivial, h] at h1 h2
  --> h1 : 0 ≤ (A * A).trace;  h2 : ¬(A * A).trace = 0
  exact lt_of_le_of_ne' h1 h2

theorem perron (s : Finset κ) (G : κ → Matrix ι ι ℝ) (hG : ∀ p, (G p)ᵀ = G p) (Λ β : Matrix ι ι ℝ) (hβ : β.PosSemidef)
    {t : ℝ} (ht : 0 < t) (α : Matrix ι ι ℝ) (hα : α = t • 1 + β)
    (H : ∀ y, 0 ≤ y ⬝ᵥ (Λ * α + α * Λ - ∑ p ∈ s, G p * α * G p) *ᵥ y) (δ : Matrix ι ι ℝ) (hδ : δᵀ = δ) :
    0 ≤ (δ * (Λ * δ + δ * Λ - ∑ p ∈ s, G p * δ * G p)).trace := by
  let q (a b : Matrix ι ι ℝ) : ℝ := (a * (Λ * b + b * Λ - ∑ p ∈ s, G p * b * G p)).trace
  have qe (a b) : q a b = (Λ * (b * a)).trace + (Λ * (a * b)).trace - ∑ p ∈ s, (a * G p * (b * G p)).trace := by
    simp only [q, mul_sub, mul_add, Finset.mul_sum, trace_sub, trace_add, trace_sum, Matrix.mul_assoc]
    --> ⊢ (a * (Λ * b)).trace + (a * (b * Λ)).trace - ∑ i ∈ s, (a * (G i * (b * G i))).trace = … - ∑ x ∈ s, (a * (G x * (b * G x))).trace
    rw [trace_mul_comm a, trace_mul_comm Λ (a * b)]; /-> ⊢ (Λ * b * a).trace + (a * (b * Λ)).trace - … = (Λ * (b * a)).trace + (a * b * Λ).trace - … -/ simp only [Matrix.mul_assoc]
  have qs (a b) : q a b = q b a := by
    rw [qe, qe, add_comm]; congr 1; /-> ⊢ ∑ p ∈ s, (a * G p * (b * G p)).trace = ∑ p ∈ s, (b * G p * (a * G p)).trace -/ exact Finset.sum_congr rfl fun p _ => trace_mul_comm _ _
  have qa (a b c) : q (a + b) c = q a c + q b c := by simp only [q, add_mul a b, trace_add]
  have qm (r : ℝ) (a c) : q (r • a) c = r * q a c := by simp only [q, Matrix.smul_mul r a, trace_smul, smul_eq_mul]
  have qa' (a b c) : q c (a + b) = q c a + q c b := by rw [qs, qa, qs a, qs b]
  have qm' (r : ℝ) (a c) : q c (r • a) = r * q c a := by rw [qs, qm, qs]
  have qc : Continuous fun a => q a a := by simp only [q]; /-> ⊢ Continuous fun a => (a * (Λ * a + a * Λ - ∑ p ∈ s, G p * a * G p)).trace -/ fun_prop
  have qH (a : Matrix ι ι ℝ) (h : a.PosSemidef) : 0 ≤ q a α := tr_nonneg h H
  have q0 : q 0 0 = 0 := by simp [q]
  change 0 ≤ q δ δ
  clear_value q
  by_contra! hneg
  --> hneg : q δ δ < 0  ⊢ False
  let S : Set (Matrix ι ι ℝ) := {a | aᵀ = a ∧ (a * a).trace = 1}
  have hS : IsCompact S := by
    refine (isCompact_Icc (a := (-1:ℝ)) (b := 1)).matrix.of_isClosed_subset
      ((isClosed_eq (by fun_prop) (by fun_prop)).inter (isClosed_eq (by fun_prop) (by fun_prop))) fun a ⟨h1, h2⟩ i j => ?_
    --> a : Matrix ι ι ℝ;  x✝ : a ∈ S;  i j : ι;  h1 : aᵀ = a;  h2 : (a * a).trace = 1
    --> ⊢ a i j ∈ Set.Icc (-1) 1
    nth_rw 2 [← h1] at h2
    --> h2 : (a * aᵀ).trace = 1
    refine abs_le.1 (abs_le_one_iff_mul_self_le_one.2 ?_)
    --> ⊢ a i j * a i j ≤ 1
    rw [← h2]
    --> ⊢ a i j * a i j ≤ (a * aᵀ).trace
    exact (Finset.single_le_sum (f := fun j => a i j * a i j) (fun _ _ => mul_self_nonneg _) (Finset.mem_univ j)).trans
      (Finset.single_le_sum (f := fun i => ∑ j, a i j * a i j) (fun _ _ => Finset.sum_nonneg fun _ _ => mul_self_nonneg _) (Finset.mem_univ i))
  have nrm (a : Matrix ι ι ℝ) (h : aᵀ = a) (h0 : a ≠ 0) : ∃ r : ℝ, ∃ b ∈ S, a = r • b := by
    have hp := tr_sq_pos h h0
    --> hp : 0 < (a * a).trace
    have := Real.sqrt_pos.2 hp
    --> this : 0 < √(a * a).trace
    refine ⟨√(a * a).trace, (√(a * a).trace)⁻¹ • a, ⟨by simp [h], ?_⟩, by rw [smul_smul, mul_inv_cancel₀ this.ne', one_smul]⟩
    --> ⊢ ((√(a * a).trace)⁻¹ • a * (√(a * a).trace)⁻¹ • a).trace = 1
    simp only [Matrix.smul_mul, Matrix.mul_smul, trace_smul, smul_eq_mul]
    --> ⊢ (√(a * a).trace)⁻¹ * ((√(a * a).trace)⁻¹ * (a * a).trace) = 1
    field_simp; /-> ⊢ (a * a).trace = √(a * a).trace ^ 2 -/ rw [Real.sq_sqrt hp.le]
  have hδ0 : δ ≠ 0 := by rintro rfl; /-> hδ : 0ᵀ = 0;  hneg : q 0 0 < 0  ⊢ False -/ linarith
  obtain ⟨d, ⟨d1, d2⟩, dm⟩ := hS.exists_isMinOn (by obtain ⟨_, b, hb, _⟩ := nrm δ hδ hδ0; exact ⟨b, hb⟩) qc.continuousOn
  --> d : Matrix ι ι ℝ;  dm : IsMinOn (fun a => q a a) S d;  d1 : dᵀ = d;  d2 : (d * d).trace = 1
  have low (a : Matrix ι ι ℝ) (h : aᵀ = a) : q d d * (a * a).trace ≤ q a a := by
    by_cases h0 : a = 0
    --> h0 : a = 0
    · simp [h0, q0]
    --> h0 : ¬a = 0
    obtain ⟨r, b, hb, rfl⟩ := nrm a h h0
    --> r : ℝ;  b : Matrix ι ι ℝ;  hb : b ∈ S;  h : (r • b)ᵀ = r • b;  h0 : ¬r • b = 0
    --> ⊢ q d d * (r • b * r • b).trace ≤ q (r • b) (r • b)
    have : q d d ≤ q b b := dm hb
    simp only [Matrix.smul_mul, Matrix.mul_smul, trace_smul, smul_eq_mul, qm, qm', hb.2]
    --> ⊢ q d d * (r * (r * 1)) ≤ r * (r * q b b)
    nlinarith [mul_self_nonneg r]
  have neg : q d d < 0 := by nlinarith [low δ hδ, tr_sq_pos hδ hδ0]
  obtain ⟨a, b, ha, hb, hab, hba, hd⟩ : ∃ a b : Matrix ι ι ℝ, a.PosSemidef ∧ b.PosSemidef ∧ a * b = 0 ∧ b * a = 0 ∧ d = a + (-1 : ℝ) • b :=
    ⟨d⁺, d⁻, (CFC.posPart_nonneg d).posSemidef, (CFC.negPart_nonneg d).posSemidef, CFC.posPart_mul_negPart d, CFC.negPart_mul_posPart d,
      by rw [neg_one_smul, ← sub_eq_add_neg, CFC.posPart_sub_negPart d (show IsSelfAdjoint d from d1)]⟩
  have qab : q a b ≤ 0 := by
    simp only [qe, hab, hba, mul_zero, trace_zero, add_zero, zero_sub, neg_nonpos]
    --> ⊢ 0 ≤ ∑ p ∈ s, (a * G p * (b * G p)).trace
    refine Finset.sum_nonneg fun p _ => ?_
    --> p : κ;  x✝ : p ∈ s  ⊢ 0 ≤ (a * G p * (b * G p)).trace
    have := tr_nonneg' ha (hb.conjTranspose_mul_mul_same (G p))
    --> this : 0 ≤ (a * ((G p)ᴴ * b * G p)).trace
    simpa only [conjTranspose_eq_transpose_of_trivial, hG, Matrix.mul_assoc] using this
  have e1 : ((a + b) * (a + b)).trace = 1 := by rw [← d2, hd]; /-> ⊢ ((a + b) * (a + b)).trace = ((a + -1 • b) * (a + -1 • b)).trace -/ simp [mul_add, add_mul, hab, hba]
  have e2 : q (a + b) (a + b) ≤ q d d := by simp only [hd, qa, qa', qm, qm', qs b a]; /-> ⊢ q a a + q a b + (q a b + q b b) ≤ q a a + -1 * q a b + (-1 * q a b + -1 * (-1 * q b b)) -/ linarith
  have he := ha.add hb
  --> he : (a + b).PosSemidef
  generalize a + b = e at *
  --> e : Matrix ι ι ℝ;  e1 : (e * e).trace = 1;  e2 : q e e ≤ q d d;  he : e.PosSemidef
  have es : eᵀ = e := he.1
  have αs : αᵀ = α := by have : βᵀ = β := hβ.1; simp [hα, this]
  have pos : 0 < (e * α).trace := by
    have : 0 < e.trace := lt_of_le_of_ne' he.trace_nonneg (he.trace_eq_zero_iff.not.2 (by rintro rfl; /-> e1 : (0 * 0).trace = 1;  e2 : q 0 0 ≤ q d d;  he : PosSemidef 0;  es : 0ᵀ = 0  ⊢ False -/ simp at e1))
    have := tr_nonneg' he hβ
    --> this : 0 ≤ (e * β).trace
    simp only [hα, mul_add, trace_add, Matrix.mul_smul, mul_one, trace_smul, smul_eq_mul]; /-> ⊢ 0 < t * e.trace + (e * β).trace -/ positivity
  have := discrim_le_zero (a := q α α - q d d * (α * α).trace) (b := 2 * (q e α - q d d * (e * α).trace)) (c := 0) fun r => by
    --> r : ℝ  ⊢ 0 ≤ (q α α - q d d * (α * α).trace) * (r * r) + 2 * (q e α - q d d * (e * α).trace) * r + 0
    have := low (e + r • α) (by simp [es, αs])
    --> this : q d d * ((e + r • α) * (e + r • α)).trace ≤ q (e + r • α) (e + r • α)
    simp only [qa, qa', qm, qm', qs α e, mul_add, add_mul, trace_add, Matrix.smul_mul, Matrix.mul_smul, trace_smul, smul_eq_mul, e1, trace_mul_comm α e] at this
    --> this : q d d * 1 + q d d * (r * (e * α).trace) + (q d d * (r * (e * α).trace) + q d d * (r * (r * (α * α).trace))) ≤ q e e + r * q e α + (r * q e α + r * (r * q α α))
    linarith
  --> this : discrim (q α α - q d d * (α * α).trace) (2 * (q e α - q d d * (e * α).trace)) 0 ≤ 0
  have h3 : 0 < q e α - q d d * (e * α).trace := by nlinarith [qH e he]
  simp only [discrim] at this
  --> this : (2 * (q e α - q d d * (e * α).trace)) ^ 2 - 4 * (q α α - q d d * (α * α).trace) * 0 ≤ 0
  nlinarith

/-- The same for a signed sum of outer products. -/
theorem perron_family {J : Type*} [Fintype J] (s : Finset κ) (G : κ → Matrix ι ι ℝ) (hG : ∀ p, (G p)ᵀ = G p) (Λ β : Matrix ι ι ℝ)
    (hΛ : Λᵀ = Λ) (hβ : β.PosSemidef) {t : ℝ} (ht : 0 < t) (α : Matrix ι ι ℝ) (hα : α = t • 1 + β)
    (H : ∀ y, ∑ p ∈ s, (G p *ᵥ y) ⬝ᵥ α *ᵥ (G p *ᵥ y) ≤ 2 * (y ⬝ᵥ Λ *ᵥ (α *ᵥ y))) (ς : J → ℝ) (x : J → ι → ℝ) :
    ∑ j, ∑ k, ς j * ς k * ∑ p ∈ s, (x j ⬝ᵥ G p *ᵥ x k) ^ 2 ≤ 2 * ∑ j, ∑ k, ς j * ς k * ((x j ⬝ᵥ Λ *ᵥ x k) * (x j ⬝ᵥ x k)) := by
  have sy (A : Matrix ι ι ℝ) (h : Aᵀ = A) (a b) : a ⬝ᵥ A *ᵥ b = b ⬝ᵥ A *ᵥ a := by
    rw [dotProduct_mulVec, ← mulVec_transpose, h, dotProduct_comm]
  have αs : αᵀ = α := by have : βᵀ = β := hβ.1; simp [hα, this]
  have := perron s G hG Λ β hβ ht α hα (fun y => by
    --> y : ι → ℝ  ⊢ 0 ≤ y ⬝ᵥ (Λ * α + α * Λ - ∑ p ∈ s, G p * α * G p) *ᵥ y
    simp only [sub_mulVec, add_mulVec, sum_mulVec, dotProduct_sub, dotProduct_add, dotProduct_sum, ← mulVec_mulVec, sy _ (hG _) y]
    --> ⊢ 0 ≤ y ⬝ᵥ Λ *ᵥ α *ᵥ y + y ⬝ᵥ α *ᵥ Λ *ᵥ y - ∑ x ∈ s, α *ᵥ G x *ᵥ y ⬝ᵥ G x *ᵥ y
    rw [sy α αs y, dotProduct_comm (Λ *ᵥ y), sy Λ hΛ _ y]
    --> ⊢ 0 ≤ y ⬝ᵥ Λ *ᵥ α *ᵥ y + y ⬝ᵥ Λ *ᵥ α *ᵥ y - ∑ x ∈ s, α *ᵥ G x *ᵥ y ⬝ᵥ G x *ᵥ y
    simp only [dotProduct_comm _ (G _ *ᵥ y)]
    --> ⊢ 0 ≤ y ⬝ᵥ Λ *ᵥ α *ᵥ y + y ⬝ᵥ Λ *ᵥ α *ᵥ y - ∑ x ∈ s, G x *ᵥ y ⬝ᵥ α *ᵥ G x *ᵥ y
    linarith [H y]) (∑ j, ς j • vecMulVec (x j) (x j)) (by simp [transpose_sum])
  --> this : 0 ≤ ((∑ j, ς j • vecMulVec (x j) (x j)) * (Λ * ∑ j, ς j • vecMulVec (x j) (x j) + (∑ j, ς j • vecMulVec (x j) (x j)) * Λ - ∑ p ∈ s, (G p * ∑ j, ς j • vecMulVec (x j) (x j)) * G p)).trace
  have key (A B : Matrix ι ι ℝ) (h : Bᵀ = B) : ((∑ j, ς j • vecMulVec (x j) (x j)) * (A * (∑ j, ς j • vecMulVec (x j) (x j)) * B)).trace =
      ∑ j, ∑ k, ς j * ς k * ((x j ⬝ᵥ A *ᵥ x k) * (x j ⬝ᵥ B *ᵥ x k)) := by
    rw [Finset.sum_mul, trace_sum]
    --> ⊢ ∑ i, (ς i • vecMulVec (x i) (x i) * …).trace = …
    refine Finset.sum_congr rfl fun j _ => ?_
    --> j : J;  x✝ : j ∈ Finset.univ  ⊢ (ς j • vecMulVec (x j) (x j) * …).trace = …
    simp only [Finset.mul_sum, Finset.sum_mul, trace_sum]
    --> ⊢ ∑ i, (ς j • vecMulVec (x j) (x j) * (A * ς i • vecMulVec (x i) (x i) * B)).trace = …
    refine Finset.sum_congr rfl fun k _ => ?_
    --> k : J;  x✝ : k ∈ Finset.univ
    --> ⊢ (ς j • vecMulVec (x j) (x j) * (A * ς k • vecMulVec (x k) (x k) * B)).trace = …
    simp only [Matrix.smul_mul, Matrix.mul_smul, trace_smul, smul_eq_mul]
    --> ⊢ ς k * (ς j * (vecMulVec (x j) (x j) * (A * vecMulVec (x k) (x k) * B)).trace) = …
    rw [mul_vecMulVec A, vecMulVec_mul _ _ B, vecMulVec_mul_vecMulVec, trace_vecMulVec, ← mulVec_transpose, h, dotProduct_smul, smul_eq_mul]; /-> ⊢ ς k * (ς j * (x j ⬝ᵥ A *ᵥ x k * x j ⬝ᵥ B *ᵥ x k)) = ς j * ς k * (x j ⬝ᵥ A *ᵥ x k * x j ⬝ᵥ B *ᵥ x k) -/ ring
  have k1 := key Λ 1 (by simp)
  --> k1 : ((∑ j, ς j • vecMulVec (x j) (x j)) * ((Λ * ∑ j, ς j • vecMulVec (x j) (x j)) * 1)).trace = ∑ j, ∑ k, ς j * ς k * (x j ⬝ᵥ Λ *ᵥ x k * x j ⬝ᵥ 1 *ᵥ x k)
  have k2 := key 1 Λ hΛ
  --> k2 : ((∑ j, ς j • vecMulVec (x j) (x j)) * ((1 * ∑ j, ς j • vecMulVec (x j) (x j)) * Λ)).trace = ∑ j, ∑ k, ς j * ς k * (x j ⬝ᵥ 1 *ᵥ x k * x j ⬝ᵥ Λ *ᵥ x k)
  simp only [mul_one, one_mul, one_mulVec] at k1 k2
  --> k1 : ((∑ j, ς j • vecMulVec (x j) (x j)) * …).trace = ∑ x_1, ∑ x_2, ς x_1 * ς x_2 * (x x_1 ⬝ᵥ Λ *ᵥ x x_2 * x x_1 ⬝ᵥ x x_2)
  --> k2 : ((∑ j, ς j • vecMulVec (x j) (x j)) * ((∑ j, ς j • vecMulVec (x j) (x j)) * Λ)).trace = ∑ x_1, ∑ x_2, ς x_1 * ς x_2 * (x x_1 ⬝ᵥ x x_2 * x x_1 ⬝ᵥ Λ *ᵥ x x_2)
  generalize (∑ j, ς j • vecMulVec (x j) (x j)) = δ at *
  --> δ : Matrix ι ι ℝ;  this : 0 ≤ (δ * (Λ * δ + δ * Λ - ∑ p ∈ s, G p * δ * G p)).trace
  --> key : ∀ (A B : Matrix ι ι ℝ), Bᵀ = B → (δ * (A * δ * B)).trace = …
  --> k1 : (δ * (Λ * δ)).trace = ∑ x_1, ∑ x_2, ς x_1 * ς x_2 * (x x_1 ⬝ᵥ Λ *ᵥ x x_2 * x x_1 ⬝ᵥ x x_2)
  --> k2 : (δ * (δ * Λ)).trace = ∑ x_1, ∑ x_2, ς x_1 * ς x_2 * (x x_1 ⬝ᵥ x x_2 * x x_1 ⬝ᵥ Λ *ᵥ x x_2)
  simp only [mul_sub, mul_add, Finset.mul_sum, trace_sub, trace_add, trace_sum, key _ _ (hG _), k1, k2] at this
  --> this : 0 ≤ ∑ x_1, ∑ x_2, ς x_1 * ς x_2 * (x x_1 ⬝ᵥ Λ *ᵥ x x_2 * x x_1 ⬝ᵥ x x_2) + ∑ x_1, ∑ x_2, ς x_1 * ς x_2 * (x x_1 ⬝ᵥ x x_2 * x x_1 ⬝ᵥ Λ *ᵥ x x_2) - ∑ x_1 ∈ s, ∑ j, ∑ k, ς j * ς k * (x j ⬝ᵥ G x_1 *ᵥ x k * x j ⬝ᵥ G x_1 *ᵥ x k)
  simp only [mul_comm (x _ ⬝ᵥ x _), Finset.sum_comm (s := s), ← sq, ← Finset.mul_sum] at this
  --> this : 0 ≤ … + ∑ x_1, ∑ x_2, ς x_1 * ς x_2 * (x x_1 ⬝ᵥ Λ *ᵥ x x_2 * x x_1 ⬝ᵥ x x_2) - ∑ x_1, ∑ x_2, ς x_1 * ς x_2 * ∑ i ∈ s, (x x_1 ⬝ᵥ G i *ᵥ x x_2) ^ 2
  linarith
end HF
end
end

-- Module Block
section
set_option maxHeartbeats 200000
noncomputable section
namespace HF
open QM Real Filter Topology Finset

def bil (n : ℕ) (A : ℕ → ℕ → ℝ) (x y : ℕ → ℝ) : ℝ := ∑ i ∈ range n, ∑ j ∈ range n, x i * A i j * y j
def convK (Mk : ℕ) (k al : ℕ → ℕ → ℕ → ℝ) (m : ℤ) (c d : ℕ) : ℝ := ∑ a ∈ Ms Mk, k a.natAbs c d * al (m - a).natAbs c d
theorem convK_abs (Mk k al) (m : ℤ) : convK Mk k al m = convK Mk k al m.natAbs := by
  rcases Int.natAbs_eq m with h | h
  --> h : m = ↑m.natAbs
  · rw [← h]
  --> h : m = -↑m.natAbs
  · ext c d; unfold convK; rw [← Ms_neg]; /-> c d : ℕ  ⊢ ∑ m_1 ∈ Ms Mk, k (-m_1).natAbs c d * al (m - -m_1).natAbs c d = ∑ a ∈ Ms Mk, k a.natAbs c d * al (↑m.natAbs - a).natAbs c d -/ exact sum_congr rfl fun a _ => by congr 2 <;> omega

theorem sum4 {α β γ δ : Type*} (s : Finset α) (t : Finset β) (u : Finset γ) (v : Finset δ) (f : α → β → γ → δ → ℝ) :
    ∑ a ∈ s, ∑ b ∈ t, ∑ c ∈ u, ∑ d ∈ v, f a b c d = ∑ c ∈ u, ∑ d ∈ v, ∑ a ∈ s, ∑ b ∈ t, f a b c d := …  -- left out, as it's much like another proof

theorem hartleyQ (n A B : ℕ) (w : ℕ → ℕ → ℕ → ℕ → ℝ) {f : ℕ → UI → ℝ} (hf : ∀ c, Continuous (f c)) :
    ∑ a ∈ Ms A, ∑ l ∈ Ms B, quad n (w a.natAbs l.natAbs) (fun c => fc l fun t => cas a t * f c t) =
    ∑ a ∈ Ms A, ∑ l ∈ Ms B, quad n (w a.natAbs l.natAbs) (fun c => fc (l + a) (f c)) := by
  simp only [quad]; rw [sum4, sum4 (Ms A)]
  --> ⊢ (∑ c ∈ range n, ∑ d ∈ range n, ∑ a ∈ Ms A, ∑ b ∈ Ms B, (fc b fun t => cas a t * f c t) * w a.natAbs b.natAbs c d * fc b fun t => cas a t * f d t) = ∑ c ∈ range n, ∑ d ∈ range n, ∑ a ∈ Ms A, ∑ b ∈ Ms B, fc (b + a) (f c) * w a.natAbs b.natAbs c d * fc (b + a) (f d)
  refine sum_congr rfl fun c _ => sum_congr rfl fun d _ => ?_
  --> c : ℕ;  x✝¹ : c ∈ range n;  d : ℕ;  x✝ : d ∈ range n  ⊢ (∑ a ∈ Ms A, …) = …
  simpa only [mul_comm _ (w _ _ _ _), mul_assoc] using hartley A B (fun a l => w a l c d) (hf c) (hf d)

theorem perron_blocks {J : Type*} [Fintype J] {κ : Type*} (n Mk : ℕ) (P : Finset κ) (ft : ℕ → κ → ℕ → ℝ) (k Λ be al : ℕ → ℕ → ℕ → ℝ) {t : ℝ} (ht : 0 < t)
    (hk : ∀ a c d, k a c d = ∑ p ∈ P, ft a p c * ft a p d) (hΛ : ∀ m c d, Λ m c d = Λ m d c)
    (hbs : ∀ m c d, be m c d = be m d c) (hb : ∀ m, Numerics.psd n (be m)) (hal : ∀ m c d, al m c d = (if c = d then t else 0) + be m c d)
    (H : ∀ (m : ℕ) y, quad n (convK Mk k al m) y ≤ 2 * bil n (Λ m) y fun c => ∑ d ∈ range n, al m c d * y d)
    (M : ℕ) (ς : J → ℝ) (x : J → ℤ → ℕ → ℝ) :
    ∑ i, ∑ j, ς i * ς j * ∑ a ∈ Ms Mk, quad n (k a.natAbs) (fun c => fc a fun t => trig M (x i · c) t * trig M (x j · c) t) ≤
    2 * ∑ i, ∑ j, ς i * ς j * ((∑ m ∈ Ms M, bil n (Λ m.natAbs) (x i m) (x j m)) * ∑ m ∈ Ms M, ∑ c ∈ range n, x i m c * x j m c) := by
  classical
  let vec (y : ℤ → ℕ → ℝ) (p : Ms M × range n) : ℝ := y p.1 p.2
  let blk (A : ℕ → ℕ → ℕ → ℝ) : Matrix (Ms M × range n) (Ms M × range n) ℝ := .of fun p q => if p.1 = q.1 then A p.1.1.natAbs p.2 q.2 else 0
  let G (a : ℤ × κ) : Matrix (Ms M × range n) (Ms M × range n) ℝ := .of fun p q => if p.2 = q.2 then ft a.1.natAbs a.2 p.2 * ∫ t, cas a.1 t * (cas p.1 t * cas q.1 t) else 0
  have dot (y z) : vec y ⬝ᵥ vec z = ∑ m ∈ Ms M, ∑ c ∈ range n, y m c * z m c := by
    simp only [dotProduct, Fintype.sum_prod_type, vec, ← sum_coe_sort (Ms M), ← sum_coe_sort (range n)]
  have bv (A y) : (blk A).mulVec (vec y) = vec fun m c => ∑ d ∈ range n, A m.natAbs c d * y m d := by
    ext p; /-> p : ↥(Ms M) × ↥(range n)  ⊢ (blk A).mulVec (vec y) p = vec (fun m c => ∑ d ∈ range n, A m.natAbs c d * y m d) p -/ simp only [Matrix.mulVec, dotProduct, Fintype.sum_prod_type_right, vec, blk, Matrix.of_apply, ite_mul, zero_mul, Fintype.sum_ite_eq, ← sum_coe_sort (range n)]
  have bd (A y z) : vec y ⬝ᵥ (blk A).mulVec (vec z) = ∑ m ∈ Ms M, bil n (A m.natAbs) (y m) (z m) := by
    simp only [bv, dot, bil, mul_sum, mul_assoc]
  have gv (a y) : (G a).mulVec (vec y) = vec fun l c => ft a.1.natAbs a.2 c * fc l fun t => cas a.1 t * trig M (y · c) t := by
    ext p; simp only [Matrix.mulVec, dotProduct, Fintype.sum_prod_type, vec, G, Matrix.of_apply, ite_mul, zero_mul, Fintype.sum_ite_eq]
    --> p : ↥(Ms M) × ↥(range n)
    --> ⊢ ∑ x, (ft a.1.natAbs a.2 ↑p.2 * ∫ (t : ↑UI), cas a.1 t * (cas (↑p.1) t * cas (↑x) t)) * y ↑x ↑p.2 = ft a.1.natAbs a.2 ↑p.2 * fc ↑p.1 fun t => cas a.1 t * trig M (fun x => y x ↑p.2) t
    have : fc p.1 (fun t => cas a.1 t * trig M (y · p.2) t) = ∫ t, trig M (y · p.2) t * (cas a.1 t * cas p.1 t) := by
      unfold fc; congr with t; /-> ht : 0 < t✝;  hal : ∀ (m c d : ℕ), al m c d = (if c = d then t✝ else 0) + be m c d;  t : ↑UI  ⊢ cas (↑p.1) t * (fun t => …) t = … -/ ring
    rw [this, int_trig (by fun_prop), ← sum_coe_sort (Ms M), mul_sum]
    --> ⊢ … = ∑ i, ft a.1.natAbs a.2 ↑p.2 * (y ↑i ↑p.2 * fc ↑i fun t => cas a.1 t * cas (↑p.1) t)
    refine sum_congr rfl fun q _ => ?_
    --> q : ↥(Ms M);  x✝ : q ∈ univ
    --> ⊢ (ft a.1.natAbs a.2 ↑p.2 * ∫ (t : ↑UI), cas a.1 t * (cas (↑p.1) t * cas (↑q) t)) * y ↑q ↑p.2 = ft a.1.natAbs a.2 ↑p.2 * (y ↑q ↑p.2 * fc ↑q fun t => cas a.1 t * cas (↑p.1) t)
    rw [mul_assoc, mul_comm (y _ _), fc]; congr 3 with t; /-> ht : 0 < t✝;  hal : ∀ (m c d : ℕ), al m c d = (if c = d then t✝ else 0) + be m c d;  t : ↑UI  ⊢ cas a.1 t * (cas (↑p.1) t * cas (↑q) t) = cas (↑q) t * (cas a.1 t * cas (↑p.1) t) -/ ring
  have bs (A) (h : ∀ m c d, A m c d = A m d c) : (blk A).transpose = blk A := by
    ext p q; simp only [Matrix.transpose_apply, blk, Matrix.of_apply, eq_comm (a := q.1)]; split_ifs with e; /-> p q : ↥(Ms M) × ↥(range n);  e : p.1 = q.1  ⊢ A (↑q.1).natAbs ↑q.2 ↑p.2 = A (↑p.1).natAbs ↑p.2 ↑q.2 -/ exacts [by rw [e, h], rfl]
  have sur (v : Ms M × range n → ℝ) : ∃ y, v = vec y ∧ ∀ m ∉ Ms M, ∀ c, y m c = 0 :=
    ⟨fun m c => if h : m ∈ Ms M ∧ c ∈ range n then v (⟨m, h.1⟩, ⟨c, h.2⟩) else 0, funext fun p => by simp only [vec]; rw [dif_pos ⟨p.1.2, p.2.2⟩], fun m h c => by simp [h]⟩
  have := perron_family (Ms Mk ×ˢ P) G (fun a => by
      --> a : ℤ × κ  ⊢ (G a).transpose = G a
      ext p q; simp only [Matrix.transpose_apply, G, Matrix.of_apply, eq_comm (a := q.2), mul_comm (cas q.1 _)]; split_ifs with e; /-> p q : ↥(Ms M) × ↥(range n);  e : p.2 = q.2  ⊢ ft a.1.natAbs a.2 ↑q.2 * ∫ (t : ↑UI), cas a.1 t * (cas (↑p.1) t * cas (↑q.1) t) = ft a.1.natAbs a.2 ↑p.2 * ∫ (t : ↑UI), cas a.1 t * (cas (↑p.1) t * cas (↑q.1) t) -/ exacts [by rw [e], rfl])
    (blk Λ) (blk be) (bs _ hΛ) (.of_dotProduct_mulVec_nonneg (bs _ hbs) fun v => by
      --> v : ↥(Ms M) × ↥(range n) → ℝ  ⊢ 0 ≤ star v ⬝ᵥ (blk be).mulVec v
      obtain ⟨y, rfl, -⟩ := sur v; rw [star_trivial, bd]; exact sum_nonneg fun m _ => hb _ _) ht (blk al)
    (by ext ⟨p, c⟩ ⟨q, d⟩; by_cases p = q <;> simp [blk, Matrix.one_apply, hal, *]) (fun v => by
      --> v : ↥(Ms M) × ↥(range n) → ℝ
      --> ⊢ ∑ p ∈ Ms Mk ×ˢ P, (G p).mulVec v ⬝ᵥ (blk al).mulVec ((G p).mulVec v) ≤ 2 * v ⬝ᵥ (blk Λ).mulVec ((blk al).mulVec v)
      obtain ⟨y, rfl, y0⟩ := sur v
      --> y : ℤ → ℕ → ℝ;  y0 : ∀ m ∉ Ms M, ∀ (c : ℕ), y m c = 0
      --> ⊢ ∑ p ∈ Ms Mk ×ˢ P, (G p).mulVec (vec y) ⬝ᵥ (blk al).mulVec ((G p).mulVec (vec y)) ≤ 2 * vec y ⬝ᵥ (blk Λ).mulVec ((blk al).mulVec (vec y))
      rw [bv al y]; simp only [gv, bd]; rw [mul_sum]
      --> ⊢ (∑ x ∈ Ms Mk ×ˢ P, ∑ m ∈ Ms M, bil n (al m.natAbs) (fun c => ft x.1.natAbs x.2 c * fc m fun t => cas x.1 t * trig M (fun x => y x c) t) fun c => ft x.1.natAbs x.2 c * fc m fun t => cas x.1 t * trig M (fun x => y x c) t) ≤ ∑ i ∈ Ms M, 2 * bil n (Λ i.natAbs) (y i) fun c => ∑ d ∈ range n, al i.natAbs c d * y i d
      refine le_trans ?_ (sum_le_sum fun m _ => H m.natAbs (y m))
      --> ⊢ … ≤ ∑ i ∈ Ms M, quad n (convK Mk k al ↑i.natAbs) (y i)
      have ap (l z) : 0 ≤ bil n (al l) z z := by
        rw [funext₂ (hal l)]; change 0 ≤ quad _ _ _
        --> ⊢ 0 ≤ quad n (fun a b => (if a = b then t else 0) + be l a b) z
        rw [quad_add, quad_diagonal]; /-> ⊢ 0 ≤ ∑ i ∈ range n, t * z i ^ 2 + quad n (be l) z -/ exact add_nonneg (by positivity) (hb _ _)
      refine (sum_le_sum fun a _ => sum_le_sum_of_subset_of_nonneg (t := Ms (M + Mk)) (fun m => by simp only [mem_Ms]; omega) fun _ _ _ => ap _ _).trans (le_of_eq ?_)
      --> ⊢ (∑ i ∈ Ms Mk ×ˢ P, ∑ i_1 ∈ Ms (M + Mk), bil n (al i_1.natAbs) (fun c => ft i.1.natAbs i.2 c * fc i_1 fun t => cas i.1 t * trig M (fun x => y x c) t) fun c => ft i.1.natAbs i.2 c * fc i_1 fun t => cas i.1 t * trig M (fun x => y x c) t) = …
      have h := hartleyQ n Mk (M + Mk) (fun a l c d => k a c d * al l c d) fun c => cont_trig M (y · c)
      --> h : (∑ a ∈ Ms Mk, ∑ l ∈ Ms (M + Mk), quad n (fun c d => k a.natAbs c d * al l.natAbs c d) fun c => fc l fun t => cas a t * trig M (fun x => y x c) t) = ∑ a ∈ Ms Mk, ∑ l ∈ Ms (M + Mk), quad n (fun c d => k a.natAbs c d * al l.natAbs c d) fun c => fc (l + a) (trig M fun x => y x c)
      refine Eq.trans ?_ (h.trans ?_)
      --> ⊢ … = ∑ a ∈ Ms Mk, ∑ l ∈ Ms (M + Mk), quad n (fun c d => k a.natAbs c d * al l.natAbs c d) fun c => fc l fun t => cas a t * trig M (fun x => y x c) t
      · rw [sum_product]; refine sum_congr rfl fun a _ => ?_
        --> a : ℤ;  x✝ : a ∈ Ms Mk
        --> ⊢ (∑ y_1 ∈ P, ∑ i ∈ Ms (M + Mk), bil n (al i.natAbs) (fun c => ft (a, y_1).1.natAbs (a, y_1).2 c * fc i fun t => cas (a, y_1).1 t * trig M (fun x => y x c) t) fun c => ft (a, y_1).1.natAbs (a, y_1).2 c * fc i fun t => cas (a, y_1).1 t * trig M (fun x => y x c) t) = …
        rw [sum_comm]; refine sum_congr rfl fun l _ => ?_
        --> l : ℤ;  x✝ : l ∈ Ms (M + Mk)
        --> ⊢ (∑ x ∈ P, bil n (al l.natAbs) (fun c => ft (a, x).1.natAbs (a, x).2 c * fc l fun t => cas (a, x).1 t * trig M (fun x => y x c) t) fun c => ft (a, x).1.natAbs (a, x).2 c * fc l fun t => cas (a, x).1 t * trig M (fun x => y x c) t) = …
        simp only [hk, sum_mul]; rw [quad_sum]
        --> ⊢ (∑ x ∈ P, bil n (al l.natAbs) (fun c => ft a.natAbs x c * …) fun c => ft a.natAbs x c * fc l fun t => cas a t * trig M (fun x => y x c) t) = ∑ a_1 ∈ P, quad n (fun c d => ft a.natAbs a_1 c * ft a.natAbs a_1 d * al l.natAbs c d) fun c => fc l fun t => cas a t * trig M (fun x => y x c) t
        exact sum_congr rfl fun p _ => sum_congr rfl fun c _ => sum_congr rfl fun d _ => by ring
      --> ⊢ (∑ a ∈ Ms Mk, ∑ l ∈ Ms (M + Mk), quad n (fun c d => k a.natAbs c d * al l.natAbs c d) fun c => fc (l + a) (trig M fun x => y x c)) = …
      · have e (m c) : fc m (trig M (y · c)) = y m c := by rw [fc_trig]; split_ifs with h; /-> h : m ∈ Ms M  ⊢ y m c = y m c -/ exacts [rfl, (y0 m h c).symm]
        simp only [e, ← convK_abs]; unfold convK; simp only [quad_sum]
        --> ⊢ (∑ x ∈ Ms Mk, ∑ x_1 ∈ Ms (M + Mk), quad n (fun c d => k x.natAbs c d * al x_1.natAbs c d) fun c => y (x_1 + x) c) = ∑ x ∈ Ms M, ∑ a ∈ Ms Mk, quad n (fun i j => k a.natAbs i j * al (x - a).natAbs i j) (y x)
        rw [sum_comm (s := Ms M)]
        --> ⊢ … = ∑ y_1 ∈ Ms Mk, ∑ x ∈ Ms M, quad n (fun i j => k y_1.natAbs i j * al (x - y_1).natAbs i j) (y x)
        refine sum_congr rfl fun a ha => shift_sum _ _ a (fun l m => quad n (fun c d => k a.natAbs c d * al l.natAbs c d) (y m)) fun l hl => ?_
        --> a : ℤ;  ha : a ∈ Ms Mk;  l : ℤ
        --> hl : quad n (fun c d => k a.natAbs c d * al l.natAbs c d) (y (l + a)) ≠ 0
        --> ⊢ l.natAbs ≤ M + Mk ∧ (l + a).natAbs ≤ M
        have : l + a ∈ Ms M := by by_contra h; /-> h : l + a ∉ Ms M  ⊢ False -/ exact hl (by simp [quad, y0 _ h])
        rw [mem_Ms] at *; omega) ς fun j => vec (x j)
  --> this : ∑ j, ∑ k, ς j * ς k * ∑ p ∈ Ms Mk ×ˢ P, (vec (x j) ⬝ᵥ (G p).mulVec (vec (x k))) ^ 2 ≤ 2 * ∑ j, ∑ k, ς j * ς k * (vec (x j) ⬝ᵥ (blk Λ).mulVec (vec (x k)) * vec (x j) ⬝ᵥ vec (x k))
  simp only [bd, gv, dot] at this
  --> this : ∑ x_1, ∑ x_2, ς x_1 * ς x_2 * ∑ x_3 ∈ Ms Mk ×ˢ P, (∑ m ∈ Ms M, ∑ c ∈ range n, x x_1 m c * (ft x_3.1.natAbs x_3.2 c * fc m fun t => cas x_3.1 t * trig M (fun x_4 => x x_2 x_4 c) t)) ^ 2 ≤ 2 * ∑ x_1, ∑ x_2, ς x_1 * ς x_2 * ((∑ m ∈ Ms M, bil n (Λ m.natAbs) (x x_1 m) (x x_2 m)) * ∑ m ∈ Ms M, ∑ c ∈ range n, x x_1 m c * x x_2 m c)
  refine le_trans (le_of_eq ?_) this
  --> ⊢ … = ∑ x_1, ∑ x_2, ς x_1 * ς x_2 * ∑ x_3 ∈ Ms Mk ×ˢ P, (∑ m ∈ Ms M, ∑ c ∈ range n, x x_1 m c * (ft x_3.1.natAbs x_3.2 c * fc m fun t => cas x_3.1 t * trig M (fun x_4 => x x_2 x_4 c) t)) ^ 2
  refine sum_congr rfl fun i _ => sum_congr rfl fun j _ => ?_
  --> i : J;  x✝¹ : i ∈ univ;  j : J;  x✝ : j ∈ univ
  --> ⊢ (ς i * ς j * …) = ς i * ς j * ∑ x_1 ∈ Ms Mk ×ˢ P, (∑ m ∈ Ms M, ∑ c ∈ range n, x i m c * (ft x_1.1.natAbs x_1.2 c * fc m fun t => cas x_1.1 t * trig M (fun x_2 => x j x_2 c) t)) ^ 2
  rw [sum_product]; congr 1; refine sum_congr rfl fun a _ => ?_
  --> a : ℤ;  x✝ : a ∈ Ms Mk
  --> ⊢ (quad n (k a.natAbs) …) = ∑ y ∈ P, (∑ m ∈ Ms M, ∑ c ∈ range n, x i m c * (ft (a, y).1.natAbs (a, y).2 c * fc m fun t => cas (a, y).1 t * trig M (fun x_1 => x j x_1 c) t)) ^ 2
  rw [funext₂ (hk _), quad_sum]; refine sum_congr rfl fun p _ => ?_
  --> p : κ;  x✝ : p ∈ P
  --> ⊢ (quad n (fun a_1 b => ft a.natAbs p a_1 * ft a.natAbs p b) …) = (∑ m ∈ Ms M, ∑ c ∈ range n, x i m c * (ft (a, p).1.natAbs (a, p).2 c * fc m fun t => cas (a, p).1 t * trig M (fun x_1 => x j x_1 c) t)) ^ 2
  rw [quad_outer, ← sq, sum_comm]; congr 1; refine sum_congr rfl fun c _ => ?_
  --> c : ℕ;  x✝ : c ∈ range n
  --> ⊢ (ft a.natAbs p c * …) = ∑ x_1 ∈ Ms M, x i x_1 c * (ft (a, p).1.natAbs (a, p).2 c * fc x_1 fun t => cas (a, p).1 t * trig M (fun x_2 => x j x_2 c) t)
  simp only [mul_left_comm (x _ _ _), ← mul_sum]
  --> ⊢ … = ft a.natAbs p c * ∑ i_1 ∈ Ms M, x i i_1 c * fc i_1 fun t => cas a t * trig M (fun x_1 => x j x_1 c) t
  rw [← int_trig (by fun_prop) M (x i · c)]; /-> ⊢ … = ft a.natAbs p c * ∫ (t : ↑UI), trig M (fun x_1 => x i x_1 c) t * (cas a t * trig M (fun x_1 => x j x_1 c) t) -/ simp only [fc, mul_left_comm (cas a _)]

theorem schur_nonneg {J : Type*} [Fintype J] {A B : J → J → ℝ} (hs : ∀ i j, A i j = A j i) (hA : ∀ y : J → ℝ, 0 ≤ ∑ i, ∑ j, y i * y j * A i j)
    (hB : ∀ y : J → ℝ, 0 ≤ ∑ i, ∑ j, y i * y j * B i j) (ς : J → ℝ) : 0 ≤ ∑ i, ∑ j, ς i * ς j * (A i j * B i j) := by
  classical
  have := tr_nonneg (A := .of A) (B := .of fun i j => ς i * ς j * B i j) (.of_dotProduct_mulVec_nonneg (by ext i j; exact hs _ _) fun y => (hA y).trans_eq ?_) fun y => (hB fun i => y i * ς i).trans_eq ?_
  --> this : 0 ≤ (Matrix.of A * Matrix.of fun i j => ς i * ς j * B i j).trace
  · rw [sum_comm]; refine this.trans_eq (sum_congr rfl fun i _ => sum_congr rfl fun j _ => ?_)
    --> i : J;  x✝¹ : i ∈ univ;  j : J;  x✝ : j ∈ univ
    --> ⊢ (fun j => Matrix.of A i j) j * (fun j => Matrix.of (fun i j => ς i * ς j * B i j) j i) j = ς j * ς i * (A j i * B j i)
    simp only [Matrix.of_apply, hs i j]; /-> ⊢ A j i * (ς j * ς i * B j i) = ς j * ς i * (A j i * B j i) -/ ring
  --> y : J → ℝ  ⊢ ∑ i, ∑ j, y i * y j * A i j = star y ⬝ᵥ (Matrix.of A).mulVec y
  all_goals
    simp only [dotProduct, Matrix.mulVec, mul_sum, star_trivial, Matrix.of_apply]
    exact sum_congr rfl fun i _ => sum_congr rfl fun j _ => by ring
end HF
end
end

-- Module Pair
section
set_option maxHeartbeats 200000
noncomputable section
namespace HF
open QM Real Filter Topology Finset

def cut (L r : ℝ) : ℝ := (1 + (r / L) ^ 2)⁻¹
def uu (θ L r : ℝ) : ℝ := r / L ^ 2 * cut L r * (1 + cut L r) + cut L r ^ 2 / (4 * θ)
@[fun_prop] theorem cont_cut (L) : Continuous (cut L) := Continuous.inv₀ (by fun_prop) fun _ => by positivity
@[fun_prop] theorem cont_uu (θ L) : Continuous (uu θ L) := by unfold uu; /-> ⊢ Continuous fun r => r / L ^ 2 * cut L r * (1 + cut L r) + cut L r ^ 2 / (4 * θ) -/ fun_prop
@[fun_prop] theorem slow_cut (L) (y : Space) : Slow fun x : Space => cut L ‖x - y‖ :=
  .of_bounded (Continuous.measurable (by fun_prop)) 1 fun x => by
    --> ⊢ |cut L ‖x - y‖| ≤ 1
    rw [cut, abs_of_pos (by positivity)]; /-> ⊢ (1 + (‖x - y‖ / L) ^ 2)⁻¹ ≤ 1 -/ exact inv_le_one_of_one_le₀ (le_add_of_nonneg_right (sq_nonneg _))

theorem barta_cut {f θ : Space → ℝ} (hf : Trial f) (h1 : Slow θ) (h2 : Slow fun x => (4 * θ x)⁻¹) (h0 : ∀ x, 0 < θ x) (L : ℝ) (y : Space) :
    ∫ x, (cut L ‖x - y‖ ^ 2 / ‖x - y‖ - cut L ‖x - y‖ ^ 2 / (4 * θ x)) * f x ^ 2 ≤ ∫ x, θ x * gradSq f x := by
  have s := slow_cut L y
  --> s : Slow fun x => cut L ‖x - y‖
  have w : Weight fun x : Space => ‖x - y‖⁻¹ := by fun_prop
  have hV := ((s.pow 2).div_weight w).sub ((s.pow 2).div_slow h2).weight
  --> hV : Weight fun x => cut L ‖x - y‖ ^ 2 / ‖x - y‖ - cut L ‖x - y‖ ^ 2 / (4 * θ x)
  obtain ⟨F, hF⟩ := hf.exists_approximates
  --> F : ℕ → Space → ℝ;  hF : Approximates F f
  refine le_of_tendsto_of_tendsto' (hF.value.sq.integral_mul hV) (hF.gradSq.integral_mul h1.weight) fun n => ?_
  --> n : ℕ  ⊢ ∫ (x : Space), … * F n x ^ 2 ≤ ∫ (x : Space), θ x * gradSq (F n) x
  refine barta_radial (g := fun r => cut L r / 2) (g' := fun r => -(r / L ^ 2 * cut L r ^ 2)) (hF.test n) y Set.countable_empty (by fun_prop) (fun r _ _ => ?_)
    ((s.div_const 2).div_weight w) (((Slow.norm (by fun_prop)).div_const _).mul (s.pow 2)).neg.weight h1.weight hV fun x r hr e => ⟨(h0 x).le, fun h => ((h0 x).ne' h).elim, ?_⟩
  --> r : ℝ;  x✝¹ : r > 0;  x✝ : r ∉ ∅  ⊢ HasDerivAt (fun r => cut L r / 2) (-(r / L ^ 2 * cut L r ^ 2)) r
  · refine ((((((hasDerivAt_id' r).div_const L).fun_pow 2).const_add 1).fun_inv (by positivity)).div_const 2).congr_deriv ?_
    --> ⊢ -(↑2 * (r / L) ^ (2 - 1) * (1 / L)) / (1 + (r / L) ^ 2) ^ 2 / 2 = -(r / L ^ 2 * cut L r ^ 2)
    unfold cut; generalize 1 + (r / L) ^ 2 = u; norm_num; /-> u : ℝ  ⊢ -(2 * (r / L) * L⁻¹) / u ^ 2 / 2 = -(r / L ^ 2 * (u ^ 2)⁻¹) -/ ring
  --> x : Space;  r : ℝ;  hr : r > 0;  e : ‖x - y‖ = r
  --> ⊢ cut L ‖x - y‖ ^ 2 / ‖x - y‖ - cut L ‖x - y‖ ^ 2 / (4 * θ x) ≤ -(r / L ^ 2 * cut L r ^ 2) + 2 * (cut L r / 2) / r - (cut L r / 2) ^ 2 / θ x
  · have : cut L r * (1 + (r / L) ^ 2) = 1 := inv_mul_cancel₀ (by positivity)
    have i := mul_inv_cancel₀ hr.ne'
    --> i : r * r⁻¹ = 1
    rw [e]; apply le_of_eq
    --> ⊢ cut L r ^ 2 / r - cut L r ^ 2 / (4 * θ x) = …
    linear_combination cut L r / r * this - cut L r ^ 2 * r / L ^ 2 * i

def env (xs L r : ℝ) : ℝ := (max (r / L) xs ^ 3 + 2 * max (r / L) xs + (2 - 3 * xs ^ 2 - xs ^ 4) / (4 * xs)) / (1 + max (r / L) xs ^ 2) ^ 2 / L
theorem uu_le_env {θ L xs r r' : ℝ} (hθ : 0 < θ) (hL : 0 < L) (hx : 0 < xs) (h : L / (4 * θ) ≤ (2 - 3 * xs ^ 2 - xs ^ 4) / (4 * xs)) (h0 : 0 ≤ r) (hr : r' ≤ r) :
    uu θ L r ≤ env xs L r' := by
  unfold env
  --> ⊢ uu θ L r ≤ (max (r' / L) xs ^ 3 + 2 * max (r' / L) xs + (2 - 3 * xs ^ 2 - xs ^ 4) / (4 * xs)) / (1 + max (r' / L) xs ^ 2) ^ 2 / L
  have e : (2 - 3 * xs ^ 2 - xs ^ 4) / (4 * xs) * (4 * xs) = 2 - 3 * xs ^ 2 - xs ^ 4 := div_mul_cancel₀ _ (by positivity)
  generalize (2 - 3 * xs ^ 2 - xs ^ 4) / (4 * xs) = l at *
  --> l : ℝ;  h : L / (4 * θ) ≤ l;  e : l * (4 * xs) = 2 - 3 * xs ^ 2 - xs ^ 4
  --> ⊢ uu θ L r ≤ (max (r' / L) xs ^ 3 + 2 * max (r' / L) xs + l) / (1 + max (r' / L) xs ^ 2) ^ 2 / L
  have l0 : 0 ≤ l := le_trans (by positivity) h
  let F (x : ℝ) := (x ^ 3 + 2 * x + l) / (1 + x ^ 2) ^ 2
  have D (x) : HasDerivAt F (((3 * xs ^ 2 + xs ^ 4 + 4 * l * xs) - (3 * x ^ 2 + x ^ 4 + 4 * l * x)) / (1 + x ^ 2) ^ 3) x := by
    have i := hasDerivAt_id' x
    --> i : HasDerivAt (fun x => x) 1 x
    refine ((((i.fun_pow 3).fun_add (i.const_mul 2)).add_const l).fun_div (((i.fun_pow 2).const_add 1).fun_pow 2) (by positivity)).congr_deriv ?_
    --> ⊢ ((↑3 * x ^ (3 - 1) * 1 + 2 * 1) * (1 + x ^ 2) ^ 2 - (x ^ 3 + 2 * x + l) * (↑2 * (1 + x ^ 2) ^ (2 - 1) * (↑2 * x ^ (2 - 1) * 1))) / ((1 + x ^ 2) ^ 2) ^ 2 = … / (1 + x ^ 2) ^ 3
    rw [show 3 * xs ^ 2 + xs ^ 4 + 4 * l * xs = 2 by linarith]; norm_num; field_simp; /-> ⊢ (3 * x ^ 2 + 2) * (1 + x ^ 2) - x * 2 ^ 2 * (x * (x ^ 2 + 2) + l) = 2 - x * (x * (3 + x ^ 2) + l * 4) -/ ring
  have C : Continuous F := continuous_iff_continuousAt.2 fun x => (D x).continuousAt
  have up : MonotoneOn F (Set.Icc 0 xs) := monotoneOn_of_hasDerivWithinAt_nonneg (convex_Icc _ _) C.continuousOn (fun x _ => (D x).hasDerivWithinAt) fun x hx => by
    --> x : ℝ;  hx : x ∈ interior (Set.Icc 0 xs)
    --> ⊢ 0 ≤ (3 * xs ^ 2 + xs ^ 4 + 4 * l * xs - (3 * x ^ 2 + x ^ 4 + 4 * l * x)) / (1 + x ^ 2) ^ 3
    obtain ⟨a, b⟩ := interior_subset hx; /-> a : 0 ≤ x;  b : x ≤ xs -/ exact div_nonneg (sub_nonneg.2 (by gcongr)) (by positivity)
  have dn : AntitoneOn F (Set.Ici xs) := antitoneOn_of_hasDerivWithinAt_nonpos (convex_Ici _) C.continuousOn (fun x _ => (D x).hasDerivWithinAt) fun x hx => by
    --> x : ℝ;  hx : x ∈ interior (Set.Ici xs)
    --> ⊢ (3 * xs ^ 2 + xs ^ 4 + 4 * l * xs - (3 * x ^ 2 + x ^ 4 + 4 * l * x)) / (1 + x ^ 2) ^ 3 ≤ 0
    have : xs ≤ x := interior_subset hx; exact div_nonpos_of_nonpos_of_nonneg (sub_nonpos.2 (by gcongr)) (by positivity)
  calc uu θ L r = ((r / L) ^ 3 + 2 * (r / L) + L / (4 * θ)) / (1 + (r / L) ^ 2) ^ 2 / L := by unfold uu cut; field_simp; /-> ⊢ r * (L ^ 2 + r ^ 2 + L ^ 2) * 4 * θ + L ^ 4 = r * 4 * θ * (r ^ 2 + L ^ 2 * 2) + L ^ 4 -/ ring
    _ ≤ F (r / L) / L := by simp only [F]; /-> ⊢ … ≤ ((r / L) ^ 3 + 2 * (r / L) + l) / (1 + (r / L) ^ 2) ^ 2 / L -/ gcongr
    _ ≤ F (max (r / L) xs) / L := by
      gcongr ?_ / L; rcases le_total (r / L) xs with h | h
      --> h : r / L ≤ xs  ⊢ ((r / L) ^ 3 + 2 * (r / L) + l) / (1 + (r / L) ^ 2) ^ 2 ≤ F (max (r / L) xs)
      · rw [max_eq_right h]; /-> ⊢ ((r / L) ^ 3 + 2 * (r / L) + l) / (1 + (r / L) ^ 2) ^ 2 ≤ F xs -/ exact up ⟨by positivity, h⟩ ⟨hx.le, le_rfl⟩ h
      --> h : xs ≤ r / L  ⊢ ((r / L) ^ 3 + 2 * (r / L) + l) / (1 + (r / L) ^ 2) ^ 2 ≤ F (max (r / L) xs)
      · rw [max_eq_left h]
    _ ≤ F (max (r' / L) xs) / L := by gcongr ?_ / L; /-> ⊢ (max (r / L) xs ^ 3 + 2 * max (r / L) xs + l) / (1 + max (r / L) xs ^ 2) ^ 2 ≤ F (max (r' / L) xs) -/ exact dn (Set.mem_Ici.2 (le_max_right _ _)) (Set.mem_Ici.2 (le_max_right _ _)) (by gcongr)

section moments
variable {X Y : Type*} [MetricSpace X] [CompactSpace X] [MeasureSpace X] [BorelSpace X] [IsProbabilityMeasure (volume : Measure X)]
  [MetricSpace Y] [CompactSpace Y] [MeasureSpace Y] [BorelSpace Y] [IsProbabilityMeasure (volume : Measure Y)]
structure Mom (f : X → ℝ) (v : ℝ) : Prop where
  c : Continuous f
  m1 : ∫ x, f x = 0
  m2 : ∫ x, f x ^ 2 ≤ v
  m4 : ∫ x, f x ^ 4 ≤ 3 * v ^ 2
variable {f : X → ℝ} {g : Y → ℝ} {v w : ℝ}
theorem Mom.nn (h : Mom f v) : 0 ≤ v := le_trans (by positivity) h.m2
theorem Mom.add (hf : Mom f v) (hg : Mom g w) (a b : ℝ) {u : ℝ} (hu : a ^ 2 * v + b ^ 2 * w ≤ u) : Mom (fun p : X × Y => a * f p.1 + b * g p.2) u := by
  have c1 := hf.c; have c2 := hg.c; have := hf.nn; have := hg.nn
  --> c1 : Continuous[PseudoMetricSpace.toUniformSpace.toTopologicalSpace, _] f
  --> c2 : Continuous[PseudoMetricSpace.toUniformSpace.toTopologicalSpace, _] g;  this✝ : 0 ≤ v
  --> this : 0 ≤ w
  have e (n : ℕ) : ∫ p : X × Y, (a * f p.1 + b * g p.2) ^ n = ∑ k ∈ range (n + 1), (a ^ k * ∫ x, f x ^ k) * (b ^ (n - k) * ∫ x, g x ^ (n - k)) * n.choose k := by
    simp only [add_pow]; rw [integral_finset_sum _ (by icont)]; refine sum_congr rfl fun k _ => ?_
    --> k : ℕ;  x✝ : k ∈ range (n + 1)
    --> ⊢ ∫ (a_1 : X × Y), (a * f a_1.1) ^ k * (b * g a_1.2) ^ (n - k) * ↑(n.choose k) = …
    rw [integral_mul_const, Measure.volume_eq_prod, integral_prod_mul (fun x => (a * f x) ^ k) fun y => (b * g y) ^ (n - k)]
    --> ⊢ ((∫ (x : X), (a * f x) ^ k) * ∫ (y : Y), (b * g y) ^ (n - k)) * ↑(n.choose k) = …
    simp only [mul_pow, integral_const_mul]
  refine ⟨by fun_prop, by simpa [sum_range_succ, hf.m1, hg.m1] using e 1, ?_, ?_⟩
  --> ⊢ ∫ (x : X × Y), (a * f x.1 + b * g x.2) ^ 2 ≤ u
  · rw [e]; simp [sum_range_succ, hf.m1, hg.m1]; grw [hf.m2, hg.m2]; /-> ⊢ b ^ 2 * w + a ^ 2 * v ≤ u -/ linarith
  --> ⊢ ∫ (x : X × Y), (a * f x.1 + b * g x.2) ^ 4 ≤ 3 * u ^ 2
  · rw [e]; simp [sum_range_succ, hf.m1, hg.m1, Nat.choose]
    --> ⊢ (b ^ 4 * ∫ (x : Y), g x ^ 4) + (a ^ 2 * ∫ (x : X), f x ^ 2) * (b ^ 2 * ∫ (x : Y), g x ^ 2) * 6 + a ^ 4 * ∫ (x : X), f x ^ 4 ≤ 3 * u ^ 2
    have := pow_le_pow_left₀ (by positivity) hu 2
    --> this : (a ^ 2 * v + b ^ 2 * w) ^ 2 ≤ u ^ 2
    grw [hf.m2, hg.m2, hf.m4, hg.m4]; /-> ⊢ b ^ 4 * (3 * w ^ 2) + a ^ 2 * v * (b ^ 2 * w) * 6 + a ^ 4 * (3 * v ^ 2) ≤ 3 * u ^ 2 -/ linarith

theorem Mom.avg (h : Mom f v) {k d : X → ℝ} (hk : Continuous k) (hd : Continuous d) {B K g c e : ℝ} (hK : K < B) (hc : 0 ≤ c) (he : 0 ≤ e)
    (H : ∀ x, k x < B ∧ 1 / (B - k x) ≤ 1 / (B - K) - c * v - e * (3 * v ^ 2) + g * f x + c * f x ^ 2 + e * f x ^ 4) :
    ∫ x, k x * d x ^ 2 ≤ B * ((∫ x, d x ^ 2) - (∫ x, d x) ^ 2) + K * (∫ x, d x) ^ 2 := by
  have := h.c; have hK := sub_pos.2 hK
  --> this : Continuous[PseudoMetricSpace.toUniformSpace.toTopologicalSpace, _] f;  hK : 0 < B - K
  obtain ⟨m, hm⟩ : ∃ m, m = (B - K) * ∫ x, d x := ⟨_, rfl⟩
  have : ∫ x, (k x * d x ^ 2 + 2 * m * d x) ≤ ∫ x, (B * d x ^ 2 + m ^ 2 * (1 / (B - K) - c * v - e * (3 * v ^ 2) + g * f x + c * f x ^ 2 + e * f x ^ 4)) :=
    integral_mono (by icont) (by icont) fun x => by
      --> x : X
      --> ⊢ k x * d x ^ 2 + 2 * m * d x ≤ B * d x ^ 2 + m ^ 2 * (1 / (B - K) - c * v - e * (3 * v ^ 2) + g * f x + c * f x ^ 2 + e * f x ^ 4)
      have a := young (sub_pos.2 (H x).1) m (d x)
      --> a : 2 * (m * d x) ≤ m * m / (B - k x) + (B - k x) * (d x * d x)
      have b := mul_le_mul_of_nonneg_left (H x).2 (sq_nonneg m)
      --> b : m ^ 2 * (1 / (B - k x)) ≤ m ^ 2 * (1 / (B - K) - c * v - e * (3 * v ^ 2) + g * f x + c * f x ^ 2 + e * f x ^ 4)
      simp only [div_eq_mul_inv] at a b ⊢; /-> a : 2 * (m * d x) ≤ m * m * (B - k x)⁻¹ + (B - k x) * (d x * d x);  b : m ^ 2 * (1 * (B - k x)⁻¹) ≤ m ^ 2 * (1 * (B - K)⁻¹ - c * v - e * (3 * v ^ 2) + g * f x + c * f x ^ 2 + e * f x ^ 4)  ⊢ k x * d x ^ 2 + 2 * m * d x ≤ B * d x ^ 2 + m ^ 2 * (1 * (B - K)⁻¹ - c * v - e * (3 * v ^ 2) + g * f x + c * f x ^ 2 + e * f x ^ 4) -/ linarith
  rw [integral_add (by icont) (by icont), integral_add (by icont) (by icont)] at this
  --> this : (∫ (a : X), k a * d a ^ 2) + ∫ (a : X), 2 * m * d a ≤ (∫ (a : X), B * d a ^ 2) + ∫ (a : X), m ^ 2 * (… + g * f a + c * f a ^ 2 + e * f a ^ 4)
  simp only [integral_const_mul] at this
  --> this : (∫ (a : X), k a * d a ^ 2) + 2 * m * ∫ (a : X), d a ≤ (B * ∫ (a : X), d a ^ 2) + m ^ 2 * ∫ (a : X), … + e * f a ^ 4
  rw [integral_add (by icont) (by icont), integral_add (by icont) (by icont), integral_add (by icont) (by icont)] at this
  --> this : … ≤ (B * ∫ (a : X), d a ^ 2) + m ^ 2 * ((((∫ (a : X), …) + ∫ (a : X), g * f a) + ∫ (a : X), c * f a ^ 2) + ∫ (a : X), e * f a ^ 4)
  simp only [integral_const_mul, integral_const, probReal_univ, one_smul, h.m1] at this
  --> this : … ≤ (B * ∫ (a : X), d a ^ 2) + m ^ 2 * ((… + g * 0 + c * ∫ (a : X), f a ^ 2) + e * ∫ (a : X), f a ^ 4)
  grw [h.m2, h.m4] at this
  --> this : … ≤ (B * ∫ (a : X), d a ^ 2) + m ^ 2 * (… + c * v + e * (3 * v ^ 2))
  have e : m ^ 2 * (1 / (B - K)) = m * ∫ x, d x := by rw [hm]; /-> ⊢ ((B - K) * ∫ (x : X), d x) ^ 2 * (1 / (B - K)) = ((B - K) * ∫ (x : X), d x) * ∫ (x : X), d x -/ field_simp
  linear_combination this + e - (∫ x, d x) * hm
end moments

namespace Rect
variable {R R' : Rect}
structure Node (R : Rect) (ρ z v H : ℝ) : Prop where
  mr : Mom (fun t => √(R.S t) - ρ) v
  mz : Mom (fun t => R.Z t - z) v
  H0 : 0 ≤ H
  near : ∀ t s, (√(R.S t) - ρ) ^ 2 + (R.Z s - z) ^ 2 ≤ H ^ 2
theorem Node.proj {ρ z v H : ℝ} (h : R.Node ρ z v H) (t : UI) {e : Space} (he : ‖e‖ ≤ 1) :
    Mom (fun p => inner ℝ e (R.P t p - pt ρ z (ang t))) v ∧ ∀ p, |inner ℝ e (R.P t p - pt ρ z (ang t))| ≤ H := by
  have s := sin_sq_add_cos_sq (ang t)
  --> s : sin (ang t) ^ 2 + cos (ang t) ^ 2 = 1
  have E (p) : inner ℝ e (R.P t p - pt ρ z (ang t)) = (e 0 * cos (ang t) + e 1 * sin (ang t)) * (√(R.S p.1) - ρ) + e 2 * (R.Z p.2 - z) := by
    simp [PiLp.inner_apply, Fin.sum_univ_three, P]; /-> ⊢ (√(R.S p.1) * cos (ang t) - ρ * cos (ang t)) * e.ofLp 0 + (√(R.S p.1) * sin (ang t) - ρ * sin (ang t)) * e.ofLp 1 + (R.Z p.2 - z) * e.ofLp 2 = … -/ ring
  have n : (e 0 * cos (ang t) + e 1 * sin (ang t)) ^ 2 + e 2 ^ 2 ≤ 1 := by
    have := pow_le_one₀ (n := 2) (norm_nonneg _) he
    --> this : ‖e‖ ^ 2 ≤ 1
    rw [Sphere.norm_sq] at this
    --> this : e.ofLp 0 ^ 2 + e.ofLp 1 ^ 2 + e.ofLp 2 ^ 2 ≤ 1
    linear_combination this + sq_nonneg (e 0 * sin (ang t) - e 1 * cos (ang t)) + (e 0 ^ 2 + e 1 ^ 2) * s
  simp only [E]; generalize e 0 * cos (ang t) + e 1 * sin (ang t) = a at *
  --> a : ℝ
  --> E : ∀ (p : ↑UI × ↑UI), inner ℝ e (R.P t p - pt ρ z (ang t)) = a * (√(R.S p.1) - ρ) + e.ofLp 2 * (R.Z p.2 - z)
  --> n : a ^ 2 + e.ofLp 2 ^ 2 ≤ 1
  --> ⊢ Mom (fun p => a * (√(R.S p.1) - ρ) + e.ofLp 2 * (R.Z p.2 - z)) v ∧ ∀ (p : ↑UI × ↑UI), |a * (√(R.S p.1) - ρ) + e.ofLp 2 * (R.Z p.2 - z)| ≤ H
  refine ⟨h.mr.add h.mz _ _ (by nlinarith [h.mr.nn]), fun p => abs_le_of_sq_le_sq ?_ h.H0⟩
  --> p : ↑UI × ↑UI  ⊢ (a * (√(R.S p.1) - ρ) + e.ofLp 2 * (R.Z p.2 - z)) ^ 2 ≤ H ^ 2
  linarith [mul_le_mul n (h.near p.1 p.2) (by positivity) zero_le_one, sq_nonneg (a * (R.Z p.2 - z) - e 2 * (√(R.S p.1) - ρ))]
theorem Node.pair {ρ z v H ρ' z' v' H' : ℝ} (h : R.Node ρ z v H) (h' : R'.Node ρ' z' v' H') (t t' : UI) :
    ∃ D : (UI × UI) × UI × UI → ℝ, Mom D (v + v') ∧ ∀ p, |D p| ≤ H + H' ∧ ‖pt ρ z (ang t) - pt ρ' z' (ang t')‖ + D p ≤ ‖R.P t p.1 - R'.P t' p.2‖ := by
  obtain ⟨e, he, hi⟩ : ∃ e : Space, ‖e‖ ≤ 1 ∧ inner ℝ e (pt ρ z (ang t) - pt ρ' z' (ang t')) = ‖pt ρ z (ang t) - pt ρ' z' (ang t')‖ := by
    generalize pt ρ z (ang t) - pt ρ' z' (ang t') = x
    --> x : Space  ⊢ ∃ e, ‖e‖ ≤ 1 ∧ inner ℝ e x = ‖x‖
    exact ⟨‖x‖⁻¹ • x, by simpa [norm_smul] using inv_mul_le_one, by simp [inner_smul_left, sq, ← mul_assoc]⟩
  obtain ⟨a, b⟩ := h.proj t he; obtain ⟨a', b'⟩ := h'.proj t' he
  --> a : Mom (fun p => inner ℝ e (R.P t p - pt ρ z (ang t))) v
  --> b : ∀ (p : ↑UI × ↑UI), |inner ℝ e (R.P t p - pt ρ z (ang t))| ≤ H
  --> a' : Mom (fun p => inner ℝ e (R'.P t' p - pt ρ' z' (ang t'))) v'
  --> b' : ∀ (p : ↑UI × ↑UI), |inner ℝ e (R'.P t' p - pt ρ' z' (ang t'))| ≤ H'
  refine ⟨_, a.add a' 1 (-1) (by simp), fun p => ⟨(abs_add_le _ _).trans (by simpa using add_le_add (b p.1) (b' p.2)), ?_⟩⟩
  --> p : (↑UI × ↑UI) × ↑UI × ↑UI
  --> ⊢ … + (1 * inner ℝ e (R.P t p.1 - pt ρ z (ang t)) + -1 * inner ℝ e (R'.P t' p.2 - pt ρ' z' (ang t'))) ≤ ‖R.P t p.1 - R'.P t' p.2‖
  have := (real_inner_le_norm e (R.P t p.1 - R'.P t' p.2)).trans (mul_le_of_le_one_left (norm_nonneg _) he)
  --> this : inner ℝ e (R.P t p.1 - R'.P t' p.2) ≤ ‖R.P t p.1 - R'.P t' p.2‖
  simp only [inner_sub_right] at this hi ⊢; /-> this : inner ℝ e (R.P t p.1) - inner ℝ e (R'.P t' p.2) ≤ ‖R.P t p.1 - R'.P t' p.2‖;  hi : inner ℝ e (pt ρ z (ang t)) - inner ℝ e (pt ρ' z' (ang t')) = ‖pt ρ z (ang t) - pt ρ' z' (ang t')‖  ⊢ … + (1 * (inner ℝ e (R.P t p.1) - inner ℝ e (pt ρ z (ang t))) + -1 * (inner ℝ e (R'.P t' p.2) - inner ℝ e (pt ρ' z' (ang t')))) ≤ ‖R.P t p.1 - R'.P t' p.2‖ -/ linarith

theorem ok.cont_int (h : R.ok) {F : Space → Space → ℝ} (hF : Continuous fun p : Space × Space => F p.1 p.2) : Continuous fun x => ∫ y in R.set, F x y := by
  simp only [fun x => h.int (g := F x) (by fun_prop), av]
  --> ⊢ Continuous fun x => R.vol * ∫ (t : ↑UI) (p : ↑UI × ↑UI), F x (R.P t p)
  exact continuous_const.mul (cont_int1 (cont_int2 (by fun_prop)))
theorem cont_int4 {f : UI × UI → (UI × UI) × UI × UI → ℝ} (h : Continuous ↿f) : Continuous fun x => ∫ t, f x t := by
  simpa using continuous_parametric_integral_of_continuous (μ := volume) (f := f) h isCompact_univ
theorem ok.int2 (h : R.ok) (h' : R'.ok) {F : Space → Space → ℝ} (hF : Continuous fun p : Space × Space => F p.1 p.2) :
    ∫ x in R.set, ∫ y in R'.set, F x y = R.vol * R'.vol * ∫ t : UI × UI, ∫ p : (UI × UI) × UI × UI, F (R.P t.1 p.1) (R'.P t.2 p.2) := by
  rw [h.int (h'.cont_int hF), mul_assoc]; congr 1
  --> ⊢ ∫ (t : ↑UI), R.av (fun x => ∫ (y : Space) in R'.set, F x y) t = R'.vol * …
  simp only [fun x => h'.int (g := F x) (by fun_prop), av, integral_const_mul]; congr 1
  --> ⊢ ∫ (a : ↑UI) (a_1 : ↑UI × ↑UI) (t : ↑UI) (p : ↑UI × ↑UI), F (R.P a a_1) (R'.P t p) = …
  refine Eq.trans ?_ (integral_prod _ (cint (cont_int4 (by fun_prop)))).symm
  --> ⊢ … = ∫ (x : ↑UI), ∫ (y : ↑UI), ∫ (t : (↑UI × ↑UI) × ↑UI × ↑UI), F (R.P (x, y).1 t.1) (R'.P (x, y).2 t.2) ∂volume ∂volume
  congr 1 with t
  --> t : ↑UI
  --> ⊢ ∫ (a : ↑UI × ↑UI) (t_1 : ↑UI) (p : ↑UI × ↑UI), F (R.P t a) (R'.P t_1 p) = ∫ (y : ↑UI), ∫ (t_1 : (↑UI × ↑UI) × ↑UI × ↑UI), F (R.P (t, y).1 t_1.1) (R'.P (t, y).2 t_1.2) ∂volume
  rw [integral_integral_swap (cint (cont_int2 (by fun_prop)))]; congr 1 with t'
  --> t' : ↑UI
  --> ⊢ ∫ (x : ↑UI × ↑UI) (p : ↑UI × ↑UI), F (R.P t x) (R'.P t' p) = ∫ (t_1 : (↑UI × ↑UI) × ↑UI × ↑UI), F (R.P (t, t').1 t_1.1) (R'.P (t, t').2 t_1.2)
  exact integral_integral (cint (by fun_prop))
end Rect

variable {J : Type*} [Fintype J]
def pr (ς : J → ℝ) (A B : J → J → ℝ) : ℝ := ∑ i, ∑ j, ς i * ς j * (A i j * B i j)
def PS (A : J → J → ℝ) : Prop := ∀ y : J → ℝ, 0 ≤ ∑ i, ∑ j, y i * y j * A i j
theorem int_sum2 {X : Type*} [MeasurableSpace X] {μ : Measure X} {F : J → J → X → ℝ} (h : ∀ i j, Integrable (F i j) μ) (c : J → J → ℝ) :
    ∫ x, ∑ i, ∑ j, c i j * F i j x ∂μ = ∑ i, ∑ j, c i j * ∫ x, F i j x ∂μ := by
  rw [integral_finset_sum _ fun i _ => integrable_finset_sum _ fun j _ => (h i j).const_mul _]
  --> ⊢ ∑ i, ∫ (a : X), ∑ i_1, c i i_1 * F i i_1 a ∂μ = ∑ i, ∑ j, c i j * ∫ (x : X), F i j x ∂μ
  simp only [integral_finset_sum _ fun j _ => (h _ j).const_mul _, integral_const_mul]
theorem sq_comb (y a : J → ℝ) : (∑ i, y i * a i) * (∑ i, y i * a i) = ∑ i, ∑ j, y i * y j * (a i * a j) := by
  rw [sum_mul_sum]; /-> ⊢ ∑ i, ∑ j, y i * a i * (y j * a j) = ∑ i, ∑ j, y i * y j * (a i * a j) -/ exact sum_congr rfl fun _ _ => sum_congr rfl fun _ _ => by ring
variable {f : J → Space → ℝ} {ς : J → ℝ}
theorem ci_comb (R : Rect) (hf : ∀ i, Continuous (f i)) (y : J → ℝ) :
    ∑ i, ∑ j, y i * y j * ∫ x in R.set, f i x * f j x = ∫ x in R.set, (∑ i, y i * f i x) * ∑ i, y i * f i x := by
  simp only [sq_comb]; /-> ⊢ … = ∫ (x : Space) in R.set, ∑ i, ∑ j, y i * y j * (f i x * f j x) -/ rw [int_sum2 fun i j => R.intOn (by fun_prop)]
theorem gb_comb (R : Rect) (hf : ∀ i, Continuous (f i)) (y : J → ℝ) :
    ∑ i, ∑ j, y i * y j * R.gb (f i) (f j) = R.gb (fun x => ∑ i, y i * f i x) fun x => ∑ i, y i * f i x := by
  have := fun i => R.cont_av (hf i)
  --> this : ∀ (i : J), Continuous (R.av (f i))
  simp only [Rect.gb, Rect.av_comb _ _ hf, sq_comb]; rw [int_sum2 (by icont)]; /-> ⊢ ∑ i, ∑ j, y i * y j * (R.vol * ∫ (t : ↑UI), R.av (f i) t * R.av (f j) t) = R.vol * ∑ i, ∑ j, y i * y j * ∫ (x : ↑UI), R.av (f i) x * R.av (f j) x -/ simp only [mul_sum, mul_left_comm R.vol]
theorem Rect.ok.cov_nn {R : Rect} (h : R.ok) {g : Space → ℝ} (hg : Continuous g) : 0 ≤ R.cov g g := by
  rw [h.cov_eq hg hg]; simp only [← sq]
  --> ⊢ 0 ≤ R.vol * ∫ (t : ↑UI), (∫ (p : ↑UI × ↑UI), g (R.P t p) ^ 2) - R.av g t ^ 2
  exact mul_nonneg h.vol_pos.le (integral_nonneg fun t => sub_nonneg.2 (jensen (by fun_prop)))
theorem Rect.ok.gb_nn {R : Rect} (h : R.ok) (g : Space → ℝ) : 0 ≤ R.gb g g := mul_nonneg h.vol_pos.le (integral_nonneg fun _ => mul_self_nonneg _)
theorem Rect.gb_comm (R : Rect) (f g) : R.gb f g = R.gb g f := by simp only [gb, mul_comm]
theorem Rect.cov_comm (R : Rect) (f g) : R.cov f g = R.cov g f := by simp only [cov, gb, mul_comm]
theorem ps_gb {R : Rect} (h : R.ok) (hf : ∀ i, Continuous (f i)) : PS fun i j => R.gb (f i) (f j) := fun y => gb_comb R hf y ▸ h.gb_nn _
theorem ps_cov {R : Rect} (h : R.ok) (hf : ∀ i, Continuous (f i)) : PS fun i j => R.cov (f i) (f j) := fun y => by
  --> ⊢ 0 ≤ ∑ i, ∑ j, y i * y j * (fun i j => R.cov (f i) (f j)) i j
  simp only [Rect.cov, mul_sub, sum_sub_distrib, ci_comb R hf, gb_comb R hf]; /-> ⊢ 0 ≤ (∫ (x : Space) in R.set, (∑ i, y i * f i x) * ∑ i, y i * f i x) - R.gb (fun x => ∑ i, y i * f i x) fun x => ∑ i, y i * f i x -/ exact h.cov_nn (by fun_prop)

/-- The kernel `k` on a pair of cells, against the kernel `K` of their averages. -/
def PairOK (R R' : Rect) (k : ℝ → ℝ) (B : ℝ) (K : UI → UI → ℝ) : Prop := ∀ t t', ∀ d : (UI × UI) × UI × UI → ℝ, Continuous d →
  ∫ p, k ‖R.P t p.1 - R'.P t' p.2‖ * d p ^ 2 ≤ B * ((∫ p, d p ^ 2) - (∫ p, d p) ^ 2) + K t t' * (∫ p, d p) ^ 2

theorem pair_cells {R R' : Rect} (h : R.ok) (h' : R'.ok) (hf : ∀ i, Continuous (f i)) {k : ℝ → ℝ} (hk : Continuous k) {B B' e e' : ℝ} (hB : 0 ≤ B) (hB' : 0 ≤ B')
    (he : 0 ≤ e) (he' : 0 ≤ e') {S : Finset ℤ} {κ : ℤ → ℝ} (H : PairOK R R' k (min B B') fun t t' => ∑ a ∈ S, κ a * (cas a t * cas a t') + (e + e')) :
    ∫ x in R.set, ∫ y in R'.set, k ‖x - y‖ * (∑ i, ς i * (f i x * f i y)) ^ 2 ≤
      pr ς (fun i j => B * R.cov (f i) (f j) + e * R.gb (f i) (f j)) (fun i j => ∫ x in R'.set, f i x * f j x) +
      pr ς (fun i j => B' * R'.cov (f i) (f j) + e' * R'.gb (f i) (f j)) (fun i j => ∫ x in R.set, f i x * f j x) +
      ∑ a ∈ S, κ a * pr ς (fun i j => R.vol * fc a fun t => R.av (f i) t * R.av (f j) t) fun i j => R'.vol * fc a fun t => R'.av (f i) t * R'.av (f j) t := by
  have c1 := fun i => R.cont_av (hf i); have c2 := fun i => R'.cont_av (hf i)
  --> c1 : ∀ (i : J), Continuous (R.av (f i));  c2 : ∀ (i : J), Continuous (R'.av (f i))
  have v := (mul_pos h.vol_pos h'.vol_pos).le
  --> v : 0 ≤ R.vol * R'.vol
  let db (t : UI × UI) := ∑ i, ς i * (R.av (f i) t.1 * R'.av (f i) t.2)
  have cdb : Continuous db := by simp only [db]; /-> ⊢ Continuous fun t => ∑ i, ς i * (R.av (f i) t.1 * R'.av (f i) t.2) -/ fun_prop
  have e1 (a) : R.vol * R'.vol * ∫ t : UI × UI, cas a t.1 * cas a t.2 * db t ^ 2 = pr ς (fun i j => R.vol * fc a fun t => R.av (f i) t * R.av (f j) t) fun i j => R'.vol * fc a fun t => R'.av (f i) t * R'.av (f j) t := by
    simp only [pr, fc, ← integral_const_mul R.vol, ← integral_const_mul R'.vol, ← integral_prod_mul]
    --> ⊢ … = ∑ x, ∑ x_1, ς x * ς x_1 * ∫ (z : ↑UI × ↑UI), R.vol * (cas a z.1 * (R.av (f x) z.1 * R.av (f x_1) z.1)) * (R'.vol * (cas a z.2 * (R'.av (f x) z.2 * R'.av (f x_1) z.2))) ∂volume.prod volume
    rw [← int_sum2 (by icont), ← integral_const_mul]; congr 1 with t
    --> t : ↑UI × ↑UI
    --> ⊢ R.vol * R'.vol * (cas a t.1 * cas a t.2 * db t ^ 2) = ∑ i, ∑ j, ς i * ς j * (R.vol * (cas a t.1 * (R.av (f i) t.1 * R.av (f j) t.1)) * (R'.vol * (cas a t.2 * (R'.av (f i) t.2 * R'.av (f j) t.2))))
    simp only [db, sq, sq_comb]; simp only [mul_sum]; /-> ⊢ ∑ x, ∑ i, R.vol * R'.vol * (cas a t.1 * cas a t.2 * (ς x * ς i * (R.av (f x) t.1 * R'.av (f x) t.2 * (R.av (f i) t.1 * R'.av (f i) t.2)))) = … -/ exact sum_congr rfl fun _ _ => sum_congr rfl fun _ _ => by ring
  have e2 : ∫ x in R.set, ∫ y in R'.set, (∑ i, ς i * (f i x * f i y)) ^ 2 = pr ς (fun i j => ∫ x in R.set, f i x * f j x) fun i j => ∫ x in R'.set, f i x * f j x := by
    simp only [pr, ← integral_mul_const]; rw [← int_sum2 fun i j => R.intOn (by fun_prop)]; congr 1 with x
    --> x : Space  ⊢ … = ∑ i, ∑ j, ς i * ς j * (f i x * f j x * …)
    simp only [sq, ← mul_assoc, ← ci_comb R' hf]; /-> ⊢ ∑ x_1, ∑ x_2, ς x_1 * f x_1 x * ς x_2 * f x_2 x * ∫ (x : Space) in R'.set, f x_1 x * f x_2 x = ∑ x_1, ∑ x_2, ς x_1 * ς x_2 * f x_1 x * f x_2 x * ∫ (x : Space) in R'.set, f x_1 x * f x_2 x -/ exact sum_congr rfl fun _ _ => sum_congr rfl fun _ _ => by ring
  rw [h.int2 h' (by fun_prop)] at e2 ⊢
  --> e2 : R.vol * R'.vol * ∫ (t : ↑UI × ↑UI) (p : (↑UI × ↑UI) × ↑UI × ↑UI), (∑ i, ς i * (f i (R.P t.1 p.1) * f i (R'.P t.2 p.2))) ^ 2 = …
  --> ⊢ R.vol * R'.vol * ∫ (t : ↑UI × ↑UI) (p : (↑UI × ↑UI) × ↑UI × ↑UI), k ‖R.P t.1 p.1 - R'.P t.2 p.2‖ * (∑ i, ς i * (f i (R.P t.1 p.1) * f i (R'.P t.2 p.2))) ^ 2 ≤ …
  have cq : Continuous fun t : UI × UI => ∫ p : (UI × UI) × UI × UI, (∑ i, ς i * (f i (R.P t.1 p.1) * f i (R'.P t.2 p.2))) ^ 2 := Rect.cont_int4 (by fun_prop)
  refine (mul_le_mul_of_nonneg_left (integral_mono (g := fun t : UI × UI => min B B' * (∫ p : (UI × UI) × UI × UI, (∑ i, ς i * (f i (R.P t.1 p.1) * f i (R'.P t.2 p.2))) ^ 2) +
    ((e + e' - min B B') * (cas 0 t.1 * cas 0 t.2 * db t ^ 2) + ∑ a ∈ S, κ a * (cas a t.1 * cas a t.2 * db t ^ 2))) (cint (Rect.cont_int4 (by fun_prop))) (((cint cq).const_mul _).add (by icont)) fun t => ?_) v).trans ?_
  --> t : ↑UI × ↑UI
  --> ⊢ ∫ (t_1 : (↑UI × ↑UI) × ↑UI × ↑UI), k ‖R.P t.1 t_1.1 - R'.P t.2 t_1.2‖ * (∑ i, ς i * (f i (R.P t.1 t_1.1) * f i (R'.P t.2 t_1.2))) ^ 2 ≤ (fun t => (min B B' * ∫ (p : (↑UI × ↑UI) × ↑UI × ↑UI), …) + ((e + e' - min B B') * (cas 0 t.1 * cas 0 t.2 * db t ^ 2) + ∑ a ∈ S, κ a * (cas a t.1 * cas a t.2 * db t ^ 2))) t
  · refine (H t.1 t.2 (fun p => ∑ i, ς i * (f i (R.P t.1 p.1) * f i (R'.P t.2 p.2))) (by fun_prop)).trans (le_of_eq ?_)
    have : ∫ p : (UI × UI) × UI × UI, ∑ i, ς i * (f i (R.P t.1 p.1) * f i (R'.P t.2 p.2)) = db t := by
      rw [integral_finset_sum _ (by icont)]; simp only [db, integral_const_mul, Rect.av, ← integral_prod_mul]; /-> ⊢ ∑ x, ς x * ∫ (a : (↑UI × ↑UI) × ↑UI × ↑UI), f x (R.P t.1 a.1) * f x (R'.P t.2 a.2) = ∑ x, ς x * ∫ (z : (↑UI × ↑UI) × ↑UI × ↑UI), f x (R.P t.1 z.1) * f x (R'.P t.2 z.2) ∂volume.prod volume -/ rfl
    simp only [this, cas_zero, ← mul_assoc (κ _) _ (db t ^ 2), ← sum_mul]; /-> ⊢ min B B' * ((∫ (p : (↑UI × ↑UI) × ↑UI × ↑UI), …) - db t ^ 2) + (∑ a ∈ S, κ a * (cas a t.1 * cas a t.2) + (e + e')) * db t ^ 2 = (min B B' * ∫ (p : (↑UI × ↑UI) × ↑UI × ↑UI), (∑ i, ς i * (f i (R.P t.1 p.1) * f i (R'.P t.2 p.2))) ^ 2) + ((e + e' - min B B') * (1 * 1 * db t ^ 2) + (∑ i ∈ S, κ i * (cas i t.1 * cas i t.2)) * db t ^ 2) -/ ring
  --> ⊢ R.vol * R'.vol * ∫ (x : ↑UI × ↑UI), (min B B' * ∫ (p : (↑UI × ↑UI) × ↑UI × ↑UI), (∑ i, ς i * (f i (R.P x.1 p.1) * f i (R'.P x.2 p.2))) ^ 2) + ((e + e' - min B B') * (cas 0 x.1 * cas 0 x.2 * db x ^ 2) + ∑ a ∈ S, κ a * (cas a x.1 * cas a x.2 * db x ^ 2)) ∂volume ≤ …
  rw [integral_add ((cint cq).const_mul _) (by icont), integral_add (by icont) (by icont), integral_finset_sum _ (by icont)]
  --> ⊢ R.vol * R'.vol * (∫ (a : ↑UI × ↑UI), min B B' * ∫ (p : (↑UI × ↑UI) × ↑UI × ↑UI), (∑ i, ς i * (f i (R.P a.1 p.1) * f i (R'.P a.2 p.2))) ^ 2 ∂volume + (∫ (a : ↑UI × ↑UI), (e + e' - min B B') * (cas 0 a.1 * cas 0 a.2 * db a ^ 2) ∂volume + ∑ i ∈ S, ∫ (a : ↑UI × ↑UI), κ i * (cas i a.1 * cas i a.2 * db a ^ 2) ∂volume)) ≤ …
  simp only [integral_const_mul, mul_add (R.vol * R'.vol), mul_sum S, mul_left_comm (R.vol * R'.vol), e1, e2]
  rw [← add_assoc]; gcongr ?_ + _
  --> ⊢ ((min B B' * pr ς (fun i j => …) fun i j => ∫ (x : Space) in R'.set, f i x * f j x) + (e + e' - min B B') * pr ς (fun i j => R.vol * fc 0 …) fun i j => R'.vol * fc 0 …) ≤ (pr ς (fun i j => B * R.cov (f i) (f j) + e * R.gb (f i) (f j)) fun i j => ∫ (x : Space) in R'.set, f i x * f j x) + pr ς (fun i j => B' * R'.cov (f i) (f j) + e' * R'.gb (f i) (f j)) fun i j => ∫ (x : Space) in R.set, f i x * f j x
  have e0 (R : Rect) (f g) : R.vol * fc 0 (fun t => R.av f t * R.av g t) = R.gb f g := by simp [fc, Rect.gb]
  have ec (R : Rect) (f g : Space → ℝ) : ∫ x in R.set, f x * g x = R.cov f g + R.gb f g := by simp [Rect.cov]
  have p1 (A B C : J → J → ℝ) : pr ς (fun i j => A i j + B i j) C = pr ς A C + pr ς B C := by simp only [pr, add_mul, mul_add, sum_add_distrib]
  have pc (A B : J → J → ℝ) : pr ς A B = pr ς B A := by simp only [pr, mul_comm (A _ _)]
  have p2 (A B C : J → J → ℝ) : pr ς C (fun i j => A i j + B i j) = pr ς C A + pr ς C B := by simp only [pc C, p1]
  have p3 (r) (A C : J → J → ℝ) : pr ς (fun i j => r * A i j) C = r * pr ς A C := by simp only [pr, mul_sum, mul_assoc r, mul_left_comm _ r]
  simp only [e0, ec]; simp only [p1, p2, p3]
  simp only [pc (fun i j => R'.cov (f i) (f j)), pc (fun i j => R'.gb (f i) (f j))]
  have a : 0 ≤ pr ς _ _ := schur_nonneg (fun i j => R.cov_comm _ _) (ps_cov h hf) (ps_cov h' hf) ς
  --> a : 0 ≤ pr ς (fun i j => R.cov (f i) (f j)) fun i j => R'.cov (f i) (f j)  ⊢ (long)
  have b : 0 ≤ pr ς _ _ := schur_nonneg (fun i j => R.cov_comm _ _) (ps_cov h hf) (ps_gb h' hf) ς
  --> b : 0 ≤ pr ς (fun i j => R.cov (f i) (f j)) fun i j => R'.gb (f i) (f j)  ⊢ (long)
  have c : 0 ≤ pr ς _ _ := schur_nonneg (fun i j => R.gb_comm _ _) (ps_gb h hf) (ps_cov h' hf) ς
  --> c : 0 ≤ pr ς (fun i j => R.gb (f i) (f j)) fun i j => R'.cov (f i) (f j)  ⊢ (long)
  have m1 := sub_nonneg.2 (min_le_left B B'); have m2 := sub_nonneg.2 (min_le_right B B')
  --> m1 : 0 ≤ B - min B B';  m2 : 0 ≤ B' - min B B'  ⊢ (long)
  linarith [mul_nonneg m1 a, mul_nonneg hB' a, mul_nonneg m1 b, mul_nonneg m2 c, mul_nonneg he c, mul_nonneg he' b]

variable {N : ℕ} {R : ℕ → Rect}
/-- The number of the cell of `x`, or `N` outside them all. -/
def loc (N : ℕ) (R : ℕ → Rect) (x : Space) : ℕ := open Classical in if h : ∃ c < N, x ∈ (R c).set then h.choose else N
theorem Grid.loc_in (G : Grid N R) {c x} (hc : c < N) (hx : x ∈ (R c).set) : loc N R x = c := by
  have h : ∃ c < N, x ∈ (R c).set := ⟨c, hc, hx⟩
  rw [loc, dif_pos h]; /-> ⊢ h.choose = c -/ exact G.disj _ h.choose_spec.1 c hc x h.choose_spec.2 hx
theorem Out.loc {x} (h : Out N R x) : loc N R x = N := dif_neg fun ⟨c, a, b⟩ => h c a b
theorem loc_le (x) : loc N R x ≤ N := by unfold loc; split_ifs with h; /-> h : ∃ c < N, x ∈ (R c).set  ⊢ h.choose ≤ N -/ exacts [h.choose_spec.1.le, le_rfl]
theorem Grid.slow (G : Grid N R) {g : ℕ → Space → ℝ} (hg : ∀ c, Slow (g c)) : Slow fun x => g (loc N R x) x := by
  have : (fun x => g (loc N R x) x) = fun x => g N x + pw N R (fun c x => g c x - g N x) x := funext fun x => by
    --> x : Space  ⊢ g (loc N R x) x = g N x + pw N R (fun c x => g c x - g N x) x
    rcases in_or_out N R x with ⟨c, hc, hx⟩ | hx
    --> c : ℕ;  hc : c < N;  hx : x ∈ (R c).set
    · rw [G.pw_in hc hx, G.loc_in hc hx]; /-> ⊢ g c x = g N x + (g c x - g N x) -/ ring
    --> hx : Out N R x
    · rw [hx.pw, hx.loc]; /-> ⊢ g N x = g N x + 0 -/ ring
  exact this ▸ (hg N).add (.sum _ fun c _ => ((hg c).sub (hg N)).indicator (R c).meas)
theorem Grid.step (G : Grid N R) (w : ℕ → ℝ) : Slow fun x => w (loc N R x) := G.slow (g := fun c _ => w c) fun _ => .const _

def gdot (f g : Space → ℝ) (x : Space) : ℝ := ∑ k, pd (unit k) f x * pd (unit k) g x
theorem gdot_self (f) : gdot f f = gradSq f := by ext; /-> x✝ : Space  ⊢ gdot f f x✝ = gradSq f x✝ -/ simp only [gdot, gradSq, sq]
@[fun_prop] theorem rapid_gdot {f g : Space → ℝ} (hf : Trial f) (hg : Trial g) : Rapid (gdot f g) := by unfold gdot; fun_prop
theorem pd_comb (hf : ∀ i, C1c (f i)) (y : J → ℝ) (v x) : pd v (fun x => ∑ i, y i * f i x) x = ∑ i, y i * pd v (f i) x := by
  rw [pd_sum _ fun i _ => ((hf i).const_mul _).1.differentiable one_ne_zero x]; /-> ⊢ ∑ i, pd v (fun x => y i * f i x) x = ∑ i, y i * pd v (f i) x -/ simp only [pd_const_mul]
theorem gradSq_comb (hf : ∀ i, C1c (f i)) (y : J → ℝ) (x) : gradSq (fun x => ∑ i, y i * f i x) x = ∑ i, ∑ j, y i * y j * gdot (f i) (f j) x := by
  simp only [gradSq, pd_comb hf, sq, sq_comb, gdot, Fin.sum_univ_three, mul_add, sum_add_distrib]
def B0 (N : ℕ) (R : ℕ → Rect) (θ b B e : ℕ → ℝ) (f g : Space → ℝ) : ℝ :=
  (∫ x, θ (loc N R x) * gdot f g x) / 2 + (∫ x, b (loc N R x) * (f x * g x)) + ∑ c ∈ range N, (B c * (R c).cov f g + e c * (R c).gb f g)
def kk (θ L b : ℕ → ℝ) (c d : ℕ) (r : ℝ) : ℝ := (uu (θ c) (L d) r + uu (θ d) (L c) r) / 2 - b c - b d
structure TwoOK (N : ℕ) (R : ℕ → Rect) (θ L b B e : ℕ → ℝ) (Mk : ℕ) (k : ℕ → ℕ → ℕ → ℝ) : Prop where
  pos : ∀ c ≤ N, 0 < θ c
  nn : ∀ c < N, 0 ≤ B c ∧ 0 ≤ e c
  out : ∀ x y, Out N R y → kk θ L b (loc N R x) N ‖x - y‖ ≤ 0
  pair : ∀ c < N, ∀ d < N, PairOK (R c) (R d) (kk θ L b c d) (min (B c) (B d)) fun t t' => ∑ a ∈ Ms Mk, k a.natAbs c d * (cas a t * cas a t') + (e c + e d)
end HF
end
end

-- Module Poly
section
set_option maxHeartbeats 200000
noncomputable section
namespace HF
open QM Real Filter Topology Finset

abbrev Co := ℕ → ℕ → ℝ
def ev (n : ℕ) (P : Co) (x y : ℝ) : ℝ := ∑ a ∈ range n, ∑ b ∈ range n, P a b * (x ^ a * y ^ b)
def pext (n : ℕ) (P : Co) (a b : ℕ) : ℝ := if a < n ∧ b < n then P a b else 0
def pmul (n m : ℕ) (P Q : Co) (a b : ℕ) : ℝ := ∑ i ∈ range (min (a + 1) n - (a + 1 - m)), ∑ j ∈ range (min (b + 1) n - (b + 1 - m)),
  P (a + 1 - m + i) (b + 1 - m + j) * Q (a - (a + 1 - m + i)) (b - (b + 1 - m + j))
def pdS (n : ℕ) (P : Co) (a b : ℕ) : ℝ := ((a : ℝ) + 1) * pext n P (a + 1) b
def pdZ (n : ℕ) (P : Co) (a b : ℕ) : ℝ := ((b : ℝ) + 1) * pext n P a (b + 1)
def pmS (n : ℕ) (s : ℝ) (P : Co) (a b : ℕ) : ℝ := s * pext n P a b + if a = 0 then 0 else pext n P (a - 1) b
def plap (l : ℕ) (s : ℝ) (P : Co) (a b : ℕ) : ℝ := 4 * ((a : ℝ) + l + 1) * pdS 8 P a b + 4 * s * pdS 8 (pdS 8 P) a b + pdZ 8 (pdZ 8 P) a b
def pabs (n : ℕ) (P : Co) (x y : ℝ) : ℝ := ev n (fun a b => |P a b|) x y
variable {n m k : ℕ} {P Q : Co} {x y : ℝ}
theorem ev_add : ev n (fun a b => P a b + Q a b) x y = ev n P x y + ev n Q x y := by simp only [ev, add_mul, sum_add_distrib]
theorem ev_sub : ev n (fun a b => P a b - Q a b) x y = ev n P x y - ev n Q x y := by simp only [ev, sub_mul, sum_sub_distrib]
theorem ev_smul (c : ℝ) : ev n (fun a b => c * P a b) x y = c * ev n P x y := by simp only [ev, mul_sum, mul_assoc]
theorem ev_zero : ev n (fun _ _ => 0) x y = 0 := by simp [ev]
theorem ev_ite (p : Prop) [Decidable p] : ev n (fun a b => if p then P a b else Q a b) x y = if p then ev n P x y else ev n Q x y := by split_ifs <;> rfl
theorem ev_sum {ι : Type*} (s : Finset ι) (P : ι → Co) : ev n (fun a b => ∑ i ∈ s, P i a b) x y = ∑ i ∈ s, ev n (P i) x y := by
  simp only [ev, sum_mul, sum_comm (t := s)]
theorem sum_lt (h : n ≤ m) (f : ℕ → ℝ) : ∑ a ∈ range m, (if a < n then f a else 0) = ∑ a ∈ range n, f a := by
  rw [← sum_filter]; congr 1; ext; simp; omega
theorem ev_ext (h : n ≤ m) : ev m (pext n P) x y = ev n P x y := by
  simp only [ev, pext, ite_and, ite_mul, zero_mul, sum_ite_irrel, sum_const_zero, sum_lt h]
theorem conv1 (h : n + m ≤ k + 1) (F : ℕ → ℕ → ℝ) :
    ∑ a ∈ range k, ∑ i ∈ range (min (a + 1) n - (a + 1 - m)), F (a + 1 - m + i) (a - (a + 1 - m + i)) = ∑ i ∈ range n, ∑ j ∈ range m, F i j := by
  rw [sum_sigma', ← sum_product']
  --> ⊢ ∑ x ∈ (range k).sigma fun a => range (min (a + 1) n - (a + 1 - m)), F (x.fst + 1 - m + x.snd) (x.fst - (x.fst + 1 - m + x.snd)) = ∑ x ∈ range n ×ˢ range m, F x.1 x.2
  refine sum_nbij' (fun p => (p.1 + 1 - m + p.2, p.1 - (p.1 + 1 - m + p.2))) (fun p => ⟨p.1 + p.2, p.1 - (p.1 + p.2 + 1 - m)⟩) ?_ ?_ ?_ ?_ fun _ _ => rfl
  --> ⊢ ∀ a ∈ …, (a.fst + 1 - m + a.snd, a.fst - (a.fst + 1 - m + a.snd)) ∈ range n ×ˢ range m
  all_goals rintro ⟨a, b⟩; simp only [mem_sigma, mem_product, mem_range, Sigma.mk.injEq, heq_eq_eq, Prod.mk.injEq]; omega
theorem ev_mul (h : n + m ≤ k + 1) : ev k (pmul n m P Q) x y = ev n P x y * ev m Q x y := by
  simp only [ev, sum_mul_sum]; rw [← conv1 h]; refine sum_congr rfl fun a _ => ?_
  --> a : ℕ;  x✝ : a ∈ range k
  --> ⊢ ∑ b ∈ range k, pmul n m P Q a b * (x ^ a * y ^ b) = ∑ i ∈ range (min (a + 1) n - (a + 1 - m)), ∑ i_1 ∈ range n, ∑ j ∈ range m, P (a + 1 - m + i) i_1 * (x ^ (a + 1 - m + i) * y ^ i_1) * (Q (a - (a + 1 - m + i)) j * (x ^ (a - (a + 1 - m + i)) * y ^ j))
  simp only [pmul, sum_mul]; rw [sum_comm]; refine sum_congr rfl fun i hi => ?_
  --> i : ℕ;  hi : i ∈ range (min (a + 1) n - (a + 1 - m))
  --> ⊢ ∑ x_1 ∈ range k, ∑ i_1 ∈ range (min (x_1 + 1) n - (x_1 + 1 - m)), P (a + 1 - m + i) (x_1 + 1 - m + i_1) * Q (a - (a + 1 - m + i)) (x_1 - (x_1 + 1 - m + i_1)) * (x ^ a * y ^ x_1) = …
  rw [← conv1 h]; refine sum_congr rfl fun b _ => sum_congr rfl fun j hj => ?_
  --> b : ℕ;  x✝ : b ∈ range k;  j : ℕ;  hj : j ∈ range (min (b + 1) n - (b + 1 - m))
  --> ⊢ P (a + 1 - m + i) (b + 1 - m + j) * Q (a - (a + 1 - m + i)) (b - (b + 1 - m + j)) * (x ^ a * y ^ b) = P (a + 1 - m + i) (b + 1 - m + j) * (x ^ (a + 1 - m + i) * y ^ (b + 1 - m + j)) * (Q (a - (a + 1 - m + i)) (b - (b + 1 - m + j)) * (x ^ (a - (a + 1 - m + i)) * y ^ (b - (b + 1 - m + j))))
  rw [mem_range] at hi hj
  --> hi : i < min (a + 1) n - (a + 1 - m);  hj : j < min (b + 1) n - (b + 1 - m)
  rw [← pow_mul_pow_sub x (show a + 1 - m + i ≤ a by omega), ← pow_mul_pow_sub y (show b + 1 - m + j ≤ b by omega)]; /-> ⊢ … * (x ^ (a + 1 - m + i) * x ^ (a - (a + 1 - m + i)) * (y ^ (b + 1 - m + j) * y ^ (b - (b + 1 - m + j)))) = … -/ ring
theorem ev_mS (s : ℝ) : ev (n + 1) (pmS n s P) x y = (s + x) * ev n P x y := by
  unfold pmS; rw [ev_add, ev_smul, ev_ext n.le_succ, add_mul]; congr 1
  --> ⊢ ev (n + 1) (fun a b => if a = 0 then 0 else pext n P (a - 1) b) x y = x * ev n P x y
  rw [ev, sum_range_succ', ev, mul_sum]; simp only [if_true, zero_mul, sum_const_zero, add_zero]
  --> ⊢ ∑ k ∈ range n, ∑ b ∈ range (n + 1), (if k + 1 = 0 then 0 else pext n P (k + 1 - 1) b) * (x ^ (k + 1) * y ^ b) = ∑ i ∈ range n, x * ∑ b ∈ range n, P i b * (x ^ i * y ^ b)
  refine sum_congr rfl fun a ha => ?_
  --> a : ℕ;  ha : a ∈ range n
  --> ⊢ ∑ b ∈ range (n + 1), (if a + 1 = 0 then 0 else pext n P (a + 1 - 1) b) * (x ^ (a + 1) * y ^ b) = x * ∑ b ∈ range n, P a b * (x ^ a * y ^ b)
  simp only [Nat.succ_ne_zero, if_false, Nat.add_sub_cancel, pext, mem_range.1 ha, true_and, ite_mul, zero_mul, sum_lt n.le_succ, mul_sum]
  --> ⊢ ∑ a_1 ∈ range n, P a a_1 * (x ^ (a + 1) * y ^ a_1) = ∑ i ∈ range n, x * (P a i * (x ^ a * y ^ i))
  exact sum_congr rfl fun _ _ => by ring
theorem ev_swap : ev n P x y = ev n (fun a b => P b a) y x := by rw [ev, sum_comm]; /-> ⊢ ∑ y_1 ∈ range n, ∑ x_1 ∈ range n, P x_1 y_1 * (x ^ x_1 * y ^ y_1) = ev n (fun a b => P b a) y x -/ simp only [ev, mul_comm (x ^ _)]
theorem sum_dS (F : ℕ → ℕ → ℝ) : ∑ a ∈ range n, ∑ b ∈ range n, pdS n P a b * F a b = ∑ a ∈ range n, ∑ b ∈ range n, P a b * (a * F (a - 1) b) := by
  rcases n with _ | n; /-> ⊢ ∑ a ∈ range 0, ∑ b ∈ range 0, pdS 0 P a b * F a b = ∑ a ∈ range 0, ∑ b ∈ range 0, P a b * (↑a * F (a - 1) b) -/ simp
  --> ⊢ ∑ a ∈ range (n + 1), ∑ b ∈ range (n + 1), pdS (n + 1) P a b * F a b = ∑ a ∈ range (n + 1), ∑ b ∈ range (n + 1), P a b * (↑a * F (a - 1) b)
  rw [sum_range_succ, sum_range_succ' fun a => ∑ b ∈ range (n + 1), P a b * (a * F (a - 1) b)]; congr 1
  --> ⊢ ∑ x ∈ range n, ∑ b ∈ range (n + 1), pdS (n + 1) P x b * F x b = ∑ k ∈ range n, ∑ b ∈ range (n + 1), P (k + 1) b * (↑(k + 1) * F (k + 1 - 1) b)
  · exact sum_congr rfl fun a ha => sum_congr rfl fun b hb => by rw [pdS, pext, if_pos ⟨by simpa using ha, mem_range.1 hb⟩]; simp; /-> a : ℕ;  ha : a ∈ range n;  b : ℕ;  hb : b ∈ range (n + 1)  ⊢ (↑a + 1) * P (a + 1) b * F a b = P (a + 1) b * ((↑a + 1) * F a b) -/ ring
  --> ⊢ ∑ b ∈ range (n + 1), pdS (n + 1) P n b * F n b = ∑ b ∈ range (n + 1), P 0 b * (↑0 * F (0 - 1) b)
  · simp [pdS, pext]
theorem ev_dS : HasDerivAt (fun x => ev n P x y) (ev n (pdS n P) x y) x := by
  rw [ev, sum_dS]; /-> ⊢ HasDerivAt (fun x => ev n P x y) (∑ a ∈ range n, ∑ b ∈ range n, P a b * (↑a * (x ^ (a - 1) * y ^ b))) x -/ exact .fun_sum fun a _ => .fun_sum fun b _ => (((hasDerivAt_pow a x).mul_const _).const_mul _).congr_deriv (by ring)
theorem ev_lap (l s) : ev 8 (plap l s P) x y = 4 * (s + x) * ev 8 (pdS 8 (pdS 8 P)) x y + 4 * (l + 1) * ev 8 (pdS 8 P) x y + ev 8 (pdZ 8 (pdZ 8 P)) x y := by
  unfold plap; rw [ev_add, ev_add, ev_smul]; generalize pdS 8 P = Q
  --> Q : ℕ → ℕ → ℝ
  --> ⊢ ev 8 (fun a b => 4 * (↑a + ↑l + 1) * Q a b) x y + 4 * s * ev 8 (pdS 8 Q) x y + ev 8 (pdZ 8 (pdZ 8 P)) x y = 4 * (s + x) * ev 8 (pdS 8 Q) x y + 4 * (↑l + 1) * ev 8 Q x y + ev 8 (pdZ 8 (pdZ 8 P)) x y
  have : ev 8 (fun a b => 4 * ((a:ℝ) + l + 1) * Q a b) x y = 4 * x * ev 8 (pdS 8 Q) x y + 4 * (l + 1) * ev 8 Q x y := by
    simp only [ev, sum_dS]; simp only [mul_sum, ← sum_add_distrib]
    --> ⊢ ∑ x_1 ∈ range 8, ∑ x_2 ∈ range 8, 4 * (↑x_1 + ↑l + 1) * Q x_1 x_2 * (x ^ x_1 * y ^ x_2) = ∑ x_1 ∈ range 8, ∑ x_2 ∈ range 8, (4 * x * (Q x_1 x_2 * (↑x_1 * (x ^ (x_1 - 1) * y ^ x_2))) + 4 * (↑l + 1) * (Q x_1 x_2 * (x ^ x_1 * y ^ x_2)))
    refine sum_congr rfl fun a _ => sum_congr rfl fun b _ => ?_
    --> a : ℕ;  x✝¹ : a ∈ range 8;  b : ℕ;  x✝ : b ∈ range 8
    --> ⊢ 4 * (↑a + ↑l + 1) * Q a b * (x ^ a * y ^ b) = 4 * x * (Q a b * (↑a * (x ^ (a - 1) * y ^ b))) + 4 * (↑l + 1) * (Q a b * (x ^ a * y ^ b))
    rcases a with _ | a <;> simp <;> ring
  rw [this]; /-> ⊢ 4 * x * ev 8 (pdS 8 Q) x y + 4 * (↑l + 1) * ev 8 Q x y + 4 * s * ev 8 (pdS 8 Q) x y + ev 8 (pdZ 8 (pdZ 8 P)) x y = … -/ ring
theorem ev_abs {u v : ℝ} (hx : |x| ≤ u) (hy : |y| ≤ v) : |ev n P x y| ≤ pabs n P u v := by
  have := (abs_nonneg _).trans hx
  --> this : 0 ≤ u
  refine (abs_sum_le_sum_abs _ _).trans (sum_le_sum fun a _ => (abs_sum_le_sum_abs _ _).trans (sum_le_sum fun b _ => ?_))
  --> a : ℕ;  x✝¹ : a ∈ range n;  b : ℕ;  x✝ : b ∈ range n
  --> ⊢ |P a b * (x ^ a * y ^ b)| ≤ (fun a b => |P a b|) a b * (u ^ a * v ^ b)
  simp only [abs_mul, abs_pow]; /-> ⊢ |P a b| * (|x| ^ a * |y| ^ b) ≤ |P a b| * (u ^ a * v ^ b) -/ gcongr
theorem ev_low {u v : ℝ} (hn : 0 < n) (hx : |x| ≤ u) (hy : |y| ≤ v) : P 0 0 + |P 0 0| - pabs n P u v ≤ ev n P x y := by
  have := (abs_nonneg _).trans hx
  --> this : 0 ≤ u
  have h (a b : ℕ) : 0 ≤ P a b * (x ^ a * y ^ b) + |P a b| * (u ^ a * v ^ b) := by
    have : |P a b * (x ^ a * y ^ b)| ≤ |P a b| * (u ^ a * v ^ b) := by simp only [abs_mul, abs_pow]; gcongr
    linarith [(abs_le.1 this).1]
  simp only [sub_le_iff_le_add, pabs, ev, ← sum_add_distrib]
  --> ⊢ P 0 0 + |P 0 0| ≤ ∑ x_1 ∈ range n, ∑ x_2 ∈ range n, (P x_1 x_2 * (x ^ x_1 * y ^ x_2) + |P x_1 x_2| * (u ^ x_1 * v ^ x_2))
  exact le_trans (le_trans (by simp) (single_le_sum (fun b _ => h 0 b) (mem_range.2 hn))) (single_le_sum (fun a _ => sum_nonneg fun b _ => h a b) (mem_range.2 hn))

namespace Rect
variable (R : Rect)
def sm : ℝ := (R.s0 + R.s1) / 2
def zm : ℝ := (R.z0 + R.z1) / 2
def ds : ℝ := (R.s1 - R.s0) / 2
def dz : ℝ := (R.z1 - R.z0) / 2
def fn (n : ℕ) (P : Co) (x : Space) : ℝ := ev n P (sq2 x - R.sm) (x 2 - R.zm)
def fp (n : ℕ) (P : Co) (p : UI × UI) : ℝ := ev n P (R.S p.1 - R.sm) (R.Z p.2 - R.zm)
@[fun_prop] theorem cont_fn : Continuous (R.fn n Q) := by unfold fn ev; /-> ⊢ Continuous fun x => ∑ a ∈ range n, ∑ b ∈ range n, Q a b * ((sq2 x - R.sm) ^ a * (x.ofLp 2 - R.zm) ^ b) -/ fun_prop
@[fun_prop] theorem cont_fp : Continuous (R.fp n Q) := by unfold fp ev; /-> ⊢ Continuous fun p => ∑ a ∈ range n, ∑ b ∈ range n, Q a b * ((R.S p.1 - R.sm) ^ a * (R.Z p.2 - R.zm) ^ b) -/ fun_prop
def m0 (d : ℝ) (a : ℕ) : ℝ := if a % 2 = 0 then d ^ a / ((a : ℝ) + 1) else 0
def mS (e a : ℕ) : ℝ := if e % 2 = 0 then ∑ j ∈ range (e / 2 + 1), m0 R.ds (j + a) * R.sm ^ (e / 2 - j) * (e / 2).choose j else
  ∑ j ∈ range (a + 1), (√R.s1 ^ (2 * j + e + 2) - √R.s0 ^ (2 * j + e + 2)) / (R.ds * (2 * j + e + 2 : ℕ)) * (-R.sm) ^ (a - j) * a.choose j
def mo (e n : ℕ) (P : Co) (a b : ℕ) : ℝ := ∑ i ∈ range n, (∑ j ∈ range n, P i j * m0 R.dz (j + b)) * R.mS e (i + a)
def dot (e n m : ℕ) (P Q : Co) : ℝ := ∑ a ∈ range m, ∑ b ∈ range m, Q a b * R.mo e n P a b
theorem m0_eq {u v : ℝ} (h : u < v) (a : ℕ) : ∫ t : UI, (u + (v - u) * t - (u + v) / 2) ^ a = m0 ((v - u) / 2) a := by
  refine mul_left_cancel₀ (sub_pos.2 h).ne' ?_
  --> ⊢ (v - u) * ∫ (t : ↑UI), (u + (v - u) * ↑t - (u + v) / 2) ^ a = (v - u) * m0 ((v - u) / 2) a
  rw [ui_aff fun x => (x - (u + v) / 2) ^ a, intervalIntegral.integral_comp_sub_right (· ^ a), integral_pow, m0,
    show v - (u + v) / 2 = (v - u) / 2 by ring, show u - (u + v) / 2 = -((v - u) / 2) by ring, pow_succ, pow_succ]
  --> ⊢ (((v - u) / 2) ^ a * ((v - u) / 2) - (-((v - u) / 2)) ^ a * -((v - u) / 2)) / (↑a + 1) = (v - u) * if a % 2 = 0 then ((v - u) / 2) ^ a / (↑a + 1) else 0
  split_ifs with h
  --> h : a % 2 = 0  ⊢ … = (v - u) * (((v - u) / 2) ^ a / (↑a + 1))
  · rw [(Nat.even_iff.2 h).neg_pow]; /-> ⊢ (((v - u) / 2) ^ a * ((v - u) / 2) - ((v - u) / 2) ^ a * -((v - u) / 2)) / (↑a + 1) = … -/ ring
  --> h : ¬a % 2 = 0
  --> ⊢ (((v - u) / 2) ^ a * ((v - u) / 2) - (-((v - u) / 2)) ^ a * -((v - u) / 2)) / (↑a + 1) = (v - u) * 0
  · rw [(Nat.odd_iff.2 (by omega : a % 2 = 1)).neg_pow]; /-> ⊢ (((v - u) / 2) ^ a * ((v - u) / 2) - -((v - u) / 2) ^ a * -((v - u) / 2)) / (↑a + 1) = (v - u) * 0 -/ ring
variable {R}
theorem ok.mS_eq (h : R.ok) (e a : ℕ) : ∫ t, √(R.S t) ^ e * (R.S t - R.sm) ^ a = R.mS e a := by
  unfold mS; split_ifs with he
  --> he : e % 2 = 0
  --> ⊢ … = ∑ j ∈ range (e / 2 + 1), m0 R.ds (j + a) * R.sm ^ (e / 2 - j) * ↑((e / 2).choose j)
  · obtain ⟨e, rfl⟩ := Nat.dvd_of_mod_eq_zero he
    --> he : 2 * e % 2 = 0
    --> ⊢ ∫ (t : ↑UI), √(R.S t) ^ (2 * e) * (R.S t - R.sm) ^ a = ∑ j ∈ range (2 * e / 2 + 1), m0 R.ds (j + a) * R.sm ^ (2 * e / 2 - j) * ↑((2 * e / 2).choose j)
    simp only [pow_mul, sq_sqrt (h.S_nn _), Nat.mul_div_cancel_left _ two_pos, ds, ← m0_eq h.2.1, ← integral_mul_const]
    --> ⊢ ∫ (t : ↑UI), R.S t ^ e * (R.S t - R.sm) ^ a = ∑ x ∈ range (e + 1), ∫ (a_1 : ↑UI), (R.s0 + (R.s1 - R.s0) * ↑a_1 - (R.s0 + R.s1) / 2) ^ (x + a) * R.sm ^ (e - x) * ↑(e.choose x)
    rw [← integral_finset_sum _ (by icont)]; congr 1 with t
    --> t : ↑UI
    --> ⊢ R.S t ^ e * (R.S t - R.sm) ^ a = ∑ i ∈ range (e + 1), (R.s0 + (R.s1 - R.s0) * ↑t - (R.s0 + R.s1) / 2) ^ (i + a) * R.sm ^ (e - i) * ↑(e.choose i)
    nth_rw 1 [← sub_add_cancel (R.S t) R.sm]; rw [add_pow, sum_mul]
    --> ⊢ ∑ i ∈ range (e + 1), (R.S t - R.sm) ^ i * R.sm ^ (e - i) * ↑(e.choose i) * (R.S t - R.sm) ^ a = …
    exact sum_congr rfl fun _ _ => by rw [pow_add, S, sm]; /-> x✝ : x✝¹ ∈ range (e + 1)  ⊢ … ^ x✝¹ * ((R.s0 + R.s1) / 2) ^ (e - x✝¹) * ↑(e.choose x✝¹) * (R.s0 + (R.s1 - R.s0) * ↑t - (R.s0 + R.s1) / 2) ^ a = (R.s0 + (R.s1 - R.s0) * ↑t - (R.s0 + R.s1) / 2) ^ x✝¹ * (R.s0 + (R.s1 - R.s0) * ↑t - (R.s0 + R.s1) / 2) ^ a * ((R.s0 + R.s1) / 2) ^ (e - x✝¹) * ↑(e.choose x✝¹) -/ ring
  --> he : ¬e % 2 = 0
  --> ⊢ … = ∑ j ∈ range (a + 1), (√R.s1 ^ (2 * j + e + 2) - √R.s0 ^ (2 * j + e + 2)) / (R.ds * ↑(2 * j + e + 2)) * (-R.sm) ^ (a - j) * ↑(a.choose j)
  · have (k : ℕ) : ∫ t, √(R.S t) ^ k = (√R.s1 ^ (k + 2) - √R.s0 ^ (k + 2)) / (R.ds * (k + 2 : ℕ)) := by
      have p (x : ℝ) (hx : 0 ≤ x) (k : ℕ) : √x ^ k = x ^ ((k : ℝ) / 2) := by rw [rpow_div_two_eq_sqrt _ hx, rpow_natCast]
      have d := sub_pos.2 h.2.1
      --> d : 0 < R.s1 - R.s0
      refine mul_left_cancel₀ d.ne' ?_
      --> ⊢ (R.s1 - R.s0) * ∫ (t : ↑UI), √(R.S t) ^ k = (R.s1 - R.s0) * ((√R.s1 ^ (k + 2) - √R.s0 ^ (k + 2)) / (R.ds * ↑(k + 2)))
      simp only [p _ (h.S_nn _), p _ h.1, p _ (h.1.trans h.2.1.le)]; unfold S ds
      --> ⊢ (R.s1 - R.s0) * ∫ (t : ↑UI), (R.s0 + (R.s1 - R.s0) * ↑t) ^ (↑k / 2) = (R.s1 - R.s0) * ((R.s1 ^ (↑(k + 2) / 2) - R.s0 ^ (↑(k + 2) / 2)) / ((R.s1 - R.s0) / 2 * ↑(k + 2)))
      rw [ui_aff fun x => x ^ ((k : ℝ) / 2), integral_rpow (.inl (by linarith [k.cast_nonneg (α := ℝ)])), show (k : ℝ) / 2 + 1 = (k + 2 : ℕ) / 2 by push_cast; /-> ⊢ ↑k / 2 + 1 = (↑k + 2) / 2 -/ ring]
      --> ⊢ … / (↑(k + 2) / 2) = (R.s1 - R.s0) * ((R.s1 ^ (↑(k + 2) / 2) - R.s0 ^ (↑(k + 2) / 2)) / ((R.s1 - R.s0) / 2 * ↑(k + 2)))
      field_simp
    simp only [← this, ← integral_mul_const]
    --> ⊢ … = ∑ x ∈ range (a + 1), ∫ (a_1 : ↑UI), √(R.S a_1) ^ (2 * x + e) * (-R.sm) ^ (a - x) * ↑(a.choose x)
    rw [← integral_finset_sum _ (by icont)]; congr 1 with t
    --> t : ↑UI
    --> ⊢ √(R.S t) ^ e * (R.S t - R.sm) ^ a = ∑ i ∈ range (a + 1), √(R.S t) ^ (2 * i + e) * (-R.sm) ^ (a - i) * ↑(a.choose i)
    rw [sub_eq_add_neg, add_pow, mul_sum]
    --> ⊢ ∑ i ∈ range (a + 1), √(R.S t) ^ e * (R.S t ^ i * (-R.sm) ^ (a - i) * ↑(a.choose i)) = …
    exact sum_congr rfl fun _ _ => by rw [pow_add, pow_mul, sq_sqrt (h.S_nn _)]; /-> x✝ : x✝¹ ∈ range (a + 1)  ⊢ √(R.S t) ^ e * (R.S t ^ x✝¹ * (-R.sm) ^ (a - x✝¹) * ↑(a.choose x✝¹)) = R.S t ^ x✝¹ * √(R.S t) ^ e * (-R.sm) ^ (a - x✝¹) * ↑(a.choose x✝¹) -/ ring
theorem ok.mo_eq (h : R.ok) (e n Q a b) : ∫ p : UI × UI, √(R.S p.1) ^ e * R.fp n Q p * ((R.S p.1 - R.sm) ^ a * (R.Z p.2 - R.zm) ^ b) = R.mo e n Q a b := by
  simp only [fp, ev, mo, sum_mul, mul_sum]
  --> ⊢ ∫ (p : ↑UI × ↑UI), ∑ x ∈ range n, ∑ i ∈ range n, √(R.S p.1) ^ e * (Q x i * ((R.S p.1 - R.sm) ^ x * (R.Z p.2 - R.zm) ^ i)) * … = ∑ x ∈ range n, ∑ i ∈ range n, Q x i * m0 R.dz (i + b) * R.mS e (x + a)
  rw [integral_finset_sum _ (by icont)]; refine sum_congr rfl fun i _ => ?_
  --> i : ℕ;  x✝ : i ∈ range n
  --> ⊢ ∫ (a_1 : ↑UI × ↑UI), ∑ i_1 ∈ range n, √(R.S a_1.1) ^ e * (Q i i_1 * ((R.S a_1.1 - R.sm) ^ i * (R.Z a_1.2 - R.zm) ^ i_1)) * ((R.S a_1.1 - R.sm) ^ a * (R.Z a_1.2 - R.zm) ^ b) = ∑ i_1 ∈ range n, Q i i_1 * m0 R.dz (i_1 + b) * R.mS e (i + a)
  rw [integral_finset_sum _ (by icont)]; refine sum_congr rfl fun j _ => ?_
  --> j : ℕ;  x✝ : j ∈ range n
  --> ⊢ ∫ (a_1 : ↑UI × ↑UI), √(R.S a_1.1) ^ e * (Q i j * ((R.S a_1.1 - R.sm) ^ i * (R.Z a_1.2 - R.zm) ^ j)) * … = Q i j * m0 R.dz (j + b) * R.mS e (i + a)
  rw [← h.mS_eq, dz, ← m0_eq h.2.2, mul_right_comm, ← integral_const_mul (Q i j), ← integral_prod_mul]
  --> ⊢ … = ∫ (z : ↑UI × ↑UI), Q i j * (√(R.S z.1) ^ e * (R.S z.1 - R.sm) ^ (i + a)) * (R.z0 + (R.z1 - R.z0) * ↑z.2 - (R.z0 + R.z1) / 2) ^ (j + b) ∂volume.prod volume
  congr 1 with p; rw [pow_add, pow_add, Z, zm]; /-> p : ↑UI × ↑UI  ⊢ √(R.S p.1) ^ e * (Q i j * ((R.S p.1 - R.sm) ^ i * (R.z0 + (R.z1 - R.z0) * ↑p.2 - (R.z0 + R.z1) / 2) ^ j)) * ((R.S p.1 - R.sm) ^ a * (R.z0 + (R.z1 - R.z0) * ↑p.2 - (R.z0 + R.z1) / 2) ^ b) = Q i j * (√(R.S p.1) ^ e * ((R.S p.1 - R.sm) ^ i * (R.S p.1 - R.sm) ^ a)) * ((R.z0 + (R.z1 - R.z0) * ↑p.2 - (R.z0 + R.z1) / 2) ^ j * (R.z0 + (R.z1 - R.z0) * ↑p.2 - (R.z0 + R.z1) / 2) ^ b) -/ ring
theorem ok.dot_eq (h : R.ok) (e n m) (A B : Co) : ∫ p : UI × UI, √(R.S p.1) ^ e * R.fp n A p * R.fp m B p = R.dot e n m A B := by
  simp only [dot, ← h.mo_eq, ← integral_const_mul, fp.eq_1 R m B, ev, mul_sum]
  --> ⊢ ∫ (p : ↑UI × ↑UI), ∑ x ∈ range m, ∑ i ∈ range m, √(R.S p.1) ^ e * R.fp n A p * (B x i * ((R.S p.1 - R.sm) ^ x * (R.Z p.2 - R.zm) ^ i)) = ∑ x ∈ range m, ∑ x_1 ∈ range m, ∫ (a : ↑UI × ↑UI), B x x_1 * (√(R.S a.1) ^ e * R.fp n A a * ((R.S a.1 - R.sm) ^ x * (R.Z a.2 - R.zm) ^ x_1))
  rw [integral_finset_sum _ (by icont)]; refine sum_congr rfl fun i _ => ?_
  --> i : ℕ;  x✝ : i ∈ range m
  --> ⊢ ∫ (a : ↑UI × ↑UI), ∑ i_1 ∈ range m, √(R.S a.1) ^ e * R.fp n A a * (B i i_1 * ((R.S a.1 - R.sm) ^ i * (R.Z a.2 - R.zm) ^ i_1)) = ∑ x ∈ range m, ∫ (a : ↑UI × ↑UI), B i x * (√(R.S a.1) ^ e * R.fp n A a * ((R.S a.1 - R.sm) ^ i * (R.Z a.2 - R.zm) ^ x))
  rw [integral_finset_sum _ (by icont)]; /-> ⊢ ∑ i_1 ∈ range m, ∫ (a : ↑UI × ↑UI), … = … -/ simp only [mul_left_comm (B _ _)]
theorem ok.mean_eq (h : R.ok) (e n Q) : ∫ p : UI × UI, √(R.S p.1) ^ e * R.fp n Q p = R.mo e n Q 0 0 := by simpa using h.mo_eq e n Q 0 0
theorem ok.fn_P (h : R.ok) (t p) : R.fn n Q (R.P t p) = R.fp n Q p := by rw [fn, h.sq2_P]; /-> ⊢ ev n Q (R.S p.1 - R.sm) ((R.P t p).ofLp 2 - R.zm) = R.fp n Q p -/ rfl
theorem near_set {x} (h : x ∈ R.set) : |sq2 x - R.sm| ≤ R.ds ∧ |x 2 - R.zm| ≤ R.dz := by
  obtain ⟨⟨_, _⟩, _, _⟩ := h; simp only [abs_le, sm, ds, zm, dz]; /-> left✝¹ : R.s0 ≤ sq2 x;  right✝¹ : sq2 x < R.s1;  left✝ : R.z0 ≤ x.ofLp 2;  right✝ : x.ofLp 2 < R.z1  ⊢ (-((R.s1 - R.s0) / 2) ≤ sq2 x - (R.s0 + R.s1) / 2 ∧ sq2 x - (R.s0 + R.s1) / 2 ≤ (R.s1 - R.s0) / 2) ∧ -((R.z1 - R.z0) / 2) ≤ x.ofLp 2 - (R.z0 + R.z1) / 2 ∧ x.ofLp 2 - (R.z0 + R.z1) / 2 ≤ (R.z1 - R.z0) / 2 -/ refine ⟨⟨?_, ?_⟩, ?_, ?_⟩ <;> linarith
theorem ok.ae_mem (h : R.ok) (t) : ∀ᵐ p, R.P t p ∈ R.set := by
  have : ∀ᵐ s : UI, (s : ℝ) < 1 := by
    filter_upwards [(Set.countable_singleton (1 : UI)).ae_notMem volume] with s hs using lt_of_le_of_ne s.2.2 fun e => hs (Subtype.ext e)
  filter_upwards [Measure.quasiMeasurePreserving_fst.ae this, Measure.quasiMeasurePreserving_snd.ae this] with p a b
  --> p : ↑UI × ↑UI;  a : ↑p.1 < 1;  b : ↑p.2 < 1
  refine ⟨?_, (h.Z_mem _).1, show R.Z p.2 < _ by unfold Z; /-> ⊢ R.z0 + (R.z1 - R.z0) * ↑p.2 < R.z1 -/ nlinarith [h.2.2]⟩
  --> ⊢ sq2 (R.P t p) ∈ Set.Ico R.s0 R.s1
  rw [h.sq2_P]; /-> ⊢ R.S p.1 ∈ Set.Ico R.s0 R.s1 -/ exact ⟨(h.S_mem _).1, by unfold S; /-> ⊢ R.s0 + (R.s1 - R.s0) * ↑p.1 < R.s1 -/ nlinarith [h.2.1]⟩
theorem ok.av_congr (h : R.ok) {f g : Space → ℝ} (e : ∀ x ∈ R.set, f x = g x) (t) : R.av f t = R.av g t :=
  integral_congr_ae ((h.ae_mem t).mono fun _ h => e _ h)
end Rect

def Y (l : ℤ) (x : Space) : ℝ := if l = 0 then 1 else if l = 1 then x 0 + x 1 else if l = -1 then x 0 - x 1 else x 0 * x 0 - x 1 * x 1 + l * (x 0 * x 1)
@[fun_prop] theorem cont_Y (l) : Continuous (Y l) := by unfold Y; /-> ⊢ Continuous fun x => if l = 0 then 1 else if l = 1 then x.ofLp 0 + x.ofLp 1 else if l = -1 then x.ofLp 0 - x.ofLp 1 else x.ofLp 0 * x.ofLp 0 - x.ofLp 1 * x.ofLp 1 + ↑l * (x.ofLp 0 * x.ofLp 1) -/ split_ifs <;> fun_prop
theorem five {l : ℤ} (h : l.natAbs ≤ 2) : l = 0 ∨ l = 1 ∨ l = -1 ∨ l = 2 ∨ l = -2 := by omega
theorem Y_P {l : ℤ} (h : l.natAbs ≤ 2) (R : Rect) (t p) : Y l (R.P t p) = cas l t * √(R.S p.1) ^ l.natAbs := by
  unfold Rect.P; generalize √(R.S p.1) = ρ
  --> ρ : ℝ  ⊢ Y l (pt ρ (R.Z p.2) (ang t)) = cas l t * ρ ^ l.natAbs
  rcases five h with rfl | rfl | rfl | rfl | rfl <;> simp [Y, cas, cos_two_mul', sin_two_mul] <;> ring

variable {N : ℕ} {R : ℕ → Rect}
def pf (N : ℕ) (R : ℕ → Rect) (n : ℕ → ℕ) (P : ℕ → Co) : Space → ℝ := pw N R fun c => (R c).fn (n c) (P c)
theorem Grid.pf_in (G : Grid N R) {c x} (hc : c < N) (hx : x ∈ (R c).set) (n P) : pf N R n P x = ev (n c) (P c) (sq2 x - (R c).sm) (x 2 - (R c).zm) := G.pw_in hc hx
theorem Out.pf {x} (h : Out N R x) (n P) : pf N R n P x = 0 := h.pw
theorem Grid.pf_int (G : Grid N R) {l l' : ℤ} (hl : l.natAbs ≤ 2) (hl' : l'.natAbs ≤ 2) (n m P Q) {W : Space → ℝ} (w : ℕ → ℝ) (hw : ∀ c < N, ∀ x ∈ (R c).set, W x = w c) :
    Integrable (fun x => W x * (Y l x * pf N R n P x * (Y l' x * pf N R m Q x))) ∧ ∫ x, W x * (Y l x * pf N R n P x * (Y l' x * pf N R m Q x)) =
      if l = l' then ∑ c ∈ range N, w c * ((R c).vol * (R c).dot (2 * l.natAbs) (n c) (m c) (P c) (Q c)) else 0 := by
  refine (G.int_eq (g := fun c x => w c * (Y l x * (R c).fn (n c) (P c) x * (Y l' x * (R c).fn (m c) (Q c) x))) (by fun_prop)
    (fun c hc x hx => by simp only [hw c hc x hx, G.pf_in hc hx, Rect.fn]) (fun x hx => by simp [hx.pf])).imp id fun h => h.trans ?_
  --> h : ∫ (x : Space), W x * (Y l x * pf N R n P x * (Y l' x * pf N R m Q x)) = ∑ c ∈ range N, ∫ (x : Space) in (R c).set, w c * (Y l x * (R c).fn (n c) (P c) x * (Y l' x * (R c).fn (m c) (Q c) x))
  --> ⊢ ∑ c ∈ range N, ∫ (x : Space) in (R c).set, w c * (Y l x * (R c).fn (n c) (P c) x * (Y l' x * (R c).fn (m c) (Q c) x)) = …
  rw [← sum_const_zero (s := range N), ← sum_ite_irrel]; refine sum_congr rfl fun c hc => ?_
  --> c : ℕ;  hc : c ∈ range N  ⊢ … = if l = l' then … else 0
  have h := G.ok c (mem_range.1 hc)
  --> h : (R c).ok
  rw [integral_const_mul, h.int (by fun_prop)]
  --> ⊢ w c * ((R c).vol * ∫ (t : ↑UI), (R c).av (fun a => Y l a * (R c).fn (n c) (P c) a * (Y l' a * (R c).fn (m c) (Q c) a)) t) = …
  have this (t) : (R c).av (fun x => Y l x * (R c).fn (n c) (P c) x * (Y l' x * (R c).fn (m c) (Q c) x)) t = cas l t * cas l' t * (R c).dot (l.natAbs + l'.natAbs) (n c) (m c) (P c) (Q c) := by
    rw [← h.dot_eq, ← integral_const_mul, Rect.av]; congr 1 with p; simp only [Y_P hl, Y_P hl', h.fn_P]; /-> p : ↑UI × ↑UI  ⊢ cas l t * √((R c).S p.1) ^ l.natAbs * (R c).fp (n c) (P c) p * (cas l' t * √((R c).S p.1) ^ l'.natAbs * (R c).fp (m c) (Q c) p) = cas l t * cas l' t * (√((R c).S p.1) ^ (l.natAbs + l'.natAbs) * (R c).fp (n c) (P c) p * (R c).fp (m c) (Q c) p) -/ ring
  simp only [this, integral_mul_const, cas_orth]; /-> ⊢ w c * ((R c).vol * ((if l = l' then 1 else 0) * (R c).dot (l.natAbs + l'.natAbs) (n c) (m c) (P c) (Q c))) = … -/ split_ifs with e <;> simp [e, two_mul]
end HF
end
end

-- Module Elem
section
set_option maxHeartbeats 400000
noncomputable section
namespace HF
open QM Real Filter Topology Finset

structure C11 (f : Space → ℝ) : Prop where
  c : ContDiff ℝ 1 f
  t : Tempered f
  d : ∀ k, Tempered (pd (unit k) f)
variable {f g : Space → ℝ}
theorem C11.diff (h : C11 f) (x) : DifferentiableAt ℝ f x := h.c.differentiable one_ne_zero x
theorem C11.const (c : ℝ) : C11 fun _ => c := ⟨contDiff_const, .const c, fun k => by rw [show pd (unit k) _ = _ from funext fun x => pd_const (x := x) c]; /-> ⊢ Tempered fun x => 0 -/ fun_prop⟩
theorem C11.coord (l : Fin 3) : C11 fun x => x l := ⟨by fun_prop, by fun_prop, fun k => by rw [funext (pd_coord k l)]; /-> ⊢ Tempered fun x => if l = k then 1 else 0 -/ exact .const _⟩
theorem C11.add (hf : C11 f) (hg : C11 g) : C11 fun x => f x + g x :=
  ⟨hf.c.add hg.c, hf.t.add hg.t, fun k => by rw [show pd (unit k) _ = _ from funext fun x => pd_add (hf.diff x) (hg.diff x)]; /-> ⊢ Tempered fun x => pd (unit k) f x + pd (unit k) g x -/ exact (hf.d k).add (hg.d k)⟩
theorem C11.mul (hf : C11 f) (hg : C11 g) : C11 fun x => f x * g x :=
  ⟨hf.c.mul hg.c, hf.t.mul hg.t, fun k => by rw [show pd (unit k) _ = _ from funext fun x => pd_mul (hf.diff x) (hg.diff x)]; /-> ⊢ Tempered fun x => pd (unit k) f x * g x + f x * pd (unit k) g x -/ exact ((hf.d k).mul hg.t).add (hf.t.mul (hg.d k))⟩
theorem C11.sub (hf : C11 f) (hg : C11 g) : C11 fun x => f x - g x := by simpa [sub_eq_add_neg] using hf.add ((C11.const (-1)).mul hg)
theorem C11.pow (hf : C11 f) (n : ℕ) : C11 fun x => f x ^ n := by
  induction n with
  --> ⊢ C11 fun x => f x ^ 0
  | zero => simpa using C11.const 1
  --> ih : C11 fun x => f x ^ n  ⊢ C11 fun x => f x ^ (n + 1)
  | succ n ih => simpa [pow_succ] using ih.mul hf
theorem C11.sum {ι : Type*} (s : Finset ι) {u : ι → Space → ℝ} (h : ∀ i, C11 (u i)) : C11 fun x => ∑ i ∈ s, u i x :=
  Growth.sum_closed C11 (.const 0) .add s fun i _ => h i
theorem C11.relu (hf : C11 f) : C11 fun x => max (f x) 0 ^ 2 := by
  have D (x : ℝ) : HasDerivAt (fun x : ℝ => max x 0 ^ 2) (2 * max x 0) x := by
    refine hasDerivAt_of_hasDerivAt_of_ne' (x := 0) (g := fun x => 2 * max x 0) (fun y hy => ?_) (by fun_prop) (by fun_prop) x
    --> y : ℝ;  hy : y ≠ 0  ⊢ HasDerivAt (fun x => max x 0 ^ 2) (2 * max y 0) y
    rcases hy.lt_or_gt with h | h
    --> h : y < 0
    · exact ((hasDerivAt_const y (0:ℝ)).congr_deriv (by simp [h.le])).congr_of_eventuallyEq ((eventually_le_nhds h).mono fun z hz => by simp [hz])
    --> h : 0 < y
    · exact ((hasDerivAt_pow 2 y).congr_deriv (by simp [h.le])).congr_of_eventuallyEq ((eventually_ge_nhds h).mono fun z hz => by simp [hz])
  have C : ContDiff ℝ 1 fun x : ℝ => max x 0 ^ 2 := contDiff_one_iff_deriv.2 ⟨fun x => (D x).differentiableAt, by rw [deriv_eq D]; /-> ⊢ Continuous fun x => 2 * max x 0 -/ fun_prop⟩
  have t := hf.t.max (.const 0)
  --> t : Tempered fun x => max (f x) 0
  exact ⟨C.comp hf.c, t.pow 2, fun k => by rw [show pd (unit k) _ = _ from funext fun x => pd_comp (D (f x)) (hf.diff x)]; /-> k : Fin 3  ⊢ Tempered fun x => 2 * max (f x) 0 * pd (unit k) f x -/ exact ((Tempered.const 2).mul t).mul (hf.d k)⟩
theorem C11.sq2 : C11 sq2 := ((C11.coord 0).pow 2).add ((C11.coord 1).pow 2)
theorem C11.Y (l) : C11 (Y l) := by
  have a := C11.coord 0; have b := C11.coord 1
  --> a : C11 fun x => x.ofLp 0;  b : C11 fun x => x.ofLp 1
  unfold HF.Y; split_ifs; /-> h✝ : l = 0  ⊢ C11 fun x => 1 -/ exacts [.const 1, a.add b, a.sub b, ((a.mul a).sub (b.mul b)).add ((C11.const _).mul (a.mul b))]
@[fun_prop] theorem diff_fn (R : Rect) (n P) : Differentiable ℝ (R.fn n P) := by unfold Rect.fn ev sq2; /-> ⊢ Differentiable ℝ fun x => ∑ a ∈ range n, ∑ b ∈ range n, P a b * ((x.ofLp 0 ^ 2 + x.ofLp 1 ^ 2 - R.sm) ^ a * (x.ofLp 2 - R.zm) ^ b) -/ fun_prop

theorem pd_fn (R : Rect) (n P k x) : pd (unit k) (R.fn n P) x = if k = 2 then R.fn n (pdZ n P) x else 2 * x k * R.fn n (pdS n P) x := by
  have e : pd (unit k) (R.fn n P) x = pd (unit k) sq2 x * R.fn n (pdS n P) x + pd (unit k) (fun x => x 2) x * R.fn n (pdZ n P) x := by
    have := C11.sq2.diff x
    --> this : DifferentiableAt ℝ sq2 x
    have z (u v) : ev n (pdZ n P) u v = ∑ a ∈ range n, ∑ b ∈ range n, P a b * (b * (v ^ (b - 1) * u ^ a)) := by
      rw [ev_swap, sum_comm, ← sum_dS (P := fun a b => P b a) fun b a => v ^ b * u ^ a]; /-> ⊢ ev n (fun a b => pdZ n P b a) v u = ∑ a ∈ range n, ∑ b ∈ range n, pdS n (fun a b => P b a) a b * (v ^ a * u ^ b) -/ simp only [ev, pdZ, pdS, pext, and_comm]
    unfold Rect.fn; rw [z]; simp only [ev, sum_dS]
    --> ⊢ pd (unit k) (fun x => ∑ x_1 ∈ range n, ∑ x_2 ∈ range n, P x_1 x_2 * ((sq2 x - R.sm) ^ x_1 * (x.ofLp 2 - R.zm) ^ x_2)) x = pd (unit k) sq2 x * ∑ a ∈ range n, ∑ b ∈ range n, P a b * (↑a * ((sq2 x - R.sm) ^ (a - 1) * (x.ofLp 2 - R.zm) ^ b)) + pd (unit k) (fun x => x.ofLp 2) x * ∑ x_1 ∈ range n, ∑ x_2 ∈ range n, P x_1 x_2 * (↑x_2 * ((x.ofLp 2 - R.zm) ^ (x_2 - 1) * (sq2 x - R.sm) ^ x_1))
    simp (disch := intros; fun_prop) only [pd_sum, pd_const_mul, pd_mul, pd_pow, pd_sub, pd_const]
    --> ⊢ ∑ x_1 ∈ range n, ∑ x_2 ∈ range n, P x_1 x_2 * (↑x_1 * (sq2 x - R.sm) ^ (x_1 - 1) * (pd (unit k) sq2 x - 0) * (x.ofLp 2 - R.zm) ^ x_2 + (sq2 x - R.sm) ^ x_1 * (↑x_2 * (x.ofLp 2 - R.zm) ^ (x_2 - 1) * (pd (unit k) (fun y => y.ofLp 2) x - 0))) = …
    simp only [mul_sum, ← sum_add_distrib]; /-> ⊢ … = ∑ x_1 ∈ range n, ∑ x_2 ∈ range n, (pd (unit k) sq2 x * (P x_1 x_2 * (↑x_1 * ((sq2 x - R.sm) ^ (x_1 - 1) * (x.ofLp 2 - R.zm) ^ x_2))) + pd (unit k) (fun x => x.ofLp 2) x * (P x_1 x_2 * …)) -/ exact sum_congr rfl fun _ _ => sum_congr rfl fun _ _ => by ring
  rw [e]; unfold sq2; simp (disch := fun_prop) only [pd_add, pd_pow, pd_coord]
  --> ⊢ ((↑2 * x.ofLp 0 ^ (2 - 1) * if 0 = k then 1 else 0) + ↑2 * x.ofLp 1 ^ (2 - 1) * if 1 = k then 1 else 0) * R.fn n (pdS n P) x + (if 2 = k then 1 else 0) * R.fn n (pdZ n P) x = …
  fin_cases k <;> simp

theorem lap_fn (R : Rect) (P) {l : ℤ} (h : l.natAbs ≤ 2) (x) : lap (fun x => Y l x * R.fn 8 P x) x = Y l x * R.fn 8 (plap l.natAbs R.sm P) x := by
  have : R.fn 8 (plap l.natAbs R.sm P) x = 4 * sq2 x * R.fn 8 (pdS 8 (pdS 8 P)) x + 4 * (l.natAbs + 1) * R.fn 8 (pdS 8 P) x + R.fn 8 (pdZ 8 (pdZ 8 P)) x := by
    simp only [Rect.fn, ev_lap]; /-> ⊢ 4 * (R.sm + (sq2 x - R.sm)) * ev 8 (pdS 8 (pdS 8 P)) (sq2 x - R.sm) (x.ofLp 2 - R.zm) + 4 * (↑l.natAbs + 1) * ev 8 (pdS 8 P) (sq2 x - R.sm) (x.ofLp 2 - R.zm) + ev 8 (pdZ 8 (pdZ 8 P)) (sq2 x - R.sm) (x.ofLp 2 - R.zm) = 4 * sq2 x * ev 8 (pdS 8 (pdS 8 P)) (sq2 x - R.sm) (x.ofLp 2 - R.zm) + 4 * (↑l.natAbs + 1) * ev 8 (pdS 8 P) (sq2 x - R.sm) (x.ofLp 2 - R.zm) + ev 8 (pdZ 8 (pdZ 8 P)) (sq2 x - R.sm) (x.ofLp 2 - R.zm) -/ ring
  have e (f : Space → ℝ) : lap f x = ∑ k, pd (unit k) (fun y => 1 * pd (unit k) f y) x := by simp [lap]
  have p0 (Q y) : pd (unit 0) (R.fn 8 Q) y = 2 * y 0 * R.fn 8 (pdS 8 Q) y := pd_fn ..
  have p1 (Q y) : pd (unit 1) (R.fn 8 Q) y = 2 * y 1 * R.fn 8 (pdS 8 Q) y := pd_fn ..
  have p2 (Q y) : pd (unit 2) (R.fn 8 Q) y = R.fn 8 (pdZ 8 Q) y := pd_fn ..
  rw [this, e, Fin.sum_univ_three]
  --> ⊢ pd (unit 0) (fun y => 1 * pd (unit 0) (fun x => Y l x * R.fn 8 P x) y) x + pd (unit 1) (fun y => 1 * pd (unit 1) (fun x => Y l x * R.fn 8 P x) y) x + pd (unit 2) (fun y => 1 * pd (unit 2) (fun x => Y l x * R.fn 8 P x) y) x = Y l x * (4 * sq2 x * R.fn 8 (pdS 8 (pdS 8 P)) x + 4 * (↑l.natAbs + 1) * R.fn 8 (pdS 8 P) x + R.fn 8 (pdZ 8 (pdZ 8 P)) x)
  rcases five h with rfl | rfl | rfl | rfl | rfl <;> simp only [Y, Int.reduceEq, Int.reduceNeg, reduceIte] <;>
    simp (disch := fun_prop) only [pd_mul, pd_add, pd_sub, pd_const, pd_coord, p0, p1, p2] <;> simp [sq2] <;> ring

def pdR (m : ℕ) (s : ℝ) (P : Co) (a b : ℕ) : ℝ := if m = 0 then 2 * pext 8 (pdS 8 P) a b else pext 8 P a b + 2 * pmS 8 s (pdS 8 P) a b
theorem gdot_fn (R : Rect) (P Q) {l : ℤ} (h : l.natAbs ≤ 1) (ho : R.ok) :
    ∫ x in R.set, gdot (fun x => Y l x * R.fn 8 P x) (fun x => Y l x * R.fn 8 Q x) x = R.vol *
      (R.dot (2 - 2 * l.natAbs) 9 9 (pdR l.natAbs R.sm P) (pdR l.natAbs R.sm Q) + R.dot (2 * l.natAbs) 8 8 (pdZ 8 P) (pdZ 8 Q) + if l.natAbs = 0 then 0 else R.dot 0 8 8 P Q) := by
  have p0 (Q y) : pd (unit 0) (R.fn 8 Q) y = 2 * y 0 * R.fn 8 (pdS 8 Q) y := pd_fn ..
  have p1 (Q y) : pd (unit 1) (R.fn 8 Q) y = 2 * y 1 * R.fn 8 (pdS 8 Q) y := pd_fn ..
  have p2 (Q y) : pd (unit 2) (R.fn 8 Q) y = R.fn 8 (pdZ 8 Q) y := pd_fn ..
  have r (m P x) : R.fn 9 (pdR m R.sm P) x = if m = 0 then 2 * R.fn 8 (pdS 8 P) x else R.fn 8 P x + 2 * sq2 x * R.fn 8 (pdS 8 P) x := by
    unfold Rect.fn pdR; rw [ev_ite, ev_add, ev_smul, ev_smul, ev_mS, ev_ext (by omega), ev_ext (by omega)]; /-> ⊢ (if m = 0 then 2 * ev 8 (pdS 8 P) (sq2 x - R.sm) (x.ofLp 2 - R.zm) else ev 8 P (sq2 x - R.sm) (x.ofLp 2 - R.zm) + 2 * ((R.sm + (sq2 x - R.sm)) * ev 8 (pdS 8 P) (sq2 x - R.sm) (x.ofLp 2 - R.zm))) = if m = 0 then 2 * ev 8 (pdS 8 P) (sq2 x - R.sm) (x.ofLp 2 - R.zm) else ev 8 P (sq2 x - R.sm) (x.ofLp 2 - R.zm) + 2 * sq2 x * ev 8 (pdS 8 P) (sq2 x - R.sm) (x.ofLp 2 - R.zm) -/ split_ifs <;> ring
  have e (t p) : gdot (fun x => Y l x * R.fn 8 P x) (fun x => Y l x * R.fn 8 Q x) (R.P t p) =
      cas l t * cas l t * (√(R.S p.1) ^ (2 - 2 * l.natAbs) * R.fp 9 (pdR l.natAbs R.sm P) p * R.fp 9 (pdR l.natAbs R.sm Q) p) +
      cas l t * cas l t * (√(R.S p.1) ^ (2 * l.natAbs) * R.fp 8 (pdZ 8 P) p * R.fp 8 (pdZ 8 Q) p) + cas (-l) t * cas (-l) t * l.natAbs * (√(R.S p.1) ^ 0 * R.fp 8 P p * R.fp 8 Q p) := by
    simp only [← ho.fn_P t, r, gdot, Fin.sum_univ_three, Rect.P]; generalize √(R.S p.1) = ρ
    --> ρ : ℝ  ⊢ (long)
    have := sin_sq_add_cos_sq (ang t)
    --> this : sin (ang t) ^ 2 + cos (ang t) ^ 2 = 1  ⊢ (long)
    rcases (by omega : l = 0 ∨ l = 1 ∨ l = -1) with rfl | rfl | rfl <;> simp only [Y, Int.reduceEq, Int.reduceNeg, reduceIte] <;>
      simp (disch := fun_prop) only [pd_mul, pd_add, pd_sub, pd_const, pd_coord, p0, p1, p2] <;> simp [cas] <;> clear * - this <;> grind
  have c (P k) : Continuous (pd (unit k) fun x => Y l x * R.fn 8 P x) := cont_pd ((C11.Y l).c.mul (by unfold Rect.fn ev sq2; fun_prop)) _
  rw [ho.int (g := gdot _ _) (continuous_finset_sum _ fun k _ => (c P k).mul (c Q k))]; congr 1
  --> ⊢ ∫ (t : ↑UI), R.av (gdot (fun x => Y l x * R.fn 8 P x) fun x => Y l x * R.fn 8 Q x) t = … + …
  have a {f g h : UI × UI → ℝ} (_ : Continuous f) (_ : Continuous g) (_ : Continuous h) : ∫ p, (f p + g p + h p) = (∫ p, f p) + (∫ p, g p) + ∫ p, h p := by
    rw [integral_add (by icont) (by icont), integral_add (by icont) (by icont)]
  simp (disch := fun_prop) only [Rect.av, e, a, integral_const_mul, ho.dot_eq]
  --> ⊢ ∫ (t : ↑UI), cas l t * cas l t * … + cas l t * cas l t * … + cas (-l) t * cas (-l) t * ↑l.natAbs * R.dot 0 8 8 P Q = R.dot (2 - 2 * l.natAbs) 9 9 (pdR l.natAbs R.sm P) (pdR l.natAbs R.sm Q) + R.dot (2 * l.natAbs) 8 8 (pdZ 8 P) (pdZ 8 Q) + …
  rw [integral_add (by icont) (by icont), integral_add (by icont) (by icont)]
  --> ⊢ ((∫ (a : ↑UI), cas l a * cas l a * …) + ∫ (a : ↑UI), cas l a * cas l a * …) + ∫ (a : ↑UI), cas (-l) a * cas (-l) a * ↑l.natAbs * R.dot 0 8 8 P Q = …
  simp only [integral_mul_const, cas_orth]; /-> ⊢ (if True then 1 else 0) * … + (if True then 1 else 0) * … + (if True then 1 else 0) * ↑l.natAbs * R.dot 0 8 8 P Q = … -/ interval_cases l.natAbs <;> simp

variable {N : ℕ} {R : ℕ → Rect}
theorem ae_local (N : ℕ) (R : ℕ → Rect) : ∀ᵐ x : Space, ∀ᶠ y in 𝓝 x, ∀ c < N, (y ∈ (R c).set ↔ x ∈ (R c).set) := by
  have key {s : Set Space} (h : Convex ℝ s) : ∀ᵐ x : Space, ∀ᶠ y in 𝓝 x, (y ∈ s ↔ x ∈ s) := by
    filter_upwards [measure_eq_zero_iff_ae_notMem.1 (h.addHaar_frontier volume)] with x hx
    --> x : Space;  hx : x ∉ frontier s
    rcases (compl_frontier_eq_union_interior (s := s)).le hx with h | h <;> filter_upwards [mem_interior_iff_mem_nhds.1 h] with y hy
    --> h : x ∈ interior s;  y : Space;  hy : y ∈ s
    exacts [iff_of_true hy (interior_subset h), iff_of_false hy (interior_subset h)]
  have lin (k : Fin 3) := (even_two.convexOn_pow (𝕜 := ℝ)).comp_linearMap (EuclideanSpace.proj k : Space →L[ℝ] ℝ).toLinearMap
  --> lin : ∀ (k : Fin 3), ConvexOn ℝ (⇑↑(EuclideanSpace.proj k) ⁻¹' Set.univ) ((fun x => x ^ 2) ∘ ⇑↑(EuclideanSpace.proj k))
  have a (r : ℝ) : Convex ℝ {x : Space | sq2 x < r} := by simpa [sq2] using ((lin 0).add (lin 1)).convex_lt r
  have b (r : ℝ) : Convex ℝ {x : Space | x 2 < r} := convex_halfSpace_lt ⟨fun _ _ => rfl, fun _ _ => rfl⟩ r
  have : ∀ᵐ x : Space, ∀ c, ∀ᶠ y in 𝓝 x, (y ∈ (R c).set ↔ x ∈ (R c).set) := ae_all_iff.2 fun c => by
    --> c : ℕ  ⊢ ∀ᵐ (a : Space), ∀ᶠ (y : Space) in 𝓝 a, y ∈ (R c).set ↔ a ∈ (R c).set
    filter_upwards [key (a (R c).s0), key (a (R c).s1), key (b (R c).z0), key (b (R c).z1)] with x h1 h2 h3 h4
    --> x : Space;  h1 : ∀ᶠ (y : Space) in 𝓝 x, sq2 y < (R c).s0 ↔ sq2 x < (R c).s0
    --> h2 : ∀ᶠ (y : Space) in 𝓝 x, sq2 y < (R c).s1 ↔ sq2 x < (R c).s1
    --> h3 : ∀ᶠ (y : Space) in 𝓝 x, y.ofLp 2 < (R c).z0 ↔ x.ofLp 2 < (R c).z0
    --> h4 : ∀ᶠ (y : Space) in 𝓝 x, y.ofLp 2 < (R c).z1 ↔ x.ofLp 2 < (R c).z1
    --> ⊢ ∀ᶠ (y : Space) in 𝓝 x, y ∈ (R c).set ↔ x ∈ (R c).set
    filter_upwards [h1, h2, h3, h4] with y h1 h2 h3 h4
    --> y : Space;  h1 : sq2 y < (R c).s0 ↔ sq2 x < (R c).s0;  h2 : sq2 y < (R c).s1 ↔ sq2 x < (R c).s1
    --> h3 : y.ofLp 2 < (R c).z0 ↔ x.ofLp 2 < (R c).z0;  h4 : y.ofLp 2 < (R c).z1 ↔ x.ofLp 2 < (R c).z1
    simp only [Rect.set, Set.mem_setOf_eq, Set.mem_Ico, ← not_lt, h1, h2, h3, h4]
  filter_upwards [this] with x h using (Set.finite_Iio N).eventually_all.2 fun c _ => h c
theorem Grid.germ (G : Grid N R) : ∀ᵐ x : Space, ∀ l P, (∀ c < N, x ∈ (R c).set → (fun x => Y l x * pf N R (fun _ => 8) P x) =ᶠ[𝓝 x] fun x => Y l x * (R c).fn 8 (P c) x) ∧
    (Out N R x → (fun x => Y l x * pf N R (fun _ => 8) P x) =ᶠ[𝓝 x] fun _ => 0) := by
  filter_upwards [ae_local N R] with x h l P
  --> x : Space;  h : ∀ᶠ (y : Space) in 𝓝 x, ∀ c < N, y ∈ (R c).set ↔ x ∈ (R c).set;  l : ℤ;  P : ℕ → Co
  exact ⟨fun c hc hx => h.mono fun y hy => by simp only [G.pf_in hc ((hy c hc).2 hx), Rect.fn],
    fun hx => h.mono fun y hy => by simp [Out.pf fun c hc => (hy c hc).not.2 (hx c hc)]⟩

structure Lap (f L : Space → ℝ) : Prop where
  c : C1c f
  s : Slow L
  green : ∀ g, Trial g → ∫ x, gdot f g x = -∫ x, L x * g x
theorem slow_pf (n P) : Slow (pf N R n P) := by
  unfold pf pw; refine Slow.sum _ fun c _ => Slow.indicator ?_ (R c).meas
  --> c : ℕ;  x✝ : c ∈ range N  ⊢ Slow ((fun c => (R c).fn (n c) (P c)) c)
  unfold Rect.fn ev sq2; /-> ⊢ Slow ((fun c x => ∑ a ∈ range (n c), ∑ b ∈ range (n c), P c a b * ((x.ofLp 0 ^ 2 + x.ofLp 1 ^ 2 - (R c).sm) ^ a * (x.ofLp 2 - (R c).zm) ^ b)) c) -/ fun_prop
theorem far_out (N R) : ∀ᶠ x in cocompact Space, Out N R x := by
  refine (Set.finite_Iio N).eventually_all.2 fun c _ => ?_
  --> c : ℕ;  x✝ : c ∈ Set.Iio N  ⊢ ∀ᶠ (x : Space) in cocompact Space, x ∉ (R c).set
  filter_upwards [tendsto_norm_cocompact_atTop.eventually_gt_atTop √((R c).s1 + (R c).z0 ^ 2 + (R c).z1 ^ 2)] with x hx ⟨⟨_, h1⟩, h2, h3⟩
  --> x : Space;  hx : √((R c).s1 + (R c).z0 ^ 2 + (R c).z1 ^ 2) < ‖x‖;  left✝ : (R c).s0 ≤ sq2 x
  --> h1 : sq2 x < (R c).s1;  h2 : (R c).z0 ≤ x.ofLp 2;  h3 : x.ofLp 2 < (R c).z1  ⊢ False
  refine hx.not_ge (le_sqrt_of_sq_le ?_)
  --> ⊢ ‖x‖ ^ 2 ≤ (R c).s1 + (R c).z0 ^ 2 + (R c).z1 ^ 2
  rw [Sphere.norm_sq]; unfold sq2 at h1
  --> h1 : x.ofLp 0 ^ 2 + x.ofLp 1 ^ 2 < (R c).s1
  --> ⊢ x.ofLp 0 ^ 2 + x.ofLp 1 ^ 2 + x.ofLp 2 ^ 2 ≤ (R c).s1 + (R c).z0 ^ 2 + (R c).z1 ^ 2
  rcases le_total 0 (x 2) <;> nlinarith [sq_nonneg (R c).z0, sq_nonneg (R c).z1]
theorem Grid.lap (G : Grid N R) {P} (h : C11 (pf N R (fun _ => 8) P)) {l : ℤ} (hl : l.natAbs ≤ 2) :
    Lap (fun x => Y l x * pf N R (fun _ => 8) P x) fun x => Y l x * pf N R (fun _ => 8) (fun c => plap l.natAbs (R c).sm (P c)) x := by
  have u := (C11.Y l).mul h
  --> u : C11 fun x => Y l x * pf N R (fun x => 8) P x
  refine ⟨⟨u.c, hasCompactSupport_iff_eventuallyEq.2 ?_⟩, (C11.Y l).t.slow.mul (slow_pf _ _), fun g hg => ?_⟩
  --> ⊢ (fun x => Y l x * pf N R (fun x => 8) P x) =ᶠ[coclosedCompact Space] 0
  · rw [coclosedCompact_eq_cocompact]; /-> ⊢ (fun x => Y l x * pf N R (fun x => 8) P x) =ᶠ[cocompact Space] 0 -/ exact (far_out N R).mono fun x hx => by simp [hx.pf]
  --> g : Space → ℝ;  hg : Trial g  ⊢ ∫ (x : Space), gdot … g x = -∫ (x : Space), … * g x
  simp only [gdot]
  --> ⊢ ∫ (x : Space), ∑ k, pd (unit k) … x * pd (unit k) g x = …
  rw [integral_finset_sum _ fun k _ => ((Rapid.pd hg _).slow_mul (u.d k).slow).integrable]
  --> ⊢ ∑ i, ∫ (a : Space), pd (unit i) … a * pd (unit i) g a = …
  simp only [by_parts (u.d _) hg, sum_neg_distrib]
  --> ⊢ -∑ x, ∫ (x_1 : Space), pd (unit x) (pd (unit x) fun x => Y l x * pf N R (fun x => 8) P x) x_1 * g x_1 = …
  rw [← integral_finset_sum _ fun k _ => (hg.rapid.slow_mul (Slow.pd (u.d k) _)).integrable]
  --> ⊢ -∫ (a : Space), ∑ i, pd (unit i) (pd (unit i) …) a * g a = …
  congr 1; refine integral_congr_ae (G.germ.mono fun x hx => ?_)
  --> x : Space
  --> hx : ∀ (l : ℤ) (P : ℕ → Co), (∀ c < N, x ∈ (R c).set → (fun x => Y l x * pf N R (fun x => 8) P x) =ᶠ[𝓝 x] fun x => Y l x * (R c).fn 8 (P c) x) ∧ (Out N R x → (fun x => Y l x * pf N R (fun x => 8) P x) =ᶠ[𝓝 x] fun x => 0)
  --> ⊢ (fun a => …) x = (fun x => …) x
  dsimp only; rw [← sum_mul, ← QM.lap]; congr 1
  --> ⊢ QM.lap (fun x => Y l x * pf N R (fun x => 8) P x) x = …
  have e {f g : Space → ℝ} (h : f =ᶠ[𝓝 x] g) : QM.lap f x = QM.lap g x := sum_congr rfl fun k _ => by
    --> hg : Trial g✝;  f : Space → ℝ;  h : f =ᶠ[𝓝 x] g;  k : Fin 3;  x✝ : k ∈ univ
    --> ⊢ pd (unit k) (pd (unit k) f) x = pd (unit k) (pd (unit k) g) x
    have : pd (unit k) f =ᶠ[𝓝 x] pd (unit k) g := (h.fderiv (𝕜 := ℝ)).mono fun y hy => by simp only [pd, hy]
    rw [pd, this.fderiv_eq, pd]
  rcases in_or_out N R x with ⟨c, hc, hi⟩ | hi
  --> c : ℕ;  hc : c < N;  hi : x ∈ (R c).set
  · rw [e ((hx l P).1 c hc hi), lap_fn _ _ hl, G.pf_in hc hi]; /-> ⊢ Y l x * (R c).fn 8 (plap l.natAbs (R c).sm (P c)) x = Y l x * ev 8 (plap l.natAbs (R c).sm (P c)) (sq2 x - (R c).sm) (x.ofLp 2 - (R c).zm) -/ rfl
  --> hi : Out N R x
  · rw [e ((hx l P).2 hi), hi.pf]; unfold QM.lap pd; /-> ⊢ ∑ k, (fderiv ℝ (fun x => (fderiv ℝ (fun x => 0) x) (unit k)) x) (unit k) = Y l x * 0 -/ simp

theorem Grid.gdot_int (G : Grid N R) {l : ℤ} (hl : l.natAbs ≤ 1) (P Q) {W : Space → ℝ} (w : ℕ → ℝ) (hw : ∀ c < N, ∀ x ∈ (R c).set, W x = w c) :
    ∫ x, W x * gdot (fun x => Y l x * pf N R (fun _ => 8) P x) (fun x => Y l x * pf N R (fun _ => 8) Q x) x = ∑ c ∈ range N, w c * ((R c).vol *
      ((R c).dot (2 - 2 * l.natAbs) 9 9 (pdR l.natAbs (R c).sm (P c)) (pdR l.natAbs (R c).sm (Q c)) + (R c).dot (2 * l.natAbs) 8 8 (pdZ 8 (P c)) (pdZ 8 (Q c)) + if l.natAbs = 0 then 0 else (R c).dot 0 8 8 (P c) (Q c))) := by
  have cc (c P k) : Continuous (pd (unit k) fun x => Y l x * (R c).fn 8 P x) := cont_pd ((C11.Y l).c.mul (by unfold Rect.fn ev sq2; fun_prop)) _
  refine Eq.trans (integral_congr_ae (G.germ.mono fun x hx => ?_)) ((pw_int (N := N) (g := fun c x => w c * gdot (fun x => Y l x * (R c).fn 8 (P c) x) (fun x => Y l x * (R c).fn 8 (Q c) x) x)
    fun c _ => (R c).intOn (continuous_const.mul (continuous_finset_sum _ fun k _ => (cc _ _ k).mul (cc _ _ k)))).2.trans
    (sum_congr rfl fun c hc => by rw [integral_const_mul, gdot_fn _ _ _ hl (G.ok c (mem_range.1 hc))]))
  --> x : Space
  --> hx : ∀ (l : ℤ) (P : ℕ → Co), (∀ c < N, x ∈ (R c).set → (fun x => Y l x * pf N R (fun x => 8) P x) =ᶠ[𝓝 x] fun x => Y l x * (R c).fn 8 (P c) x) ∧ (Out N R x → (fun x => Y l x * pf N R (fun x => 8) P x) =ᶠ[𝓝 x] fun x => 0)
  --> ⊢ (fun x => …) x = pw N R (fun c x => w c * gdot (fun x => Y l x * (R c).fn 8 (P c) x) (fun x => Y l x * (R c).fn 8 (Q c) x) x) x
  rcases in_or_out N R x with ⟨c, hc, hi⟩ | hi
  --> c : ℕ;  hc : c < N;  hi : x ∈ (R c).set
  · simp only [G.pw_in hc hi, hw c hc x hi, gdot, pd, ((hx l _).1 c hc hi).fderiv_eq]
  --> hi : Out N R x
  · simp [hi.pw, gdot, pd, ((hx l _).2 hi).fderiv_eq]

theorem pf_sum {ι : Type*} (s : Finset ι) (u : ι → ℝ) (P : ι → ℕ → Co) (n x) : pf N R n (fun c a b => ∑ i ∈ s, u i * P i c a b) x = ∑ i ∈ s, u i * pf N R n (P i) x := by
  simp only [pf, pw, mul_sum]; rw [sum_comm]; refine sum_congr rfl fun c _ => ?_
  --> c : ℕ;  x✝ : c ∈ range N
  --> ⊢ (R c).set.indicator ((R c).fn (n c) fun a b => ∑ i ∈ s, u i * P i c a b) x = ∑ x_1 ∈ s, u x_1 * (R c).set.indicator ((R c).fn (n c) (P x_1 c)) x
  by_cases h : x ∈ (R c).set <;> simp [h, Rect.fn, ev_sum, ev_smul]

/-- A sum over a list that has each nonzero term once. -/
theorem sum_list {n m : ℕ} (l : ℕ → ℕ) (f : ℕ → ℝ) (h1 : ∀ k < m, l k < n) (h2 : ∀ j < n, f j = 0 ∨ (∑ k ∈ range m, if l k = j then 1 else 0) = 1) :
    ∑ k ∈ range m, f (l k) = ∑ j ∈ range n, f j := by
  rw [← sum_fiberwise_of_maps_to' (t := range n) fun k hk => mem_range.2 (h1 k (mem_range.1 hk))]
  refine sum_congr rfl fun j hj => ?_
  rcases h2 j (mem_range.1 hj) with h | h
  · simp [h]
  · rw [sum_const, card_filter, h, one_smul]

def bf (lo hi w : ℕ → ℝ) (j : ℕ → ℕ) (x : ℝ) : ℝ := ∑ k ∈ range 6, w k * (max ((x - lo k) * (hi k - x)) 0 ^ 2 * (x - lo k) ^ j k)
def bin (n e : ℕ) (d : ℝ) : ℝ := if n < e then 0 else n.choose e * d ^ (n - e)
def bloc (lo hi w : ℕ → ℝ) (j : ℕ → ℕ) (u v : ℝ) (e : ℕ) : ℝ := ∑ k ∈ range 6, if lo k ≤ u ∧ v ≤ hi k then
  w k * ((hi k - lo k) ^ 2 * bin (j k + 2) e ((u + v) / 2 - lo k) - 2 * (hi k - lo k) * bin (j k + 3) e ((u + v) / 2 - lo k) + bin (j k + 4) e ((u + v) / 2 - lo k)) else 0
theorem bf_loc {lo hi w : ℕ → ℝ} {j : ℕ → ℕ} {u v x : ℝ} (h : ∀ k < 6, j k < 4 ∧ lo k ≤ hi k) (h' : ∀ k < 6, (lo k ≤ u ∧ v ≤ hi k) ∨ v ≤ lo k ∨ hi k ≤ u) (hx : x ∈ Set.Ico u v) :
    bf lo hi w j x = ∑ e ∈ range 8, bloc lo hi w j u v e * (x - (u + v) / 2) ^ e := by
  have b (n : ℕ) (hn : n < 8) (d y : ℝ) : ∑ e ∈ range 8, bin n e d * y ^ e = (y + d) ^ n := by
    rw [add_pow, ← sum_lt (n := n + 1) hn]; refine sum_congr rfl fun e _ => ?_
    --> e : ℕ;  x✝ : e ∈ range 8
    --> ⊢ bin n e d * y ^ e = if e < n + 1 then y ^ e * d ^ (n - e) * ↑(n.choose e) else 0
    unfold bin; /-> ⊢ (if n < e then 0 else ↑(n.choose e) * d ^ (n - e)) * y ^ e = … -/ split_ifs <;> first | omega | ring
  simp only [bf, bloc, sum_mul]; rw [sum_comm]; refine sum_congr rfl fun k hk => ?_
  --> k : ℕ;  hk : k ∈ range 6
  --> ⊢ w k * (max ((x - lo k) * (hi k - x)) 0 ^ 2 * (x - lo k) ^ j k) = ∑ x_1 ∈ range 8, (if lo k ≤ u ∧ v ≤ hi k then w k * ((hi k - lo k) ^ 2 * bin (j k + 2) x_1 ((u + v) / 2 - lo k) - 2 * (hi k - lo k) * bin (j k + 3) x_1 ((u + v) / 2 - lo k) + bin (j k + 4) x_1 ((u + v) / 2 - lo k)) else 0) * (x - (u + v) / 2) ^ x_1
  obtain ⟨a, c⟩ := h k (mem_range.1 hk); obtain ⟨x0, x1⟩ := hx
  --> a : j k < 4;  c : lo k ≤ hi k;  x0 : u ≤ x;  x1 : x < v
  split_ifs with i
  --> i : lo k ≤ u ∧ v ≤ hi k  ⊢ … = ∑ x_1 ∈ range 8, … * (x - (u + v) / 2) ^ x_1
  · simp only [mul_assoc (w k), ← mul_sum]; congr 1
    --> ⊢ max ((x - lo k) * (hi k - x)) 0 ^ 2 * (x - lo k) ^ j k = ∑ i ∈ range 8, ((hi k - lo k) ^ 2 * bin (j k + 2) i ((u + v) / 2 - lo k) - 2 * (hi k - lo k) * bin (j k + 3) i ((u + v) / 2 - lo k) + bin (j k + 4) i ((u + v) / 2 - lo k)) * (x - (u + v) / 2) ^ i
    rw [max_eq_left (mul_nonneg (by linarith [i.1]) (by linarith [i.2]))]
    --> ⊢ ((x - lo k) * (hi k - x)) ^ 2 * (x - lo k) ^ j k = …
    simp only [add_mul _ (bin _ _ _), sub_mul (_ * bin _ _ _), sum_add_distrib, sum_sub_distrib, mul_assoc _ (bin _ _ _), ← mul_sum]
    --> ⊢ … = (hi k - lo k) ^ 2 * ∑ i ∈ range 8, … * (x - (u + v) / 2) ^ i - 2 * (hi k - lo k) * ∑ i ∈ range 8, … * (x - (u + v) / 2) ^ i + ∑ x_1 ∈ range 8, bin (j k + 4) x_1 ((u + v) / 2 - lo k) * (x - (u + v) / 2) ^ x_1
    rw [b _ (by omega), b _ (by omega), b _ (by omega), sub_add_sub_cancel]; simp only [pow_add]; /-> ⊢ … = (hi k - lo k) ^ 2 * ((x - lo k) ^ j k * (x - lo k) ^ 2) - 2 * (hi k - lo k) * ((x - lo k) ^ j k * (x - lo k) ^ 3) + (x - lo k) ^ j k * (x - lo k) ^ 4 -/ ring
  --> i : ¬(lo k ≤ u ∧ v ≤ hi k)
  --> ⊢ w k * (max ((x - lo k) * (hi k - x)) 0 ^ 2 * (x - lo k) ^ j k) = ∑ x_1 ∈ range 8, 0 * (x - (u + v) / 2) ^ x_1
  · rw [max_eq_right]; /-> ⊢ w k * (0 ^ 2 * (x - lo k) ^ j k) = ∑ x_1 ∈ range 8, 0 * (x - (u + v) / 2) ^ x_1 -/ simp
    --> ⊢ (x - lo k) * (hi k - x) ≤ 0
    rcases (h' k (mem_range.1 hk)).resolve_left i with h | h <;> nlinarith
theorem bf_zero {lo hi w : ℕ → ℝ} {j : ℕ → ℕ} {x : ℝ} (h : ∀ k < 6, lo 0 ≤ lo k ∧ lo k ≤ hi k ∧ hi k ≤ hi 0) (hx : x ≤ lo 0 ∨ hi 0 ≤ x) : bf lo hi w j x = 0 :=
  sum_eq_zero fun k hk => by
    --> ⊢ w k * (max ((x - lo k) * (hi k - x)) 0 ^ 2 * (x - lo k) ^ j k) = 0
    obtain ⟨a, b, c⟩ := h k (mem_range.1 hk)
    --> a : lo 0 ≤ lo k;  b : lo k ≤ hi k;  c : hi k ≤ hi 0
    rw [max_eq_right]; /-> ⊢ w k * (0 ^ 2 * (x - lo k) ^ j k) = 0 -/ simp
    --> ⊢ (x - lo k) * (hi k - x) ≤ 0
    rcases hx with h | h <;> nlinarith

theorem Grid.fe (G : Grid N R) {nb : ℕ} {lo hi : ℕ → ℕ → ℕ → ℝ} {w : ℕ → ℕ → ℕ → ℕ → ℝ} {j : ℕ → ℕ → ℕ → ℕ} {sz act : ℕ → ℕ → ℕ} {len : ℕ → ℕ} (C : ℕ → ℕ → ℕ → ℝ)
    (h1 : ∀ b < nb, ∀ d < 2, ∀ k < 6, j b d k < 4 ∧ lo b d 0 ≤ lo b d k ∧ lo b d k ≤ hi b d k ∧ hi b d k ≤ hi b d 0)
    (h2 : ∀ c < N, ∀ i < len c, act c i < nb ∧ ∀ k < 6, ((lo (act c i) 0 k ≤ (R c).s0 ∧ (R c).s1 ≤ hi (act c i) 0 k) ∨ (R c).s1 ≤ lo (act c i) 0 k ∨ hi (act c i) 0 k ≤ (R c).s0) ∧
      ((lo (act c i) 1 k ≤ (R c).z0 ∧ (R c).z1 ≤ hi (act c i) 1 k) ∨ (R c).z1 ≤ lo (act c i) 1 k ∨ hi (act c i) 1 k ≤ (R c).z0))
    (h3 : ∀ c < N, ∀ b < nb, ((R c).s1 ≤ lo b 0 0 ∨ hi b 0 0 ≤ (R c).s0 ∨ (R c).z1 ≤ lo b 1 0 ∨ hi b 1 0 ≤ (R c).z0) ∨ (∑ k ∈ range (len c), if act c k = b then 1 else 0) = 1)
    (h4 : ∀ x, Out N R x → ∀ b < nb, hi b 0 0 ≤ sq2 x ∨ x 2 ≤ lo b 1 0 ∨ hi b 1 0 ≤ x 2) :
    C11 (pf N R (fun _ => 8) fun c a b => ∑ k ∈ range (len c), ∑ i ∈ range (sz (act c k) 0),
      bloc (lo (act c k) 0) (hi (act c k) 0) (w (act c k) 0 i) (j (act c k) 0) (R c).s0 (R c).s1 a * ∑ l ∈ range (sz (act c k) 1),
      C (act c k) i l * bloc (lo (act c k) 1) (hi (act c k) 1) (w (act c k) 1 l) (j (act c k) 1) (R c).z0 (R c).z1 b) := by
  let F (x : Space) (b) := ∑ i ∈ range (sz b 0), ∑ l ∈ range (sz b 1), C b i l * (bf (lo b 0) (hi b 0) (w b 0 i) (j b 0) (sq2 x) * bf (lo b 1) (hi b 1) (w b 1 l) (j b 1) (x 2))
  have s {f} (h : C11 f) (lo hi w j) : C11 fun x => bf lo hi w j (f x) :=
    .sum _ fun k => (C11.const _).mul (((h.sub (.const _)).mul ((C11.const _).sub h)).relu.mul ((h.sub (.const _)).pow _))
  have : C11 fun x => ∑ b ∈ range nb, F x b := .sum _ fun b => .sum _ fun i => .sum _ fun l => (C11.const _).mul ((s .sq2 ..).mul (s (.coord 2) ..))
  have z (x b) (hb : b < nb) (h : (sq2 x ≤ lo b 0 0 ∨ hi b 0 0 ≤ sq2 x) ∨ x 2 ≤ lo b 1 0 ∨ hi b 1 0 ≤ x 2) : F x b = 0 := by
    rcases h with h | h
    --> h : sq2 x ≤ lo b 0 0 ∨ hi b 0 0 ≤ sq2 x
    · simp [F, bf_zero (fun k hk => (h1 b hb 0 two_pos k hk).2) h]
    --> h : x.ofLp 2 ≤ lo b 1 0 ∨ hi b 1 0 ≤ x.ofLp 2
    · simp [F, bf_zero (fun k hk => (h1 b hb 1 one_lt_two k hk).2) h]
  convert this using 1; ext x
  --> x : Space  ⊢ pf N R (fun x => 8) (fun c a b => …) x = ∑ b ∈ range nb, F x b
  rcases in_or_out N R x with ⟨c, hc, hx⟩ | hx
  --> c : ℕ;  hc : c < N;  hx : x ∈ (R c).set
  · rw [G.pf_in hc hx, ← sum_list (act c) (F x) (fun k hk => (h2 c hc k hk).1) fun b hb => (h3 c hc b hb).imp_left fun h => z x b hb (by obtain ⟨⟨_, _⟩, _, _⟩ := hx; grind), ev_sum]
    --> ⊢ ∑ i ∈ range (len c), ev 8 (fun a b => ∑ i_1 ∈ range (sz (act c i) 0), bloc (lo (act c i) 0) (hi (act c i) 0) (w (act c i) 0 i_1) (j (act c i) 0) (R c).s0 (R c).s1 a * ∑ l ∈ range (sz (act c i) 1), C (act c i) i_1 l * bloc (lo (act c i) 1) (hi (act c i) 1) (w (act c i) 1 l) (j (act c i) 1) (R c).z0 (R c).z1 b) (sq2 x - (R c).sm) (x.ofLp 2 - (R c).zm) = ∑ k ∈ range (len c), F x (act c k)
    refine sum_congr rfl fun k hk => ?_
    --> k : ℕ;  hk : k ∈ range (len c)
    --> ⊢ ev 8 (fun a b => ∑ i ∈ range (sz (act c k) 0), bloc (lo (act c k) 0) (hi (act c k) 0) (w (act c k) 0 i) (j (act c k) 0) (R c).s0 (R c).s1 a * ∑ l ∈ range (sz (act c k) 1), C (act c k) i l * bloc (lo (act c k) 1) (hi (act c k) 1) (w (act c k) 1 l) (j (act c k) 1) (R c).z0 (R c).z1 b) (sq2 x - (R c).sm) (x.ofLp 2 - (R c).zm) = F x (act c k)
    obtain ⟨a, b⟩ := h2 c hc k (mem_range.1 hk)
    --> a : act c k < nb
    --> b : ∀ k_1 < 6, (lo (act c k) 0 k_1 ≤ (R c).s0 ∧ (R c).s1 ≤ hi (act c k) 0 k_1 ∨ (R c).s1 ≤ lo (act c k) 0 k_1 ∨ hi (act c k) 0 k_1 ≤ (R c).s0) ∧ (lo (act c k) 1 k_1 ≤ (R c).z0 ∧ (R c).z1 ≤ hi (act c k) 1 k_1 ∨ (R c).z1 ≤ lo (act c k) 1 k_1 ∨ hi (act c k) 1 k_1 ≤ (R c).z0)
    rw [ev_sum]; refine sum_congr rfl fun i _ => ?_
    --> i : ℕ;  x✝ : i ∈ range (sz (act c k) 0)
    --> ⊢ ev 8 (fun a b => …) (sq2 x - (R c).sm) (x.ofLp 2 - (R c).zm) = ∑ l ∈ range (sz (act c k) 1), C (act c k) i l * (bf (lo (act c k) 0) (hi (act c k) 0) (w (act c k) 0 i) (j (act c k) 0) (sq2 x) * bf (lo (act c k) 1) (hi (act c k) 1) (w (act c k) 1 l) (j (act c k) 1) (x.ofLp 2))
    simp only [mul_sum]; rw [ev_sum]; refine sum_congr rfl fun l _ => ?_
    --> l : ℕ;  x✝ : l ∈ range (sz (act c k) 1)
    --> ⊢ ev 8 (fun a b => … * (C (act c k) i l * …)) (sq2 x - (R c).sm) (x.ofLp 2 - (R c).zm) = …
    rw [bf_loc (fun k hk => (h1 _ a 0 two_pos k hk).imp_right (·.2.1)) (fun k hk => (b k hk).1) hx.1, bf_loc (fun k hk => (h1 _ a 1 one_lt_two k hk).imp_right (·.2.1)) (fun k hk => (b k hk).2) hx.2, sum_mul_sum]
    --> ⊢ … = C (act c k) i l * ∑ i_1 ∈ range 8, ∑ j_1 ∈ range 8, bloc (lo (act c k) 0) (hi (act c k) 0) (w (act c k) 0 i) (j (act c k) 0) (R c).s0 (R c).s1 i_1 * (sq2 x - ((R c).s0 + (R c).s1) / 2) ^ i_1 * (bloc (lo (act c k) 1) (hi (act c k) 1) (w (act c k) 1 l) (j (act c k) 1) (R c).z0 (R c).z1 j_1 * (x.ofLp 2 - ((R c).z0 + (R c).z1) / 2) ^ j_1)
    simp only [ev, mul_sum, Rect.sm, Rect.zm]; exact sum_congr rfl fun _ _ => sum_congr rfl fun _ _ => by ring
  --> hx : Out N R x
  · rw [hx.pf, sum_eq_zero fun b hb => z x b (mem_range.1 hb) ((h4 x hx b (mem_range.1 hb)).imp_left .inr)]
end HF
end
end

-- Module Exch
section
set_option maxHeartbeats 400000
noncomputable section
namespace HF
open QM Real Filter Topology Finset
variable {ι : Type*} [Fintype ι] [DecidableEq ι] {N : ℕ} {R : ℕ → Rect}

theorem rapid_pf (n P) : Rapid (pf N R n P) := by
  obtain ⟨K, hK, h⟩ := mem_cocompact.1 (far_out N R)
  --> K : Set Space;  hK : IsCompact K;  h : Kᶜ ⊆ {x | (fun x => Out N R x) x}
  obtain ⟨m, C, k, g⟩ := slow_pf (N := N) (R := R) n P
  --> m : Measurable (pf N R n P);  C : ℝ;  k : ℕ;  g : ∀ (x : Space), |pf N R n P x| ≤ C * (1 + ‖x‖) ^ k
  refine ⟨m, fun j => ?_⟩
  --> j : ℕ  ⊢ ∃ C, ∀ (x : Space), (1 + ‖x‖) ^ j * |pf N R n P x| ≤ C
  obtain ⟨D, hD⟩ := hK.bddAbove_image (f := fun x : Space => (1 + ‖x‖) ^ j * (C * (1 + ‖x‖) ^ k)) (Continuous.continuousOn (by fun_prop))
  --> D : ℝ;  hD : D ∈ upperBounds ((fun x => (1 + ‖x‖) ^ j * (C * (1 + ‖x‖) ^ k)) '' K)
  refine ⟨max D 0, fun x => ?_⟩
  --> x : Space  ⊢ (1 + ‖x‖) ^ j * |pf N R n P x| ≤ max D 0
  by_cases hx : x ∈ K
  --> hx : x ∈ K
  · exact le_max_of_le_left (le_trans (mul_le_mul_of_nonneg_left (g x) (by positivity)) (hD ⟨x, hx, rfl⟩))
  --> hx : x ∉ K
  · simp [Out.pf (h hx)]

/-- `r` is at most `M` in the squared Coulomb norm. -/
def Small (r : Space → ℝ) (M : ℝ) : Prop := ∀ η > 0, ∀ ψ, Trial ψ → 2 * ∫ x, r x * ψ x ≤ η / (4 * π) * (∫ x, gradSq ψ x) + M / η
theorem small_of {r ω : Space → ℝ} (P : ℕ → Space) (hr : Rapid r) (hω : Slow ω) (h0 : ∀ x, 0 < ω x) (h : ∀ x, r x = 0 ∨ ∃ A < 4, ‖x - P A‖ ^ 2 ≤ ω x) :
    Small r (64 * π * ∫ x, ω x * (r x * r x)) := fun η hη ψ hψ => by
  --> ⊢ 2 * ∫ (x : Space), r x * ψ x ≤ (η / (4 * π) * ∫ (x : Space), gradSq ψ x) + (64 * π * ∫ (x : Space), ω x * (r x * r x)) / η
  have H (A) : ∫ x, 1 / ‖x - P A‖ ^ 2 * ψ x ^ 2 ≤ 4 * ∫ x, gradSq ψ x := by
    obtain ⟨F, hF⟩ := hψ.exists_approximates
    --> F : ℕ → Space → ℝ;  hF : Approximates F ψ
    exact le_of_tendsto_of_tendsto' (hF.value.sq.integral_mul (Hardy.weight _).2) (hF.gradSq.integral.const_mul 4) fun n => hardy (hF.test n) _
  have I := fun A (_ : A ∈ range 4) => ((Hardy.weight (P A)).2.mul_rapid (hψ.rapid.pow 2)).integrable
  --> I : ∀ A ∈ range 4, Integrable (fun x => 1 / ‖x - P A‖ ^ 2 * ψ x ^ 2) volume
  have I1 := (integrable_finset_sum _ I).const_mul (η / (64 * π))
  --> I1 : Integrable (fun x => η / (64 * π) * ∑ i ∈ range 4, 1 / ‖x - P i‖ ^ 2 * ψ x ^ 2) volume
  have I2 := ((hr.mul_slow hr.slow).slow_mul hω).integrable.const_mul (64 * π / η)
  --> I2 : Integrable (fun x => 64 * π / η * (ω x * (r x * r x))) volume
  have := integral_mono_ae ((hr.mul_slow hψ.slow).integrable.const_mul 2) (I1.add I2) (by
    --> ⊢ (fun x => 2 * (r x * ψ x)) ≤ᵐ[volume] (fun x => η / (64 * π) * ∑ i ∈ range 4, 1 / ‖x - P i‖ ^ 2 * ψ x ^ 2) + fun x => 64 * π / η * (ω x * (r x * r x))
    filter_upwards [(Set.countable_range P).ae_notMem volume] with x hx
    --> x : Space;  hx : x ∉ Set.range P  ⊢ 2 * (r x * ψ x) ≤ (… + …) x
    have w := h0 x
    --> w : 0 < ω x
    rcases h x with z | ⟨A, hA, le⟩
    --> z : r x = 0
    · simp only [Pi.add_apply, z, zero_mul, mul_zero]; /-> ⊢ 0 ≤ η / (64 * π) * ∑ i ∈ range 4, 1 / ‖x - P i‖ ^ 2 * ψ x ^ 2 + 0 -/ positivity
    --> A : ℕ;  hA : A < 4;  le : ‖x - P A‖ ^ 2 ≤ ω x
    have : 0 < ‖x - P A‖ := norm_sub_pos_iff.2 fun e => hx ⟨A, e.symm⟩
    have : 1 / ω x * ψ x ^ 2 ≤ ∑ A ∈ range 4, 1 / ‖x - P A‖ ^ 2 * ψ x ^ 2 := le_trans (by gcongr) (single_le_sum (fun _ _ => by positivity) (mem_range.2 hA))
    simp only [Pi.add_apply]; grw [← this]
    --> ⊢ 2 * (r x * ψ x) ≤ η / (64 * π) * (1 / ω x * ψ x ^ 2) + 64 * π / η * (ω x * (r x * r x))
    exact (young (e := η / (64 * π * ω x)) (by positivity) _ _).trans (le_of_eq (by field_simp; /-> ⊢ r x ^ 2 * 64 ^ 2 * π ^ 2 * ω x ^ 2 + η ^ 2 * ψ x ^ 2 = η ^ 2 * ψ x ^ 2 + r x ^ 2 * 64 ^ 2 * π ^ 2 * ω x ^ 2 -/ ring)))
  --> this : ∫ (x : Space), 2 * (r x * ψ x) ≤ ∫ (x : Space), ((fun x => η / (64 * π) * ∑ i ∈ range 4, 1 / ‖x - P i‖ ^ 2 * ψ x ^ 2) + fun x => 64 * π / η * (ω x * (r x * r x))) x
  rw [integral_add' I1 I2] at this; simp only [integral_const_mul] at this
  --> this : 2 * ∫ (a : Space), r a * ψ a ≤ (η / (64 * π) * ∫ (a : Space), ∑ i ∈ range 4, 1 / ‖a - P i‖ ^ 2 * ψ a ^ 2) + 64 * π / η * ∫ (a : Space), ω a * (r a * r a)
  rw [integral_finset_sum _ I] at this; grw [sum_le_sum fun A _ => H A] at this
  --> this : 2 * ∫ (a : Space), r a * ψ a ≤ (η / (64 * π) * ∑ i ∈ range 4, 4 * ∫ (x : Space), gradSq ψ x) + …
  exact this.trans (le_of_eq (by simp; /-> ⊢ η / (64 * π) * (4 * (4 * ∫ (x : Space), gradSq ψ x)) + 64 * π / η * ∫ (a : Space), ω a * (r a * r a) = … + (64 * π * ∫ (a : Space), ω a * (r a * r a)) / η -/ ring))

theorem Lap.self {Φ L : Space → ℝ} (h : Lap Φ L) {ρ : Space → ℝ} (hρ : Rapid ρ) :
    2 * (∫ x, ρ x * Φ x) - (∫ x, gradSq Φ x) / (4 * π) = (∫ x, ρ x * Φ x) + ∫ x, (ρ x + L x / (4 * π)) * Φ x := by
  have t := h.c.trial; have := h.s
  --> t : Trial Φ;  this : Slow L
  rw [← gdot_self, h.green _ t]; simp only [add_mul, div_mul_eq_mul_div]
  --> ⊢ (2 * ∫ (x : Space), ρ x * Φ x) - (-∫ (x : Space), L x * Φ x) / (4 * π) = (∫ (x : Space), ρ x * Φ x) + ∫ (x : Space), ρ x * Φ x + L x * Φ x / (4 * π)
  rw [integral_add (by fun_prop) (by fun_prop), integral_div]; /-> ⊢ … = (∫ (x : Space), ρ x * Φ x) + ((∫ (a : Space), ρ a * Φ a) + (∫ (a : Space), L a * Φ a) / (4 * π)) -/ ring
theorem Lap.upper {Φ L ρ σ : Space → ℝ} (h : Lap Φ L) (hρ : C1c ρ) (hσ : C1c σ) {M K η : ℝ} (hη : 0 < η) (H1 : Small (fun x => ρ x + L x / (4 * π)) M)
    (H2 : ∀ ψ, C1c ψ → 2 * ∫ x, σ x * ψ x ≤ (1 - η) / (4 * π) * (∫ x, gradSq ψ x) + K) :
    cl (fun x => ρ x + σ x) (fun x => ρ x + σ x) ≤ 2 * (∫ x, σ x * Φ x) + (∫ x, ρ x * Φ x) + (∫ x, (ρ x + L x / (4 * π)) * Φ x) + M / η + K := by
  refine cl_upper (hρ.add hσ) fun ψ hψ => ?_
  --> ψ : Space → ℝ;  hψ : Test ψ
  --> ⊢ (2 * ∫ (x : Space), (ρ x + σ x) * ψ x) - (∫ (x : Space), gradSq ψ x) / (4 * π) ≤ …
  obtain ⟨g, hg, rfl⟩ : ∃ g, C1c g ∧ ψ = fun x => Φ x + g x := ⟨_, (C1c.ofTest hψ).sub h.c, by simp⟩
  --> ⊢ (2 * ∫ (x : Space), (ρ x + σ x) * (fun x => Φ x + g x) x) - (∫ (x : Space), gradSq (fun x => Φ x + g x) x) / (4 * π) ≤ …
  have t := h.c.trial; have tg := hg.trial; have := hρ.trial; have := hσ.trial; have := h.s
  --> t : Trial Φ;  tg : Trial g;  this✝¹ : Trial ρ;  this✝ : Trial σ;  this : Slow L
  have a := H1 η hη g tg; have b := H2 g hg; have c := h.self hρ.trial.rapid
  --> a : 2 * ∫ (x : Space), (fun x => ρ x + L x / (4 * π)) x * g x ≤ (η / (4 * π) * ∫ (x : Space), gradSq g x) + M / η
  --> b : 2 * ∫ (x : Space), σ x * g x ≤ ((1 - η) / (4 * π) * ∫ (x : Space), gradSq g x) + K
  --> c : (2 * ∫ (x : Space), ρ x * Φ x) - (∫ (x : Space), gradSq Φ x) / (4 * π) = (∫ (x : Space), ρ x * Φ x) + ∫ (x : Space), (ρ x + L x / (4 * π)) * Φ x
  have e (x) : gradSq (fun x => Φ x + g x) x = gradSq Φ x + gradSq g x + 2 * gdot Φ g x := by
    simp only [gradSq, gdot, Fin.sum_univ_three, pd_add (h.c.1.differentiable one_ne_zero x) (hg.1.differentiable one_ne_zero x)]; /-> ⊢ (pd (unit 0) Φ x + pd (unit 0) g x) ^ 2 + (pd (unit 1) Φ x + pd (unit 1) g x) ^ 2 + (pd (unit 2) Φ x + pd (unit 2) g x) ^ 2 = pd (unit 0) Φ x ^ 2 + pd (unit 1) Φ x ^ 2 + pd (unit 2) Φ x ^ 2 + (pd (unit 0) g x ^ 2 + pd (unit 1) g x ^ 2 + pd (unit 2) g x ^ 2) + 2 * (pd (unit 0) Φ x * pd (unit 0) g x + pd (unit 1) Φ x * pd (unit 1) g x + pd (unit 2) Φ x * pd (unit 2) g x) -/ ring
  have e2 (x) : (ρ x + σ x) * (Φ x + g x) = ρ x * Φ x + σ x * Φ x + ρ x * g x + σ x * g x := by ring
  simp only [add_mul, div_mul_eq_mul_div] at a
  --> a : 2 * ∫ (x : Space), ρ x * g x + L x * g x / (4 * π) ≤ (η * ∫ (x : Space), gradSq g x) / (4 * π) + M / η
  rw [integral_add (by fun_prop) (by fun_prop), integral_div] at a
  --> a : 2 * ((∫ (a : Space), ρ a * g a) + (∫ (a : Space), L a * g a) / (4 * π)) ≤ …
  simp only [e, e2]; iterate 5 rw [integral_add (Rapid.integrable (by fun_prop)) (Rapid.integrable (by fun_prop))]
  --> ⊢ 2 * ((((∫ (a : Space), ρ a * Φ a) + ∫ (a : Space), σ a * Φ a) + ∫ (a : Space), ρ a * g a) + ∫ (a : Space), σ a * g a) - (((∫ (a : Space), gradSq Φ a) + ∫ (a : Space), gradSq g a) + ∫ (a : Space), 2 * gdot Φ g a) / (4 * π) ≤ …
  rw [integral_const_mul, h.green g tg]; /-> ⊢ … - (… + 2 * -∫ (x : Space), L x * g x) / (4 * π) ≤ … -/ linear_combination a + b + c

theorem int_comb {F : ι → Space → ℝ} {g : Space → ℝ} (c : ι → ℝ) (h : ∀ i, Decays fun x => F i x * g x) : ∫ x, (∑ i, c i * F i x) * g x = ∑ i, c i * ∫ x, F i x * g x :=
  Calculus.integral_sum_mul _ _ fun i _ => (h i).integrable
theorem int_comb2 {F G : ι → Space → ℝ} {w : Space → ℝ} (c : ι → ℝ) (hw : Weight w) (hF : ∀ i, Rapid (F i)) (hG : ∀ i, Rapid (G i)) :
    ∫ x, w x * ((∑ i, c i * F i x) * ∑ i, c i * G i x) = ∑ i, ∑ j, c i * c j * ∫ x, w x * (F i x * G j x) := by
  rw [← int_sum2 (by fun_prop)]; congr 1 with x; rw [sum_mul_sum]; simp only [mul_sum]
  --> x : Space
  --> ⊢ ∑ x_1, ∑ i, w x * (c x_1 * F x_1 x * (c i * G i x)) = ∑ i, ∑ j, c i * c j * (w x * (F i x * G j x))
  exact sum_congr rfl fun _ _ => sum_congr rfl fun _ _ => by ring
theorem int_comb2' {F G : ι → Space → ℝ} (c : ι → ℝ) (hF : ∀ i, Rapid (F i)) (hG : ∀ i, Rapid (G i)) :
    ∫ x, (∑ i, c i * F i x) * ∑ i, c i * G i x = ∑ i, ∑ j, c i * c j * ∫ x, F i x * G j x := by simpa using int_comb2 c (.const 1) hF hG
theorem Lap.comb {Φ L : ι → Space → ℝ} (h : ∀ i, Lap (Φ i) (L i)) (c : ι → ℝ) : Lap (fun x => ∑ i, c i * Φ i x) fun x => ∑ i, c i * L i x := by
  have s := fun i => (h i).s
  --> s : ∀ (i : ι), Slow (L i)
  refine ⟨.comb _ _ fun i => (h i).c, by fun_prop, fun g hg => ?_⟩
  --> g : Space → ℝ;  hg : Trial g
  --> ⊢ ∫ (x : Space), gdot (fun x => ∑ i, c i * Φ i x) g x = -∫ (x : Space), (∑ i, c i * L i x) * g x
  have e (x) : gdot (fun x => ∑ i, c i * Φ i x) g x = ∑ i, c i * gdot (Φ i) g x := by
    simp only [gdot, pd_comb fun i => (h i).c, sum_mul, mul_sum, mul_assoc]; /-> ⊢ ∑ x_1, ∑ x_2, c x_2 * (pd (unit x_1) (Φ x_2) x * pd (unit x_1) g x) = ∑ i, ∑ i_1, c i * (pd (unit i_1) (Φ i) x * pd (unit i_1) g x) -/ exact sum_comm
  simp only [e]; rw [int_comb c (by fun_prop), integral_finset_sum _ fun i _ => ((rapid_gdot (h i).c.trial hg).const_mul _).integrable]
  --> ⊢ ∑ i, ∫ (a : Space), c i * gdot (Φ i) g a = -∑ i, c i * ∫ (x : Space), L i x * g x
  simp [integral_const_mul, (h _).green g hg]

structure Orb (u : ι → Space → ℝ) : Prop where
  c : ∀ i, C1c (u i)
  o : ∀ i j, ∫ x, u i x * u j x = if i = j then 1 else 0
def cf (u : ι → Space → ℝ) (f : Space → ℝ) (a : ι) : ℝ := ∫ x, u a x * f x
def qq (u : ι → Space → ℝ) (f : Space → ℝ) (x : Space) : ℝ := f x - ∑ a, cf u f a * u a x
variable {u : ι → Space → ℝ} {f : Space → ℝ}
theorem Orb.qc (O : Orb u) (hf : C1c f) : C1c (qq u f) := hf.sub (.comb _ _ O.c)
theorem Orb.perp (O : Orb u) (hf : C1c f) (a) : ∫ x, u a x * qq u f x = 0 := by
  have t := fun i => (O.c i).trial; have := hf.trial
  --> t : ∀ (i : ι), Trial (u i);  this : Trial f
  simp only [qq, mul_sub, mul_comm (u a _) (∑ _, _)]
  --> ⊢ ∫ (x : Space), u a x * f x - (∑ a, cf u f a * u a x) * u a x = 0
  rw [integral_sub (by fun_prop) (by fun_prop), int_comb _ (by fun_prop)]; /-> ⊢ (∫ (a_1 : Space), u a a_1 * f a_1) - ∑ i, cf u f i * ∫ (x : Space), u i x * u a x = 0 -/ simp [O.o, cf]

/-- The sum of `E` over the coefficients of any orthonormal family is at most `T`. -/
def TB (E : (ι → ℝ) → ℝ) (T : ℝ) : Prop := ∀ (m : ℕ) (c : Fin m → ι → ℝ), (∀ y : ι → ℝ, ∑ j, (∑ a, y a * c j a) ^ 2 ≤ ∑ a, y a ^ 2) → ∑ j, E (c j) ≤ T
theorem TB.add {E F : (ι → ℝ) → ℝ} {S T} (a : TB E S) (b : TB F T) : TB (fun c => E c + F c) (S + T) := fun m c h => by
  --> ⊢ ∑ j, (fun c => E c + F c) (c j) ≤ S + T
  rw [sum_add_distrib]; /-> ⊢ ∑ x, E (c x) + ∑ x, F (c x) ≤ S + T -/ exact add_le_add (a m c h) (b m c h)
theorem TB.mul {E : (ι → ℝ) → ℝ} {S r} (a : TB E S) (hr : 0 ≤ r) : TB (fun c => r * E c) (r * S) := fun m c h => by
  --> ⊢ ∑ j, (fun c => r * E c) (c j) ≤ r * S
  rw [← mul_sum]; /-> ⊢ r * ∑ i, E (c i) ≤ r * S -/ exact mul_le_mul_of_nonneg_left (a m c h) hr
theorem TB.sum {κ : Type*} {s : Finset κ} {E : κ → (ι → ℝ) → ℝ} {S : κ → ℝ} (a : ∀ k ∈ s, TB (E k) (S k)) : TB (fun c => ∑ k ∈ s, E k c) (∑ k ∈ s, S k) := fun m c h => by
  --> ⊢ ∑ j, (fun c => ∑ k ∈ s, E k c) (c j) ≤ ∑ k ∈ s, S k
  rw [sum_comm]; /-> ⊢ ∑ y ∈ s, ∑ x, E y (c x) ≤ ∑ k ∈ s, S k -/ exact sum_le_sum fun k hk => a k hk m c h
theorem PS.tb {G : ι → ι → ℝ} (h : PS G) (hs : ∀ a b, G a b = G b a) : TB (fun c => ∑ a, ∑ b, c a * c b * G a b) (∑ a, G a a) := fun m c H => by
  --> ⊢ ∑ j, (fun c => ∑ a, ∑ b, c a * c b * G a b) (c j) ≤ ∑ a, G a a
  have := schur_nonneg hs h (B := fun a b => (if a = b then 1 else 0) - ∑ j, c j a * c j b) (fun y => by
    --> y : ι → ℝ  ⊢ 0 ≤ ∑ i, ∑ j, y i * y j * ((if i = j then 1 else 0) - ∑ j_1, c j_1 i * c j_1 j)
    have := H y; simp only [sq, sq_comb] at this
    --> this : ∑ x, ∑ i, ∑ j, y i * y j * (c x i * c x j) ≤ ∑ x, y x * y x
    simpa [mul_sub, mul_sum, sum_comm (s := (univ : Finset (Fin m))) (t := (univ : Finset ι))] using this) fun _ => 1
  --> this : 0 ≤ ∑ i, ∑ j, 1 * 1 * (G i j * ((if i = j then 1 else 0) - ∑ j_1, c j_1 i * c j_1 j))
  simpa [mul_sub, mul_comm (G _ _) (∑ _, _), sum_mul, sum_comm (s := (univ : Finset (Fin m))) (t := (univ : Finset ι))] using this
theorem tb_abs (G : ι → ι → ℝ) : TB (fun c => ∑ a, ∑ b, c a * c b * G a b) (∑ a, ∑ b, |G a b|) := fun m c H => by
  --> ⊢ ∑ j, (fun c => ∑ a, ∑ b, c a * c b * G a b) (c j) ≤ ∑ a, ∑ b, |G a b|
  have h (a) : ∑ j, c j a ^ 2 ≤ 1 := by simpa using H fun b => if b = a then 1 else 0
  rw [sum_comm]; refine sum_le_sum fun a _ => ?_
  --> a : ι;  x✝ : a ∈ univ  ⊢ ∑ x, ∑ b, c x a * c x b * G a b ≤ ∑ b, |G a b|
  rw [sum_comm]; refine sum_le_sum fun b _ => (le_abs_self _).trans ?_
  --> b : ι;  x✝ : b ∈ univ  ⊢ |∑ x, c x a * c x b * G a b| ≤ |G a b|
  rw [← sum_mul, abs_mul]
  --> ⊢ |∑ i, c i a * c i b| * |G a b| ≤ |G a b|
  exact mul_le_of_le_one_left (abs_nonneg _) ((sq_le_one_iff_abs_le_one _).1 ((sum_mul_sq_le_sq_mul_sq _ _ _).trans (mul_le_one₀ (h a) (by positivity) (h b))))
theorem tb_int {F : ι → Space → ℝ} {w : Space → ℝ} (hw : Weight w) (h0 : ∀ x, 0 ≤ w x) (hF : ∀ i, Rapid (F i)) :
    TB (fun c => ∫ x, w x * ((∑ i, c i * F i x) * ∑ i, c i * F i x)) (∑ i, ∫ x, w x * (F i x * F i x)) := by
  simp only [int_comb2 _ hw hF hF]
  --> ⊢ TB (fun c => ∑ i, ∑ j, c i * c j * ∫ (x : Space), w x * (F i x * F j x)) …
  exact PS.tb (fun y => int_comb2 y hw hF hF ▸ integral_nonneg fun x => mul_nonneg (h0 x) (mul_self_nonneg _)) fun a b => by simp only [mul_comm (F a _)]

/-- Orbitals with approximate pair potentials. -/
structure Pots (u : ι → Space → ℝ) (Φ L : ι → ι → Space → ℝ) (ω : Space → ℝ) (P : ℕ → Space) : Prop where
  lap : ∀ i a, Lap (Φ i a) (L i a)
  rap : ∀ i a, Rapid (L i a)
  slow : Slow ω
  pos : ∀ x, 0 < ω x
  near : ∀ x, (∀ i a, u i x * u a x + L i a x / (4 * π) = 0) ∨ ∃ A < 4, ‖x - P A‖ ^ 2 ≤ ω x
variable {Φ L : ι → ι → Space → ℝ} {ω : Space → ℝ} {P : ℕ → Space}
def rs (u : ι → Space → ℝ) (L : ι → ι → Space → ℝ) (i a : ι) (x : Space) : ℝ := u i x * u a x + L i a x / (4 * π)
def ku (u : ι → Space → ℝ) (Φ : ι → ι → Space → ℝ) (a : ι) (g : Space → ℝ) : ℝ := ∑ i, ∫ x, u i x * Φ i a x * g x
def EE (u : ι → Space → ℝ) (Φ L : ι → ι → Space → ℝ) : ℝ := ∑ i, ∑ b, ∑ a, |∫ x, rs u L i b x * Φ i a x|
def MM (u : ι → Space → ℝ) (L : ι → ι → Space → ℝ) (ω : Space → ℝ) : ℝ := ∑ i, ∑ b, ∫ x, ω x * (rs u L i b x * rs u L i b x)

theorem Pots.lower (H : Pots u Φ L ω P) (O : Orb u) : ∑ a, ku u Φ a (u a) - EE u Φ L ≤ ∑ i, ∑ a, cl (fun x => u i x * u a x) fun x => u i x * u a x := by
  simp only [ku, EE]; rw [sum_comm]; simp only [← sum_sub_distrib]
  --> ⊢ ∑ x, ∑ x_1, ((∫ (x_2 : Space), u x x_2 * Φ x x_1 x_2 * u x_1 x_2) - ∑ a, |∫ (x_2 : Space), rs u L x x_1 x_2 * Φ x a x_2|) ≤ …
  refine sum_le_sum fun i _ => sum_le_sum fun a _ => ?_
  --> i : ι;  x✝¹ : i ∈ univ;  a : ι;  x✝ : a ∈ univ
  --> ⊢ (∫ (x : Space), u i x * Φ i a x * u a x) - ∑ a_1, |∫ (x : Space), rs u L i a x * Φ i a_1 x| ≤ …
  have r := ((O.c i).mul (O.c a)).trial.rapid
  --> r : Rapid fun x => u i x * u a x
  have h := cl_lower r (H.lap i a).c.trial
  --> h : (2 * ∫ (x : Space), u i x * u a x * Φ i a x) - (∫ (x : Space), gradSq (Φ i a) x) / (4 * π) ≤ cl (fun x => u i x * u a x) fun x => u i x * u a x
  rw [(H.lap i a).self r] at h
  --> h : (∫ (x : Space), u i x * u a x * Φ i a x) + ∫ (x : Space), (u i x * u a x + L i a x / (4 * π)) * Φ i a x ≤ …
  have := single_le_sum (f := fun b => |∫ x, rs u L i a x * Φ i b x|) (fun _ _ => abs_nonneg _) (mem_univ a)
  --> this : |∫ (x : Space), rs u L i a x * Φ i a x| ≤ ∑ x, |∫ (x_1 : Space), rs u L i a x_1 * Φ i x x_1|
  have := (abs_le.1 this).1
  --> this : -∑ x, |∫ (x_1 : Space), rs u L i a x_1 * Φ i x x_1| ≤ ∫ (x : Space), rs u L i a x * Φ i a x
  simp only [mul_right_comm (u i _) (Φ _ _ _), rs] at this ⊢; /-> this : -∑ x, |∫ (x_1 : Space), (u i x_1 * u a x_1 + L i a x_1 / (4 * π)) * Φ i x x_1| ≤ ∫ (x : Space), (u i x * u a x + L i a x / (4 * π)) * Φ i a x  ⊢ (∫ (x : Space), u i x * u a x * Φ i a x) - ∑ a_1, |∫ (x : Space), (u i x * u a x + L i a x / (4 * π)) * Φ i a_1 x| ≤ … -/ linarith

theorem Pots.upper (H : Pots u Φ L ω P) (O : Orb u) {η : ℝ} (hη : 0 < η) : ∃ E, TB E (EE u Φ L + 64 * π / η * MM u L ω) ∧ ∀ f, C1c f → ∀ K : ι → ℝ,
    (∀ i ψ, C1c ψ → 2 * ∫ x, u i x * qq u f x * ψ x ≤ (1 - η) / (4 * π) * (∫ x, gradSq ψ x) + K i) →
    ∑ i, cl (fun x => u i x * f x) (fun x => u i x * f x) ≤
      2 * ∑ a, cf u f a * ku u Φ a (qq u f) + ∑ a, ∑ b, cf u f a * cf u f b * ku u Φ a (u b) + E (cf u f) + ∑ i, K i := by
  have t := fun i => (O.c i).trial; have tp := fun i a => (H.lap i a).c.trial
  --> t : ∀ (i : ι), Trial (u i);  tp : ∀ (i a : ι), Trial (Φ i a)
  have rr (i a) : Rapid (rs u L i a) := ((O.c i).mul (O.c a)).trial.rapid.add ((H.rap i a).div_const _)
  refine ⟨_, (TB.sum fun i _ => tb_abs _).add ((TB.sum fun i _ => tb_int H.slow.weight (fun x => (H.pos x).le) (rr i)).mul (by positivity)), fun f hf K hK => ?_⟩
  --> f : Space → ℝ;  hf : C1c f;  K : ι → ℝ
  --> hK : ∀ (i : ι) (ψ : Space → ℝ), C1c ψ → 2 * ∫ (x : Space), u i x * qq u f x * ψ x ≤ ((1 - η) / (4 * π) * ∫ (x : Space), gradSq ψ x) + K i
  --> ⊢ … ≤ … + ((∑ k, ∑ a, ∑ b, cf u f a * cf u f b * ∫ (x : Space), rs u L k a x * Φ k b x) + 64 * π / η * ∑ k, ∫ (x : Space), ω x * ((∑ i, cf u f i * rs u L k i x) * ∑ i, cf u f i * rs u L k i x)) + ∑ i, K i
  have hq := O.qc hf; have tq := hq.trial
  --> hq : C1c (qq u f);  tq : Trial (qq u f)
  have ef (i x) : u i x * f x = ∑ a, cf u f a * (u i x * u a x) + u i x * qq u f x := by simp only [qq, mul_sub, mul_sum, mul_left_comm (u i x)]; /-> ⊢ u i x * f x = ∑ a, cf u f a * (u i x * u a x) + (u i x * f x - ∑ x_1, cf u f x_1 * (u i x * u x_1 x)) -/ ring
  simp only [ef]; generalize cf u f = c at *; generalize qq u f = q at *
  --> c : ι → ℝ;  q : Space → ℝ
  --> hK : ∀ (i : ι) (ψ : Space → ℝ), C1c ψ → 2 * ∫ (x : Space), u i x * q x * ψ x ≤ …;  hq : C1c q
  --> tq : Trial q;  ef : ∀ (i : ι) (x : Space), u i x * f x = ∑ a, c a * (u i x * u a x) + u i x * q x
  --> ⊢ (∑ x, cl (fun x_1 => ∑ a, c a * (u x x_1 * u a x_1) + u x x_1 * q x_1) fun x_1 => ∑ a, c a * (u x x_1 * u a x_1) + u x x_1 * q x_1) ≤ 2 * ∑ a, c a * ku u Φ a q + ∑ a, ∑ b, c a * c b * ku u Φ a (u b) + ((∑ k, ∑ a, ∑ b, c a * c b * …) + 64 * π / η * ∑ k, ∫ (x : Space), ω x * ((∑ i, c i * rs u L k i x) * ∑ i, c i * rs u L k i x)) + ∑ i, K i
  have er (i x) : ∑ a, c a * (u i x * u a x) + (∑ a, c a * L i a x) / (4 * π) = ∑ a, c a * rs u L i a x := by simp only [rs, mul_add, sum_add_distrib, sum_div, mul_div_assoc]
  refine (sum_le_sum fun i _ => (Lap.comb (H.lap i) c).upper (.comb _ c fun a => (O.c i).mul (O.c a)) ((O.c i).mul hq) hη (M := 64 * π * ∫ x, ω x * ((∑ a, c a * rs u L i a x) * ∑ a, c a * rs u L i a x)) (by
    --> i : ι;  x✝ : i ∈ univ
    --> ⊢ Small (fun x => ∑ i_1, c i_1 * (u i x * u i_1 x) + (∑ i_1, c i_1 * L i i_1 x) / (4 * π)) (64 * π * ∫ (x : Space), ω x * ((∑ a, c a * rs u L i a x) * ∑ a, c a * rs u L i a x))
    simp only [er]; exact small_of P (by fun_prop) H.slow H.pos fun x => (H.near x).imp_left fun h => by simp [rs, h]) (hK i)).trans (le_of_eq ?_)
  --> ⊢ ∑ i, ((((2 * ∫ (x : Space), u i x * q x * ∑ i_1, c i_1 * Φ i i_1 x) + ∫ (x : Space), (∑ i_1, c i_1 * (u i x * u i_1 x)) * ∑ i_1, c i_1 * Φ i i_1 x) + ∫ (x : Space), (∑ i_1, c i_1 * (u i x * u i_1 x) + (∑ i_1, c i_1 * L i i_1 x) / (4 * π)) * ∑ i_1, c i_1 * Φ i i_1 x) + (64 * π * ∫ (x : Space), ω x * ((∑ a, c a * rs u L i a x) * ∑ a, c a * rs u L i a x)) / η + K i) = …
  have e1 (i) : ∫ x, u i x * q x * ∑ a, c a * Φ i a x = ∑ a, c a * ∫ x, u i x * Φ i a x * q x := by
    rw [← int_comb c (by fun_prop)]; congr 1 with x; rw [mul_sum, sum_mul]; /-> x : Space  ⊢ ∑ i_1, u i x * q x * (c i_1 * Φ i i_1 x) = ∑ i_1, c i_1 * (u i x * Φ i i_1 x) * q x -/ exact sum_congr rfl fun _ _ => by ring
  have e2 (i) : ∫ x, (∑ a, c a * (u i x * u a x)) * ∑ a, c a * Φ i a x = ∑ a, ∑ b, c a * c b * ∫ x, u i x * Φ i a x * u b x := by
    rw [← int_sum2 (by fun_prop)]; congr 1 with x; rw [mul_comm, sum_mul_sum]; /-> x : Space  ⊢ ∑ i_1, ∑ j, c i_1 * Φ i i_1 x * (c j * (u i x * u j x)) = ∑ i_1, ∑ j, c i_1 * c j * (u i x * Φ i i_1 x * u j x) -/ exact sum_congr rfl fun _ _ => sum_congr rfl fun _ _ => by ring
  simp only [er, e1, e2, fun i => int_comb2' c (rr i) fun a => (tp i a).rapid, sum_add_distrib, ← mul_sum, mul_div_right_comm (64 * π)]
  --> ⊢ ((((2 * ∑ i, ∑ a, c a * ∫ (x : Space), u i x * Φ i a x * q x) + ∑ x, ∑ a, ∑ b, c a * c b * ∫ (x_1 : Space), u x x_1 * Φ x a x_1 * u b x_1) + ∑ x, ∑ i, ∑ j, c i * c j * ∫ (x_1 : Space), rs u L x i x_1 * Φ x j x_1) + 64 * π / η * ∑ i, …) + ∑ x, K x = … + (… + 64 * π / η * ∑ i, ∫ (x : Space), ω x * ((∑ a, c a * rs u L i a x) * ∑ a, c a * rs u L i a x)) + ∑ x, K x
  rw [add_assoc (_ + _) _ (64 * π / η * _)]; congr 3
  --> ⊢ 2 * ∑ i, ∑ a, c a * ∫ (x : Space), u i x * Φ i a x * q x = 2 * ∑ a, c a * ku u Φ a q
  · rw [sum_comm]; /-> ⊢ 2 * ∑ y, ∑ x, c y * ∫ (x_1 : Space), u x x_1 * Φ x y x_1 * q x_1 = 2 * ∑ a, c a * ku u Φ a q -/ simp only [ku, mul_sum]
  --> ⊢ ∑ x, ∑ a, ∑ b, c a * c b * ∫ (x_1 : Space), u x x_1 * Φ x a x_1 * u b x_1 = ∑ a, ∑ b, c a * c b * ku u Φ a (u b)
  · rw [sum_comm]; refine sum_congr rfl fun _ _ => ?_; rw [sum_comm]; /-> x✝¹ : ι;  x✝ : x✝¹ ∈ univ  ⊢ ∑ y, ∑ x, c x✝¹ * c y * ∫ (x_1 : Space), u x x_1 * Φ x x✝¹ x_1 * u y x_1 = ∑ b, c x✝¹ * c b * ku u Φ x✝¹ (u b) -/ simp only [ku, mul_sum]

theorem Orb.split (O : Orb u) (hf : C1c f) {V W eb : Space → ℝ} (hV : Weight V) (hW : Weight W) (he : Weight eb) (h : ∀ x, |V x - W x| ≤ eb x) :
    form₁ W (qq u f) (qq u f) + 2 * ∑ a, cf u f a * form₁ W (u a) (qq u f) + ∑ a, ∑ b, cf u f a * cf u f b * form₁ W (u a) (u b) ≤
      form₁ V f f + 2 * (∫ x, eb x * qq u f x ^ 2) + 2 * ∫ x, eb x * ((∑ a, cf u f a * u a x) * ∑ a, cf u f a * u a x) := by
  have t := fun i => (O.c i).trial; have tq := (O.qc hf).trial; have tf := hf.trial
  --> t : ∀ (i : ι), Trial (u i);  tq : Trial (qq u f);  tf : Trial f
  have tp := (C1c.comb univ (cf u f) O.c).trial
  --> tp : Trial fun x => ∑ i, cf u f i * u i x
  have ef : f = fun x => qq u f x + ∑ a, cf u f a * u a x := by simp [qq]
  generalize cf u f = c at *; generalize qq u f = q at *
  --> c : ι → ℝ;  tp : Trial fun x => ∑ i, c i * u i x;  q : Space → ℝ;  tq : Trial q
  --> ef : f = fun x => q x + ∑ a, c a * u a x
  --> ⊢ form₁ W q q + 2 * ∑ a, c a * form₁ W (u a) q + ∑ a, ∑ b, c a * c b * form₁ W (u a) (u b) ≤ (form₁ V f f + 2 * ∫ (x : Space), eb x * q x ^ 2) + 2 * ∫ (x : Space), eb x * ((∑ a, c a * u a x) * ∑ a, c a * u a x)
  calc _ = form₁ W f f := by
        conv_rhs => rw [ef, form₁_add hW tq tp (tq.add tp), form₁_comm, form₁_add hW tq tp tq, form₁_comm (ψ := fun x => q x + _), form₁_add hW tq tp tp,
          form₁_comm (φ := q) (ψ := fun x => ∑ a, c a * u a x), form₁_sum hW _ _ (fun i _ => t i) tq, form₁_sum_sum hW _ _ _ _ (fun i _ => t i) fun i _ => t i]
        --> ⊢ … = form₁ W q q + ∑ i, c i * form₁ W (u i) q + (∑ i, c i * form₁ W (u i) q + ∑ i, ∑ j, c i * form₁ W (u i) (u j) * c j)
        simp only [mul_right_comm _ (form₁ _ _ _)]; /-> ⊢ … = form₁ W q q + ∑ a, c a * form₁ W (u a) q + (∑ a, c a * form₁ W (u a) q + ∑ x, ∑ x_1, c x * c x_1 * form₁ W (u x) (u x_1)) -/ ring
    _ ≤ _ := by
      rw [form₁_self hW tf, form₁_self hV tf, add_assoc, add_assoc]; gcongr _ + ?_
      --> ⊢ ∫ (x : Space), W x * f x ^ 2 ≤ (∫ (x : Space), V x * f x ^ 2) + ((2 * ∫ (x : Space), eb x * q x ^ 2) + …)
      simp only [← integral_const_mul]; rw [← integral_add (by fun_prop) (by fun_prop), ← integral_add (by fun_prop) (Decays.integrable (by fun_prop))]
      --> ⊢ ∫ (x : Space), W x * f x ^ 2 ≤ ∫ (a : Space), V a * f a ^ 2 + (2 * (eb a * q a ^ 2) + 2 * (eb a * ((∑ a_1, c a_1 * u a_1 a) * ∑ a_1, c a_1 * u a_1 a)))
      refine integral_mono (by fun_prop) (Decays.integrable (by fun_prop)) fun x => ?_
      --> x : Space
      --> ⊢ W x * f x ^ 2 ≤ V x * f x ^ 2 + (2 * (eb x * q x ^ 2) + 2 * (eb x * ((∑ a, c a * u a x) * ∑ a, c a * u a x)))
      have a := mul_le_mul_of_nonneg_right (abs_le.1 (h x)).1 (sq_nonneg (f x))
      --> a : -eb x * f x ^ 2 ≤ (V x - W x) * f x ^ 2
      have b := mul_nonneg ((abs_nonneg _).trans (h x)) (sq_nonneg (q x - ∑ a, c a * u a x))
      --> b : 0 ≤ eb x * (q x - ∑ a, c a * u a x) ^ 2
      simp only [congrFun ef x] at a ⊢; /-> a : -eb x * (q x + ∑ a, c a * u a x) ^ 2 ≤ (V x - W x) * (q x + ∑ a, c a * u a x) ^ 2  ⊢ W x * (q x + ∑ a, c a * u a x) ^ 2 ≤ V x * (q x + ∑ a, c a * u a x) ^ 2 + … -/ linarith

def VN (nuc : List (ℝ × Space)) (x : Space) : ℝ := (nuc.map fun n => n.1 / ‖x - n.2‖).sum
theorem weight_VN (nuc) : Weight (VN nuc) := by unfold VN; fun_prop

theorem approx_scale {F : ℕ → Space → ℝ} (h : Approximates F f) {c : ℕ → ℝ} {d : ℝ} (hc : Tendsto c atTop (𝓝 d)) : Approximates (fun n x => c n * F n x) fun x => d * f x := …  -- left out, as it's proved elsewhere

theorem Orb.approx (O : Orb u) : ∃ F : ι → ℕ → Space → ℝ, (∀ i, Approximates (F i) (u i)) ∧ ∀ᶠ n in atTop, ∀ i j, ∫ x, F i n x * F j n x = if i = j then 1 else 0 := by
  suffices ∀ s : Finset ι, ∃ F : ι → ℕ → Space → ℝ, (∀ i, Approximates (F i) (u i)) ∧ ∀ᶠ n in atTop, ∀ i ∈ s, ∀ j ∈ s, ∫ x, F i n x * F j n x = if i = j then 1 else 0 by
    --> this : ∀ (s : Finset ι), ∃ F, (∀ (i : ι), Approximates (F i) (u i)) ∧ ∀ᶠ (n : ℕ) in atTop, ∀ i ∈ s, ∀ j ∈ s, ∫ (x : Space), F i n x * F j n x = if i = j then 1 else 0
    simpa only [mem_univ, true_implies] using this univ
  intro s
  --> s : Finset ι
  induction s using Finset.induction with
  --> ⊢ ∃ F, … ∧ ∀ᶠ (n : ℕ) in atTop, ∀ i ∈ ∅, ∀ j ∈ ∅, …
  | empty => choose F hF using fun i => (O.c i).trial.exists_approximates; /-> F : ι → ℕ → Space → ℝ;  hF : ∀ (i : ι), Approximates (F i) (u i) -/ exact ⟨F, hF, by simp⟩
  | insert k s hk ih =>
    --> k : ι;  hk : k ∉ s
    --> ih : ∃ F, (∀ (i : ι), Approximates (F i) (u i)) ∧ ∀ᶠ (n : ℕ) in atTop, ∀ i ∈ s, ∀ j ∈ s, ∫ (x : Space), F i n x * F j n x = if i = j then 1 else 0
    --> ⊢ ∃ F, … ∧ ∀ᶠ (n : ℕ) in atTop, ∀ i ∈ insert k s, ∀ j ∈ insert k s, …
    obtain ⟨F, hF, ho⟩ := ih
    --> F : ι → ℕ → Space → ℝ;  hF : ∀ (i : ι), Approximates (F i) (u i)
    --> ho : ∀ᶠ (n : ℕ) in atTop, ∀ i ∈ s, ∀ j ∈ s, ∫ (x : Space), F i n x * F j n x = if i = j then 1 else 0
    let G (n x) := F k n x + ∑ i ∈ s, (-∫ y, F k n y * F i n y) * F i n x
    have hG : Approximates G (u k) := by
      have (t : Finset ι) (ht : k ∉ t) : Approximates (fun n x => F k n x + ∑ i ∈ t, (-∫ y, F k n y * F i n y) * F i n x) (u k) := by
        induction t using Finset.induction with
        --> ht : k ∉ ∅
        --> ⊢ Approximates (fun n x => F k n x + ∑ i ∈ ∅, (-∫ (y : Space), F k n y * F i n y) * F i n x) (u k)
        | empty => simpa using hF k
        | insert i t hi ih =>
          --> i : ι;  hi : i ∉ t
          --> ih : k ∉ t → Approximates (fun n x => F k n x + ∑ i ∈ t, (-∫ (y : Space), F k n y * F i n y) * F i n x) (u k)
          --> ht : k ∉ insert i t
          --> ⊢ Approximates (fun n x => F k n x + ∑ i ∈ insert i t, (-∫ (y : Space), F k n y * F i n y) * F i n x) (u k)
          rw [mem_insert, not_or] at ht
          --> ht : ¬k = i ∧ k ∉ t
          simpa [sum_insert hi, O.o, ht.1, add_left_comm, add_comm, add_assoc] using (approx_scale (hF i) ((hF k).value.mul (hF i).value).integral.neg).add (ih ht.2)
      exact this s hk
    have n1 := (hG.value.mul hG.value).integral
    --> n1 : Tendsto (fun n => ∫ (x : Space), G n x * G n x) atTop (𝓝 (∫ (x : Space), u k x * u k x))
    simp only [O.o, if_true] at n1
    --> n1 : Tendsto (fun n => ∫ (x : Space), G n x * G n x) atTop (𝓝 1)
    have hH := approx_scale hG (n1.sqrt.inv₀ (by simp))
    --> hH : Approximates (fun n x => (√(∫ (x : Space), G n x * G n x))⁻¹ * G n x) fun x => (√1)⁻¹ * u k x
    simp only [sqrt_one, inv_one, one_mul] at hH
    --> hH : Approximates (fun n x => (√(∫ (x : Space), G n x * G n x))⁻¹ * G n x) fun x => u k x
    refine ⟨Function.update F k fun n x => (√(∫ y, G n y * G n y))⁻¹ * G n x, fun i => by by_cases h : i = k; exacts [by simpa [h] using hH, by simpa [h] using hF i], ?_⟩
    --> ⊢ ∀ᶠ (n : ℕ) in atTop, ∀ i ∈ insert k s, ∀ j ∈ insert k s, ∫ (x : Space), Function.update F k (fun n x => (√(∫ (y : Space), G n y * G n y))⁻¹ * G n x) i n x * Function.update F k (fun n x => (√(∫ (y : Space), G n y * G n y))⁻¹ * G n x) j n x = if i = j then 1 else 0
    filter_upwards [ho, n1.eventually_const_lt zero_lt_one] with n ho hp
    --> n : ℕ;  ho : ∀ i ∈ s, ∀ j ∈ s, ∫ (x : Space), F i n x * F j n x = if i = j then 1 else 0
    --> hp : 0 < ∫ (x : Space), G n x * G n x
    have t := fun i => ((hF i).test n).trial
    --> t : ∀ (i : ι), Trial (F i n)
    have z (j) (hj : j ∈ s) : ∫ x, G n x * F j n x = 0 := by
      simp only [G, add_mul]; rw [integral_add (by fun_prop) (by fun_prop), Calculus.integral_sum_mul _ _ (by fun_prop), sum_congr rfl fun i hi => by rw [ho i hi j hj]]; /-> ⊢ ((∫ (a : Space), F k n a * F j n a) + ∑ i ∈ s, (-∫ (y : Space), F k n y * F i n y) * if i = j then 1 else 0) = 0 -/ simp [hj]
    intro i hi j hj
    --> i : ι;  hi : i ∈ insert k s;  j : ι;  hj : j ∈ insert k s
    by_cases a : i = k <;> by_cases b : j = k
    --> a : i = k;  b : j = k
    · simp only [a, b, Function.update_self, if_true, mul_mul_mul_comm _ (G n _), integral_const_mul, ← mul_inv, mul_self_sqrt hp.le, inv_mul_cancel₀ hp.ne']
    --> a : i = k;  b : ¬j = k
    · simp [a, b, Ne.symm b, mul_assoc, integral_const_mul, z j (mem_of_mem_insert_of_ne hj b)]
    --> a : ¬i = k;  b : j = k
    · simp only [b, Function.update_self, Function.update_of_ne a, mul_comm (F i n _), mul_assoc, integral_const_mul, z i (mem_of_mem_insert_of_ne hi a), mul_zero, if_neg a]
    --> a : ¬i = k;  b : ¬j = k
    · simpa [a, b] using ho i (mem_of_mem_insert_of_ne hi a) j (mem_of_mem_insert_of_ne hj b)

theorem below_of {n m : ℕ} {u : Fin n → Space → ℝ} {v : Fin m → Space → ℝ} (O : Orb u) (O' : Orb v) {nuc} {E : ℝ} (h : hartreeFock nuc u v < E) :
    ∃ (α : Fin n → Space → ℝ) (β : Fin m → Space → ℝ), AreOrbitals α ∧ AreOrbitals β ∧ hartreeFock nuc α β < E := by
  obtain ⟨F, hF, oF⟩ := O.approx; obtain ⟨G, hG, oG⟩ := O'.approx
  --> F : Fin n → ℕ → Space → ℝ;  hF : ∀ (i : Fin n), Approximates (F i) (u i)
  --> oF : ∀ᶠ (n_1 : ℕ) in atTop, ∀ (i j : Fin n), ∫ (x : Space), F i n_1 x * F j n_1 x = if i = j then 1 else 0
  --> G : Fin m → ℕ → Space → ℝ;  hG : ∀ (i : Fin m), Approximates (G i) (v i)
  --> oG : ∀ᶠ (n : ℕ) in atTop, ∀ (i j : Fin m), ∫ (x : Space), G i n x * G j n x = if i = j then 1 else 0
  have one {n} {u : Fin n → Space → ℝ} {F : Fin n → ℕ → Space → ℝ} (h : ∀ i, Approximates (F i) (u i)) : Tendsto (fun k => oneSpin (F · k)) atTop (𝓝 (oneSpin u)) :=
    (tendsto_finset_sum _ fun i _ => (Converges.sum univ fun k _ => ((h i).slope (unit k)).sq.div_const 2).integral).sub (tendsto_finset_sum _ fun i _ => tendsto_finset_sum _ fun j _ =>
      have a := (h i).value.mul (h j).value; have b := (h i).trial.rapid.mul_slow (h j).trial.slow
      (cl_tendsto a a b b).div_const 2)
  have c := (Converges.sum univ fun i _ => (hF i).value.sq).add (Converges.sum univ fun i _ => (hG i).value.sq)
  --> c : Converges (fun n_1 x => ∑ a, F a n_1 x ^ 2 + ∑ a, G a n_1 x ^ 2) fun x => ∑ a, u a x ^ 2 + ∑ a, v a x ^ 2
  have r := (Rapid.sum univ fun i _ => (hF i).trial.rapid.pow 2).add (Rapid.sum univ fun i _ => (hG i).trial.rapid.pow 2)
  --> r : Rapid fun x => ∑ i, u i x ^ 2 + ∑ i, v i x ^ 2
  have T : Tendsto (fun k => hartreeFock nuc (F · k) (G · k)) atTop (𝓝 (hartreeFock nuc u v)) :=
    ((one hF).add (one hG)).add ((((cl_tendsto c c r r).div_const 2).const_add _).sub (c.integral_mul (weight_VN nuc)))
  obtain ⟨k, a, b, c⟩ := (oF.and (oG.and (T.eventually_lt_const h))).exists
  --> k : ℕ;  a : ∀ (i j : Fin n), ∫ (x : Space), F i k x * F j k x = if i = j then 1 else 0
  --> b : ∀ (i j : Fin m), ∫ (x : Space), G i k x * G j k x = if i = j then 1 else 0
  --> c : (hartreeFock nuc (fun x => F x k) fun x => G x k) < E
  exact ⟨_, _, ⟨fun i => ⟨((hF i).test k).1, ((hF i).test k).2⟩, a⟩, ⟨fun i => ⟨((hG i).test k).1, ((hG i).test k).2⟩, b⟩, c⟩

def spinE (V : Space → ℝ) (u : ι → Space → ℝ) : ℝ := ∑ i, form₁ V (u i) (u i) - (∑ i, ∑ j, cl (fun x => u i x * u j x) fun x => u i x * u j x) / 2
theorem hf_eq {n m : ℕ} {u : Fin n → Space → ℝ} {v : Fin m → Space → ℝ} (O : Orb u) (O' : Orb v) (nuc) {Φ : Space → ℝ} (hΦ : Trial Φ) :
    hartreeFock nuc u v = spinE (fun x => Φ x - VN nuc x) u + spinE (fun x => Φ x - VN nuc x) v + nuclearRepulsion nuc +
      cl (fun x => ∑ i, u i x ^ 2 + ∑ i, v i x ^ 2) (fun x => ∑ i, u i x ^ 2 + ∑ i, v i x ^ 2) / 2 - ∫ x, (∑ i, u i x ^ 2 + ∑ i, v i x ^ 2) * Φ x := by
  have w := weight_VN nuc
  --> w : Weight (VN nuc)
  have one {n} {u : Fin n → Space → ℝ} (O : Orb u) : spinE (fun x => Φ x - VN nuc x) u = oneSpin u + (∫ x, (∑ i, u i x ^ 2) * Φ x) - ∫ x, VN nuc x * ∑ i, u i x ^ 2 := by
    have t := fun i => (O.c i).trial
    --> t : ∀ (i : Fin n), Trial (u i)
    rw [add_sub_assoc, ← integral_sub (by fun_prop) (by fun_prop)]
    --> ⊢ spinE (fun x => Φ x - VN nuc x) u = oneSpin u + ∫ (a : Space), (∑ i, u i a ^ 2) * Φ a - VN nuc a * ∑ i, u i a ^ 2
    simp only [mul_comm _ (Φ _), ← sub_mul]; simp only [mul_sum]; rw [integral_finset_sum _ (by fun_prop)]
    --> ⊢ spinE (fun x => Φ x - VN nuc x) u = oneSpin u + ∑ i, ∫ (a : Space), (Φ a - VN nuc a) * u i a ^ 2
    simp only [spinE, form₁_self (hΦ.weight.sub w) (t _), sum_add_distrib, oneSpin, gradientEnergy, selfRepulsion, ← sum_div, integral_div, cl, gradSq, pd, unit, Pi.mul_apply]; /-> ⊢ ((∑ i, ∫ (x : Space), ∑ k, (fderiv ℝ (u i) x) (EuclideanSpace.single k 1) ^ 2) / 2 + ∑ x, ∫ (x_1 : Space), (Φ x_1 - VN nuc x_1) * u x x_1 ^ 2) - (∑ i, ∑ j, ∫ (x : Space) (y : Space), u i x * u j x * (u i y * u j y) / ‖x - y‖) / 2 = (∑ i, ∫ (a : Space), ∑ i_1, (fderiv ℝ (u i) a) (EuclideanSpace.single i_1 1) ^ 2) / 2 - (∑ i, ∑ i_1, ∫ (r : Space) (r' : Space), u i r * u i_1 r * (u i r' * u i_1 r') / ‖r - r'‖) / 2 + … -/ ring
  have t := fun i => (O.c i).trial; have t' := fun i => (O'.c i).trial
  --> t : ∀ (i : Fin n), Trial (u i);  t' : ∀ (i : Fin m), Trial (v i)
  rw [one O, one O']
  --> ⊢ hartreeFock nuc u v = ((oneSpin u + ∫ (x : Space), (∑ i, u i x ^ 2) * Φ x) - ∫ (x : Space), VN nuc x * ∑ i, u i x ^ 2) + ((oneSpin v + ∫ (x : Space), (∑ i, v i x ^ 2) * Φ x) - ∫ (x : Space), VN nuc x * ∑ i, v i x ^ 2) + nuclearRepulsion nuc + … - …
  change _ + (_ + cl _ _ / 2 - ∫ x, VN nuc x * (∑ i, u i x ^ 2 + ∑ i, v i x ^ 2)) = _
  --> ⊢ oneSpin u + oneSpin v + (nuclearRepulsion nuc + (cl (fun r => ∑ i, u i r ^ 2 + ∑ i, v i r ^ 2) fun r => ∑ i, u i r ^ 2 + ∑ i, v i r ^ 2) / 2 - ∫ (x : Space), VN nuc x * (∑ i, u i x ^ 2 + ∑ i, v i x ^ 2)) = …
  simp only [mul_add, add_mul]; rw [integral_add (by fun_prop) (by fun_prop), integral_add (by fun_prop) (by fun_prop)]; /-> ⊢ oneSpin u + oneSpin v + (… - ((∫ (a : Space), VN nuc a * ∑ i, u i a ^ 2) + ∫ (a : Space), VN nuc a * ∑ i, v i a ^ 2)) = … + (cl (fun r => ∑ i, u i r ^ 2 + ∑ i, v i r ^ 2) fun r => ∑ i, u i r ^ 2 + ∑ i, v i r ^ 2) / 2 - ((∫ (a : Space), (∑ i, u i a ^ 2) * Φ a) + ∫ (a : Space), (∑ i, v i a ^ 2) * Φ a) -/ ring
end HF
end
end

-- Module Vol
section
set_option maxHeartbeats 200000
noncomputable section
namespace HF
open QM Real Filter Topology Finset

def Q1 (W y0 y1 C : ℝ) (h : UI → ℝ) : ℝ :=
  W * ((∫ t, h t ^ 2) - (∫ t, h t) ^ 2) + y0 * ((∫ t, h t) - h 0) + y1 * ((∫ t, h t) - h 1) + C
def Q2 (W g0 g1 r d0 d1 : ℝ) := Q1 W (2 * g0 * d0) (2 * g1 * d1) (g0 / (3 * r) * (d0 + d1) ^ 2 - g0 * d0 ^ 2 - g1 * d1 ^ 2)

theorem poincare1 {h : ℝ → ℝ} (hh : ContDiff ℝ 1 h) :
    8 * ((∫ t : UI, h t ^ 2) - (∫ t : UI, h t) ^ 2) ≤ ∫ t : UI, (4 * t * (1 - t) : ℝ) * deriv h t ^ 2 := by
  have := (expands_legendre_interval zero_lt_one hh).le (E := 8) {0} fun m hm => by
    --> m : ℕ;  hm : m ∉ {0}  ⊢ 8 ≤ ↑m * (↑m + 1) * (2 / (1 - 0)) ^ 2
    have : (1 : ℝ) ≤ m := by exact_mod_cast Nat.one_le_iff_ne_zero.2 (by simpa using hm)
    norm_num; /-> ⊢ 8 ≤ ↑m * (↑m + 1) * 4 -/ nlinarith
  --> this : (8 * ∫ (x : ℝ) in Set.Ico 0 1, h x ^ 2) - ∑ m ∈ {0}, (8 - ↑m * (↑m + 1) * (2 / (1 - 0)) ^ 2) * (∫ (x : ℝ) in Set.Ico 0 1, legendreMode 0 1 m x * h x) ^ 2 ≤ ∫ (x : ℝ) in Set.Ico 0 1, (1 - ((2 * x - 0 - 1) / (1 - 0)) ^ 2) * deriv h x ^ 2
  have e (F : ℝ → ℝ) : ∫ x in Set.Ico 0 1, F x = ∫ t : UI, F t := by
    rw [ui_int, intervalIntegral.integral_of_le zero_le_one, integral_Ico_eq_integral_Ioc]
  simp only [e] at this
  --> this : (8 * ∫ (t : ↑UI), h ↑t ^ 2) - ∑ x ∈ {0}, (8 - ↑x * (↑x + 1) * (2 / (1 - 0)) ^ 2) * (∫ (t : ↑UI), legendreMode 0 1 x ↑t * h ↑t) ^ 2 ≤ ∫ (t : ↑UI), (1 - ((2 * ↑t - 0 - 1) / (1 - 0)) ^ 2) * deriv h ↑t ^ 2
  have e2 (t : ℝ) : 1 - ((2 * t - 0 - 1) / (1 - 0)) ^ 2 = 4 * t * (1 - t) := by ring
  simp only [e2] at this
  --> this : … ≤ ∫ (t : ↑UI), 4 * ↑t * (1 - ↑t) * deriv h ↑t ^ 2
  norm_num [legendreMode, Box.P] at this
  --> this : 8 * ∫ (t : ↑UI), h ↑t ^ 2 ≤ (∫ (t : ↑UI), 4 * ↑t * (1 - ↑t) * deriv h ↑t ^ 2) + 8 * (∫ (t : ↑UI), h ↑t) ^ 2
  linarith

theorem line1 {h : ℝ → ℝ} (hh : ContDiff ℝ 1 h) {p0 p1 k θ c0 c1 : ℝ} (h0 : 0 ≤ p0) (h01 : p0 ≤ p1) (hk : 0 ≤ k) (hθ : 0 ≤ θ) (hθ1 : θ < 1)
    (hc0 : 0 ≤ c0) (hc1 : 0 ≤ c1)
    (H : ∀ t : ℝ, 0 ≤ t → t ≤ 1 → k * (4 * t * (1 - t)) ≤ p0 * (1 - t) + p1 * t ∧
      k * (4 * t * (1 - t)) ≤ (p0 * (1 - t) + p1 * t) * (c0 + c1 * (4 * t * (1 - t))))
    {r : ℝ} (hr : r = 1 + θ / (1 - θ) * (c0 + 2 / 3 * c1)) (d0 d1 : ℝ) :
    Q2 (8 * θ * k) (2 * p0 / r) (2 * p1 / r) r d0 d1 (fun t => h t) ≤ ∫ t : UI, (p0 * (1 - t) + p1 * t) * deriv h t ^ 2 := by
  have hθ' := sub_pos.2 hθ1
  --> hθ' : 0 < 1 - θ
  have h1 := h0.trans h01
  --> h1 : 0 ≤ p1
  have hτ : 0 ≤ θ / (1 - θ) := by positivity
  have hτ' : θ / (1 - θ) * (1 - θ) = θ := by field_simp
  generalize θ / (1 - θ) = τ at *
  --> τ : ℝ;  hr : r = 1 + τ * (c0 + 2 / 3 * c1);  hτ : 0 ≤ τ;  hτ' : τ * (1 - θ) = θ
  have r0 : 0 < r := by rw [hr]; /-> ⊢ 0 < 1 + τ * (c0 + 2 / 3 * c1) -/ positivity
  have hc := hh.continuous
  --> hc : Continuous h
  have hd := hh.continuous_deriv_one
  --> hd : Continuous (deriv h)
  obtain ⟨e0, rfl⟩ : ∃ e, d0 = r * e / 2 := ⟨2 * d0 / r, by field_simp⟩
  --> ⊢ (Q2 (8 * θ * k) (2 * p0 / r) (2 * p1 / r) r (r * e0 / 2) d1 fun t => h ↑t) ≤ …
  obtain ⟨e1, rfl⟩ : ∃ e, d1 = -(r * e / 2) := ⟨-(2 * d1 / r), by field_simp⟩
  --> ⊢ (Q2 (8 * θ * k) (2 * p0 / r) (2 * p1 / r) r (r * e0 / 2) (-(r * e1 / 2)) fun t => h ↑t) ≤ …
  have A : ∫ t : UI, ((p1 * e1 - p0 * e0) * h t + (p0 * e0 + (p1 * e1 - p0 * e0) * t) * deriv h t) = p1 * e1 * h 1 - p0 * e0 * h 0 := by
    have := intervalIntegral.integral_eq_sub_of_hasDerivAt (a := 0) (b := 1)
      (fun x _ => (((hasDerivAt_id' x).const_mul (p1 * e1 - p0 * e0)).const_add (p0 * e0)).fun_mul (hh.differentiable one_ne_zero x).hasDerivAt)
      (Continuous.intervalIntegrable (by fun_prop) _ _)
    --> this : ∫ (y : ℝ) in 0..1, (p1 * e1 - p0 * e0) * 1 * h y + (p0 * e0 + (p1 * e1 - p0 * e0) * y) * deriv h y = (p0 * e0 + (p1 * e1 - p0 * e0) * 1) * h 1 - (p0 * e0 + (p1 * e1 - p0 * e0) * 0) * h 0
    rw [← ui_int] at this; /-> this : ∫ (t : ↑UI), (p1 * e1 - p0 * e0) * 1 * h ↑t + (p0 * e0 + (p1 * e1 - p0 * e0) * ↑t) * deriv h ↑t = … -/ simpa using this
  have B : ∫ t : UI, ((p0 * (1 - t) * e0 ^ 2 + p1 * t * e1 ^ 2) * (1 + τ * (c0 + c1 * (4 * t * (1 - t)))) - p0 * (e0 - e1) ^ 2 * t * (1 - t)) = (p0 * e0 ^ 2 + p1 * e1 ^ 2) * r / 2 - p0 * (e0 - e1) ^ 2 / 6 := by
    have p (a b c d : ℝ) : ∫ t : UI, (a * (t:ℝ) ^ 0 + b * (t:ℝ) ^ 1 + c * (t:ℝ) ^ 2 + d * (t:ℝ) ^ 3) = a + b / 2 + c / 3 + d / 4 := by
      rw [integral_add (by icont) (by icont), integral_add (by icont) (by icont), integral_add (by icont) (by icont)]
      --> ⊢ (((∫ (a_1 : ↑UI), a * ↑a_1 ^ 0) + ∫ (a : ↑UI), b * ↑a ^ 1) + ∫ (a : ↑UI), c * ↑a ^ 2) + ∫ (a : ↑UI), d * ↑a ^ 3 = a + b / 2 + c / 3 + d / 4
      simp only [integral_const_mul, fun n : ℕ => ui_int (· ^ n), integral_pow]; norm_num; /-> ⊢ a + b * (1 / 2) + c * (1 / 3) + d * (1 / 4) = a + b / 2 + c / 3 + d / 4 -/ ring
    refine Eq.trans (Eq.trans ?_ (p (p0 * e0 ^ 2 * (1 + τ * c0)) ((p1 * e1 ^ 2 - p0 * e0 ^ 2) * (1 + τ * c0) + p0 * e0 ^ 2 * 4 * τ * c1 - p0 * (e0 - e1) ^ 2)
      ((p1 * e1 ^ 2 - 2 * p0 * e0 ^ 2) * 4 * τ * c1 + p0 * (e0 - e1) ^ 2) (-(p1 * e1 ^ 2 - p0 * e0 ^ 2) * 4 * τ * c1))) (by rw [hr]; /-> ⊢ p0 * e0 ^ 2 * (1 + τ * c0) + ((p1 * e1 ^ 2 - p0 * e0 ^ 2) * (1 + τ * c0) + p0 * e0 ^ 2 * 4 * τ * c1 - p0 * (e0 - e1) ^ 2) / 2 + ((p1 * e1 ^ 2 - 2 * p0 * e0 ^ 2) * 4 * τ * c1 + p0 * (e0 - e1) ^ 2) / 3 + -(p1 * e1 ^ 2 - p0 * e0 ^ 2) * 4 * τ * c1 / 4 = (p0 * e0 ^ 2 + p1 * e1 ^ 2) * (1 + τ * (c0 + 2 / 3 * c1)) / 2 - p0 * (e0 - e1) ^ 2 / 6 -/ ring)
    --> ⊢ … = ∫ (t : ↑UI), p0 * e0 ^ 2 * (1 + τ * c0) * ↑t ^ 0 + ((p1 * e1 ^ 2 - p0 * e0 ^ 2) * (1 + τ * c0) + p0 * e0 ^ 2 * 4 * τ * c1 - p0 * (e0 - e1) ^ 2) * ↑t ^ 1 + ((p1 * e1 ^ 2 - 2 * p0 * e0 ^ 2) * 4 * τ * c1 + p0 * (e0 - e1) ^ 2) * ↑t ^ 2 + -(p1 * e1 ^ 2 - p0 * e0 ^ 2) * 4 * τ * c1 * ↑t ^ 3
    congr with t; /-> t : ↑UI  ⊢ (p0 * (1 - ↑t) * e0 ^ 2 + p1 * ↑t * e1 ^ 2) * (1 + τ * (c0 + c1 * (4 * ↑t * (1 - ↑t)))) - p0 * (e0 - e1) ^ 2 * ↑t * (1 - ↑t) = p0 * e0 ^ 2 * (1 + τ * c0) * ↑t ^ 0 + ((p1 * e1 ^ 2 - p0 * e0 ^ 2) * (1 + τ * c0) + p0 * e0 ^ 2 * 4 * τ * c1 - p0 * (e0 - e1) ^ 2) * ↑t ^ 1 + ((p1 * e1 ^ 2 - 2 * p0 * e0 ^ 2) * 4 * τ * c1 + p0 * (e0 - e1) ^ 2) * ↑t ^ 2 + -(p1 * e1 ^ 2 - p0 * e0 ^ 2) * 4 * τ * c1 * ↑t ^ 3 -/ ring
  have C : ∫ t : UI, (θ * k * ((4 * t * (1 - t) : ℝ) * deriv h t ^ 2) + 2 * ((p0 * e0 + (p1 * e1 - p0 * e0) * t) * deriv h t)) ≤
      ∫ t : UI, ((p0 * (1 - t) + p1 * t) * deriv h t ^ 2 + ((p0 * (1 - t) * e0 ^ 2 + p1 * t * e1 ^ 2) * (1 + τ * (c0 + c1 * (4 * t * (1 - t)))) - p0 * (e0 - e1) ^ 2 * t * (1 - t))) := by
    refine integral_mono (by icont) (by icont) fun ⟨t, t0, t1⟩ => ?_
    --> x✝ : ↑UI;  t : ℝ;  t0 : 0 ≤ t;  t1 : t ≤ 1
    --> ⊢ θ * k * (4 * ↑⟨t, ⋯⟩ * (1 - ↑⟨t, ⋯⟩) * deriv h ↑⟨t, ⋯⟩ ^ 2) + 2 * ((p0 * e0 + (p1 * e1 - p0 * e0) * ↑⟨t, ⋯⟩) * deriv h ↑⟨t, ⋯⟩) ≤ (p0 * (1 - ↑⟨t, ⋯⟩) + p1 * ↑⟨t, ⋯⟩) * deriv h ↑⟨t, ⋯⟩ ^ 2 + ((p0 * (1 - ↑⟨t, ⋯⟩) * e0 ^ 2 + p1 * ↑⟨t, ⋯⟩ * e1 ^ 2) * (1 + τ * (c0 + c1 * (4 * ↑⟨t, ⋯⟩ * (1 - ↑⟨t, ⋯⟩)))) - p0 * (e0 - e1) ^ 2 * ↑⟨t, ⋯⟩ * (1 - ↑⟨t, ⋯⟩))
    obtain ⟨a, b⟩ := H t t0 t1
    --> a : k * (4 * t * (1 - t)) ≤ p0 * (1 - t) + p1 * t
    --> b : k * (4 * t * (1 - t)) ≤ (p0 * (1 - t) + p1 * t) * (c0 + c1 * (4 * t * (1 - t)))
    have t2 := sub_nonneg.2 t1
    --> t2 : 0 ≤ 1 - t
    dsimp only
    --> ⊢ θ * k * (4 * t * (1 - t) * deriv h t ^ 2) + 2 * ((p0 * e0 + (p1 * e1 - p0 * e0) * t) * deriv h t) ≤ (p0 * (1 - t) + p1 * t) * deriv h t ^ 2 + ((p0 * (1 - t) * e0 ^ 2 + p1 * t * e1 ^ 2) * (1 + τ * (c0 + c1 * (4 * t * (1 - t)))) - p0 * (e0 - e1) ^ 2 * t * (1 - t))
    have c : 0 ≤ c0 + c1 * (4 * t * (1 - t)) := by positivity
    generalize c0 + c1 * (4 * t * (1 - t)) = C at *
    --> C : ℝ;  b : k * (4 * t * (1 - t)) ≤ (p0 * (1 - t) + p1 * t) * C;  c : 0 ≤ C
    --> ⊢ … ≤ … + (… * (1 + τ * C) - p0 * (e0 - e1) ^ 2 * t * (1 - t))
    have w : 0 < 1 + τ * C := by positivity
    obtain ⟨u, hu⟩ : ∃ u, deriv h t = (1 + τ * C) * u := ⟨deriv h t / (1 + τ * C), by field_simp⟩
    have y0 : 0 ≤ τ * C * (p0 * (1 - t) * (u - e0) ^ 2 + p1 * t * (u - e1) ^ 2) + (p1 - p0) * t * (u - e1) ^ 2 + p0 * (u - (1 - t) * e0 - t * e1) ^ 2 := by
      have := sub_nonneg.2 h01; /-> this : 0 ≤ p1 - p0 -/ positivity
    have y1 : deriv h t ^ 2 * ((p0 * (1 - t) + p1 * t) / (1 + τ * C)) = (p0 * (1 - t) + p1 * t) * (1 + τ * C) * u ^ 2 := by rw [hu]; /-> ⊢ ((1 + τ * C) * u) ^ 2 * … = … -/ field_simp
    have y2 : (p0 * (1 - t) + p1 * t) / (1 + τ * C) ≤ p0 * (1 - t) + p1 * t - θ * (k * (4 * t * (1 - t))) := by
      rw [div_le_iff₀ w]
      --> ⊢ p0 * (1 - t) + p1 * t ≤ (p0 * (1 - t) + p1 * t - θ * (k * (4 * t * (1 - t)))) * (1 + τ * C)
      have := mul_le_mul_of_nonneg_left a (show 0 ≤ θ * τ * C by positivity)
      --> this : θ * τ * C * (k * (4 * t * (1 - t))) ≤ θ * τ * C * (p0 * (1 - t) + p1 * t)
      have := mul_le_mul_of_nonneg_left b hθ
      --> this : θ * (k * (4 * t * (1 - t))) ≤ θ * ((p0 * (1 - t) + p1 * t) * C)
      have := congrArg (· * ((p0 * (1 - t) + p1 * t) * C)) hτ'
      --> this : τ * (1 - θ) * ((p0 * (1 - t) + p1 * t) * C) = θ * ((p0 * (1 - t) + p1 * t) * C)
      beta_reduce at this; linarith
    have := mul_le_mul_of_nonneg_left y2 (sq_nonneg (deriv h t))
    --> this : deriv h t ^ 2 * ((p0 * (1 - t) + p1 * t) / (1 + τ * C)) ≤ deriv h t ^ 2 * (p0 * (1 - t) + p1 * t - θ * (k * (4 * t * (1 - t))))
    rw [y1] at this; rw [hu] at this ⊢; /-> this : (p0 * (1 - t) + p1 * t) * (1 + τ * C) * u ^ 2 ≤ ((1 + τ * C) * u) ^ 2 * …  ⊢ θ * k * (4 * t * (1 - t) * ((1 + τ * C) * u) ^ 2) + 2 * ((p0 * e0 + (p1 * e1 - p0 * e0) * t) * ((1 + τ * C) * u)) ≤ (p0 * (1 - t) + p1 * t) * ((1 + τ * C) * u) ^ 2 + … -/ linear_combination this + y0
  rw [integral_add (by icont) (by icont)] at A
  --> A : (∫ (a : ↑UI), (p1 * e1 - p0 * e0) * h ↑a) + ∫ (a : ↑UI), (p0 * e0 + (p1 * e1 - p0 * e0) * ↑a) * deriv h ↑a = p1 * e1 * h 1 - p0 * e0 * h 0
  rw [integral_add (by icont) (by icont), integral_add (by icont) (by icont), B] at C
  --> C : (∫ (a : ↑UI), θ * k * (4 * ↑a * (1 - ↑a) * deriv h ↑a ^ 2)) + ∫ (a : ↑UI), 2 * ((p0 * e0 + (p1 * e1 - p0 * e0) * ↑a) * deriv h ↑a) ≤ (∫ (a : ↑UI), (p0 * (1 - ↑a) + p1 * ↑a) * deriv h ↑a ^ 2) + ((p0 * e0 ^ 2 + p1 * e1 ^ 2) * r / 2 - p0 * (e0 - e1) ^ 2 / 6)
  simp only [integral_const_mul] at A C
  --> A : ((p1 * e1 - p0 * e0) * ∫ (a : ↑UI), h ↑a) + … = p1 * e1 * h 1 - p0 * e0 * h 0
  --> C : (θ * k * ∫ (a : ↑UI), 4 * ↑a * (1 - ↑a) * deriv h ↑a ^ 2) + 2 * ∫ (a : ↑UI), … * deriv h ↑a ≤ …
  have P := mul_le_mul_of_nonneg_left (poincare1 hh) (mul_nonneg hθ hk)
  --> P : θ * k * (8 * ((∫ (t : ↑UI), h ↑t ^ 2) - (∫ (t : ↑UI), h ↑t) ^ 2)) ≤ θ * k * ∫ (t : ↑UI), 4 * ↑t * (1 - ↑t) * deriv h ↑t ^ 2
  have s : Q2 (8 * θ * k) (2 * p0 / r) (2 * p1 / r) r (r * e0 / 2) (-(r * e1 / 2)) = Q1 (8 * θ * k) (2 * p0 * e0) (-(2 * p1 * e1)) (p0 * (e0 - e1) ^ 2 / 6 - (p0 * e0 ^ 2 + p1 * e1 ^ 2) * r / 2) := by
    unfold Q2; congr 1 <;> field_simp; /-> ⊢ (p0 * ((e0 + -e1) ^ 2 - r * 3 * e0 ^ 2) - r * 3 * e1 ^ 2 * p1) * 6 = 3 * (2 * p0 * (e0 - e1) ^ 2 - r * 6 * (p0 * e0 ^ 2 + e1 ^ 2 * p1)) -/ ring
  simp only [s, Q1, Set.Icc.coe_zero, Set.Icc.coe_one]
  --> ⊢ 8 * θ * k * ((∫ (t : ↑UI), h ↑t ^ 2) - (∫ (t : ↑UI), h ↑t) ^ 2) + 2 * p0 * e0 * ((∫ (t : ↑UI), h ↑t) - h 0) + -(2 * p1 * e1) * ((∫ (t : ↑UI), h ↑t) - h 1) + (p0 * (e0 - e1) ^ 2 / 6 - (p0 * e0 ^ 2 + p1 * e1 ^ 2) * r / 2) ≤ …
  linear_combination C + P - 2 * A

namespace Rect
variable (R : Rect)
def tr (a W : ℝ) : ℝ := W * (√R.s1 - √R.s0) ^ 2 / (8 * a)
def tz (a W : ℝ) : ℝ := W * (R.z1 - R.z0) ^ 2 / (8 * a)
def rho (a W : ℝ) (d : ℕ) : ℝ := if d = 0 then 1 + R.tr a W / (1 - R.tr a W) / max 1 (6 * R.s0 / (√R.s1 + √R.s0) ^ 2) else 1 + R.tz a W / (1 - R.tz a W) * (2 / 3)
def cond (a W : ℝ) (k : ℕ) : ℝ := 2 * (if k < 2 then 4 * (if k = 0 then R.s0 else R.s1) / (R.s1 - R.s0) ^ 2 else 1 / (R.z1 - R.z0) ^ 2) / R.rho a W (k / 2)
def Adm (a W : ℝ) : Prop := 0 < a ∧ 0 ≤ W ∧ R.tr a W < 1 ∧ R.tz a W < 1
variable {R} {a W : ℝ} {g g' : ℝ → ℝ}

theorem ok.line_z (h : R.ok) (A : R.Adm a W) (hg : ∀ x, HasDerivAt g (g' x) x) (hc : Continuous g') (u0 u1 : ℝ) :
    Q2 (W / a) (R.cond a W 2) (R.cond a W 3) (R.rho a W 1) u0 u1 (fun t => g (R.Z t)) ≤ ∫ t, g' (R.Z t) ^ 2 := by
  have g1 : ContDiff ℝ 1 g := contDiff_one_iff_deriv.2 ⟨fun x => (hg x).differentiableAt, by rwa [deriv_eq hg]⟩
  obtain ⟨a0, W0, -, t1⟩ := A
  --> a0 : 0 < a;  W0 : 0 ≤ W;  t1 : R.tz a W < 1
  have d := sub_pos.2 h.2.2
  --> d : 0 < R.z1 - R.z0
  have := line1 (h := fun t => g (R.z0 + (R.z1 - R.z0) * t)) (by fun_prop) (p0 := 1 / (R.z1 - R.z0) ^ 2) (p1 := 1 / (R.z1 - R.z0) ^ 2)
    (k := 1 / (R.z1 - R.z0) ^ 2) (by positivity) le_rfl (by positivity) (by unfold tz; positivity) t1 le_rfl zero_le_one
    (fun t _ _ => ⟨by nlinarith [show 0 ≤ 1 / (R.z1 - R.z0) ^ 2 * (2 * t - 1) ^ 2 by positivity], by linarith⟩)
    (r := 1 + R.tz a W / (1 - R.tz a W) * (2 / 3)) (by ring) u0 u1
  --> this : (Q2 (8 * R.tz a W * (1 / (R.z1 - R.z0) ^ 2)) (2 * (1 / (R.z1 - R.z0) ^ 2) / (1 + R.tz a W / (1 - R.tz a W) * (2 / 3))) (2 * (1 / (R.z1 - R.z0) ^ 2) / (1 + R.tz a W / (1 - R.tz a W) * (2 / 3))) (1 + R.tz a W / (1 - R.tz a W) * (2 / 3)) u0 u1 fun t => g (R.z0 + (R.z1 - R.z0) * ↑t)) ≤ ∫ (t : ↑UI), (1 / (R.z1 - R.z0) ^ 2 * (1 - ↑t) + 1 / (R.z1 - R.z0) ^ 2 * ↑t) * deriv (fun t => g (R.z0 + (R.z1 - R.z0) * t)) ↑t ^ 2
  refine le_trans (le_of_eq ?_) (this.trans (le_of_eq ?_))
  --> ⊢ … = Q2 (8 * R.tz a W * (1 / (R.z1 - R.z0) ^ 2)) (2 * (1 / (R.z1 - R.z0) ^ 2) / (1 + R.tz a W / (1 - R.tz a W) * (2 / 3))) (2 * (1 / (R.z1 - R.z0) ^ 2) / (1 + R.tz a W / (1 - R.tz a W) * (2 / 3))) (1 + R.tz a W / (1 - R.tz a W) * (2 / 3)) u0 u1 fun t => g (R.z0 + (R.z1 - R.z0) * ↑t)
  · congr 1; unfold tz; /-> ⊢ W / a = 8 * (W * (R.z1 - R.z0) ^ 2 / (8 * a)) * (1 / (R.z1 - R.z0) ^ 2) -/ field_simp
  --> ⊢ ∫ (t : ↑UI), (1 / (R.z1 - R.z0) ^ 2 * (1 - ↑t) + 1 / (R.z1 - R.z0) ^ 2 * ↑t) * deriv (fun t => g (R.z0 + (R.z1 - R.z0) * t)) ↑t ^ 2 = ∫ (t : ↑UI), g' (R.Z t) ^ 2
  · congr with t
    --> t : ↑UI  ⊢ … = g' (R.Z t) ^ 2
    erw [((hg _).comp (t:ℝ) (((hasDerivAt_id' _).const_mul (R.z1 - R.z0)).const_add R.z0)).deriv]
    --> ⊢ … * (g' (R.z0 + (R.z1 - R.z0) * ↑t) * ((R.z1 - R.z0) * 1)) ^ 2 = g' (R.Z t) ^ 2
    unfold Z; field_simp; /-> ⊢ (1 - ↑t + ↑t) * g' (R.z0 + (R.z1 - R.z0) * ↑t) ^ 2 = g' (R.z0 + (R.z1 - R.z0) * ↑t) ^ 2 -/ ring

theorem ok.line_s (h : R.ok) (A : R.Adm a W) (hg : ∀ x, HasDerivAt g (g' x) x) (hc : Continuous g') (w0 w1 : ℝ) :
    Q2 (W / a) (R.cond a W 0) (R.cond a W 1) (R.rho a W 0) w0 w1 (fun t => g √(R.S t)) ≤ ∫ t, g' √(R.S t) ^ 2 := by
  have g1 : ContDiff ℝ 1 g := contDiff_one_iff_deriv.2 ⟨fun x => (hg x).differentiableAt, by rwa [deriv_eq hg]⟩
  have g0 := g1.continuous
  --> g0 : Continuous g
  suffices H : ∀ ε : ℝ, 0 < ε → Q2 (W / a) (R.cond a W 0) (R.cond a W 1) (R.rho a W 0) w0 w1 (fun t => g √√(R.S t ^ 2 + ε)) ≤ ∫ t, g' √√(R.S t ^ 2 + ε) ^ 2 by
    --> H : ∀ (ε : ℝ), 0 < ε → (Q2 (W / a) (R.cond a W 0) (R.cond a W 1) (R.rho a W 0) w0 w1 fun t => g √√(R.S t ^ 2 + ε)) ≤ ∫ (t : ↑UI), g' √√(R.S t ^ 2 + ε) ^ 2
    have c1 : Continuous fun ε => ∫ t, g √√(R.S t ^ 2 + ε) := cont_int1 (by fun_prop)
    have c2 : Continuous fun ε => ∫ t, g √√(R.S t ^ 2 + ε) ^ 2 := cont_int1 (by fun_prop)
    have := le_on_closure (s := Set.Ioi 0) H (Continuous.continuousOn (by unfold Q2 Q1; fun_prop)) (cont_int1 (by fun_prop)).continuousOn (x := 0) (by simp)
    --> this : (Q2 (W / a) (R.cond a W 0) (R.cond a W 1) (R.rho a W 0) w0 w1 fun t => g √√(R.S t ^ 2 + 0)) ≤ ∫ (t : ↑UI), g' √√(R.S t ^ 2 + 0) ^ 2
    simpa only [add_zero, sqrt_sq (h.S_nn _)] using this
  intro ε hε
  --> ε : ℝ;  hε : 0 < ε
  obtain ⟨a0, W0, t1, -⟩ := A
  --> a0 : 0 < a;  W0 : 0 ≤ W;  t1 : R.tr a W < 1
  have d := sub_pos.2 h.2.1
  --> d : 0 < R.s1 - R.s0
  have s0 := h.1
  --> s0 : 0 ≤ R.s0
  have s1 := h.1.trans_lt h.2.1
  --> s1 : 0 < R.s1
  have d2 := sub_pos.2 (sqrt_lt_sqrt s0 h.2.1)
  --> d2 : 0 < √R.s1 - √R.s0
  have d3 : 0 < √R.s1 + √R.s0 := by positivity
  have e : R.s1 - R.s0 = (√R.s1 - √R.s0) * (√R.s1 + √R.s0) := by linear_combination sq_sqrt s0 - sq_sqrt s1.le
  have H1 (t : ℝ) : 1 / (√R.s1 - √R.s0) ^ 2 * (4 * t * (1 - t)) ≤ 4 * R.s0 / (R.s1 - R.s0) ^ 2 * (1 - t) + 4 * R.s1 / (R.s1 - R.s0) ^ 2 * t := by
    rw [e]; have a := sq_sqrt s0; have b := sq_sqrt s1.le
    --> a0 : 0 < a✝;  t1 : R.tr a✝ W < 1;  a : √R.s0 ^ 2 = R.s0;  b : √R.s1 ^ 2 = R.s1
    --> ⊢ … ≤ 4 * R.s0 / ((√R.s1 - √R.s0) * (√R.s1 + √R.s0)) ^ 2 * (1 - t) + 4 * R.s1 / ((√R.s1 - √R.s0) * (√R.s1 + √R.s0)) ^ 2 * t
    generalize √R.s0 = u at *; generalize √R.s1 = v at *
    --> u : ℝ;  a : u ^ 2 = R.s0;  v : ℝ;  b : v ^ 2 = R.s1;  d2 : 0 < v - u;  d3 : 0 < v + u
    --> e : R.s1 - R.s0 = (v - u) * (v + u)
    --> ⊢ 1 / (v - u) ^ 2 * (4 * t * (1 - t)) ≤ 4 * R.s0 / ((v - u) * (v + u)) ^ 2 * (1 - t) + 4 * R.s1 / ((v - u) * (v + u)) ^ 2 * t
    rw [← a, ← b]; field_simp; /-> ⊢ t * (1 - t) * (v + u) ^ 2 ≤ u ^ 2 * (1 - t) + v ^ 2 * t -/ nlinarith [sq_nonneg (u * (1 - t) - v * t)]
  obtain ⟨c0, c1, hc0, hc1, hm, H2⟩ : ∃ c0 c1 : ℝ, 0 ≤ c0 ∧ 0 ≤ c1 ∧ c0 + 2 / 3 * c1 = (max 1 (6 * R.s0 / (√R.s1 + √R.s0) ^ 2))⁻¹ ∧ ∀ t : ℝ, 0 ≤ t → t ≤ 1 →
      1 / (√R.s1 - √R.s0) ^ 2 * (4 * t * (1 - t)) ≤ (4 * R.s0 / (R.s1 - R.s0) ^ 2 * (1 - t) + 4 * R.s1 / (R.s1 - R.s0) ^ 2 * t) * (c0 + c1 * (4 * t * (1 - t))) := by
    rcases le_total (6 * R.s0 / (√R.s1 + √R.s0) ^ 2) 1 with m | m
    --> m : 6 * R.s0 / (√R.s1 + √R.s0) ^ 2 ≤ 1
    · exact ⟨1, 0, zero_le_one, le_rfl, by simp [m], fun t _ _ => by linarith [H1 t]⟩
    --> m : 1 ≤ 6 * R.s0 / (√R.s1 + √R.s0) ^ 2
    have : 0 < R.s0 := lt_of_le_of_ne' s0 fun h => by norm_num [h] at m
    refine ⟨0, (√R.s1 + √R.s0) ^ 2 / (4 * R.s0), le_rfl, by positivity, by rw [max_eq_right m]; field_simp; ring, fun t t0 t1 => ?_⟩
    --> t : ℝ;  t0 : 0 ≤ t;  t1 : t ≤ 1  ⊢ … ≤ … * (0 + (√R.s1 + √R.s0) ^ 2 / (4 * R.s0) * (4 * t * (1 - t)))
    have t2 := sub_nonneg.2 t1
    --> t2 : 0 ≤ 1 - t
    have := show 0 ≤ t * t * (1 - t) * (R.s1 - R.s0) by positivity
    --> this : 0 ≤ t * t * (1 - t) * (R.s1 - R.s0)
    rw [e, zero_add]; field_simp; /-> ⊢ t * (1 - t) * R.s0 ≤ t * (1 - t) * ((1 - t) * R.s0 + t * R.s1) -/ nlinarith
  have q (t : ℝ) : 0 < (R.s0 + (R.s1 - R.s0) * t) ^ 2 + ε := by positivity
  have C : ContDiff ℝ 1 fun t => g √√((R.s0 + (R.s1 - R.s0) * t) ^ 2 + ε) :=
    g1.comp ((ContDiff.sqrt (by fun_prop) fun t => (q t).ne').sqrt fun t => (sqrt_pos.2 (q t)).ne')
  have := line1 C (by positivity) (by have := h.2.1; gcongr) (by positivity) (by unfold tr; positivity) t1 hc0 hc1 (fun t a b => ⟨H1 t, H2 t a b⟩) rfl w0 w1
  rw [hm] at this
  have cd := C.continuous_deriv_one
  --> cd : Continuous (deriv fun t => g √√((R.s0 + (R.s1 - R.s0) * t) ^ 2 + ε))
  refine le_trans (le_of_eq ?_) (this.trans (integral_mono (cint (.mul (by fun_prop) ((cd.comp continuous_subtype_val).pow 2))) (by icont) fun t => ?_))
  --> ⊢ … = Q2 (8 * R.tr a W * (1 / (√R.s1 - √R.s0) ^ 2)) (2 * (4 * R.s0 / (R.s1 - R.s0) ^ 2) / (1 + R.tr a W / (1 - R.tr a W) * (max 1 (6 * R.s0 / (√R.s1 + √R.s0) ^ 2))⁻¹)) (2 * (4 * R.s1 / (R.s1 - R.s0) ^ 2) / (1 + R.tr a W / (1 - R.tr a W) * (max 1 (6 * R.s0 / (√R.s1 + √R.s0) ^ 2))⁻¹)) (1 + R.tr a W / (1 - R.tr a W) * (max 1 (6 * R.s0 / (√R.s1 + √R.s0) ^ 2))⁻¹) w0 w1 fun t => g √√((R.s0 + (R.s1 - R.s0) * ↑t) ^ 2 + ε)
  · congr 1; unfold tr; /-> ⊢ W / a = 8 * (W * (√R.s1 - √R.s0) ^ 2 / (8 * a)) * (1 / (√R.s1 - √R.s0) ^ 2) -/ field_simp
  --> t : ↑UI
  --> ⊢ (4 * R.s0 / (R.s1 - R.s0) ^ 2 * (1 - ↑t) + 4 * R.s1 / (R.s1 - R.s0) ^ 2 * ↑t) * deriv (fun t => g √√((R.s0 + (R.s1 - R.s0) * t) ^ 2 + ε)) ↑t ^ 2 ≤ g' √√(R.S t ^ 2 + ε) ^ 2
  · dsimp only
    erw [((hg _).comp (t:ℝ) (((((((hasDerivAt_id' _).const_mul (R.s1 - R.s0)).const_add R.s0).fun_pow 2).add_const ε).sqrt (q t).ne').sqrt (sqrt_pos.2 (q t)).ne')).deriv]
    --> ⊢ … * (g' √√((R.s0 + (R.s1 - R.s0) * ↑t) ^ 2 + ε) * (↑2 * (R.s0 + (R.s1 - R.s0) * ↑t) ^ (2 - 1) * ((R.s1 - R.s0) * 1) / (2 * √((R.s0 + (R.s1 - R.s0) * ↑t) ^ 2 + ε)) / (2 * √√((R.s0 + (R.s1 - R.s0) * ↑t) ^ 2 + ε)))) ^ 2 ≤ g' √√(R.S t ^ 2 + ε) ^ 2
    unfold S
    --> ⊢ … ≤ g' √√((R.s0 + (R.s1 - R.s0) * ↑t) ^ 2 + ε) ^ 2
    have u0 := sqrt_pos.2 (q t)
    --> u0 : 0 < √((R.s0 + (R.s1 - R.s0) * ↑t) ^ 2 + ε)
    have u1 : R.s0 + (R.s1 - R.s0) * t ≤ √((R.s0 + (R.s1 - R.s0) * t) ^ 2 + ε) := le_sqrt_of_sq_le (by linarith)
    generalize √((R.s0 + (R.s1 - R.s0) * t) ^ 2 + ε) = u at *
    --> u : ℝ;  u0 : 0 < u;  u1 : R.s0 + (R.s1 - R.s0) * ↑t ≤ u
    --> ⊢ … * (g' √u * (… / (2 * u) / (2 * √u))) ^ 2 ≤ g' √u ^ 2
    refine le_trans (le_of_eq ?_) (mul_le_of_le_one_right (sq_nonneg _) (pow_le_one₀ (n := 3) (div_nonneg (h.S_nn t) u0.le) (div_le_one_of_le₀ u1 u0.le)))
    --> ⊢ … = g' √u ^ 2 * (R.S t / u) ^ 3
    simp only [mul_pow, div_pow, sq_sqrt u0.le, S]; norm_num; field_simp; /-> ⊢ (R.s0 * (1 - ↑t) + R.s1 * ↑t) * g' √u ^ 2 * (R.s0 + (R.s1 - R.s0) * ↑t) ^ 2 = g' √u ^ 2 * (R.s0 + (R.s1 - R.s0) * ↑t) ^ 3 -/ ring
end Rect

theorem square2 {H A B : UI × UI → ℝ} (hH : Continuous H) (hA : Continuous A) (hB : Continuous B) {W g0 g1 g2 g3 C D : ℝ} (hW : 0 ≤ W)
    (a : ∀ y, Q1 W g0 g1 C (fun x => H (x, y)) ≤ ∫ x, A (x, y)) (b : ∀ x, Q1 W g2 g3 D (fun y => H (x, y)) ≤ ∫ y, B (x, y)) :
    W * ((∫ p, H p ^ 2) - (∫ p, H p) ^ 2) + g0 * ((∫ p, H p) - ∫ y, H (0, y)) + g1 * ((∫ p, H p) - ∫ y, H (1, y)) +
      g2 * ((∫ p, H p) - ∫ x, H (x, 0)) + g3 * ((∫ p, H p) - ∫ x, H (x, 1)) + C + D ≤ (∫ p, A p) + ∫ p, B p := by
  have f1 {F : UI × UI → ℝ} (h : Continuous F) : ∫ x, ∫ y, F (x, y) = ∫ p, F p := (integral_prod _ (cint h)).symm
  have f2 {F : UI × UI → ℝ} (h : Continuous F) : ∫ y, ∫ x, F (x, y) = ∫ p, F p := (integral_prod_symm _ (cint h)).symm
  have key {q m u v r : UI → ℝ} {g0 g1 C : ℝ} (h : ∀ y, W * (q y - m y ^ 2) + g0 * (m y - u y) + g1 * (m y - v y) + C ≤ r y)
      (_ : Continuous q) (_ : Continuous m) (_ : Continuous u) (_ : Continuous v) (_ : Continuous r) :
      W * ((∫ y, q y) - ∫ y, m y ^ 2) + g0 * ((∫ y, m y) - ∫ y, u y) + g1 * ((∫ y, m y) - ∫ y, v y) + C ≤ ∫ y, r y := by
    refine le_trans ?_ (integral_mono (by icont) (by icont) h)
    --> ⊢ … ≤ ∫ (x : ↑UI), W * (q x - m x ^ 2) + g0 * (m x - u x) + g1 * (m x - v x) + C
    rw [integral_add (by icont) (by icont), integral_add (by icont) (by icont), integral_add (by icont) (by icont), ← integral_sub (by icont) (by icont), ← integral_sub (by icont) (by icont), ← integral_sub (by icont) (by icont)]
    --> ⊢ (((W * ∫ (a : ↑UI), q a - m a ^ 2) + g0 * ∫ (a : ↑UI), m a - u a) + g1 * ∫ (a : ↑UI), m a - v a) + C ≤ (((∫ (a : ↑UI), W * (q a - m a ^ 2)) + ∫ (a : ↑UI), g0 * (m a - u a)) + ∫ (a : ↑UI), g1 * (m a - v a)) + ∫ (a : ↑UI), C
    simp only [integral_const_mul]
    --> ⊢ … ≤ (((W * ∫ (a : ↑UI), q a - m a ^ 2) + g0 * ∫ (a : ↑UI), m a - u a) + g1 * ∫ (a : ↑UI), m a - v a) + ∫ (a : ↑UI), C
    simp
  have cm : Continuous fun y => ∫ x, H (x, y) := cont_int1 (by fun_prop)
  have cn : Continuous fun x => ∫ y, H (x, y) := cont_int1 (by fun_prop)
  have a := key a (cont_int1 (by fun_prop)) cm (by fun_prop) (by fun_prop) (cont_int1 (by fun_prop))
  --> a : W * ((∫ (y : ↑UI) (t : ↑UI), (fun x => H (x, y)) t ^ 2) - ∫ (y : ↑UI), (∫ (t : ↑UI), (fun x => H (x, y)) t) ^ 2) + g0 * ((∫ (y : ↑UI) (t : ↑UI), (fun x => H (x, y)) t) - ∫ (y : ↑UI), (fun x => H (x, y)) 0) + g1 * ((∫ (y : ↑UI) (t : ↑UI), (fun x => H (x, y)) t) - ∫ (y : ↑UI), (fun x => H (x, y)) 1) + C ≤ ∫ (y : ↑UI) (x : ↑UI), A (x, y)
  have b := key b (cont_int1 (by fun_prop)) cn (by fun_prop) (by fun_prop) (cont_int1 (by fun_prop))
  --> b : W * ((∫ (y : ↑UI) (t : ↑UI), (fun y_1 => H (y, y_1)) t ^ 2) - ∫ (y : ↑UI), (∫ (t : ↑UI), (fun y_1 => H (y, y_1)) t) ^ 2) + g2 * ((∫ (y : ↑UI) (t : ↑UI), (fun y_1 => H (y, y_1)) t) - ∫ (y : ↑UI), (fun y_1 => H (y, y_1)) 0) + g3 * ((∫ (y : ↑UI) (t : ↑UI), (fun y_1 => H (y, y_1)) t) - ∫ (y : ↑UI), (fun y_1 => H (y, y_1)) 1) + D ≤ ∫ (y : ↑UI) (y_1 : ↑UI), B (y, y_1)
  have H2 : Continuous fun p => H p ^ 2 := by fun_prop
  rw [f2 hH, f2 hA, f2 H2] at a
  --> a : W * ((∫ (p : ↑UI × ↑UI), H p ^ 2) - …) + g0 * ((∫ (p : ↑UI × ↑UI), H p) - ∫ (y : ↑UI), (fun x => H (x, y)) 0) + g1 * ((∫ (p : ↑UI × ↑UI), H p) - ∫ (y : ↑UI), (fun x => H (x, y)) 1) + C ≤ ∫ (p : ↑UI × ↑UI), A p
  rw [f1 hH, f1 hB, f1 H2] at b
  --> b : W * ((∫ (p : ↑UI × ↑UI), H p ^ 2) - …) + g2 * ((∫ (p : ↑UI × ↑UI), H p) - …) + g3 * ((∫ (p : ↑UI × ↑UI), H p) - …) + D ≤ ∫ (p : ↑UI × ↑UI), B p
  have cF : Continuous fun p : UI × UI => (H p - ∫ x, H (x, p.2)) ^ 2 := (hH.sub (cm.comp continuous_snd)).pow 2
  have c : ∫ x, ((∫ y, H (x, y)) - ∫ p, H p) * ((∫ y, H (x, y)) - ∫ p, H p) ≤ ∫ x, ∫ y, (H (x, y) - ∫ x, H (x, y)) ^ 2 :=
    integral_mono (by icont) (cint (cont_int1 cF)) fun x => by
      --> x : ↑UI
      --> ⊢ ((∫ (y : ↑UI), H (x, y)) - ∫ (p : ↑UI × ↑UI), H p) * ((∫ (y : ↑UI), H (x, y)) - ∫ (p : ↑UI × ↑UI), H p) ≤ ∫ (y : ↑UI), (H (x, y) - ∫ (x : ↑UI), H (x, y)) ^ 2
      dsimp only; rw [← sq, ← f2 hH, ← integral_sub (by icont) (cint cm)]; /-> ⊢ (∫ (a : ↑UI), H (x, a) - ∫ (x : ↑UI), H (x, a) ∂volume) ^ 2 ≤ … -/ exact jensen (by fun_prop)
  have e (y) : ∫ x, (H (x, y) - ∫ x, H (x, y)) ^ 2 = (∫ x, H (x, y) ^ 2) - (∫ x, H (x, y)) ^ 2 := by
    simp only [sq]; rw [int_centre (by fun_prop) (by fun_prop)]; /-> ⊢ (((∫ (x : ↑UI), H (x, y) * H (x, y)) - (∫ (x : ↑UI), H (x, y)) * ∫ (x : ↑UI), H (x, y)) - (∫ (x : ↑UI), H (x, y)) * ∫ (x : ↑UI), H (x, y)) + (∫ (x : ↑UI), H (x, y)) * ∫ (x : ↑UI), H (x, y) = (∫ (x : ↑UI), H (x, y) * H (x, y)) - (∫ (x : ↑UI), H (x, y)) * ∫ (x : ↑UI), H (x, y) -/ ring
  erw [int_centre cn cn, f1 cF, ← f2 cF, f1 hH] at c
  --> c : ((∫ (x : ↑UI), (∫ (y : ↑UI), H (x, y)) * ∫ (y : ↑UI), H (x, y) ∂volume - (∫ (p : ↑UI × ↑UI), H p) * ∫ (p : ↑UI × ↑UI), H p) - (∫ (p : ↑UI × ↑UI), H p) * ∫ (p : ↑UI × ↑UI), H p) + (∫ (p : ↑UI × ↑UI), H p) * ∫ (p : ↑UI × ↑UI), H p ≤ ∫ (y : ↑UI) (x : ↑UI), (H (x, y) - ∫ (x_1 : ↑UI), H (x_1, (x, y).2)) ^ 2
  simp only [e] at c
  --> c : … ≤ ∫ (y : ↑UI), (∫ (x : ↑UI), H (x, y) ^ 2) - (∫ (x : ↑UI), H (x, y)) ^ 2
  rw [integral_sub (cint (cont_int1 (by fun_prop))) (by icont), f2 H2] at c
  --> c : … ≤ (∫ (p : ↑UI × ↑UI), H p ^ 2) - ∫ (a : ↑UI), (∫ (x : ↑UI), H (x, a)) ^ 2
  simp only [← sq] at c
  --> c : ∫ (x : ↑UI), (∫ (y : ↑UI), H (x, y)) ^ 2 ∂volume - (∫ (p : ↑UI × ↑UI), H p) ^ 2 - (∫ (p : ↑UI × ↑UI), H p) ^ 2 + (∫ (p : ↑UI × ↑UI), H p) ^ 2 ≤ …
  linarith [mul_le_mul_of_nonneg_left c hW]

def dr (f : Space → ℝ) (φ : ℝ) (x : Space) : ℝ := cos φ * pd (unit 0) f x + sin φ * pd (unit 1) f x
def dt (f : Space → ℝ) (φ : ℝ) (x : Space) : ℝ := -sin φ * pd (unit 0) f x + cos φ * pd (unit 1) f x
variable {f : Space → ℝ}
theorem deriv_pt (hf : ContDiff ℝ 1 f) (ρ z φ : ℝ) : HasDerivAt (fun ρ => f (pt ρ z φ)) (dr f φ (pt ρ z φ)) ρ ∧
    HasDerivAt (fun z => f (pt ρ z φ)) (pd (unit 2) f (pt ρ z φ)) z ∧ HasDerivAt (fun φ => f (pt ρ z φ)) (ρ * dt f φ (pt ρ z φ)) φ := by
  have d := hf.differentiable one_ne_zero
  --> d : Differentiable ℝ f
  refine ⟨(Sphere.hasDerivAt_vector d ((hasDerivAt_id' ρ).mul_const (cos φ)) ((hasDerivAt_id' ρ).mul_const (sin φ)) (hasDerivAt_const ρ z)).congr_deriv ?_,
    (Sphere.hasDerivAt_vector d (hasDerivAt_const z (ρ * cos φ)) (hasDerivAt_const z (ρ * sin φ)) (hasDerivAt_id' z)).congr_deriv ?_,
    (Sphere.hasDerivAt_vector d ((hasDerivAt_cos φ).const_mul ρ) ((hasDerivAt_sin φ).const_mul ρ) (hasDerivAt_const φ z)).congr_deriv ?_⟩
  --> ⊢ ∑ k, ![1 * cos φ, 1 * sin φ, 0] k * pd (unit k) f !₂[ρ * cos φ, ρ * sin φ, z] = dr f φ (pt ρ z φ)
  all_goals simp [Fin.sum_univ_three, dr, dt, pt]
  --> ⊢ -(ρ * sin φ * pd (unit 0) f !₂[ρ * cos φ, ρ * sin φ, z]) + ρ * cos φ * pd (unit 1) f !₂[ρ * cos φ, ρ * sin φ, z] = ρ * (-(sin φ * pd (unit 0) f !₂[ρ * cos φ, ρ * sin φ, z]) + cos φ * pd (unit 1) f !₂[ρ * cos φ, ρ * sin φ, z])
  ring

namespace Rect
variable (R : Rect) {a W : ℝ}
def pos (k : ℕ) : ℝ := if k = 0 then R.s0 else if k = 1 then R.s1 else if k = 2 then R.z0 else R.z1
def fro (k : ℕ) : ℝ := if k = 0 then R.z1 else if k = 1 then R.z0 else if k = 2 then R.s1 else R.s0
def upto (k : ℕ) : ℝ := if k = 0 then R.z0 else if k = 1 then R.z1 else if k = 2 then R.s0 else R.s1
def trace (f : Space → ℝ) (t : UI) (k : ℕ) : ℝ :=
  ∫ y, f (R.P t (if k = 0 then (0, y) else if k = 1 then (1, y) else if k = 2 then (y, 0) else (y, 1)))
def prim (f : Space → ℝ) (t : UI) (d : ℕ) (p u : ℝ) : ℝ := ∫ v in (0:ℝ)..u, if d = 0 then f (pt √p v (ang t)) else f (pt √v p (ang t))
theorem trace_eq (hf : Continuous f) (t) {k} (hk : k < 4) :
    (R.upto k - R.fro k) * R.trace f t k = prim f t (k / 2) (R.pos k) (R.upto k) - prim f t (k / 2) (R.pos k) (R.fro k) := by
  have key (F : ℝ → ℝ) (h : Continuous F) (a b) := (ui_aff F a b).trans (intervalIntegral.integral_interval_sub_left (h.intervalIntegrable 0 b) (h.intervalIntegrable 0 a)).symm
  --> key : ∀ (F : ℝ → ℝ), Continuous F → ∀ (a b : ℝ), (b - a) * ∫ (t : ↑UI), F (a + (b - a) * ↑t) = (∫ (x : ℝ) in 0..b, F x) - ∫ (x : ℝ) in 0..a, F x
  have A (p) := key (fun v => f (pt √p v (ang t))) (by fun_prop) R.z0 R.z1
  --> A : ∀ (p : ℝ), (R.z1 - R.z0) * ∫ (t_1 : ↑UI), f (pt (√p) (R.z0 + (R.z1 - R.z0) * ↑t_1) (ang t)) = (∫ (x : ℝ) in 0..R.z1, f (pt (√p) x (ang t))) - ∫ (x : ℝ) in 0..R.z0, f (pt (√p) x (ang t))
  have B (p) := key (fun v => f (pt √v p (ang t))) (by fun_prop) R.s0 R.s1
  --> B : ∀ (p : ℝ), (R.s1 - R.s0) * ∫ (t_1 : ↑UI), f (pt (√(R.s0 + (R.s1 - R.s0) * ↑t_1)) p (ang t)) = (∫ (x : ℝ) in 0..R.s1, f (pt (√x) p (ang t))) - ∫ (x : ℝ) in 0..R.s0, f (pt (√x) p (ang t))
  interval_cases k <;> simp [trace, prim, pos, fro, upto, P, S, Z] <;> linarith [A R.s0, A R.s1, B R.z0, B R.z1]
def edge (a W : ℝ) (f : Space → ℝ) (d : ℕ → UI → ℝ) (t : UI) : ℝ := ∑ k ∈ range 4, R.vol * a * R.cond a W k * (2 * d k t * (R.av f t - R.trace f t k) - d k t ^ 2) +
  ∑ j ∈ range 2, R.vol * a * R.cond a W (2 * j) / (3 * R.rho a W j) * (d (2 * j) t + d (2 * j + 1) t) ^ 2
theorem cont_edge (hf : Continuous f) {d : ℕ → UI → ℝ} (hd : ∀ k, Continuous (d k)) : Continuous (R.edge a W f d) := by
  have := R.cont_av hf
  --> this : Continuous (R.av f)
  have : ∀ k, Continuous fun t => R.trace f t k := fun k => cont_int1 (by split_ifs <;> fun_prop)
  unfold edge; /-> ⊢ Continuous fun t => ∑ k ∈ range 4, R.vol * a * R.cond a W k * (2 * d k t * (R.av f t - R.trace f t k) - d k t ^ 2) + ∑ j ∈ range 2, R.vol * a * R.cond a W (2 * j) / (3 * R.rho a W j) * (d (2 * j) t + d (2 * j + 1) t) ^ 2 -/ fun_prop
variable {R}
theorem ok.rho_pos (h : R.ok) (A : R.Adm a W) (k) : 0 < R.rho a W k := by
  obtain ⟨a0, W0, t1, t2⟩ := A
  --> a0 : 0 < a;  W0 : 0 ≤ W;  t1 : R.tr a W < 1;  t2 : R.tz a W < 1
  have := sub_pos.2 t1; have := sub_pos.2 t2; have := h.1; have := h.1.trans_lt h.2.1
  --> this✝² : 0 < 1 - R.tr a W;  this✝¹ : 0 < 1 - R.tz a W;  this✝ : 0 ≤ R.s0;  this : 0 < R.s1
  have : 0 ≤ R.tr a W := by unfold tr; /-> ⊢ 0 ≤ W * (√R.s1 - √R.s0) ^ 2 / (8 * a) -/ positivity
  have : 0 ≤ R.tz a W := by unfold tz; /-> ⊢ 0 ≤ W * (R.z1 - R.z0) ^ 2 / (8 * a) -/ positivity
  unfold rho; /-> ⊢ 0 < if k = 0 then 1 + R.tr a W / (1 - R.tr a W) / max 1 (6 * R.s0 / (√R.s1 + √R.s0) ^ 2) else 1 + R.tz a W / (1 - R.tz a W) * (2 / 3) -/ split_ifs <;> positivity
theorem ok.cond_nn (h : R.ok) (A : R.Adm a W) (k) : 0 ≤ R.cond a W k := by
  have := h.rho_pos A (k / 2); have := h.1; have := h.1.trans_lt h.2.1
  --> this✝¹ : 0 < R.rho a W (k / 2);  this✝ : 0 ≤ R.s0;  this : 0 < R.s1
  unfold cond; /-> ⊢ 0 ≤ (2 * if k < 2 then (4 * if k = 0 then R.s0 else R.s1) / (R.s1 - R.s0) ^ 2 else 1 / (R.z1 - R.z0) ^ 2) / R.rho a W (k / 2) -/ split_ifs <;> positivity

theorem ok.cell (h : R.ok) (A : R.Adm a W) (hf : ContDiff ℝ 1 f) (M : ℕ) {d : ℕ → UI → ℝ} (hd : ∀ k, Continuous (d k)) :
    W * R.cov f f + (∫ t, R.edge a W f d t) + ∑ m ∈ Ms M, a * (m.natAbs : ℝ) ^ 2 / ((R.s0 + R.s1) / 2) * R.xs f m ^ 2 ≤ a * ∫ x in R.set, gradSq f x := by
  have c := hf.continuous
  --> c : Continuous f
  have cp (k) := cont_pd hf (unit k)
  --> cp : ∀ (k : Fin 3), Continuous (pd (unit k) f)
  have cr : Continuous fun p : UI × UI × UI => dr f (ang p.1) (R.P p.1 p.2) := by unfold dr; /-> ⊢ Continuous fun p => cos (ang p.1) * pd (unit 0) f (R.P p.1 p.2) + sin (ang p.1) * pd (unit 1) f (R.P p.1 p.2) -/ fun_prop
  have ct : Continuous fun p : UI × UI × UI => dt f (ang p.1) (R.P p.1 p.2) := by unfold dt; /-> ⊢ Continuous fun p => -sin (ang p.1) * pd (unit 0) f (R.P p.1 p.2) + cos (ang p.1) * pd (unit 1) f (R.P p.1 p.2) -/ fun_prop
  have sb : 0 < (R.s0 + R.s1) / 2 := by linarith [h.1, h.2.1]
  have a0 := A.1; have v0 := h.vol_pos
  --> a0 : 0 < a;  v0 : 0 < R.vol
  have cD' : Continuous fun p : UI × UI × UI => √(R.S p.2.1) * dt f (ang p.1) (R.P p.1 p.2) := .mul (by fun_prop) ct
  let D (t) := ∫ p, √(R.S p.1) * dt f (ang t) (R.P t p)
  have cD : Continuous D := cont_int2 cD'
  have hD (m) : fc (-m) D = m * fc m (R.av f) := by
    have sw (m) (F : UI → UI × UI → ℝ) (h : Continuous ↿F) : fc m (fun t => ∫ p, F t p) = ∫ p, fc m (F · p) := by
      simp only [fc, ← integral_const_mul]; /-> ⊢ ∫ (t : ↑UI) (a : ↑UI × ↑UI), cas m t * F t a = ∫ (p : ↑UI × ↑UI) (t : ↑UI), cas m t * F t p -/ exact integral_integral_swap (cint (((cont_cas m).comp continuous_fst).mul h))
    unfold av; rw [sw _ _ cD', sw _ _ (by fun_prop), ← integral_const_mul]
    --> ⊢ (∫ (p : ↑UI × ↑UI), fc (-m) fun x => √(R.S p.1) * dt f (ang x) (R.P x p)) = ∫ (a : ↑UI × ↑UI), ↑m * fc m fun x => f (R.P x a)
    congr with p
    --> p : ↑UI × ↑UI
    --> ⊢ (fc (-m) fun x => √(R.S p.1) * dt f (ang x) (R.P x p)) = ↑m * fc m fun x => f (R.P x p)
    exact fc_deriv (fun φ => (deriv_pt hf √(R.S p.1) (R.Z p.2) φ).2.2) (by unfold dt; fun_prop) (by simp [pt]) m
  have B := fc_bessel cD (Ms M)
  --> B : ∑ m ∈ Ms M, fc m D ^ 2 ≤ ∫ (t : ↑UI), D t ^ 2
  rw [← Ms_neg] at B
  --> B : ∑ m ∈ Ms M, fc (-m) D ^ 2 ≤ ∫ (t : ↑UI), D t ^ 2
  have key (t) : W * (R.vol * ((∫ p, f (R.P t p) * f (R.P t p)) - R.av f t * R.av f t)) + R.edge a W f d t + a * R.vol / ((R.s0 + R.s1) / 2) * D t ^ 2 ≤ a * (R.vol * R.av (gradSq f) t) := by
    have cr : Continuous fun p => dr f (ang t) (R.P t p) := by unfold dr; /-> ⊢ Continuous fun p => cos (ang t) * pd (unit 0) f (R.P t p) + sin (ang t) * pd (unit 1) f (R.P t p) -/ fun_prop
    have ct : Continuous fun p => dt f (ang t) (R.P t p) := by unfold dt; /-> ⊢ Continuous fun p => -sin (ang t) * pd (unit 0) f (R.P t p) + cos (ang t) * pd (unit 1) f (R.P t p) -/ fun_prop
    have s := square2 (H := fun p => f (R.P t p)) (A := fun p => dr f (ang t) (R.P t p) ^ 2) (B := fun p => pd (unit 2) f (R.P t p) ^ 2) (by fun_prop) (cr.pow 2) (by fun_prop)
      (div_nonneg A.2.1 a0.le)
      (fun y => h.line_s A (fun ρ => (deriv_pt hf ρ (R.Z y) (ang t)).1) (by unfold dr; fun_prop) (d 0 t) (d 1 t))
      (fun x => h.line_z A (fun z => (deriv_pt hf √(R.S x) z (ang t)).2.1) (by fun_prop) (d 2 t) (d 3 t))
    have cs := int_cs (μ := volume) (f := fun p : UI × UI => √(R.S p.1)) (by fun_prop) ct
    --> cs : (∫ (x : ↑UI × ↑UI), √(R.S x.1) * dt f (ang t) (R.P t x)) ^ 2 ≤ (∫ (x : ↑UI × ↑UI), √(R.S x.1) ^ 2) * ∫ (x : ↑UI × ↑UI), dt f (ang t) (R.P t x) ^ 2
    have m : ∫ p : UI × UI, √(R.S p.1) ^ 2 = (R.s0 + R.s1) / 2 := by
      simp only [sq_sqrt (h.S_nn _)]
      --> ⊢ ∫ (p : ↑UI × ↑UI), R.S p.1 = (R.s0 + R.s1) / 2
      rw [Measure.volume_eq_prod, integral_fun_fst]; unfold S
      --> ⊢ volume.real Set.univ • ∫ (x : ↑UI), R.s0 + (R.s1 - R.s0) * ↑x = (R.s0 + R.s1) / 2
      rw [integral_add (by icont) (by icont), integral_const_mul, ui_int fun t => t]; simp; /-> ⊢ R.s0 + (R.s1 - R.s0) * 2⁻¹ = (R.s0 + R.s1) / 2 -/ ring
    rw [m, ← div_le_iff₀' sb] at cs
    --> cs : … / ((R.s0 + R.s1) / 2) ≤ …
    have e : R.av (gradSq f) t = (∫ p, dr f (ang t) (R.P t p) ^ 2) + (∫ p, pd (unit 2) f (R.P t p) ^ 2) + ∫ p, dt f (ang t) (R.P t p) ^ 2 := by
      rw [← integral_add (by icont) (by icont), ← integral_add (by icont) (by icont), av]
      --> ⊢ ∫ (p : ↑UI × ↑UI), gradSq f (R.P t p) = ∫ (a : ↑UI × ↑UI), dr f (ang t) (R.P t a) ^ 2 + pd (unit 2) f (R.P t a) ^ 2 + dt f (ang t) (R.P t a) ^ 2
      congr with p; simp only [gradSq, Fin.sum_univ_three, dr, dt]
      --> p : ↑UI × ↑UI
      --> ⊢ pd (unit 0) f (R.P t p) ^ 2 + pd (unit 1) f (R.P t p) ^ 2 + pd (unit 2) f (R.P t p) ^ 2 = (cos (ang t) * pd (unit 0) f (R.P t p) + sin (ang t) * pd (unit 1) f (R.P t p)) ^ 2 + pd (unit 2) f (R.P t p) ^ 2 + (-sin (ang t) * pd (unit 0) f (R.P t p) + cos (ang t) * pd (unit 1) f (R.P t p)) ^ 2
      linear_combination -(pd (unit 0) f (R.P t p) ^ 2 + pd (unit 1) f (R.P t p) ^ 2) * sin_sq_add_cos_sq (ang t)
    rw [e, ← mul_assoc a]
    --> ⊢ … ≤ a * R.vol * (((∫ (p : ↑UI × ↑UI), dr f (ang t) (R.P t p) ^ 2) + ∫ (p : ↑UI × ↑UI), pd (unit 2) f (R.P t p) ^ 2) + ∫ (p : ↑UI × ↑UI), dt f (ang t) (R.P t p) ^ 2)
    refine le_trans (le_of_eq ?_) (mul_le_mul_of_nonneg_left (add_le_add s cs) (by positivity))
    simp only [edge, sum_range_succ, range_zero, sum_empty, trace, av, ← sq, D]; norm_num; field_simp; ring
  have := R.cont_av c; have := R.cont_edge (a := a) (W := W) c hd; have := R.cont_av (cont_gradSq hf)
  --> this✝¹ : Continuous (R.av f);  this✝ : Continuous (R.edge a W f d)
  --> this : Continuous (R.av (gradSq f))
  have : Continuous fun t => ∫ p, f (R.P t p) * f (R.P t p) := cont_int2 (by fun_prop)
  have := integral_mono (μ := volume) (by icont) (by icont) key
  --> this : ∫ (x : ↑UI), W * (R.vol * ((∫ (p : ↑UI × ↑UI), f (R.P x p) * f (R.P x p)) - R.av f x * R.av f x)) + R.edge a W f d x + a * R.vol / ((R.s0 + R.s1) / 2) * D x ^ 2 ≤ ∫ (x : ↑UI), a * (R.vol * R.av (gradSq f) x)
  rw [integral_add (by icont) (by icont), integral_add (by icont) (by icont)] at this
  --> this : ((∫ (a : ↑UI), W * (R.vol * ((∫ (p : ↑UI × ↑UI), f (R.P a p) * f (R.P a p)) - R.av f a * R.av f a))) + ∫ (a_1 : ↑UI), R.edge a W f d a_1) + ∫ (a_1 : ↑UI), a * R.vol / ((R.s0 + R.s1) / 2) * D a_1 ^ 2 ≤ …
  simp only [integral_const_mul] at this
  --> this : (W * (R.vol * ∫ (a : ↑UI), … - R.av f a * R.av f a) + ∫ (a_1 : ↑UI), R.edge a W f d a_1) + a * R.vol / ((R.s0 + R.s1) / 2) * ∫ (a : ↑UI), D a ^ 2 ≤ a * (R.vol * ∫ (a : ↑UI), R.av (gradSq f) a)
  rw [h.cov_eq c c, h.int (cont_gradSq hf)]
  --> ⊢ (W * (R.vol * ∫ (t : ↑UI), (∫ (p : ↑UI × ↑UI), f (R.P t p) * f (R.P t p)) - R.av f t * R.av f t) + ∫ (t : ↑UI), R.edge a W f d t) + … ≤ a * (R.vol * ∫ (t : ↑UI), R.av (gradSq f) t)
  refine le_trans (add_le_add le_rfl (le_trans (le_of_eq ?_) (mul_le_mul_of_nonneg_left B (by positivity)))) this
  --> ⊢ … = a * R.vol / ((R.s0 + R.s1) / 2) * ∑ m ∈ Ms M, fc (-m) D ^ 2
  rw [mul_sum]; refine sum_congr rfl fun m _ => ?_
  --> m : ℤ;  x✝ : m ∈ Ms M
  --> ⊢ a * ↑m.natAbs ^ 2 / ((R.s0 + R.s1) / 2) * R.xs f m ^ 2 = a * R.vol / ((R.s0 + R.s1) / 2) * fc (-m) D ^ 2
  simp [hD, xs, mul_pow, sq_sqrt v0.le]; /-> ⊢ a * ↑m ^ 2 / ((R.s0 + R.s1) / 2) * (R.vol * fc m (R.av f) ^ 2) = a * R.vol / ((R.s0 + R.s1) / 2) * (↑m ^ 2 * fc m (R.av f) ^ 2) -/ ring
end Rect

structure Faces (N E : ℕ) (R : ℕ → Rect) (own nc nk pc pk : ℕ → ℕ → ℕ) : Prop where
  h : ∀ c < N, ∀ k < 4, own c k < E → nc c k < N ∧ nk c k < 4 ∧ own (nc c k) (nk c k) = own c k ∧ pc (nc c k) (nk c k) = c ∧ pk (nc c k) (nk c k) = k ∧
    nk c k / 2 = k / 2 ∧ (R (nc c k)).pos (nk c k) = (R c).pos k ∧ (R (nc c k)).fro (nk c k) = (R c).upto k

variable {N E : ℕ} {R : ℕ → Rect} {own nc nk pc pk : ℕ → ℕ → ℕ}
def resist (N : ℕ) (R : ℕ → Rect) (own : ℕ → ℕ → ℕ) (a W : ℕ → ℝ) (e : ℕ) : ℝ :=
  ∑ c ∈ range N, ∑ k ∈ range 4, if own c k = e then ((R c).upto k - (R c).fro k) ^ 2 / ((R c).vol * a c * (R c).cond (a c) (W c) k) else 0
def inc (R : ℕ → Rect) (own : ℕ → ℕ → ℕ) (e c : ℕ) : ℝ := (∑ k ∈ range 4, if own c k = e then (R c).upto k - (R c).fro k else 0) / √(R c).vol
def gg (R : ℕ → Rect) (a W : ℕ → ℝ) (c k : ℕ) : ℝ := (R c).vol * a c * (R c).cond (a c) (W c) k
def share (N E : ℕ) (R : ℕ → Rect) (own : ℕ → ℕ → ℕ) (a W : ℕ → ℝ) (c k : ℕ) : ℝ :=
  if own c k < E then ((R c).upto k - (R c).fro k) / gg R a W c k / resist N R own a W (own c k) else 0
def rowv (N E : ℕ) (R : ℕ → Rect) (own : ℕ → ℕ → ℕ) (a W : ℕ → ℝ) (r d : ℕ) : ℝ := if r < E then inc R own r d else
  ∑ i ∈ range 2, share N E R own a W ((r - E) / 2) (2 * ((r - E) % 2) + i) * inc R own (own ((r - E) / 2) (2 * ((r - E) % 2) + i)) d
def roww (N E : ℕ) (R : ℕ → Rect) (own : ℕ → ℕ → ℕ) (a W : ℕ → ℝ) (r : ℕ) : ℝ := if r < E then 1 / resist N R own a W r else
  gg R a W ((r - E) / 2) (2 * ((r - E) % 2)) / (3 * (R ((r - E) / 2)).rho (a ((r - E) / 2)) (W ((r - E) / 2)) ((r - E) % 2))
def lapM (N E : ℕ) (R : ℕ → Rect) (own : ℕ → ℕ → ℕ) (a W : ℕ → ℝ) (c d : ℕ) : ℝ :=
  ∑ r ∈ range (E + N * 2), roww N E R own a W r * (rowv N E R own a W r c * rowv N E R own a W r d)
/-- What the finite-volume matrix `L` says about the kinetic energy. -/
def FVB (N : ℕ) (R : ℕ → Rect) (a W : ℕ → ℝ) (L : ℕ → ℕ → ℝ) : Prop := ∀ f, ContDiff ℝ 1 f → ∀ M,
  ∑ c ∈ range N, W c * (R c).cov f f + ∑ m ∈ Ms M, (quad N L (fun c => (R c).xs f m) +
    ∑ c ∈ range N, a c * (m.natAbs : ℝ) ^ 2 / (((R c).s0 + (R c).s1) / 2) * (R c).xs f m ^ 2) ≤ ∑ c ∈ range N, a c * ∫ x in (R c).set, gradSq f x

theorem fvb (G : Grid N R) (F : Faces N E R own nc nk pc pk) {a W : ℕ → ℝ} (A : ∀ c < N, (R c).Adm (a c) (W c))
    (hp : ∀ c < N, ∀ k < 4, own c k < E → 0 < (R c).cond (a c) (W c) k) : FVB N R a W (lapM N E R own a W) := fun f hf M => by
  --> ⊢ ∑ c ∈ range N, W c * (R c).cov f f + ∑ m ∈ Ms M, ((quad N (lapM N E R own a W) fun c => (R c).xs f m) + ∑ c ∈ range N, a c * ↑m.natAbs ^ 2 / (((R c).s0 + (R c).s1) / 2) * (R c).xs f m ^ 2) ≤ ∑ c ∈ range N, a c * ∫ (x : Space) in (R c).set, gradSq f x
  have cf := hf.continuous
  --> cf : Continuous f
  let X (v : ℕ → ℝ) (t) := ∑ c ∈ range N, v c * (√(R c).vol * (R c).av f t)
  have ca := fun c => (R c).cont_av cf
  --> ca : ∀ (c : ℕ), Continuous ((R c).av f)
  have cX : ∀ v, Continuous (X v) := fun v => by simp only [X]; /-> v : ℕ → ℝ  ⊢ Continuous fun t => ∑ c ∈ range N, v c * (√(R c).vol * (R c).av f t) -/ fun_prop
  let J (e) := X (inc R own e)
  let d (c k t) := share N E R own a W c k * J (own c k) t
  have cd : ∀ c k, Continuous (d c k) := fun c k => continuous_const.mul (cX _)
  refine le_trans ?_ (sum_le_sum fun c hc => (G.ok c (mem_range.1 hc)).cell (A c (mem_range.1 hc)) hf M (cd c))
  --> ⊢ … ≤ ∑ i ∈ range N, ((W i * (R i).cov f f + ∫ (t : ↑UI), (R i).edge (a i) (W i) f (d i) t) + ∑ m ∈ Ms M, a i * ↑m.natAbs ^ 2 / (((R i).s0 + (R i).s1) / 2) * (R i).xs f m ^ 2)
  simp only [sum_add_distrib]
  --> ⊢ ∑ c ∈ range N, W c * (R c).cov f f + ((∑ x ∈ Ms M, quad N (lapM N E R own a W) fun c => (R c).xs f x) + ∑ x ∈ Ms M, ∑ c ∈ range N, a c * ↑x.natAbs ^ 2 / (((R c).s0 + (R c).s1) / 2) * (R c).xs f x ^ 2) ≤ (∑ c ∈ range N, W c * (R c).cov f f + ∑ x ∈ range N, ∫ (t : ↑UI), (R x).edge (a x) (W x) f (d x) t) + ∑ x ∈ range N, ∑ m ∈ Ms M, a x * ↑m.natAbs ^ 2 / (((R x).s0 + (R x).s1) / 2) * (R x).xs f m ^ 2
  rw [sum_comm (s := Ms M) (t := range N), ← add_assoc]
  --> ⊢ (∑ c ∈ range N, W c * (R c).cov f f + ∑ x ∈ Ms M, …) + ∑ y ∈ range N, ∑ x ∈ Ms M, a y * ↑x.natAbs ^ 2 / (((R y).s0 + (R y).s1) / 2) * (R y).xs f x ^ 2 ≤ …
  gcongr _ + ?_ + _
  --> ⊢ (∑ x ∈ Ms M, …) ≤ …
  have gn (c) (hc : c < N) (k) : 0 ≤ gg R a W c k := mul_nonneg (mul_pos (G.ok c hc).vol_pos (A c hc).1).le ((G.ok c hc).cond_nn (A c hc) k)
  have rn (e) : 0 ≤ resist N R own a W e := sum_nonneg fun c hc => sum_nonneg fun k _ => by
    --> e c : ℕ;  hc : c ∈ range N;  k : ℕ;  x✝ : k ∈ range 4
    --> ⊢ 0 ≤ if own c k = e then ((R c).upto k - (R c).fro k) ^ 2 / ((R c).vol * a c * (R c).cond (a c) (W c) k) else 0
    split_ifs; /-> h✝ : own c k = e  ⊢ 0 ≤ ((R c).upto k - (R c).fro k) ^ 2 / ((R c).vol * a c * (R c).cond (a c) (W c) k) -/ exacts [div_nonneg (sq_nonneg _) (gn c (mem_range.1 hc) k), le_rfl]
  have wn (r) (hr : r ∈ range (E + N * 2)) : 0 ≤ roww N E R own a W r := by
    have := mem_range.1 hr
    --> this : r < E + N * 2
    unfold roww; split_ifs
    --> h✝ : r < E  ⊢ 0 ≤ 1 / resist N R own a W r
    · exact one_div_nonneg.2 (rn r)
    --> h✝ : ¬r < E
    --> ⊢ 0 ≤ gg R a W ((r - E) / 2) (2 * ((r - E) % 2)) / (3 * (R ((r - E) / 2)).rho (a ((r - E) / 2)) (W ((r - E) / 2)) ((r - E) % 2))
    · exact div_nonneg (gn _ (by omega) _) (mul_nonneg (by norm_num) ((G.ok _ (by omega)).rho_pos (A _ (by omega)) _).le)
  have e1 (v m) : ∑ c ∈ range N, v c * (R c).xs f m = fc m (X v) := by
    simp only [X, fc, mul_sum]; rw [integral_finset_sum _ (by icont)]
    --> ⊢ ∑ c ∈ range N, v c * (R c).xs f m = ∑ i ∈ range N, ∫ (a : ↑UI), cas m a * (v i * (√(R i).vol * (R i).av f a))
    simp only [mul_left_comm (cas _ _), integral_const_mul, Rect.xs, fc]
  unfold lapM; simp only [quad_sum, quad_mul, quad_outer, e1, ← sq]
  --> ⊢ ∑ x ∈ Ms M, ∑ x_1 ∈ range (E + N * 2), roww N E R own a W x_1 * fc x (X (rowv N E R own a W x_1)) ^ 2 ≤ …
  rw [sum_comm, ← integral_finset_sum _ fun c _ => cint ((R c).cont_edge cf (cd c))]
  --> ⊢ ∑ y ∈ range (E + N * 2), ∑ x ∈ Ms M, roww N E R own a W y * fc x (X (rowv N E R own a W y)) ^ 2 ≤ ∫ (a_1 : ↑UI), ∑ i ∈ range N, (R i).edge (a i) (W i) f (d i) a_1 ∂volume
  simp only [← mul_sum]
  --> ⊢ ∑ x ∈ range (E + N * 2), roww N E R own a W x * ∑ i ∈ Ms M, fc i (X (rowv N E R own a W x)) ^ 2 ≤ …
  refine (sum_le_sum fun e he => mul_le_mul_of_nonneg_left (fc_bessel (cX _) _) (wn e he)).trans ?_
  --> ⊢ ∑ i ∈ range (E + N * 2), roww N E R own a W i * ∫ (t : ↑UI), X (rowv N E R own a W i) t ^ 2 ≤ …
  simp only [← integral_const_mul]
  --> ⊢ ∑ x ∈ range (E + N * 2), ∫ (a_1 : ↑UI), roww N E R own a W x * X (rowv N E R own a W x) a_1 ^ 2 ≤ …
  rw [← integral_finset_sum _ (by icont)]
  --> ⊢ ∫ (a_1 : ↑UI), ∑ i ∈ range (E + N * 2), roww N E R own a W i * X (rowv N E R own a W i) a_1 ^ 2 ≤ …
  refine integral_mono (by icont) (cint (continuous_finset_sum _ fun c _ => (R c).cont_edge cf (cd c))) fun t => le_of_eq ?_
  --> t : ↑UI
  --> ⊢ ∑ i ∈ range (E + N * 2), roww N E R own a W i * X (rowv N E R own a W i) t ^ 2 = ∑ i ∈ range N, (R i).edge (a i) (W i) f (d i) t
  simp only [Rect.edge]
  --> ⊢ … = ∑ i ∈ range N, (∑ k ∈ range 4, (R i).vol * a i * (R i).cond (a i) (W i) k * (2 * d i k t * ((R i).av f t - (R i).trace f t k) - d i k t ^ 2) + ∑ j ∈ range 2, (R i).vol * a i * (R i).cond (a i) (W i) (2 * j) / (3 * (R i).rho (a i) (W i) j) * (d i (2 * j) t + d i (2 * j + 1) t) ^ 2)
  rw [sum_range_add, sum_add_distrib]; congr 1; swap
  --> ⊢ ∑ x ∈ range (N * 2), roww N E R own a W (E + x) * X (rowv N E R own a W (E + x)) t ^ 2 = ∑ x ∈ range N, ∑ j ∈ range 2, (R x).vol * a x * (R x).cond (a x) (W x) (2 * j) / (3 * (R x).rho (a x) (W x) j) * (d x (2 * j) t + d x (2 * j + 1) t) ^ 2
  · rw [← sum_range_div_mod]; refine sum_congr rfl fun r _ => ?_
    --> r : ℕ;  x✝ : r ∈ range (N * 2)
    --> ⊢ roww N E R own a W (E + r) * X (rowv N E R own a W (E + r)) t ^ 2 = (R (r / 2)).vol * a (r / 2) * (R (r / 2)).cond (a (r / 2)) (W (r / 2)) (2 * (r % 2)) / (3 * (R (r / 2)).rho (a (r / 2)) (W (r / 2)) (r % 2)) * (d (r / 2) (2 * (r % 2)) t + d (r / 2) (2 * (r % 2) + 1) t) ^ 2
    simp only [roww, X, rowv, d, J, Nat.not_lt.2 (Nat.le_add_right E r), if_false, Nat.add_sub_cancel_left, gg]; congr 2
    rw [mul_sum, mul_sum, ← sum_add_distrib]; refine sum_congr rfl fun c _ => ?_
    --> c : ℕ;  x✝ : c ∈ range N
    --> ⊢ (∑ x ∈ range 2, share N E R own a W (r / 2) (2 * (r % 2) + x) * inc R own (own (r / 2) (2 * (r % 2) + x)) c) * (√(R c).vol * (R c).av f t) = share N E R own a W (r / 2) (2 * (r % 2)) * (inc R own (own (r / 2) (2 * (r % 2))) c * (√(R c).vol * (R c).av f t)) + share N E R own a W (r / 2) (2 * (r % 2) + 1) * (inc R own (own (r / 2) (2 * (r % 2) + 1)) c * (√(R c).vol * (R c).av f t))
    simp only [sum_range_succ, range_zero, sum_empty, add_zero]; /-> ⊢ (0 + … * … + … * …) * (√(R c).vol * (R c).av f t) = share N E R own a W (r / 2) (2 * (r % 2)) * (inc R own (own (r / 2) (2 * (r % 2))) c * (√(R c).vol * (R c).av f t)) + share N E R own a W (r / 2) (2 * (r % 2) + 1) * (inc R own (own (r / 2) (2 * (r % 2) + 1)) c * (√(R c).vol * (R c).av f t)) -/ ring
  --> ⊢ ∑ x ∈ range E, roww N E R own a W x * X (rowv N E R own a W x) t ^ 2 = ∑ x ∈ range N, ∑ k ∈ range 4, (R x).vol * a x * (R x).cond (a x) (W x) k * (2 * d x k t * ((R x).av f t - (R x).trace f t k) - d x k t ^ 2)
  rw [← sum_product', ← sum_filter_of_ne (p := fun p : ℕ × ℕ => own p.1 p.2 ∈ range E) (fun p _ h => by by_contra h'; /-> p : ℕ × ℕ;  x✝ : p ∈ range N ×ˢ range 4;  h : (R p.1).vol * a p.1 * (R p.1).cond (a p.1) (W p.1) p.2 * (2 * d p.1 p.2 t * ((R p.1).av f t - (R p.1).trace f t p.2) - d p.1 p.2 t ^ 2) ≠ 0;  h' : own p.1 p.2 ∉ range E  ⊢ False -/ exact h (by simp [d, share, mem_range.not.1 h'])),
    ← sum_fiberwise_eq_sum_filter]
  --> ⊢ … = ∑ j ∈ range E, ∑ i ∈ range N ×ˢ range 4 with own i.1 i.2 = j, (R i.1).vol * a i.1 * (R i.1).cond (a i.1) (W i.1) i.2 * (2 * d i.1 i.2 t * ((R i.1).av f t - (R i.1).trace f t i.2) - d i.1 i.2 t ^ 2)
  refine sum_congr rfl fun e he => ?_
  --> e : ℕ;  he : e ∈ range E
  --> ⊢ roww N E R own a W e * X (rowv N E R own a W e) t ^ 2 = ∑ i ∈ range N ×ˢ range 4 with own i.1 i.2 = e, …
  have he := mem_range.1 he
  --> he : e < E
  have sS (F : ℕ → ℕ → ℝ) : ∑ c ∈ range N, ∑ k ∈ range 4, (if own c k = e then F c k else 0) = ∑ p ∈ range N ×ˢ range 4 with own p.1 p.2 = e, F p.1 p.2 := by
    rw [sum_filter, sum_product]
  have mS (p : ℕ × ℕ) : p ∈ {p ∈ range N ×ˢ range 4 | own p.1 p.2 = e} ↔ p.1 < N ∧ p.2 < 4 ∧ own p.1 p.2 = e := by simp [and_assoc]
  generalize {p ∈ range N ×ˢ range 4 | own p.1 p.2 = e} = S at *
  --> S : Finset (ℕ × ℕ)
  --> sS : ∀ (F : ℕ → ℕ → ℝ), (∑ c ∈ range N, ∑ k ∈ range 4, if own c k = e then F c k else 0) = ∑ p ∈ S, F p.1 p.2
  --> mS : ∀ (p : ℕ × ℕ), p ∈ S ↔ p.1 < N ∧ p.2 < 4 ∧ own p.1 p.2 = e  ⊢ … = ∑ i ∈ S, …
  have hS (p) (h : p ∈ S) := F.h p.1 ((mS p).1 h).1 p.2 ((mS p).1 h).2.1 (((mS p).1 h).2.2 ▸ he)
  --> hS : ∀ p ∈ S, nc p.1 p.2 < N ∧ nk p.1 p.2 < 4 ∧ own (nc p.1 p.2) (nk p.1 p.2) = own p.1 p.2 ∧ pc (nc p.1 p.2) (nk p.1 p.2) = p.1 ∧ pk (nc p.1 p.2) (nk p.1 p.2) = p.2 ∧ nk p.1 p.2 / 2 = p.2 / 2 ∧ (R (nc p.1 p.2)).pos (nk p.1 p.2) = (R p.1).pos p.2 ∧ (R (nc p.1 p.2)).fro (nk p.1 p.2) = (R p.1).upto p.2
  have z : ∑ p ∈ S, ((R p.1).upto p.2 - (R p.1).fro p.2) * (R p.1).trace f t p.2 = 0 := by
    rw [sum_congr rfl fun p hp => (R p.1).trace_eq cf t ((mS p).1 hp).2.1, sum_sub_distrib, sub_eq_zero]
    --> ⊢ ∑ x ∈ S, Rect.prim f t (x.2 / 2) ((R x.1).pos x.2) ((R x.1).upto x.2) = ∑ x ∈ S, Rect.prim f t (x.2 / 2) ((R x.1).pos x.2) ((R x.1).fro x.2)
    have m : Set.MapsTo (fun p : ℕ × ℕ => (nc p.1 p.2, nk p.1 p.2)) S S := fun p h =>
      (mS _).2 ⟨(hS p h).1, (hS p h).2.1, (hS p h).2.2.1.trans ((mS p).1 h).2.2⟩
    have i : Set.InjOn (fun p : ℕ × ℕ => (nc p.1 p.2, nk p.1 p.2)) S :=
      Set.LeftInvOn.injOn (f₁' := fun p : ℕ × ℕ => (pc p.1 p.2, pk p.1 p.2)) fun p h => Prod.ext (hS p h).2.2.2.1 (hS p h).2.2.2.2.1
    refine sum_nbij _ m i ((S.finite_toSet.injOn_iff_bijOn_of_mapsTo m).1 i).2.2 fun p h => ?_
    --> p : ℕ × ℕ;  h : p ∈ S
    --> ⊢ Rect.prim f t (p.2 / 2) ((R p.1).pos p.2) ((R p.1).upto p.2) = Rect.prim f t ((nc p.1 p.2, nk p.1 p.2).2 / 2) ((R (nc p.1 p.2, nk p.1 p.2).1).pos (nc p.1 p.2, nk p.1 p.2).2) ((R (nc p.1 p.2, nk p.1 p.2).1).fro (nc p.1 p.2, nk p.1 p.2).2)
    obtain ⟨-, -, -, -, -, a, b, c⟩ := hS p h
    --> A : ∀ c < N, (R c).Adm (a✝ c) (W c)
    --> hp : ∀ c < N, ∀ k < 4, own c k < E → 0 < (R c).cond (a✝ c) (W c) k
    --> gn : ∀ c < N, ∀ (k : ℕ), 0 ≤ gg R a✝ W c k;  rn : ∀ (e : ℕ), 0 ≤ resist N R own a✝ W e
    --> wn : ∀ r ∈ range (E + N * 2), 0 ≤ roww N E R own a✝ W r;  a : nk p.1 p.2 / 2 = p.2 / 2
    --> b : (R (nc p.1 p.2)).pos (nk p.1 p.2) = (R p.1).pos p.2
    --> c : (R (nc p.1 p.2)).fro (nk p.1 p.2) = (R p.1).upto p.2
    simp only [a, b, c]
  have : J e t = ∑ p ∈ S, ((R p.1).upto p.2 - (R p.1).fro p.2) * ((R p.1).av f t - (R p.1).trace f t p.2) := by
    simp only [mul_sub, sum_sub_distrib, z, sub_zero]
    --> ⊢ J e t = ∑ x ∈ S, ((R x.1).upto x.2 - (R x.1).fro x.2) * (R x.1).av f t
    rw [← sS fun c k => ((R c).upto k - (R c).fro k) * (R c).av f t]; refine sum_congr rfl fun c hc => ?_
    --> c : ℕ;  hc : c ∈ range N
    --> ⊢ inc R own e c * (√(R c).vol * (R c).av f t) = ∑ k ∈ range 4, if own c k = e then ((R c).upto k - (R c).fro k) * (R c).av f t else 0
    rw [inc, ← mul_assoc, div_mul_cancel₀ _ (sqrt_pos.2 (G.ok c (mem_range.1 hc)).vol_pos).ne']; /-> ⊢ (∑ k ∈ range 4, if own c k = e then (R c).upto k - (R c).fro k else 0) * (R c).av f t = … -/ simp only [sum_mul, ite_mul, zero_mul]
  have r : resist N R own a W e = ∑ p ∈ S, ((R p.1).upto p.2 - (R p.1).fro p.2) ^ 2 / gg R a W p.1 p.2 := sS _
  have v : rowv N E R own a W e = inc R own e := funext fun _ => if_pos he
  calc _ = 2 * (J e t / resist N R own a W e) * J e t - (J e t / resist N R own a W e) ^ 2 * resist N R own a W e := by
        rw [roww, if_pos he, v]; simp only [J]
        --> ⊢ 1 / resist N R own a W e * X (inc R own e) t ^ 2 = 2 * (X (inc R own e) t / resist N R own a W e) * X (inc R own e) t - (X (inc R own e) t / resist N R own a W e) ^ 2 * resist N R own a W e
        by_cases h : resist N R own a W e = 0
        --> h : resist N R own a W e = 0
        · simp [h]
        --> h : ¬resist N R own a W e = 0
        · field_simp; /-> ⊢ X (inc R own e) t ^ 2 = X (inc R own e) t ^ 2 * (2 - 1) -/ ring
    _ = _ := by
      generalize hl : J e t / resist N R own a W e = l
      --> l : ℝ;  hl : J e t / resist N R own a W e = l  ⊢ 2 * l * J e t - l ^ 2 * resist N R own a W e = …
      rw [this, r, mul_sum, mul_sum, ← sum_sub_distrib]; refine sum_congr rfl fun p h => ?_
      --> p : ℕ × ℕ;  h : p ∈ S
      --> ⊢ 2 * l * (((R p.1).upto p.2 - (R p.1).fro p.2) * ((R p.1).av f t - (R p.1).trace f t p.2)) - l ^ 2 * (((R p.1).upto p.2 - (R p.1).fro p.2) ^ 2 / gg R a W p.1 p.2) = (R p.1).vol * a p.1 * (R p.1).cond (a p.1) (W p.1) p.2 * (2 * d p.1 p.2 t * ((R p.1).av f t - (R p.1).trace f t p.2) - d p.1 p.2 t ^ 2)
      obtain ⟨h1, h2, h3⟩ := (mS p).1 h
      --> h1 : p.1 < N;  h2 : p.2 < 4;  h3 : own p.1 p.2 = e
      have := hp _ h1 _ h2 (h3 ▸ he); have := (G.ok _ h1).vol_pos; have := (A _ h1).1
      --> this✝¹ : 0 < (R p.1).cond (a p.1) (W p.1) p.2;  this✝ : 0 < (R p.1).vol;  this : 0 < a p.1
      have : d p.1 p.2 t = ((R p.1).upto p.2 - (R p.1).fro p.2) / gg R a W p.1 p.2 * l := by
        simp only [d, share, h3, he, if_true, ← hl]; /-> ⊢ … / resist N R own a W e * J e t = ((R p.1).upto p.2 - (R p.1).fro p.2) / gg R a W p.1 p.2 * (J e t / resist N R own a W e) -/ ring
      rw [this, gg]; /-> ⊢ … - l ^ 2 * (… / ((R p.1).vol * a p.1 * (R p.1).cond (a p.1) (W p.1) p.2)) = … * (2 * (((R p.1).upto p.2 - (R p.1).fro p.2) / ((R p.1).vol * a p.1 * (R p.1).cond (a p.1) (W p.1) p.2) * l) * … - (((R p.1).upto p.2 - (R p.1).fro p.2) / ((R p.1).vol * a p.1 * (R p.1).cond (a p.1) (W p.1) p.2) * l) ^ 2) -/ field_simp
end HF
end
end

-- Module Local
section
set_option maxHeartbeats 400000
noncomputable section
namespace HF
open QM Real Filter Topology Finset

def mi (i : ℕ) : ℤ := if i < 2 then 1 else if i < 4 then -1 else 0
def ra (i : ℕ) : ℕ := if i < 2 then i else i - 2
def cnt (ns m : ℕ) : ℕ := if m = 0 then ns else if m = 1 then 2 else 0
def off (m : ℕ) : ℕ := if m = 0 then 2 else 0
def idx (m : ℤ) (a : ℕ) : ℕ := if m = 1 then a else if m = -1 then 2 + a else 4 + a
theorem mi_le (i) : (mi i).natAbs ≤ 1 := by unfold mi; /-> ⊢ (if i < 2 then 1 else if i < 4 then -1 else 0).natAbs ≤ 1 -/ split_ifs <;> simp
theorem idx_spec {ns a : ℕ} {m : ℤ} (h : a < cnt ns m.natAbs) : idx m a < 4 + ns ∧ mi (idx m a) = m ∧ ra (idx m a) = off m.natAbs + a := by
  unfold cnt at h; unfold idx mi ra off; /-> h : a < if m.natAbs = 0 then ns else if m.natAbs = 1 then 2 else 0  ⊢ (long) -/ split_ifs at h <;> split_ifs <;> omega
theorem idx_surj {ns i : ℕ} (h : i < 4 + ns) : ∃ a < cnt ns (mi i).natAbs, idx (mi i) a = i := by
  unfold mi; split_ifs
  --> h✝ : i < 2  ⊢ ∃ a < cnt ns (Int.natAbs 1), idx 1 a = i
  · exact ⟨i, by simp [cnt]; omega, by simp [idx]⟩
  --> h✝¹ : ¬i < 2;  h✝ : i < 4  ⊢ ∃ a < cnt ns (-1).natAbs, idx (-1) a = i
  · exact ⟨i - 2, by simp [cnt]; omega, by simp [idx]; /-> ⊢ 2 + (i - 2) = i -/ omega⟩
  --> h✝¹ : ¬i < 2;  h✝ : ¬i < 4  ⊢ ∃ a < cnt ns (Int.natAbs 0), idx 0 a = i
  · exact ⟨i - 4, by simp [cnt]; omega, by simp [idx]; /-> ⊢ 4 + (i - 4) = i -/ omega⟩
theorem idx_inj {m a b} : idx m a = idx m b ↔ a = b := by unfold idx; /-> ⊢ ((if m = 1 then a else if m = -1 then 2 + a else 4 + a) = if m = 1 then b else if m = -1 then 2 + b else 4 + b) ↔ a = b -/ split_ifs <;> omega
theorem sum_blk (ns : ℕ) (m : ℤ) (F : ℕ → ℝ) : ∑ i ∈ range (4 + ns), (if mi i = m then F i else 0) = ∑ a ∈ range (cnt ns m.natAbs), F (idx m a) := by
  rw [← sum_filter]; refine (sum_nbij (idx m) (fun a ha => ?_) (fun a _ b _ => idx_inj.1) (fun i hi => ?_) fun _ _ => rfl).symm
  --> a : ℕ;  ha : a ∈ range (cnt ns m.natAbs)  ⊢ idx m a ∈ {a ∈ range (4 + ns) | mi a = m}
  · have := idx_spec (mem_range.1 ha); /-> this : idx m a < 4 + ns ∧ mi (idx m a) = m ∧ ra (idx m a) = off m.natAbs + a -/ simp [this]
  --> i : ℕ;  hi : i ∈ ↑({a ∈ range (4 + ns) | mi a = m})  ⊢ i ∈ idx m '' ↑(range (cnt ns m.natAbs))
  · obtain ⟨a, rfl⟩ := mem_filter.1 hi; /-> a : i ∈ range (4 + ns);  hi : i ∈ ↑({a ∈ range (4 + ns) | mi a = mi i})  ⊢ i ∈ idx (mi i) '' ↑(range (cnt ns (mi i).natAbs)) -/ simpa using idx_surj (mem_range.1 a)
theorem sum_orb (ns : ℕ) {M : ℕ} (h : 1 ≤ M) (F : ℕ → ℝ) : ∑ i ∈ range (4 + ns), F i = ∑ m ∈ Ms M, ∑ a ∈ range (cnt ns m.natAbs), F (idx m a) := by
  simp only [← sum_blk]; rw [sum_comm]; /-> ⊢ ∑ i ∈ range (4 + ns), F i = ∑ y ∈ range (4 + ns), ∑ x ∈ Ms M, if mi y = x then F y else 0 -/ simp [mem_Ms, (mi_le _).trans h]
theorem sum_cas (ns : ℕ) (t) (F : ℕ → ℝ) : ∑ i ∈ range (4 + ns), cas (mi i) t ^ 2 * F (ra i) = ∑ i ∈ range (4 + ns), F (ra i) := by
  rw [sum_range_add, sum_range_add _ 4]; congr 1
  --> ⊢ ∑ x ∈ range 4, cas (mi x) t ^ 2 * F (ra x) = ∑ x ∈ range 4, F (ra x)
  · simp [sum_range_succ, mi, ra, cas]; /-> ⊢ (cos (ang t) + sin (ang t)) ^ 2 * F 0 + (cos (ang t) + sin (ang t)) ^ 2 * F 1 + (cos (ang t) + -sin (ang t)) ^ 2 * F 0 + (cos (ang t) + -sin (ang t)) ^ 2 * F 1 = F 0 + F 1 + F 0 + F 1 -/ linear_combination 2 * (F 0 + F 1) * sin_sq_add_cos_sq (ang t)
  --> ⊢ ∑ x ∈ range ns, cas (mi (4 + x)) t ^ 2 * F (ra (4 + x)) = ∑ x ∈ range ns, F (ra (4 + x))
  · exact sum_congr rfl fun i _ => by rw [mi, if_neg (by omega), if_neg (by omega)]; /-> i : ℕ;  x✝ : i ∈ range ns  ⊢ cas 0 t ^ 2 * F (ra (4 + i)) = F (ra (4 + i)) -/ simp

def Below (F : ℕ → ℝ) (x : ℝ) : Prop := ∃ G, Tendsto G atTop (𝓝 x) ∧ ∀ᶠ M in atTop, F M ≤ G M
theorem Below.of {F G : ℕ → ℝ} {x y : ℝ} (h : Tendsto G atTop (𝓝 y)) (e : ∀ᶠ M in atTop, F M ≤ G M - y + x) : Below F x :=
  ⟨_, by simpa using (h.sub_const y).add_const x, e⟩

theorem conv_sum (n A B M : ℕ) (hM : A + B ≤ M) (k al : ℕ → ℕ → ℕ → ℝ) (h : ∀ l, B < l → ∀ c d, al l c d = 0) {f : ℕ → UI → ℝ} (hf : ∀ c, Continuous (f c)) :
    ∑ a ∈ Ms A, ∑ l ∈ Ms B, quad n (fun c d => k a.natAbs c d * al l.natAbs c d) (fun c => fc l fun t => cas a t * f c t) =
      ∑ m ∈ Ms M, quad n (convK A k al m.natAbs) fun c => fc m (f c) := by
  rw [hartleyQ n A B (fun a l c d => k a c d * al l c d) hf]
  --> ⊢ (∑ a ∈ Ms A, ∑ l ∈ Ms B, quad n … fun c => fc (l + a) (f c)) = …
  simp only [← convK_abs]; unfold convK; simp only [quad_sum]; rw [sum_comm (s := Ms M)]
  --> ⊢ … = ∑ y ∈ Ms A, ∑ x ∈ Ms M, quad n (fun i j => k y.natAbs i j * al (x - y).natAbs i j) fun c => fc x (f c)
  refine sum_congr rfl fun a ha => shift_sum _ _ a (fun l m => quad n (fun c d => k a.natAbs c d * al l.natAbs c d) fun c => fc m (f c)) fun l hl => ?_
  --> a : ℤ;  ha : a ∈ Ms A;  l : ℤ
  --> hl : (quad n (fun c d => k a.natAbs c d * al l.natAbs c d) fun c => fc (l + a) (f c)) ≠ 0
  --> ⊢ l.natAbs ≤ B ∧ (l + a).natAbs ≤ M
  have : l.natAbs ≤ B := by by_contra! hh; /-> hh : B < l.natAbs  ⊢ False -/ exact hl (by simp [quad, h _ hh])
  rw [mem_Ms] at ha; /-> ha : a.natAbs ≤ A -/ omega

namespace Rect
variable {R : Rect} {f q ψ : Space → ℝ} {m : ℤ} {u v : ℝ}
def Mode (R : Rect) (f : Space → ℝ) (m : ℤ) (u v : ℝ) : Prop := ∀ t, R.av f t = cas m t * u ∧ R.av (fun x => f x * f x) t = cas m t ^ 2 * (u ^ 2 + v)
def vt (R : Rect) (f : Space → ℝ) (t : UI) : ℝ := R.av (fun x => f x * f x) t - R.av f t * R.av f t
theorem cont_vt (hf : Continuous f) : Continuous (R.vt f) := (R.cont_av (hf.mul hf)).sub ((R.cont_av hf).mul (R.cont_av hf))
theorem ok.cov_vt (h : R.ok) (hf : Continuous f) : R.cov f f = R.vol * ∫ t, R.vt f t := h.cov_eq hf hf
theorem Mode.xs (H : R.Mode f m u v) (l) : R.xs f l = if m = l then √R.vol * u else 0 := by
  simp [Rect.xs, fc, (H _).1, ← mul_assoc, integral_mul_const, cas_orth, eq_comm]
theorem Mode.gb (H : R.Mode f m u v) (h : R.ok) : R.gb f q = √R.vol * u * R.xs q m := by
  simp only [Rect.gb, Rect.xs, fc, (H _).1, mul_right_comm _ u, integral_mul_const, ← mul_assoc, mul_self_sqrt h.vol_pos.le]
theorem Mode.cov (H : R.Mode f m u v) (h : R.ok) (hf : Continuous f) : R.cov f f = R.vol * v := by
  have e (t) : R.vt f t = cas m t * cas m t * v := by rw [vt, (H t).1, (H t).2]; /-> ⊢ cas m t ^ 2 * (u ^ 2 + v) - cas m t * u * (cas m t * u) = cas m t * cas m t * v -/ ring
  simp [h.cov_vt hf, e, integral_mul_const, cas_orth]
theorem ok.cov_le (h : R.ok) (hf : Continuous f) (hq : Continuous q) {e : ℝ} (he : 0 < e) (s : ℝ) : -(2 * s * R.cov f q) ≤ s ^ 2 * (R.cov f f / e) + e * R.cov q q := by
  have := ps_cov (f := ![f, q]) h (by simp [Fin.forall_fin_two, hf, hq]) ![s, e]
  --> this : 0 ≤ ∑ i, ∑ j, ![s, e] i * ![s, e] j * (fun i j => R.cov (![f, q] i) (![f, q] j)) i j
  simp [R.cov_comm q f] at this
  --> this : 0 ≤ s * s * R.cov f f + s * e * R.cov f q + (e * s * R.cov f q + e * e * R.cov q q)
  refine le_of_mul_le_mul_left ?_ he; rw [mul_add, mul_left_comm, mul_div_cancel₀ _ he.ne']; /-> ⊢ e * -(2 * s * R.cov f q) ≤ s ^ 2 * R.cov f f + e * (e * R.cov q q) -/ linarith

theorem ok.pot_cell (h : R.ok) (hf : Continuous f) (hq : Continuous q) (H : R.Mode f 0 u v) {lo e : ℝ} (he : 0 < e) (hlo : ∀ x ∈ R.set, lo ≤ f x) (l : ℝ) :
    (u - v / e - l) * R.gb q q + (lo - e - l) * R.cov q q ≤ ∫ x in R.set, (f x - l) * q x ^ 2 := by
  have c1 := R.cont_av hq; have c2 := R.cont_vt hq
  --> c1 : Continuous (R.av q);  c2 : Continuous (R.vt q)
  rw [h.cov_vt hq, gb, h.int (by fun_prop), mul_left_comm, mul_left_comm _ R.vol, ← mul_add, ← integral_const_mul, ← integral_const_mul, ← integral_add (by icont) (by icont)]
  --> ⊢ R.vol * ∫ (a : ↑UI), (u - v / e - l) * (R.av q a * R.av q a) + (lo - e - l) * R.vt q a ≤ R.vol * ∫ (t : ↑UI), R.av (fun x => (f x - l) * q x ^ 2) t
  refine mul_le_mul_of_nonneg_left (integral_mono (by icont) (cint (R.cont_av (by fun_prop))) fun t => ?_) h.vol_pos.le
  --> t : ↑UI
  --> ⊢ (u - v / e - l) * (R.av q t * R.av q t) + (lo - e - l) * R.vt q t ≤ R.av (fun x => (f x - l) * q x ^ 2) t
  obtain ⟨a, b⟩ := H t
  --> a : R.av f t = cas 0 t * u;  b : R.av (fun x => f x * f x) t = cas 0 t ^ 2 * (u ^ 2 + v)
  have y := cov_young (μ := volume) (f := fun p => -R.av q t * f (R.P t p)) (g := fun p => q (R.P t p)) (by fun_prop) (by fun_prop) he
  have p : 0 ≤ ∫ p, ((f (R.P t p) - l) * q (R.P t p) ^ 2 + -2 * R.av q t * (f (R.P t p) * q (R.P t p)) + R.av q t ^ 2 * f (R.P t p) + (l - lo) * (q (R.P t p) * q (R.P t p)) + 2 * lo * R.av q t * q (R.P t p) + -lo * R.av q t ^ 2) :=
    integral_nonneg_of_ae ((h.ae_mem t).mono fun p hp => (mul_nonneg (sub_nonneg.2 (hlo _ hp)) (sq_nonneg (q (R.P t p) - R.av q t))).trans_eq (by ring))
  iterate 5 rw [integral_add (by icont) (by icont)] at p
  --> p : 0 ≤ (((((∫ (a : ↑UI × ↑UI), (f (R.P t a) - l) * q (R.P t a) ^ 2) + ∫ (a : ↑UI × ↑UI), -2 * R.av q t * (f (R.P t a) * q (R.P t a))) + ∫ (a : ↑UI × ↑UI), R.av q t ^ 2 * f (R.P t a)) + ∫ (a : ↑UI × ↑UI), (l - lo) * (q (R.P t a) * q (R.P t a))) + ∫ (a : ↑UI × ↑UI), 2 * lo * R.av q t * q (R.P t a)) + ∫ (a : ↑UI × ↑UI), -lo * R.av q t ^ 2
  simp only [mul_mul_mul_comm (-R.av q t) (f _)] at y
  simp only [mul_assoc (-R.av q t), integral_const_mul] at y
  simp only [integral_const_mul, integral_const, probReal_univ, one_smul] at p
  --> p : 0 ≤ ((((… + -2 * R.av q t * ∫ (a : ↑UI × ↑UI), f (R.P t a) * q (R.P t a)) + R.av q t ^ 2 * ∫ (a : ↑UI × ↑UI), f (R.P t a)) + (l - lo) * ∫ (a : ↑UI × ↑UI), q (R.P t a) * q (R.P t a)) + 2 * lo * R.av q t * ∫ (a : ↑UI × ↑UI), q (R.P t a)) + -lo * R.av q t ^ 2
  simp only [vt, av, cas_zero] at *
  --> p : 0 ≤ ((((… + (-2 * ∫ (p : ↑UI × ↑UI), q (R.P t p)) * …) + (∫ (p : ↑UI × ↑UI), q (R.P t p)) ^ 2 * ∫ (a : ↑UI × ↑UI), f (R.P t a)) + …) + (2 * lo * ∫ (p : ↑UI × ↑UI), q (R.P t p)) * ∫ (p : ↑UI × ↑UI), q (R.P t p)) + -lo * (∫ (p : ↑UI × ↑UI), q (R.P t p)) ^ 2
  --> a : ∫ (p : ↑UI × ↑UI), f (R.P t p) = 1 * u
  --> b : ∫ (p : ↑UI × ↑UI), f (R.P t p) * f (R.P t p) = 1 ^ 2 * (u ^ 2 + v)
  --> ⊢ (u - v / e - l) * ((∫ (p : ↑UI × ↑UI), q (R.P t p)) * ∫ (p : ↑UI × ↑UI), q (R.P t p)) + (lo - e - l) * ((∫ (p : ↑UI × ↑UI), q (R.P t p) * q (R.P t p)) - (∫ (p : ↑UI × ↑UI), q (R.P t p)) * ∫ (p : ↑UI × ↑UI), q (R.P t p)) ≤ ∫ (p : ↑UI × ↑UI), (f (R.P t p) - l) * q (R.P t p) ^ 2
  rw [a, b] at y; rw [a] at p; /-> p : 0 ≤ ((… + … * (1 * u) + …) + …) + … -/ linear_combination y + p

theorem ok.exch_cell (h : R.ok) (hf : Continuous f) (hq : Continuous q) (hψ : Continuous ψ) (H : R.Mode f m u v) {S z w : ℝ} (hz : 0 < z) (hw : 0 < w)
    (hS : ∀ t, ∀ᵐ p, f (R.P t p) ^ 2 ≤ cas m t ^ 2 * S) :
    2 * ∫ x in R.set, f x * q x * ψ x ≤ 2 * (∫ t, u * (cas m t * (√R.vol * R.av q t)) * (√R.vol * R.av ψ t)) + z * R.gb ψ ψ + w * R.cov ψ ψ +
      R.vol * ∫ t, cas m t ^ 2 * ((v / z + 2 * S / w) * R.vt q t + 2 * v / w * (R.av q t * R.av q t)) := by
  have c1 := R.cont_av hq; have c2 := R.cont_vt hq; have c3 := R.cont_av hψ; have c4 := R.cont_vt hψ
  --> c1 : Continuous (R.av q);  c2 : Continuous (R.vt q);  c3 : Continuous (R.av ψ)
  --> c4 : Continuous (R.vt ψ)
  have e (t) : u * (cas m t * (√R.vol * R.av q t)) * (√R.vol * R.av ψ t) = R.vol * (cas m t * u * R.av q t * R.av ψ t) := by
    linear_combination (cas m t * u * R.av q t * R.av ψ t) * mul_self_sqrt h.vol_pos.le
  simp only [e]
  --> ⊢ … ≤ (2 * ∫ (t : ↑UI), R.vol * (cas m t * u * R.av q t * R.av ψ t)) + z * R.gb ψ ψ + w * R.cov ψ ψ + …
  rw [h.cov_vt hψ, gb, h.int (by fun_prop), integral_const_mul]; simp only [mul_left_comm _ R.vol, ← mul_add R.vol]
  --> ⊢ R.vol * (2 * ∫ (t : ↑UI), R.av (fun x => f x * q x * ψ x) t) ≤ R.vol * ((((2 * ∫ (a : ↑UI), cas m a * u * R.av q a * R.av ψ a) + z * ∫ (t : ↑UI), R.av ψ t * R.av ψ t) + w * ∫ (t : ↑UI), R.vt ψ t) + …)
  refine mul_le_mul_of_nonneg_left ?_ h.vol_pos.le
  --> ⊢ 2 * ∫ (t : ↑UI), R.av (fun x => f x * q x * ψ x) t ≤ (((2 * ∫ (a : ↑UI), cas m a * u * R.av q a * R.av ψ a) + z * ∫ (t : ↑UI), R.av ψ t * R.av ψ t) + w * ∫ (t : ↑UI), R.vt ψ t) + ∫ (t : ↑UI), cas m t ^ 2 * ((v / z + 2 * S / w) * R.vt q t + 2 * v / w * (R.av q t * R.av q t))
  simp only [← integral_const_mul]; iterate 3 rw [← integral_add (by icont) (by icont)]
  --> ⊢ ∫ (a : ↑UI), 2 * R.av (fun x => f x * q x * ψ x) a ≤ ∫ (a : ↑UI), 2 * (cas m a * u * R.av q a * R.av ψ a) + z * (R.av ψ a * R.av ψ a) + w * R.vt ψ a + cas m a ^ 2 * ((v / z + 2 * S / w) * R.vt q a + 2 * v / w * (R.av q a * R.av q a))
  refine integral_mono ((cint (R.cont_av (by fun_prop))).const_mul _) (by icont) fun t => ?_
  --> t : ↑UI
  --> ⊢ 2 * R.av (fun x => f x * q x * ψ x) t ≤ 2 * (cas m t * u * R.av q t * R.av ψ t) + z * (R.av ψ t * R.av ψ t) + w * R.vt ψ t + cas m t ^ 2 * ((v / z + 2 * S / w) * R.vt q t + 2 * v / w * (R.av q t * R.av q t))
  obtain ⟨a, b⟩ := H t
  --> a : R.av f t = cas m t * u;  b : R.av (fun x => f x * f x) t = cas m t ^ 2 * (u ^ 2 + v)
  have F : Continuous fun p => f (R.P t p) := by fun_prop
  have Q : Continuous fun p => q (R.P t p) := by fun_prop
  have P : Continuous fun p => ψ (R.P t p) := by fun_prop
  have y := cov_young (μ := volume) (f := fun p => f (R.P t p) * q (R.P t p)) (by fun_prop) P hw
  have cs := int_cs (μ := volume) (f := fun p => f (R.P t p) - R.av f t) (g := fun p => q (R.P t p) - R.av q t) (by fun_prop) (by fun_prop)
  --> cs : (∫ (x : ↑UI × ↑UI), (f (R.P t x) - R.av f t) * (q (R.P t x) - R.av q t)) ^ 2 ≤ (∫ (x : ↑UI × ↑UI), (f (R.P t x) - R.av f t) ^ 2) * ∫ (x : ↑UI × ↑UI), (q (R.P t x) - R.av q t) ^ 2
  simp only [sq] at cs; rw [int_centre F Q, int_centre F F, int_centre Q Q] at cs
  have y2 := young hz (R.av (fun x => f x * q x) t - R.av f t * R.av q t) (R.av ψ t)
  --> y2 : 2 * ((R.av (fun x => f x * q x) t - R.av f t * R.av q t) * R.av ψ t) ≤ (R.av (fun x => f x * q x) t - R.av f t * R.av q t) * (R.av (fun x => f x * q x) t - R.av f t * R.av q t) / z + z * (R.av ψ t * R.av ψ t)
  have vv : ∫ p, (f (R.P t p) * q (R.P t p) - R.av f t * R.av q t) * (f (R.P t p) * q (R.P t p) - R.av f t * R.av q t) ≤
      ∫ p, (2 * (cas m t ^ 2 * S) * ((q (R.P t p) - R.av q t) * (q (R.P t p) - R.av q t)) + 2 * R.av q t ^ 2 * ((f (R.P t p) - R.av f t) * (f (R.P t p) - R.av f t))) :=
    integral_mono_ae (by icont) (by icont) ((hS t).mono fun p hp => by
      --> p : ↑UI × ↑UI;  hp : f (R.P t p) ^ 2 ≤ cas m t ^ 2 * S
      --> ⊢ (fun p => (f (R.P t p) * q (R.P t p) - R.av f t * R.av q t) * (f (R.P t p) * q (R.P t p) - R.av f t * R.av q t)) p ≤ (fun p => 2 * (cas m t ^ 2 * S) * ((q (R.P t p) - R.av q t) * (q (R.P t p) - R.av q t)) + 2 * R.av q t ^ 2 * ((f (R.P t p) - R.av f t) * (f (R.P t p) - R.av f t))) p
      dsimp only; /-> ⊢ (f (R.P t p) * q (R.P t p) - R.av f t * R.av q t) * (f (R.P t p) * q (R.P t p) - R.av f t * R.av q t) ≤ 2 * (cas m t ^ 2 * S) * ((q (R.P t p) - R.av q t) * (q (R.P t p) - R.av q t)) + 2 * R.av q t ^ 2 * ((f (R.P t p) - R.av f t) * (f (R.P t p) - R.av f t)) -/ linarith [mul_le_mul_of_nonneg_right hp (sq_nonneg (q (R.P t p) - R.av q t)), sq_nonneg (f (R.P t p) * (q (R.P t p) - R.av q t) - R.av q t * (f (R.P t p) - R.av f t))])
  rw [integral_add (by icont) (by icont), integral_const_mul, integral_const_mul, int_centre F F, int_centre Q Q, int_centre (by fun_prop) (by fun_prop)] at vv
  have s := sq_nonneg (R.av (fun x => f x * q x) t - R.av f t * R.av q t)
  --> s : 0 ≤ (R.av (fun x => f x * q x) t - R.av f t * R.av q t) ^ 2
  simp only [vt, av] at *
  --> e : ∀ (t : ↑UI), u * (cas m t * (√R.vol * ∫ (p : ↑UI × ↑UI), q (R.P t p))) * (√R.vol * ∫ (p : ↑UI × ↑UI), ψ (R.P t p)) = R.vol * ((cas m t * u * ∫ (p : ↑UI × ↑UI), q (R.P t p)) * ∫ (p : ↑UI × ↑UI), ψ (R.P t p))
  --> a : ∫ (p : ↑UI × ↑UI), f (R.P t p) = cas m t * u
  --> b : ∫ (p : ↑UI × ↑UI), f (R.P t p) * f (R.P t p) = cas m t ^ 2 * (u ^ 2 + v)
  --> s : 0 ≤ ((∫ (p : ↑UI × ↑UI), f (R.P t p) * q (R.P t p)) - (∫ (p : ↑UI × ↑UI), f (R.P t p)) * ∫ (p : ↑UI × ↑UI), q (R.P t p)) ^ 2
  --> ⊢ (long)
  rw [a, b] at cs vv; rw [a] at y2 s
  --> y2 : 2 * (((∫ (p : ↑UI × ↑UI), f (R.P t p) * q (R.P t p)) - cas m t * u * ∫ (p : ↑UI × ↑UI), q (R.P t p)) * ∫ (p : ↑UI × ↑UI), ψ (R.P t p)) ≤ ((∫ (p : ↑UI × ↑UI), f (R.P t p) * q (R.P t p)) - cas m t * u * ∫ (p : ↑UI × ↑UI), q (R.P t p)) * ((∫ (p : ↑UI × ↑UI), f (R.P t p) * q (R.P t p)) - cas m t * u * ∫ (p : ↑UI × ↑UI), q (R.P t p)) / z + z * ((∫ (p : ↑UI × ↑UI), ψ (R.P t p)) * ∫ (p : ↑UI × ↑UI), ψ (R.P t p))
  --> s : 0 ≤ ((∫ (p : ↑UI × ↑UI), f (R.P t p) * q (R.P t p)) - cas m t * u * ∫ (p : ↑UI × ↑UI), q (R.P t p)) ^ 2
  --> ⊢ (long)
  linear_combination y + y2 + cs / z + vv / w + s / w
end Rect

variable {N : ℕ} {R : ℕ → Rect}
/-- The Coulomb operator lies below `kS` and a local term. -/
structure KOK (N : ℕ) (R : ℕ → Rect) (aK : ℝ) (z w D : ℕ → ℝ) (Mk : ℕ) (kS : ℕ → ℕ → ℕ → ℝ) : Prop where
  a0 : 0 ≤ aK
  pos : ∀ c < N, 0 < z c ∧ 0 < w c
  zero : ∀ l, Mk < l → ∀ c d, kS l c d = 0
  h : ∃ L star, FVB N R (fun _ => aK) w L ∧ ∀ (l : ℕ) (σ y : ℕ → ℝ), (l = 0 → y star = 0) →
    2 * ∑ c ∈ range N, σ c * y c + ∑ c ∈ range N, z c * (y c * y c) ≤ quad N L y + ∑ c ∈ range N, aK * (l : ℝ) ^ 2 / (R c).sm * y c ^ 2 + quad N (kS l) σ + ∑ c ∈ range N, D c * σ c ^ 2

theorem KOK.bound (G : Grid N R) {aK z w D Mk kS} (K : KOK N R aK z w D Mk kS) {f q ψ : Space → ℝ} (hf : Continuous f) (hq : Continuous q) (hψ : C1c ψ) {m} {u v S : ℕ → ℝ}
    (H : ∀ c < N, (R c).Mode f m (u c) (v c)) (hS : ∀ c < N, ∀ t, ∀ᵐ p, f ((R c).P t p) ^ 2 ≤ cas m t ^ 2 * S c) (ho : ∀ x, Out N R x → f x = 0) (hp : ∫ x, f x * q x = 0) :
    2 * ∫ x, f x * q x * ψ x ≤ aK * (∫ x, gradSq ψ x) + (∑ l ∈ Ms Mk, quad N (kS l.natAbs) (fun c => u c * fc l fun t => cas m t * (√(R c).vol * (R c).av q t)) +
      ∑ c ∈ range N, (R c).vol * ∫ t, cas m t ^ 2 * ((v c / z c + 2 * S c / w c) * (R c).vt q t + (2 * v c / w c + D c * u c ^ 2) * ((R c).av q t * (R c).av q t))) := by
  obtain ⟨L, star, fv, hg⟩ := K.h
  --> L : ℕ → ℕ → ℝ;  star : ℕ;  fv : FVB N R (fun x => aK) w L
  --> hg : ∀ (l : ℕ) (σ y : ℕ → ℝ), (l = 0 → y star = 0) → 2 * ∑ c ∈ range N, σ c * y c + ∑ c ∈ range N, z c * (y c * y c) ≤ quad N L y + ∑ c ∈ range N, aK * ↑l ^ 2 / (R c).sm * y c ^ 2 + quad N (kS l) σ + ∑ c ∈ range N, D c * σ c ^ 2
  obtain ⟨g, cg, g0, g1, g2⟩ : ∃ g, ContDiff ℝ 1 g ∧ (R star).xs g 0 = 0 ∧ gradSq g = gradSq ψ ∧ ∫ x, f x * q x * ψ x = ∫ x, f x * q x * g x := by
    have c := hψ.cont
    --> c : Continuous ψ
    refine ⟨fun x => ψ x - fc 0 ((R star).av ψ), hψ.1.sub contDiff_const, ?_, ?_, ?_⟩
    --> ⊢ (R star).xs (fun x => ψ x - fc 0 ((R star).av ψ)) 0 = 0
    · rw [Rect.xs_sub c continuous_const]; /-> ⊢ (R star).xs ψ 0 - (R star).xs (fun x => fc 0 ((R star).av ψ)) 0 = 0 -/ simp [Rect.xs, fc, Rect.av]
    --> ⊢ (gradSq fun x => ψ x - fc 0 ((R star).av ψ)) = gradSq ψ
    · ext x; /-> x : Space  ⊢ gradSq (fun x => ψ x - fc 0 ((R star).av ψ)) x = gradSq ψ x -/ simp only [gradSq, pd, fderiv_sub_const]
    --> ⊢ ∫ (x : Space), f x * q x * ψ x = ∫ (x : Space), f x * q x * (fun x => ψ x - fc 0 ((R star).av ψ)) x
    · have I (g : Space → ℝ) (h : Continuous g) := (G.int_eq (f := fun x => f x * q x * g x) (g := fun _ x => f x * q x * g x) (by fun_prop) (by simp) fun x hx => by simp [ho x hx]).1
      --> I : ∀ (g : Space → ℝ), Continuous g → Integrable (fun x => f x * q x * g x) volume
      simp only [mul_sub]; rw [integral_sub (I _ c) (I _ continuous_const), integral_mul_const, hp]; /-> ⊢ ∫ (x : Space), f x * q x * ψ x = (∫ (a : Space), f a * q a * ψ a) - 0 * fc 0 ((R star).av ψ) -/ ring
  have c := cg.continuous
  --> c : Continuous g
  have T : ∑ c ∈ range N, aK * ∫ x in (R c).set, gradSq g x ≤ aK * ∫ x, gradSq ψ x := by
    rw [← mul_sum, g1]; /-> ⊢ aK * ∑ i ∈ range N, ∫ (x : Space) in (R i).set, gradSq ψ x ≤ aK * ∫ (x : Space), gradSq ψ x -/ exact mul_le_mul_of_nonneg_left (G.sum_le (Rapid.gradSq hψ.trial).integrable (fun _ => cont_gradSq hψ.1) (fun _ _ _ _ => le_rfl) fun _ _ => by unfold gradSq; positivity) K.a0
  rw [g2, (G.int_eq (f := fun x => f x * q x * g x) (g := fun _ x => f x * q x * g x) (by fun_prop) (by simp) fun x hx => by simp [ho x hx]).2, mul_sum]
  --> ⊢ ∑ i ∈ range N, 2 * ∫ (x : Space) in (R i).set, f x * q x * g x ≤ …
  refine (sum_le_sum fun k hk => have hk := mem_range.1 hk; (G.ok k hk).exch_cell hf hq c (H k hk) (K.pos k hk).1 (K.pos k hk).2 (hS k hk)).trans ?_
  --> ⊢ ∑ i ∈ range N, ((2 * ∫ (t : ↑UI), u i * (cas m t * (√(R i).vol * (R i).av q t)) * (√(R i).vol * (R i).av g t)) + z i * (R i).gb g g + w i * (R i).cov g g + (R i).vol * ∫ (t : ↑UI), cas m t ^ 2 * ((v i / z i + 2 * S i / w i) * (R i).vt q t + 2 * v i / w i * ((R i).av q t * (R i).av q t))) ≤ …
  let σ (c t) := u c * (cas m t * (√(R c).vol * (R c).av q t))
  have cq := fun c => (R c).cont_av hq; have cv := fun c => (R c).cont_vt hq
  --> cq : ∀ (c : ℕ), Continuous ((R c).av q);  cv : ∀ (c : ℕ), Continuous ((R c).vt q)
  have cσ : ∀ c, Continuous (σ c) := fun c => by simp only [σ]; /-> c : ℕ  ⊢ Continuous fun t => u c * (cas m t * (√(R c).vol * (R c).av q t)) -/ fun_prop
  have key : 2 * ∑ c ∈ range N, (∫ t, σ c t * (√(R c).vol * (R c).av g t)) + ∑ c ∈ range N, z c * (R c).gb g g - ∑ c ∈ range N, D c * ∫ t, σ c t ^ 2 ≤
      aK * (∫ x, gradSq ψ x) - ∑ c ∈ range N, w c * (R c).cov g g + ∑ l ∈ Ms Mk, quad N (kS l.natAbs) fun c => fc l (σ c) := by
    refine le_of_tendsto ((((tendsto_finset_sum _ fun k _ => fc_lim₂ (g := fun t => √(R k).vol * (R k).av g t) (cσ k) (continuous_const.mul ((R k).cont_av c))).const_mul 2).add
      (tendsto_finset_sum _ fun k hk => ((G.ok k (mem_range.1 hk)).gb_lim c c).const_mul _)).sub (tendsto_finset_sum _ fun k _ => (fc_lim (cσ k)).const_mul _)) ((eventually_ge_atTop Mk).mono fun M hM => ?_)
    --> M : ℕ;  hM : Mk ≤ M
    --> ⊢ (2 * ∑ c ∈ range N, ∑ m ∈ Ms M, fc m (σ c) * fc m fun t => √(R c).vol * (R c).av g t) + ∑ c ∈ range N, z c * ∑ m ∈ Ms M, (R c).xs g m * (R c).xs g m - ∑ c ∈ range N, D c * ∑ m ∈ Ms M, fc m (σ c) ^ 2 ≤ …
    rw [sum_subset (s₁ := Ms Mk) (s₂ := Ms M) (fun l => by simp only [mem_Ms]; omega) fun l _ hl => by simp [quad, K.zero _ (not_le.1 (mem_Ms.not.1 hl))]]
    --> ⊢ … ≤ … + ∑ x ∈ Ms M, quad N (kS x.natAbs) fun c => fc x (σ c)
    have a := fv g cg M
    --> a : ∑ c ∈ range N, w c * (R c).cov g g + ∑ m ∈ Ms M, ((quad N L fun c => (R c).xs g m) + ∑ c ∈ range N, (fun x => aK) c * ↑m.natAbs ^ 2 / (((R c).s0 + (R c).s1) / 2) * (R c).xs g m ^ 2) ≤ ∑ c ∈ range N, (fun x => aK) c * ∫ (x : Space) in (R c).set, gradSq g x
    have b := sum_le_sum (s := Ms M) fun l _ => hg l.natAbs (fun c => fc l (σ c)) (fun c => (R c).xs g l) fun h => by rw [Int.natAbs_eq_zero.1 h]; /-> l : ℤ;  x✝ : l ∈ Ms M;  h : l.natAbs = 0  ⊢ (R star).xs g 0 = 0 -/ exact g0
    --> b : ∑ i ∈ Ms M, (2 * ∑ c ∈ range N, fc i (σ c) * (R c).xs g i + ∑ c ∈ range N, z c * ((R c).xs g i * (R c).xs g i)) ≤ ∑ i ∈ Ms M, (((quad N L fun c => (R c).xs g i) + ∑ c ∈ range N, aK * ↑i.natAbs ^ 2 / (R c).sm * (R c).xs g i ^ 2 + quad N (kS i.natAbs) fun c => fc i (σ c)) + ∑ c ∈ range N, D c * fc i (σ c) ^ 2)
    simp only [sum_add_distrib, ← mul_sum, Rect.sm] at a b T
    --> a : ∑ c ∈ range N, w c * (R c).cov g g + ((∑ x ∈ Ms M, quad N L fun c => (R c).xs g x) + ∑ x ∈ Ms M, ∑ x_1 ∈ range N, aK * ↑x.natAbs ^ 2 / (((R x_1).s0 + (R x_1).s1) / 2) * (R x_1).xs g x ^ 2) ≤ aK * ∑ i ∈ range N, ∫ (x : Space) in (R i).set, gradSq g x
    --> b : 2 * ∑ i ∈ Ms M, … + ∑ x ∈ Ms M, ∑ c ∈ range N, z c * ((R c).xs g x * (R c).xs g x) ≤ ((∑ x ∈ Ms M, quad N L fun c => (R c).xs g x) + ∑ x ∈ Ms M, ∑ c ∈ range N, aK * ↑x.natAbs ^ 2 / (((R c).s0 + (R c).s1) / 2) * (R c).xs g x ^ 2 + ∑ x ∈ Ms M, quad N (kS x.natAbs) fun c => fc x (σ c)) + ∑ x ∈ Ms M, ∑ c ∈ range N, D c * fc x (σ c) ^ 2
    --> T : aK * ∑ i ∈ range N, ∫ (x : Space) in (R i).set, gradSq g x ≤ aK * ∫ (x : Space), gradSq ψ x
    have ex (c m) : fc m (fun t => √(R c).vol * (R c).av g t) = (R c).xs g m := fc_const_mul _ _
    simp only [ex, mul_sum (Ms M) _ (z _), mul_sum (Ms M) _ (D _), sum_comm (s := range N) (t := Ms M)]; /-> ⊢ 2 * ∑ y ∈ Ms M, ∑ x ∈ range N, fc y (σ x) * (R x).xs g y + ∑ y ∈ Ms M, ∑ x ∈ range N, z x * ((R x).xs g y * (R x).xs g y) - ∑ y ∈ Ms M, ∑ x ∈ range N, D x * fc y (σ x) ^ 2 ≤ … -/ linarith
  have e (c) : (R c).vol * ∫ t, cas m t ^ 2 * ((v c / z c + 2 * S c / w c) * (R c).vt q t + (2 * v c / w c + D c * u c ^ 2) * ((R c).av q t * (R c).av q t)) =
      (R c).vol * (∫ t, cas m t ^ 2 * ((v c / z c + 2 * S c / w c) * (R c).vt q t + 2 * v c / w c * ((R c).av q t * (R c).av q t))) + D c * ∫ t, u c ^ 2 * (cas m t ^ 2 * ((R c).vol * (R c).av q t ^ 2)) := by
    simp only [← integral_const_mul]; rw [← integral_add (by icont) (by icont)]; congr 1 with t; /-> t : ↑UI  ⊢ (R c).vol * (cas m t ^ 2 * …) = (R c).vol * (cas m t ^ 2 * …) + D c * (u c ^ 2 * …) -/ ring
  rw [sum_congr rfl fun k (hk : k ∈ range N) => show D k * ∫ t, σ k t ^ 2 = D k * ∫ t, u k ^ 2 * (cas m t ^ 2 * ((R k).vol * (R k).av q t ^ 2)) by
    simp only [σ, mul_pow, sq_sqrt (G.ok k (mem_range.1 hk)).vol_pos.le]] at key
  --> key : … - ∑ k ∈ range N, D k * ∫ (t : ↑UI), u k ^ 2 * (cas m t ^ 2 * ((R k).vol * (R k).av q t ^ 2)) ≤ …
  simp only [σ, fc_const_mul (u _)] at key
  --> key : (2 * ∑ x ∈ range N, ∫ (t : ↑UI), u x * (cas m t * (√(R x).vol * (R x).av q t)) * (√(R x).vol * (R x).av g t)) + ∑ c ∈ range N, z c * (R c).gb g g - … ≤ … + ∑ x ∈ Ms Mk, quad N (kS x.natAbs) fun c => u c * fc x fun t => cas m t * (√(R c).vol * (R c).av q t)
  simp only [e, sum_add_distrib, ← mul_sum]; linarith

/-- The orbitals of one spin on the cells: means, variances and suprema. -/
structure OrbC (N : ℕ) (R : ℕ → Rect) (ns : ℕ) (u : ℕ → Space → ℝ) (um uv us : ℕ → ℕ → ℝ) : Prop where
  orb : Orb fun i : Fin (4 + ns) => u i
  mode : ∀ i < 4 + ns, ∀ c < N, (R c).Mode (u i) (mi i) (um (ra i) c) (uv (ra i) c)
  sup : ∀ i < 4 + ns, ∀ c < N, ∀ t, ∀ᵐ p, u i ((R c).P t p) ^ 2 ≤ cas (mi i) t ^ 2 * us (ra i) c
  out : ∀ i < 4 + ns, ∀ x, Out N R x → u i x = 0
def Pm (ns : ℕ) (um : ℕ → ℕ → ℝ) (m c d : ℕ) : ℝ := ∑ a ∈ range (cnt ns m), um (off m + a) c * um (off m + a) d
variable {ns : ℕ} {u : ℕ → Space → ℝ} {um uv us : ℕ → ℕ → ℝ} {q : Space → ℝ}

theorem OrbC.exch (G : Grid N R) (O : OrbC N R ns u um uv us) {aK z w D Mk kS} (K : KOK N R aK z w D Mk kS) (hq : Continuous q) (hp : ∀ i < 4 + ns, ∫ x, u i x * q x = 0) :
    ∃ B : ℕ → ℝ, (∀ i < 4 + ns, ∀ ψ, C1c ψ → 2 * ∫ x, u i x * q x * ψ x ≤ aK * (∫ x, gradSq ψ x) + B i) ∧ ∀ M ≥ 1 + Mk, ∑ i ∈ range (4 + ns), B i =
      ∑ m ∈ Ms M, quad N (convK 1 (Pm ns um) kS m.natAbs) (fun c => (R c).xs q m) + ∑ c ∈ range N, ((∑ i ∈ range (4 + ns), (uv (ra i) c / z c + 2 * us (ra i) c / w c)) * (R c).cov q q +
        (∑ i ∈ range (4 + ns), (2 * uv (ra i) c / w c + D c * um (ra i) c ^ 2)) * (R c).gb q q) := by
  refine ⟨fun i => _, fun i hi ψ hψ => K.bound G (O.orb.c ⟨i, hi⟩).cont hq hψ (m := mi i) (u := um (ra i)) (v := uv (ra i)) (S := us (ra i)) (O.mode i hi) (O.sup i hi) (O.out i hi) (hp i hi), fun M hM => ?_⟩
  --> M : ℕ;  hM : M ≥ 1 + Mk  ⊢ (long)
  have cq := fun c => (R c).cont_av hq; have cv := fun c => (R c).cont_vt hq
  --> cq : ∀ (c : ℕ), Continuous ((R c).av q);  cv : ∀ (c : ℕ), Continuous ((R c).vt q)  ⊢ (long)
  rw [sum_add_distrib]; congr 1
  --> ⊢ (∑ x ∈ range (4 + ns), ∑ l ∈ Ms Mk, quad N (kS l.natAbs) fun c => um (ra x) c * fc l fun t => cas (mi x) t * (√(R c).vol * (R c).av q t)) = ∑ m ∈ Ms M, …
  · have := conv_sum N 1 Mk M hM (Pm ns um) kS K.zero (f := fun c t => √(R c).vol * (R c).av q t) (by fun_prop)
    --> this : (∑ a ∈ Ms 1, ∑ l ∈ Ms Mk, quad N (fun c d => Pm ns um a.natAbs c d * kS l.natAbs c d) fun c => fc l fun t => cas a t * (√(R c).vol * (R c).av q t)) = ∑ m ∈ Ms M, quad N (convK 1 (Pm ns um) kS ↑m.natAbs) fun c => fc m fun t => √(R c).vol * (R c).av q t
    simp only [fc_const_mul √(R _).vol, ← Rect.xs.eq_1] at this
    --> this : … = ∑ x ∈ Ms M, quad N (convK 1 (Pm ns um) kS ↑x.natAbs) fun c => (R c).xs q x
    rw [← this, sum_orb ns le_rfl]; refine sum_congr rfl fun m _ => ?_
    --> m : ℤ;  x✝ : m ∈ Ms 1
    --> ⊢ (∑ a ∈ range (cnt ns m.natAbs), ∑ l ∈ Ms Mk, quad N (kS l.natAbs) fun c => um (ra (idx m a)) c * fc l fun t => cas (mi (idx m a)) t * (√(R c).vol * (R c).av q t)) = ∑ l ∈ Ms Mk, quad N (fun c d => Pm ns um m.natAbs c d * kS l.natAbs c d) fun c => fc l fun t => cas m t * (√(R c).vol * (R c).av q t)
    rw [sum_comm]; refine sum_congr rfl fun l _ => ?_
    --> l : ℤ;  x✝ : l ∈ Ms Mk
    --> ⊢ (∑ x ∈ range (cnt ns m.natAbs), quad N (kS l.natAbs) fun c => um (ra (idx m x)) c * fc l fun t => cas (mi (idx m x)) t * (√(R c).vol * (R c).av q t)) = …
    simp only [Pm, sum_mul, quad_sum]; refine sum_congr rfl fun a ha => ?_
    --> a : ℕ;  ha : a ∈ range (cnt ns m.natAbs)
    --> ⊢ (quad N (kS l.natAbs) fun c => um (ra (idx m a)) c * fc l fun t => cas (mi (idx m a)) t * (√(R c).vol * (R c).av q t)) = quad N (fun i j => um (off m.natAbs + a) i * um (off m.natAbs + a) j * kS l.natAbs i j) …
    obtain ⟨-, e1, e2⟩ := idx_spec (mem_range.1 ha)
    --> e1 : mi (idx m a) = m;  e2 : ra (idx m a) = off m.natAbs + a
    rw [e1, e2]; /-> ⊢ (quad N (kS l.natAbs) fun c => um (off m.natAbs + a) c * …) = quad N (fun i j => um (off m.natAbs + a) i * um (off m.natAbs + a) j * kS l.natAbs i j) fun c => fc l fun t => cas m t * (√(R c).vol * (R c).av q t) -/ exact sum_congr rfl fun _ _ => sum_congr rfl fun _ _ => by ring
  --> ⊢ ∑ x ∈ range (4 + ns), ∑ c ∈ range N, (R c).vol * ∫ (t : ↑UI), cas (mi x) t ^ 2 * ((uv (ra x) c / z c + 2 * us (ra x) c / w c) * (R c).vt q t + (2 * uv (ra x) c / w c + D c * um (ra x) c ^ 2) * ((R c).av q t * (R c).av q t)) = …
  · rw [sum_comm]; refine sum_congr rfl fun c hc => ?_
    --> c : ℕ;  hc : c ∈ range N  ⊢ ∑ x ∈ range (4 + ns), … = … + …
    rw [← mul_sum, ← integral_finset_sum _ (by icont), (G.ok c (mem_range.1 hc)).cov_vt hq, Rect.gb]
    --> ⊢ (R c).vol * ∫ (a : ↑UI), ∑ i ∈ range (4 + ns), cas (mi i) a ^ 2 * (… * (R c).vt q a + … * ((R c).av q a * (R c).av q a)) = (∑ i ∈ range (4 + ns), (uv (ra i) c / z c + 2 * us (ra i) c / w c)) * ((R c).vol * ∫ (t : ↑UI), (R c).vt q t) + (∑ i ∈ range (4 + ns), (2 * uv (ra i) c / w c + D c * um (ra i) c ^ 2)) * ((R c).vol * ∫ (t : ↑UI), (R c).av q t * (R c).av q t)
    simp only [fun t => sum_cas ns t fun r => (uv r c / z c + 2 * us r c / w c) * (R c).vt q t + (2 * uv r c / w c + D c * um r c ^ 2) * ((R c).av q t * (R c).av q t)]
    --> ⊢ (R c).vol * ∫ (a : ↑UI), ∑ i ∈ range (4 + ns), … = …
    conv_lhs => enter [2, 2, t]; rw [sum_add_distrib, ← sum_mul, ← sum_mul]
    --> ⊢ (R c).vol * ∫ (t : ↑UI), … * (R c).vt q t + … * ((R c).av q t * (R c).av q t) = (∑ i ∈ range (4 + ns), (uv (ra i) c / z c + 2 * us (ra i) c / w c)) * ((R c).vol * ∫ (t : ↑UI), (R c).vt q t) + (∑ i ∈ range (4 + ns), (2 * uv (ra i) c / w c + D c * um (ra i) c ^ 2)) * …
    rw [integral_add (by icont) (by icont), integral_const_mul, integral_const_mul]; /-> ⊢ (R c).vol * ((… * ∫ (a : ↑UI), (R c).vt q a) + … * ∫ (a : ↑UI), (R c).av q a * (R c).av q a) = … -/ ring

theorem OrbC.penalty (G : Grid N R) (O : OrbC N R ns u um uv us) (hq : Continuous q) {i} (hi : i < 4 + ns) (hp : ∫ x, u i x * q x = 0) {s : ℝ} {W : ℕ → ℝ} (hs : 0 ≤ s)
    (hW : ∀ c < N, 0 < W c) (h : s * ∑ c ∈ range N, (R c).vol * uv (ra i) c / W c ≤ 1) :
    s * (∑ c ∈ range N, √(R c).vol * um (ra i) c * (R c).xs q (mi i)) ^ 2 ≤ ∑ c ∈ range N, W c * (R c).cov q q := by
  have cu : Continuous (u i) := (O.orb.c ⟨i, hi⟩).cont
  rw [(G.int_eq (f := fun x => u i x * q x) (g := fun _ x => u i x * q x) (by fun_prop) (by simp) fun x hx => by simp [O.out i hi x hx]).2] at hp
  --> hp : ∑ c ∈ range N, ∫ (x : Space) in (R c).set, u i x * q x = 0
  have e : ∑ c ∈ range N, (R c).cov (u i) q = -∑ c ∈ range N, √(R c).vol * um (ra i) c * (R c).xs q (mi i) := by
    simp only [Rect.cov, sum_sub_distrib, hp, zero_sub]; congr 1
    --> ⊢ ∑ x ∈ range N, (R x).gb (u i) q = ∑ c ∈ range N, √(R c).vol * um (ra i) c * (R c).xs q (mi i)
    exact sum_congr rfl fun c hc => (O.mode i hi c (mem_range.1 hc)).gb (G.ok c (mem_range.1 hc))
  generalize ∑ c ∈ range N, √(R c).vol * um (ra i) c * (R c).xs q (mi i) = X at *
  --> X : ℝ;  e : ∑ c ∈ range N, (R c).cov (u i) q = -X  ⊢ s * X ^ 2 ≤ ∑ c ∈ range N, W c * (R c).cov q q
  have := sum_le_sum (s := range N) fun c hc => have hc := mem_range.1 hc; (O.mode i hi c hc).cov (G.ok c hc) cu ▸ (G.ok c hc).cov_le cu hq (hW c hc) (s * X)
  --> this : ∑ i_1 ∈ range N, -(2 * (s * X) * (R i_1).cov (u i) q) ≤ ∑ i_1 ∈ range N, ((s * X) ^ 2 * ((R i_1).vol * uv (ra i) i_1 / W i_1) + W i_1 * (R i_1).cov q q)
  simp only [sum_neg_distrib, sum_add_distrib, ← mul_sum, e] at this
  --> this : -(2 * (s * X) * -X) ≤ (s * X) ^ 2 * ∑ i_1 ∈ range N, (R i_1).vol * uv (ra i) i_1 / W i_1 + ∑ x ∈ range N, W x * (R x).cov q q
  linarith [mul_le_mul_of_nonneg_left h (mul_nonneg hs (sq_nonneg X))]

theorem tb_cov {ι : Type*} [Fintype ι] [DecidableEq ι] {R : Rect} (h : R.ok) {r : ι → Space → ℝ} (hr : ∀ i, Continuous (r i)) {W : ℝ} (hW : 0 < W) :
    ∃ E, TB E (W⁻¹ * ∑ a, R.cov (r a) (r a)) ∧ ∀ (c : ι → ℝ) q, Continuous q → -(2 * ∑ a, c a * R.cov (r a) q) ≤ E c + W * R.cov q q := by
  refine ⟨_, ((ps_cov h hr).tb fun _ _ => R.cov_comm _ _).mul (inv_nonneg.2 hW.le), fun c q hq => ?_⟩
  --> c : ι → ℝ;  q : Space → ℝ;  hq : Continuous q
  --> ⊢ -(2 * ∑ a, c a * R.cov (r a) q) ≤ W⁻¹ * ∑ a, ∑ b, c a * c b * R.cov (r a) (r b) + W * R.cov q q
  have := ps_cov (f := fun o : Option ι => o.elim q r) h (by rintro (_ | i); exacts [hq, hr i]) fun o => o.elim W c
  --> this : 0 ≤ ∑ i, ∑ j, i.elim W c * j.elim W c * (fun i j => R.cov (i.elim q r) (j.elim q r)) i j
  simp only [Fintype.sum_option, Option.elim, sum_add_distrib, R.cov_comm q (r _), mul_comm (c _) W, mul_assoc W, ← mul_sum] at this
  --> this : 0 ≤ W * (W * R.cov q q) + W * ∑ i, c i * R.cov (r i) q + (W * ∑ i, c i * R.cov (r i) q + ∑ x, ∑ x_1, c x * c x_1 * R.cov (r x) (r x_1))
  refine le_of_mul_le_mul_left ?_ hW; rw [mul_add, mul_inv_cancel_left₀ hW.ne']; /-> ⊢ W * -(2 * ∑ a, c a * R.cov (r a) q) ≤ ∑ a, ∑ b, c a * c b * R.cov (r a) (r b) + W * (W * R.cov q q) -/ linarith

/-- The matrix of one Fourier block, on the cell averages followed by the scaled overlaps with the orbitals. -/
def wmat (N : ℕ) (Aq U r : ℕ → ℕ → ℝ) (a d : ℕ) : ℝ := r a d - ∑ c ∈ range N, U a c * Aq c d
def cmat (N : ℕ) (Aq U r H : ℕ → ℕ → ℝ) (a b : ℕ) : ℝ := H a b - ∑ d ∈ range N, (wmat N Aq U r a d + r a d) * U b d
def amat (N k : ℕ) (sc : ℝ) (Aq U r H : ℕ → ℕ → ℝ) (i j : ℕ) : ℝ :=
  if i < N then (if j < N then Aq i j else wmat N Aq U r (j - N) i / sc) else
  if j < N then wmat N Aq U r (i - N) j / sc else (cmat N Aq U r H (i - N) (j - N) + cmat N Aq U r H (j - N) (i - N)) / (2 * sc ^ 2)
def padm (n : ℕ) (A : ℕ → ℕ → ℝ) (i j : ℕ) : ℝ := if i < n ∧ j < n then A i j else if i = j then 1 else 0
def join (N k : ℕ) (sc : ℝ) (x y : ℕ → ℝ) (c : ℕ) : ℝ := if c < N then x c else if c < N + k then sc * y (c - N) else 0
theorem amat_quad {k : ℕ} (hk : k ≤ 9) {sc : ℝ} (hs : sc ≠ 0) {Aq : ℕ → ℕ → ℝ} (hA : ∀ c d, Aq c d = Aq d c) (U r H) (x y : ℕ → ℝ) :
    quad (N + 9) (padm (N + k) (amat N k sc Aq U r H)) (join N k sc x y) = quad N Aq (fun c => x c - ∑ a ∈ range k, y a * U a c) +
      2 * ∑ a ∈ range k, y a * ∑ c ∈ range N, r a c * (x c - ∑ b ∈ range k, y b * U b c) + quad k H y := by
  have e1 : quad (N + 9) (padm (N + k) (amat N k sc Aq U r H)) (join N k sc x y) = quad (N + k) (amat N k sc Aq U r H) (join N k sc x y) := by
    simp only [quad, ← sum_lt (Nat.add_le_add_left hk N)]; refine sum_congr rfl fun i _ => ?_
    --> i : ℕ;  x✝ : i ∈ range (N + 9)
    --> ⊢ ∑ j ∈ range (N + 9), join N k sc x y i * padm (N + k) (amat N k sc Aq U r H) i j * join N k sc x y j = if i < N + k then ∑ a ∈ range (N + 9), if a < N + k then join N k sc x y i * amat N k sc Aq U r H i a * join N k sc x y a else 0 else 0
    have z (i) (h : ¬i < N + k) : join N k sc x y i = 0 := by rw [join, if_neg (by omega), if_neg h]
    split_ifs with h
    --> h : i < N + k
    --> ⊢ ∑ j ∈ range (N + 9), join N k sc x y i * padm (N + k) (amat N k sc Aq U r H) i j * join N k sc x y j = ∑ a ∈ range (N + 9), if a < N + k then join N k sc x y i * amat N k sc Aq U r H i a * join N k sc x y a else 0
    · exact sum_congr rfl fun j _ => by split_ifs with h' <;> simp [padm, h, h', z]
    --> h : ¬i < N + k
    --> ⊢ ∑ j ∈ range (N + 9), join N k sc x y i * padm (N + k) (amat N k sc Aq U r H) i j * join N k sc x y j = 0
    · simp [z i h]
  have e2 : quad (N + k) (amat N k sc Aq U r H) (join N k sc x y) = quad N Aq x + 2 * ∑ a ∈ range k, y a * ∑ c ∈ range N, wmat N Aq U r a c * x c +
      (quad k (cmat N Aq U r H) y + quad k (fun a b => cmat N Aq U r H b a) y) / 2 := by
    rw [two_mul, ← add_assoc, add_assoc (_ + _), quad, sum_range_add]; simp only [sum_range_add _ N k, sum_add_distrib]
    have n (a) : ¬N + a < N := by omega
    congr 2
    --> ⊢ ∑ x_1 ∈ range N, ∑ j ∈ range N, join N k sc x y x_1 * amat N k sc Aq U r H x_1 j * join N k sc x y j = quad N Aq x
    · exact sum_congr rfl fun i hi => sum_congr rfl fun j hj => by simp [amat, join, mem_range.1 hi, mem_range.1 hj]
    --> ⊢ ∑ x_1 ∈ range N, ∑ x_2 ∈ range k, join N k sc x y x_1 * amat N k sc Aq U r H x_1 (N + x_2) * join N k sc x y (N + x_2) = …
    · rw [sum_comm]; simp only [mul_sum]; /-> ⊢ ∑ y_1 ∈ range k, ∑ x_1 ∈ range N, join N k sc x y x_1 * amat N k sc Aq U r H x_1 (N + y_1) * join N k sc x y (N + y_1) = ∑ x_1 ∈ range k, ∑ i ∈ range N, y x_1 * (wmat N Aq U r x_1 i * x i) -/ exact sum_congr rfl fun i hi => sum_congr rfl fun j hj => by simp [amat, join, n, mem_range.1 hi, mem_range.1 hj]; /-> i : ℕ;  hi : i ∈ range k;  j : ℕ;  hj : j ∈ range N  ⊢ x j * (wmat N Aq U r i j / sc) * (sc * y i) = y i * (wmat N Aq U r i j * x j) -/ field_simp
    --> ⊢ ∑ x_1 ∈ range k, ∑ j ∈ range N, join N k sc x y (N + x_1) * amat N k sc Aq U r H (N + x_1) j * join N k sc x y j = …
    · simp only [mul_sum]; /-> ⊢ … = ∑ x_1 ∈ range k, ∑ i ∈ range N, y x_1 * (wmat N Aq U r x_1 i * x i) -/ exact sum_congr rfl fun i hi => sum_congr rfl fun j hj => by simp [amat, join, n, mem_range.1 hi, mem_range.1 hj]; /-> i : ℕ;  hi : i ∈ range k;  j : ℕ;  hj : j ∈ range N  ⊢ sc * y i * (wmat N Aq U r i j / sc) * x j = y i * (wmat N Aq U r i j * x j) -/ field_simp
    --> ⊢ ∑ x_1 ∈ range k, ∑ x_2 ∈ range k, join N k sc x y (N + x_1) * amat N k sc Aq U r H (N + x_1) (N + x_2) * join N k sc x y (N + x_2) = …
    · simp only [quad, ← sum_add_distrib, sum_div]; /-> ⊢ … = ∑ x ∈ range k, ∑ i ∈ range k, (y x * cmat N Aq U r H x i * y i + y x * cmat N Aq U r H i x * y i) / 2 -/ exact sum_congr rfl fun i hi => sum_congr rfl fun j hj => by simp [amat, join, n, mem_range.1 hi, mem_range.1 hj]; /-> i : ℕ;  hi : i ∈ range k;  j : ℕ;  hj : j ∈ range k  ⊢ sc * y i * ((cmat N Aq U r H i j + cmat N Aq U r H j i) / (2 * sc ^ 2)) * (sc * y j) = (y i * cmat N Aq U r H i j * y j + y i * cmat N Aq U r H j i * y j) / 2 -/ field_simp
  rw [e1, e2, quad_transpose (A := cmat N Aq U r H)]
  --> ⊢ quad N Aq x + 2 * ∑ a ∈ range k, y a * ∑ c ∈ range N, wmat N Aq U r a c * x c + (quad k (cmat N Aq U r H) y + quad k (cmat N Aq U r H) y) / 2 = …
  have e3 : quad k (cmat N Aq U r H) y = quad k H y - ∑ a ∈ range k, y a * ∑ c ∈ range N, (wmat N Aq U r a c + r a c) * ∑ b ∈ range k, y b * U b c := by
    unfold cmat; rw [quad_sub]; congr 1; refine sum_congr rfl fun a _ => ?_
    --> a : ℕ;  x✝ : a ∈ range k
    --> ⊢ ∑ j ∈ range k, y a * (fun a b => ∑ d ∈ range N, (wmat N Aq U r a d + r a d) * U b d) a j * y j = …
    simp only [mul_sum, sum_mul]; rw [sum_comm]; /-> ⊢ ∑ y_1 ∈ range N, ∑ x ∈ range k, y a * ((wmat N Aq U r a y_1 + r a y_1) * U x y_1) * y x = ∑ x ∈ range N, ∑ i ∈ range k, y a * ((wmat N Aq U r a x + r a x) * (y i * U i x)) -/ exact sum_congr rfl fun _ _ => sum_congr rfl fun _ _ => by ring
  have e4 (z : ℕ → ℝ) : ∑ a ∈ range k, y a * ∑ c ∈ range N, wmat N Aq U r a c * z c = ∑ a ∈ range k, y a * ∑ c ∈ range N, r a c * z c - bil N Aq (fun c => ∑ b ∈ range k, y b * U b c) z := by
    simp only [wmat, sub_mul, sum_sub_distrib, mul_sub]; congr 1
    --> ⊢ ∑ x ∈ range k, y x * ∑ x_1 ∈ range N, (∑ c ∈ range N, U x c * Aq c x_1) * z x_1 = …
    simp only [bil, mul_sum, sum_mul, sum_comm (s := range N) (t := range k)]; refine sum_congr rfl fun a _ => ?_
    --> a : ℕ;  x✝ : a ∈ range k
    --> ⊢ ∑ x ∈ range N, ∑ i ∈ range N, y a * (U a i * Aq i x * z x) = ∑ x ∈ range N, ∑ x_1 ∈ range N, y a * U a x * Aq x x_1 * z x_1
    rw [sum_comm]; /-> ⊢ ∑ y_1 ∈ range N, ∑ x ∈ range N, y a * (U a y_1 * Aq y_1 x * z x) = … -/ exact sum_congr rfl fun _ _ => sum_congr rfl fun _ _ => by ring
  have e5 (z : ℕ → ℝ) : quad N Aq (fun c => x c - z c) = quad N Aq x - 2 * bil N Aq z x + bil N Aq z z := by
    have : bil N Aq x z = bil N Aq z x := by rw [bil, sum_comm]; /-> ⊢ ∑ y ∈ range N, ∑ x_1 ∈ range N, x x_1 * Aq x_1 y * z y = bil N Aq z x -/ exact sum_congr rfl fun _ _ => sum_congr rfl fun _ _ => by rw [hA]; /-> x✝² : x✝³ ∈ range N;  x✝ : x✝¹ ∈ range N  ⊢ x x✝¹ * Aq x✝³ x✝¹ * z x✝³ = z x✝³ * Aq x✝³ x✝¹ * x x✝¹ -/ ring
    simp only [quad, bil, sub_mul, mul_sub, sum_sub_distrib] at this ⊢; linarith
  rw [e3, e5]; simp only [add_mul, mul_add, mul_sub, sum_add_distrib, sum_sub_distrib, e4]; ring
end HF
end
end

-- Module Geo
def Geo.Facts : Prop :=
  (∀ «c» : ℕ, «c» < (Numerics.«dNT») → (((0 : ℝ) ≤ (Numerics.«dS0» «c»)) ∧ (((Numerics.«dS0» «c») < (Numerics.«dS1» «c»)) ∧ ((Numerics.«dZ0» «c») < (Numerics.«dZ1» «c»))))) ∧
  (∀ «c» : ℕ, «c» < (Numerics.«dNT») → (∀ «d» : ℕ, «d» < (Numerics.«dNT») → ((«c» = «d») ∨ … (the rest restates the numerics in Lean)
section
set_option maxHeartbeats 400000
noncomputable section
namespace HF
open QM Real Filter Topology Finset Numerics
def RR (c : ℕ) : Rect := ⟨dS0 c, dS1 c, dZ0 c, dZ1 c⟩
abbrev PT (n : ℕ) (P : ℕ → Co) : Space → ℝ := pf dNT RR (fun _ => n) P
abbrev PN (n : ℕ) (P : ℕ → Co) : Space → ℝ := pf dN RR (fun _ => n) P
theorem sq2_nn (x) : 0 ≤ sq2 x := by unfold sq2; positivity
@[simp] theorem Y_zero (x) : Y 0 x = 1 := by simp [Y]
theorem Rect.ok.mode {R : Rect} (h : R.ok) {l : ℤ} (hl : l.natAbs ≤ 2) (n P) {f : Space → ℝ} (e : ∀ x ∈ R.set, f x = Y l x * R.fn n P x) :
    R.Mode f l (R.mo l.natAbs n P 0 0) (R.dot (2 * l.natAbs) n n P P - R.mo l.natAbs n P 0 0 ^ 2) := fun t => by
  --> ⊢ R.av f t = cas l t * R.mo l.natAbs n P 0 0 ∧ R.av (fun x => f x * f x) t = cas l t ^ 2 * (R.mo l.natAbs n P 0 0 ^ 2 + (R.dot (2 * l.natAbs) n n P P - R.mo l.natAbs n P 0 0 ^ 2))
  rw [h.av_congr e, h.av_congr (f := fun x => f x * f x) fun x hx => by rw [e x hx], add_sub_cancel, ← h.mean_eq, ← h.dot_eq]
  --> ⊢ R.av (fun x => Y l x * R.fn n P x) t = cas l t * ∫ (p : ↑UI × ↑UI), √(R.S p.1) ^ l.natAbs * R.fp n P p ∧ R.av (fun x => Y l x * R.fn n P x * (Y l x * R.fn n P x)) t = cas l t ^ 2 * ∫ (p : ↑UI × ↑UI), √(R.S p.1) ^ (2 * l.natAbs) * R.fp n P p * R.fp n P p
  simp only [Rect.av, Y_P hl, h.fn_P, ← integral_const_mul]; /-> ⊢ ∫ (p : ↑UI × ↑UI), cas l t * √(R.S p.1) ^ l.natAbs * R.fp n P p = ∫ (a : ↑UI × ↑UI), cas l t * (√(R.S a.1) ^ l.natAbs * R.fp n P a) ∧ ∫ (p : ↑UI × ↑UI), cas l t * √(R.S p.1) ^ l.natAbs * R.fp n P p * (cas l t * √(R.S p.1) ^ l.natAbs * R.fp n P p) = ∫ (a : ↑UI × ↑UI), cas l t ^ 2 * (√(R.S a.1) ^ (2 * l.natAbs) * R.fp n P a * R.fp n P a) -/ constructor <;> congr 1 with p <;> ring
theorem Rect.low {R : Rect} {x} (hx : x ∈ R.set) (P : Co) : P 0 0 + |P 0 0| - pabs 20 P R.ds R.dz ≤ R.fn 20 P x :=
  ev_low (by norm_num) (Rect.near_set hx).1 (Rect.near_set hx).2
theorem tri_eq {f : ℕ → ℕ → ℝ} (h : ∀ c d, f c d = f d c) (c d) : (if min c d ≤ max c d then f (max c d) (min c d) else 0) = f c d := by
  rw [if_pos min_le_max]; rcases le_total c d with a | a <;> simp [a, h d]
variable (hG : Geo.Facts)
include hG
theorem gT : Grid dNT RR := ⟨hG.1, fun c hc d hd x ⟨⟨a1, a2⟩, a3, a4⟩ ⟨⟨b1, b2⟩, b3, b4⟩ => (hG.2.1 c hc d hd).resolve_right (by
  --> ⊢ ¬(dS1 c ≤ dS0 d ∨ dS1 d ≤ dS0 c ∨ dZ1 c ≤ dZ0 d ∨ dZ1 d ≤ dZ0 c)
  simp only [RR] at *; /-> x✝¹ : x ∈ { s0 := dS0 c, s1 := dS1 c, z0 := dZ0 c, z1 := dZ1 c }.set;  x✝ : x ∈ { s0 := dS0 d, s1 := dS1 d, z0 := dZ0 d, z1 := dZ1 d }.set;  a1 : dS0 c ≤ sq2 x;  a2 : sq2 x < dS1 c;  a3 : dZ0 c ≤ x.ofLp 2;  a4 : x.ofLp 2 < dZ1 c;  b1 : dS0 d ≤ sq2 x;  b2 : sq2 x < dS1 d;  b3 : dZ0 d ≤ x.ofLp 2;  b4 : x.ofLp 2 < dZ1 d -/ rintro (h | h | h | h) <;> linarith)⟩
theorem N_le : dN ≤ dNT := hG.2.2.2.1.1
theorem eta_pos : 0 < dEta := hG.2.2.2.1.2.1
theorem gN : Grid dN RR := (gT hG).mono (N_le hG)
theorem cover (i) : i < dNN → ∀ x ∈ (RR i).set, ∃ c < dTop i, x ∈ (RR c).set := by
  induction i using Nat.strong_induction_on with | _ i ih
  --> ih : ∀ m < i, m < dNN → ∀ x ∈ (RR m).set, ∃ c < dTop m, x ∈ (RR c).set
  intro hi x hx
  --> hi : i < dNN;  x : Space;  hx : x ∈ (RR i).set
  obtain h | ⟨a, b, ta, tb, h1, h2, h3, h4, h⟩ := hG.2.2.1 i hi; /-> h : i < dTop i -/ · exact ⟨i, h, hx⟩
  --> a : dKa i < i;  b : dKb i < i;  ta : dTop (dKa i) ≤ dTop i;  tb : dTop (dKb i) ≤ dTop i
  --> h1 : dS0 (dKa i) ≤ dS0 i;  h2 : dZ0 (dKa i) ≤ dZ0 i;  h3 : dS1 i ≤ dS1 (dKb i)
  --> h4 : dZ1 i ≤ dZ1 (dKb i)
  --> h : dS0 (dKb i) ≤ dS1 (dKa i) ∧ dZ1 i ≤ dZ1 (dKa i) ∧ dZ0 (dKb i) ≤ dZ0 i ∨ dZ0 (dKb i) ≤ dZ1 (dKa i) ∧ dS1 i ≤ dS1 (dKa i) ∧ dS0 (dKb i) ≤ dS0 i
  have : x ∈ (RR (dKa i)).set ∨ x ∈ (RR (dKb i)).set := by
    clear ih hG; simp only [Rect.set, RR, Set.mem_setOf_eq, Set.mem_Ico] at *; /-> hx : (dS0 i ≤ sq2 x ∧ sq2 x < dS1 i) ∧ dZ0 i ≤ x.ofLp 2 ∧ x.ofLp 2 < dZ1 i  ⊢ (dS0 (dKa i) ≤ sq2 x ∧ sq2 x < dS1 (dKa i)) ∧ dZ0 (dKa i) ≤ x.ofLp 2 ∧ x.ofLp 2 < dZ1 (dKa i) ∨ (dS0 (dKb i) ≤ sq2 x ∧ sq2 x < dS1 (dKb i)) ∧ dZ0 (dKb i) ≤ x.ofLp 2 ∧ x.ofLp 2 < dZ1 (dKb i) -/ grind
  rcases this with h | h
  --> h : x ∈ (RR (dKa i)).set
  · exact (ih _ a (by omega) x h).imp fun _ h => ⟨by omega, h.2⟩
  --> h : x ∈ (RR (dKb i)).set
  · exact (ih _ b (by omega) x h).imp fun _ h => ⟨by omega, h.2⟩
theorem out_node {i n x} (h : i < dNN ∧ dTop i ≤ n ∧ dS0 i ≤ 0) (hx : Out n RR x) : dS1 i ≤ sq2 x ∨ x 2 ≤ dZ0 i ∨ dZ1 i ≤ x 2 := by
  by_contra! H
  --> H : sq2 x < dS1 i ∧ dZ0 i < x.ofLp 2 ∧ x.ofLp 2 < dZ1 i  ⊢ False
  obtain ⟨c, a, b⟩ := cover hG i h.1 x ⟨⟨h.2.2.trans (sq2_nn x), H.1⟩, H.2.1.le, H.2.2⟩
  --> c : ℕ;  a : c < dTop i;  b : x ∈ (RR c).set
  exact hx c (by omega) b
theorem out_box {x} (hx : Out dN RR x) : dS1 dBox ≤ sq2 x ∨ x 2 ≤ dZ0 dBox ∨ dZ1 dBox ≤ x 2 := out_node hG hG.2.2.2.1.2.2.2.1 hx
theorem out_root {x} (hx : Out dNT RR x) : dS1 dRoot ≤ sq2 x ∨ x 2 ≤ dZ0 dRoot ∨ dZ1 dRoot ≤ x 2 := out_node hG hG.2.2.2.1.2.2.2.2 hx
theorem out_T {x} (hx : Out dNT RR x) : Out dN RR x := fun c hc => hx c (hc.trans_le (N_le hG))
theorem out_of {c x} (hc : c < dNT) (h : dN ≤ c) (hx : x ∈ (RR c).set) : Out dN RR x := fun d hd h' => by
  --> ⊢ False
  have := (gT hG).disj c hc d (by omega) x hx h'; /-> this : c = d -/ omega
theorem loc_T {c x} (hc : c < dNT) (hx : x ∈ (RR c).set) : loc dN RR x = min c dN := by
  rcases lt_or_ge c dN with h | h
  --> h : c < dN
  · rw [(gN hG).loc_in h hx]; /-> ⊢ c = min c dN -/ omega
  --> h : dN ≤ c
  · rw [(out_of hG hc h hx).loc]; /-> ⊢ dN = min c dN -/ omega
theorem c11_P (p) : C11 (PT 8 (nP p)) := by
  have G := gT hG; have o := @out_root hG
  --> G : Grid dNT RR
  --> o : ∀ {x : Space}, Out dNT RR x → dS1 dRoot ≤ sq2 x ∨ x.ofLp 2 ≤ dZ0 dRoot ∨ dZ1 dRoot ≤ x.ofLp 2
  obtain ⟨-, -, -, -, h1, h2, h3, h4, -⟩ := hG
  --> h1 : ∀ b < dNB, ∀ d < 2, ∀ k < 6, nJj b d k < 4 ∧ nLo b d 0 ≤ nLo b d k ∧ nLo b d k ≤ nHi b d k ∧ nHi b d k ≤ nHi b d 0
  --> h2 : ∀ c < dNT, ∀ i < dLen c, dAct c i < dNB ∧ ∀ k < 6, (nLo (dAct c i) 0 k ≤ dS0 c ∧ dS1 c ≤ nHi (dAct c i) 0 k ∨ dS1 c ≤ nLo (dAct c i) 0 k ∨ nHi (dAct c i) 0 k ≤ dS0 c) ∧ (nLo (dAct c i) 1 k ≤ dZ0 c ∧ dZ1 c ≤ nHi (dAct c i) 1 k ∨ dZ1 c ≤ nLo (dAct c i) 1 k ∨ nHi (dAct c i) 1 k ≤ dZ0 c)
  --> h3 : ∀ c < dNT, ∀ b < dNB, (dS1 c ≤ nLo b 0 0 ∨ nHi b 0 0 ≤ dS0 c ∨ dZ1 c ≤ nLo b 1 0 ∨ nHi b 1 0 ≤ dZ0 c) ∨ (∑ k ∈ range (dLen c), if dAct c k = b then 1 else 0) = 1
  --> h4 : ∀ b < dNB, nHi b 0 0 ≤ dS1 dRoot ∧ dZ0 dRoot ≤ nLo b 1 0 ∧ nHi b 1 0 ≤ dZ1 dRoot
  have := fun C => G.fe (nb := dNB) (lo := nLo) (hi := nHi) (w := nWw) (j := nJj) (sz := fun b d => if d = 0 then nNi p b else nNl p b) (act := dAct) (len := dLen) C h1 h2 h3 fun x hx b hb =>
    (o hx).imp (h4 b hb).1.trans (.imp (·.trans (h4 b hb).2.1) (h4 b hb).2.2.trans)
  unfold nP; by_cases h : p < dNC <;> simp only [h, if_true, if_false]
  --> h : p < dNC
  --> ⊢ C11 (PT 8 fun c a b => ∑ k ∈ range (dLen c), ∑ i ∈ range (nNi p (dAct c k)), nBs c a k i * ∑ l ∈ range (nNl p (dAct c k)), dCA p (dAct c k) i l * nBz c b k l)
  exacts [this (dCA p), this (dCB (p - dNC))]
theorem lap_P (p) : Lap (PT 8 (nP p)) (PT 8 fun c => plap 0 (RR c).sm (nP p c)) := by simpa using (gT hG).lap (c11_P hG p) (l := 0) (by simp)
theorem int0 (n m P Q) : ∫ x, PT n P x * PT m Q x = ∑ c ∈ range dNT, (RR c).vol * (RR c).dot 0 n m (P c) (Q c) := by
  simpa using ((gT hG).pf_int (l := 0) (l' := 0) (by simp) (by simp) (fun _ => n) (fun _ => m) P Q (W := fun _ => 1) (fun _ => 1) (by simp)).2
theorem grad_P (p) : ∫ x, PT 8 (nP p) x * PT 8 (fun c => plap 0 (RR c).sm (nP p c)) x = nGrad p := int0 hG ..
end HF
end
end

-- Module Gauss
section
set_option maxHeartbeats 400000
noncomputable section
namespace HF
open QM Real Filter Topology Finset

def gft (p : ℝ) (a j : ℕ) : ℝ := exp (-p ^ 2) * p ^ (j + a + j) / √((j + a).factorial * j.factorial)
def gRt (J : ℕ) (p q : ℝ) (a : ℕ) : ℝ := ∑ j ∈ range J, gft p a j * gft q a j
def gf2 (p : ℝ) (x : ℕ × ℕ) : ℝ := exp (-p ^ 2) * p ^ (x.1 + x.2) / √(x.1.factorial * x.2.factorial)
theorem gauss_sum (p q φ : ℝ) : HasSum (fun x => gf2 p x * gf2 q x * cos ((x.1 - x.2) * φ)) (exp (-(p ^ 2 + q ^ 2 - 2 * p * q * cos φ))) := by
  have h (z w : ℂ) : HasSum (fun x : ℕ × ℕ => z ^ x.1 / x.1.factorial * (w ^ x.2 / x.2.factorial)) (Complex.exp z * Complex.exp w) := by
    rw [Complex.exp_eq_exp_ℂ]
    --> ⊢ HasSum … (NormedSpace.exp z * NormedSpace.exp w)
    have m (f g : ℕ → ℂ) (a b) (hf : HasSum f a) (hg : HasSum g b) : HasSum (fun x : ℕ × ℕ => f x.1 * g x.2) (a * b) :=
      have := summable_mul_of_summable_norm (f := f) (g := g) hf.summable.norm hg.summable.norm
      hf.mul hg this
    have a := NormedSpace.expSeries_div_hasSum_exp z; have b := NormedSpace.expSeries_div_hasSum_exp w
    --> a : HasSum (fun n => z ^ n / ↑n.factorial) (NormedSpace.exp z)
    --> b : HasSum (fun n => w ^ n / ↑n.factorial) (NormedSpace.exp w)
    have := m _ _ _ _ a b; /-> this : HasSum (fun x => z ^ x.1 / ↑x.1.factorial * (w ^ x.2 / ↑x.2.factorial)) (NormedSpace.exp z * NormedSpace.exp w) -/ exact this
  have := (Complex.hasSum_re (h ((p * q : ℝ) * Complex.exp (φ * .I)) ((p * q : ℝ) * Complex.exp (-φ * .I)))).mul_left (exp (-p ^ 2) * exp (-q ^ 2))
  --> this : HasSum (fun i => rexp (-p ^ 2) * rexp (-q ^ 2) * ((↑(p * q) * Complex.exp (↑φ * Complex.I)) ^ i.1 / ↑i.1.factorial * ((↑(p * q) * Complex.exp (-↑φ * Complex.I)) ^ i.2 / ↑i.2.factorial)).re) (rexp (-p ^ 2) * rexp (-q ^ 2) * (Complex.exp (↑(p * q) * Complex.exp (↑φ * Complex.I)) * Complex.exp (↑(p * q) * Complex.exp (-↑φ * Complex.I))).re)
  rw [← Complex.exp_add, ← mul_add, ← Complex.two_cos, show ((p * q : ℝ) : ℂ) * (2 * Complex.cos φ) = (p * q * (2 * cos φ) : ℝ) by simp, Complex.exp_ofReal_re] at this
  --> this : HasSum … (rexp (-p ^ 2) * rexp (-q ^ 2) * rexp (p * q * (2 * cos φ)))
  rw [show exp (-(p ^ 2 + q ^ 2 - 2 * p * q * cos φ)) = exp (-p ^ 2) * exp (-q ^ 2) * exp (p * q * (2 * cos φ)) by simp only [← exp_add]; congr 1; /-> ⊢ -(p ^ 2 + q ^ 2 - 2 * p * q * cos φ) = -p ^ 2 + -q ^ 2 + p * q * (2 * cos φ) -/ ring]
  --> ⊢ HasSum … (rexp (-p ^ 2) * rexp (-q ^ 2) * rexp (p * q * (2 * cos φ)))
  refine this.congr_fun fun ⟨j, l⟩ => ?_
  --> x✝ : ℕ × ℕ;  j l : ℕ
  --> ⊢ gf2 p (j, l) * gf2 q (j, l) * cos ((↑(j, l).1 - ↑(j, l).2) * φ) = rexp (-p ^ 2) * rexp (-q ^ 2) * ((↑(p * q) * Complex.exp (↑φ * Complex.I)) ^ (j, l).1 / ↑(j, l).1.factorial * ((↑(p * q) * Complex.exp (-↑φ * Complex.I)) ^ (j, l).2 / ↑(j, l).2.factorial)).re
  have e : ((p * q : ℝ) * Complex.exp (φ * .I)) ^ j / j.factorial * (((p * q : ℝ) * Complex.exp (-φ * .I)) ^ l / l.factorial) =
      ((p * q) ^ (j + l) / (j.factorial * l.factorial) : ℝ) * Complex.exp (((j - l) * φ : ℝ) * .I) := by
    rw [show (((j - l) * φ : ℝ) * .I : ℂ) = j * (φ * .I) + l * (-φ * .I) by push_cast; ring, Complex.exp_add, Complex.exp_nat_mul, Complex.exp_nat_mul]; push_cast; /-> ⊢ (↑p * ↑q * Complex.exp (↑φ * Complex.I)) ^ j / ↑j.factorial * ((↑p * ↑q * Complex.exp (-↑φ * Complex.I)) ^ l / ↑l.factorial) = (↑p * ↑q) ^ (j + l) / (↑j.factorial * ↑l.factorial) * (Complex.exp (↑φ * Complex.I) ^ j * Complex.exp (-↑φ * Complex.I) ^ l) -/ ring
  simp only [e, Complex.re_ofReal_mul, Complex.exp_ofReal_mul_I_re, gf2]
  --> ⊢ rexp (-p ^ 2) * p ^ (j + l) / √(↑j.factorial * ↑l.factorial) * (rexp (-q ^ 2) * q ^ (j + l) / √(↑j.factorial * ↑l.factorial)) * cos ((↑j - ↑l) * φ) = rexp (-p ^ 2) * rexp (-q ^ 2) * ((p * q) ^ (j + l) / (↑j.factorial * ↑l.factorial) * cos ((↑j - ↑l) * φ))
  rw [div_mul_div_comm, mul_self_sqrt (by positivity)]; /-> ⊢ rexp (-p ^ 2) * p ^ (j + l) * (rexp (-q ^ 2) * q ^ (j + l)) / (↑j.factorial * ↑l.factorial) * cos ((↑j - ↑l) * φ) = … -/ ring

theorem gauss_rem (M J : ℕ) (p q φ α β : ℝ) {w : ℝ} (h0 : 0 ≤ w) (h1 : w ≤ 1) :
    α * β * w * exp (-(p ^ 2 + q ^ 2 - 2 * p * q * cos φ)) ≤ α * β * w * ∑ a ∈ Ms M, gRt J p q a.natAbs * cos (a * φ) +
      α * α * (1 - ∑ a ∈ Ms M, gRt J p p a.natAbs) / 2 + β * β * (1 - ∑ a ∈ Ms M, gRt J q q a.natAbs) / 2 := by
  let S := (Ms M ×ˢ range J).image fun x : ℤ × ℕ => (x.2 + x.1.toNat, x.2 + (-x.1).toNat)
  have e (p q φ) : ∑ x ∈ S, gf2 p x * gf2 q x * cos ((x.1 - x.2) * φ) = ∑ a ∈ Ms M, gRt J p q a.natAbs * cos (a * φ) := by
    rw [sum_image (by rintro ⟨a, j⟩ - ⟨b, l⟩ -; simp only [Prod.mk.injEq]; omega), sum_product]; simp only [gRt, sum_mul]
    --> ⊢ ∑ x ∈ Ms M, ∑ x_1 ∈ range J, gf2 p (x_1 + x.toNat, x_1 + (-x).toNat) * gf2 q (x_1 + x.toNat, x_1 + (-x).toNat) * cos ((↑(x_1 + x.toNat) - ↑(x_1 + (-x).toNat)) * φ) = ∑ a ∈ Ms M, ∑ i ∈ range J, gft p a.natAbs i * gft q a.natAbs i * cos (↑a * φ)
    refine sum_congr rfl fun a _ => sum_congr rfl fun j _ => ?_
    --> a : ℤ;  x✝¹ : a ∈ Ms M;  j : ℕ;  x✝ : j ∈ range J
    --> ⊢ gf2 p (j + a.toNat, j + (-a).toNat) * gf2 q (j + a.toNat, j + (-a).toNat) * cos ((↑(j + a.toNat) - ↑(j + (-a).toNat)) * φ) = gft p a.natAbs j * gft q a.natAbs j * cos (↑a * φ)
    obtain ⟨n, rfl | rfl⟩ := a.eq_nat_or_neg
    --> n : ℕ;  x✝ : ↑n ∈ Ms M
    --> ⊢ gf2 p (j + (↑n).toNat, j + (-↑n).toNat) * gf2 q (j + (↑n).toNat, j + (-↑n).toNat) * cos ((↑(j + (↑n).toNat) - ↑(j + (-↑n).toNat)) * φ) = gft p (↑n).natAbs j * gft q (↑n).natAbs j * cos (↑↑n * φ)
    · simp [gf2, gft]
    --> n : ℕ;  x✝ : -↑n ∈ Ms M
    --> ⊢ gf2 p (j + (-↑n).toNat, j + (- -↑n).toNat) * gf2 q (j + (-↑n).toNat, j + (- -↑n).toNat) * cos ((↑(j + (-↑n).toNat) - ↑(j + (- -↑n).toNat)) * φ) = gft p (-↑n).natAbs j * gft q (-↑n).natAbs j * cos (↑(-↑n) * φ)
    · simp [gf2, gft, add_comm j (j + n), mul_comm √(j.factorial : ℝ)]
  have := sum_le_hasSum S (fun x _ => by
    --> x : ℕ × ℕ;  x✝ : x ∉ S
    --> ⊢ 0 ≤ α * α / 2 * (gf2 p x * gf2 p x * cos ((↑x.1 - ↑x.2) * 0)) + β * β / 2 * (gf2 q x * gf2 q x * cos ((↑x.1 - ↑x.2) * 0)) - α * β * w * (gf2 p x * gf2 q x * cos ((↑x.1 - ↑x.2) * φ))
    have a : |w * cos ((x.1 - x.2) * φ)| ≤ 1 := by rw [abs_mul, abs_of_nonneg h0]; /-> ⊢ w * |cos ((↑x.1 - ↑x.2) * φ)| ≤ 1 -/ exact mul_le_one₀ h1 (abs_nonneg _) (abs_cos_le_one _)
    simp only [mul_zero, cos_zero]
    --> ⊢ 0 ≤ α * α / 2 * (gf2 p x * gf2 p x * 1) + β * β / 2 * (gf2 q x * gf2 q x * 1) - …
    linarith [mul_le_mul_of_nonneg_right (abs_le.1 a).1 (sq_nonneg (α * gf2 p x - β * gf2 q x)), mul_le_mul_of_nonneg_right (abs_le.1 a).2 (sq_nonneg (α * gf2 p x + β * gf2 q x))])
    ((((gauss_sum p p 0).mul_left (α * α / 2)).add ((gauss_sum q q 0).mul_left (β * β / 2))).sub ((gauss_sum p q φ).mul_left (α * β * w)))
  --> this : ∑ i ∈ S, (α * α / 2 * (gf2 p i * gf2 p i * cos ((↑i.1 - ↑i.2) * 0)) + β * β / 2 * (gf2 q i * gf2 q i * cos ((↑i.1 - ↑i.2) * 0)) - α * β * w * (gf2 p i * gf2 q i * cos ((↑i.1 - ↑i.2) * φ))) ≤ α * α / 2 * rexp (-(p ^ 2 + p ^ 2 - 2 * p * p * cos 0)) + β * β / 2 * rexp (-(q ^ 2 + q ^ 2 - 2 * q * q * cos 0)) - α * β * w * rexp (-(p ^ 2 + q ^ 2 - 2 * p * q * cos φ))
  rw [sum_sub_distrib, sum_add_distrib, ← mul_sum, ← mul_sum, ← mul_sum, e, e, e] at this
  --> this : α * α / 2 * ∑ a ∈ Ms M, gRt J p p a.natAbs * cos (↑a * 0) + β * β / 2 * ∑ a ∈ Ms M, gRt J q q a.natAbs * cos (↑a * 0) - α * β * w * ∑ a ∈ Ms M, gRt J p q a.natAbs * cos (↑a * φ) ≤ …
  simp only [mul_zero, cos_zero, mul_one, show ∀ p : ℝ, -(p ^ 2 + p ^ 2 - 2 * p * p) = 0 from fun _ => by ring, exp_zero] at this
  --> this : α * α / 2 * ∑ x ∈ Ms M, gRt J p p x.natAbs + β * β / 2 * ∑ x ∈ Ms M, gRt J q q x.natAbs - … ≤ α * α / 2 + β * β / 2 - …
  linarith

theorem cas_cos (M) (κ : ℕ → ℝ) (t t') : ∑ a ∈ Ms M, κ a.natAbs * (cas a t * cas a t') = ∑ a ∈ Ms M, κ a.natAbs * cos (a * (ang t - ang t')) := by
  have a := Ms_neg M fun a => κ a.natAbs * (cas a t * cas a t')
  --> a : ∑ m ∈ Ms M, κ (-m).natAbs * (cas (-m) t * cas (-m) t') = ∑ m ∈ Ms M, κ m.natAbs * (cas m t * cas m t')
  have b := sum_congr (rfl : Ms M = _) fun a _ => congrArg (κ a.natAbs * ·) (cas_pair a t t')
  --> b : ∑ a ∈ Ms M, κ a.natAbs * (cas a t * cas a t' + cas (-a) t * cas (-a) t') = ∑ a ∈ Ms M, κ a.natAbs * (2 * cos (↑a * (ang t - ang t')))
  simp only [Int.natAbs_neg, mul_add, sum_add_distrib, mul_left_comm _ (2 : ℝ), ← mul_sum] at a b; /-> a : ∑ x ∈ Ms M, κ x.natAbs * (cas (-x) t * cas (-x) t') = ∑ m ∈ Ms M, κ m.natAbs * (cas m t * cas m t');  b : ∑ x ∈ Ms M, κ x.natAbs * (cas x t * cas x t') + ∑ x ∈ Ms M, κ x.natAbs * (cas (-x) t * cas (-x) t') = 2 * ∑ i ∈ Ms M, κ i.natAbs * cos (↑i * (ang t - ang t')) -/ linarith
theorem pt_dist (ρ z φ ρ' z' φ' : ℝ) : ‖pt ρ z φ - pt ρ' z' φ'‖ ^ 2 = ρ ^ 2 + ρ' ^ 2 - 2 * ρ * ρ' * cos (φ - φ') + (z - z') ^ 2 := by
  rw [Sphere.norm_sq, cos_sub]; simp; /-> ⊢ (ρ * cos φ - ρ' * cos φ') ^ 2 + (ρ * sin φ - ρ' * sin φ') ^ 2 = ρ ^ 2 + ρ' ^ 2 - 2 * ρ * ρ' * (cos φ * cos φ' + sin φ * sin φ') -/ linear_combination ρ ^ 2 * sin_sq_add_cos_sq φ + ρ' ^ 2 * sin_sq_add_cos_sq φ'
theorem Ms_abs (M) (f : ℕ → ℝ) : ∑ a ∈ Ms M, f a.natAbs = f 0 + 2 * ∑ a ∈ range M, f (a + 1) := by
  rw [Ms_sum, mul_sum]; /-> ⊢ f (Int.natAbs 0) + ∑ k ∈ range M, (f (↑k + 1).natAbs + f (-(↑k + 1)).natAbs) = f 0 + ∑ i ∈ range M, 2 * f (i + 1) -/ exact congrArg _ (sum_congr rfl fun a _ => by rw [two_mul]; /-> a : ℕ;  x✝ : a ∈ range M  ⊢ f (↑a + 1).natAbs + f (-(↑a + 1)).natAbs = f (a + 1) + f (a + 1) -/ congr 2 <;> omega)

theorem gauss_kernel (M J nG nK : ℕ) (T : ℕ → ℝ) (α β : ℕ → ℕ → ℝ) (ρ z ρ' z' : ℝ) (t t') :
    ∑ g ∈ range nG, (∑ k ∈ range nK, α g k * β g k) * exp (-(T g * ‖pt ρ z (ang t) - pt ρ' z' (ang t')‖) ^ 2) ≤
      ∑ a ∈ Ms M, (∑ g ∈ range nG, (∑ k ∈ range nK, α g k * β g k) * exp (-(T g * (z - z')) ^ 2) * gRt J (T g * ρ) (T g * ρ') a.natAbs) * (cas a t * cas a t') +
      ∑ g ∈ range nG, (∑ k ∈ range nK, α g k * α g k) * (1 - ∑ a ∈ Ms M, gRt J (T g * ρ) (T g * ρ) a.natAbs) / 2 +
      ∑ g ∈ range nG, (∑ k ∈ range nK, β g k * β g k) * (1 - ∑ a ∈ Ms M, gRt J (T g * ρ') (T g * ρ') a.natAbs) / 2 := by
  rw [cas_cos M fun a => ∑ g ∈ range nG, (∑ k ∈ range nK, α g k * β g k) * exp (-(T g * (z - z')) ^ 2) * gRt J (T g * ρ) (T g * ρ') a]
  --> ⊢ … ≤ ∑ a ∈ Ms M, … * cos (↑a * (ang t - ang t')) + … + …
  simp only [sum_mul, sum_div, sum_comm (s := Ms M), ← sum_add_distrib]
  --> ⊢ ∑ x ∈ range nG, ∑ i ∈ range nK, α x i * β x i * rexp (-(T x * …) ^ 2) ≤ ∑ x ∈ range nG, ∑ x_1 ∈ range nK, (∑ x_2 ∈ Ms M, α x x_1 * β x x_1 * rexp (-(T x * (z - z')) ^ 2) * gRt J (T x * ρ) (T x * ρ') x_2.natAbs * cos (↑x_2 * (ang t - ang t')) + α x x_1 * α x x_1 * (1 - ∑ a ∈ Ms M, gRt J (T x * ρ) (T x * ρ) a.natAbs) / 2 + β x x_1 * β x x_1 * (1 - ∑ a ∈ Ms M, gRt J (T x * ρ') (T x * ρ') a.natAbs) / 2)
  refine sum_le_sum fun g _ => sum_le_sum fun k _ => ?_
  --> g : ℕ;  x✝¹ : g ∈ range nG;  k : ℕ;  x✝ : k ∈ range nK
  --> ⊢ α g k * β g k * rexp (-(T g * …) ^ 2) ≤ ∑ x ∈ Ms M, α g k * β g k * rexp (-(T g * (z - z')) ^ 2) * gRt J (T g * ρ) (T g * ρ') x.natAbs * cos (↑x * (ang t - ang t')) + α g k * α g k * (1 - ∑ a ∈ Ms M, gRt J (T g * ρ) (T g * ρ) a.natAbs) / 2 + β g k * β g k * (1 - ∑ a ∈ Ms M, gRt J (T g * ρ') (T g * ρ') a.natAbs) / 2
  refine le_trans (le_of_eq ?_) ((gauss_rem M J (T g * ρ) (T g * ρ') (ang t - ang t') (α g k) (β g k) (exp_pos _).le (exp_le_one_iff.2 (neg_nonpos.2 (sq_nonneg (T g * (z - z')))))).trans_eq ?_)
  --> ⊢ … = … * rexp (-((T g * ρ) ^ 2 + (T g * ρ') ^ 2 - 2 * (T g * ρ) * (T g * ρ') * cos (ang t - ang t')))
  · rw [mul_pow, pt_dist, mul_assoc (α g k * _), ← exp_add]; congr 2; /-> ⊢ -(T g ^ 2 * (ρ ^ 2 + ρ' ^ 2 - 2 * ρ * ρ' * cos (ang t - ang t') + (z - z') ^ 2)) = -(T g * (z - z')) ^ 2 + -… -/ ring
  --> ⊢ … * ∑ a ∈ Ms M, gRt J (T g * ρ) (T g * ρ') a.natAbs * cos (↑a * (ang t - ang t')) + … + … = ∑ x ∈ Ms M, α g k * β g k * rexp (-(T g * (z - z')) ^ 2) * gRt J (T g * ρ) (T g * ρ') x.natAbs * cos (↑x * (ang t - ang t')) + α g k * α g k * (1 - ∑ a ∈ Ms M, gRt J (T g * ρ) (T g * ρ) a.natAbs) / 2 + β g k * β g k * (1 - ∑ a ∈ Ms M, gRt J (T g * ρ') (T g * ρ') a.natAbs) / 2
  · simp only [mul_sum, mul_assoc]

theorem psd_gauss (n : ℕ) (z : ℕ → ℝ) : Numerics.psd n fun c d => exp (-(z c - z d) ^ 2) := fun x => by
  have h (c d) : HasSum (fun k : ℕ => x c * exp (-z c ^ 2) * z c ^ k * (x d * exp (-z d ^ 2) * z d ^ k) * (2 ^ k / k.factorial)) (x c * exp (-(z c - z d) ^ 2) * x d) := by
    have := (NormedSpace.expSeries_div_hasSum_exp (2 * z c * z d)).mul_left (x c * x d * exp (-z c ^ 2) * exp (-z d ^ 2))
    --> this : HasSum (fun i => x c * x d * rexp (-z c ^ 2) * rexp (-z d ^ 2) * ((2 * z c * z d) ^ i / ↑i.factorial)) (x c * x d * rexp (-z c ^ 2) * rexp (-z d ^ 2) * NormedSpace.exp (2 * z c * z d))
    rw [← exp_eq_exp_ℝ] at this
    --> this : HasSum … (… * rexp (2 * z c * z d))
    rw [show x c * exp (-(z c - z d) ^ 2) * x d = x c * x d * exp (-z c ^ 2) * exp (-z d ^ 2) * exp (2 * z c * z d) by
      rw [show -(z c - z d) ^ 2 = -z c ^ 2 + -z d ^ 2 + 2 * z c * z d by ring, exp_add, exp_add]; /-> ⊢ x c * (rexp (-z c ^ 2) * rexp (-z d ^ 2) * rexp (2 * z c * z d)) * x d = … -/ ring]
    --> ⊢ HasSum … (x c * x d * rexp (-z c ^ 2) * rexp (-z d ^ 2) * rexp (2 * z c * z d))
    exact this.congr_fun fun k => by ring
  refine (hasSum_sum fun c _ => hasSum_sum fun d _ => h c d).nonneg fun k => ?_
  --> k : ℕ
  --> ⊢ 0 ≤ ∑ i ∈ range n, ∑ i_1 ∈ range n, x i * rexp (-z i ^ 2) * z i ^ k * (x i_1 * rexp (-z i_1 ^ 2) * z i_1 ^ k) * (2 ^ k / ↑k.factorial)
  simp only [← sum_mul, ← mul_sum]; /-> ⊢ 0 ≤ ((∑ i ∈ range n, x i * rexp (-z i ^ 2) * z i ^ k) * ∑ i ∈ range n, x i * rexp (-z i ^ 2) * z i ^ k) * (2 ^ k / ↑k.factorial) -/ exact mul_nonneg (mul_self_nonneg _) (by positivity)

theorem find_int (g : ℕ → ℝ) {r : ℝ} (h : g 0 ≤ r) : ∀ n, r < g n → ∃ i < n, g i ≤ r ∧ r < g (i + 1)
  | 0, h' => absurd h (not_le.2 h')
  | n + 1, h' => (le_or_gt (g n) r).elim (fun a => ⟨n, by omega, a, h'⟩) fun a => (find_int g h n a).imp fun _ b => ⟨by omega, b.2⟩
theorem find_mid {w x : ℝ} (h : 0 ≤ x) : ∀ n : ℕ, x ≤ 2 * (n + 1) * w → ∃ j < n + 1, |x - (2 * (j : ℝ) + 1) * w| ≤ w
  | 0, h' => ⟨0, by omega, abs_le.2 (by constructor <;> push_cast at * <;> linarith)⟩
  | n + 1, h' => (le_or_gt x (2 * (n + 1) * w)).elim (fun a => (find_mid h n a).imp fun _ b => ⟨by omega, b.2⟩) fun a => ⟨n + 1, by omega, abs_le.2 (by constructor <;> push_cast at * <;> linarith)⟩
theorem gap_sq {a b c d x y : ℝ} (hx : a ≤ x ∧ x ≤ b) (hy : c ≤ y ∧ y ≤ d) : max 0 (max (a - d) (c - b)) ^ 2 ≤ (x - y) ^ 2 := by
  rw [← sq_abs (x - y)]; /-> ⊢ max 0 (max (a - d) (c - b)) ^ 2 ≤ |x - y| ^ 2 -/ exact pow_le_pow_left₀ (le_max_left ..) (max_le (abs_nonneg _) (max_le (by linarith [le_abs_self (x - y)]) (by linarith [neg_le_abs (x - y)]))) 2
theorem planar {ρ ρ' : ℝ} (h : 0 ≤ ρ) (h' : 0 ≤ ρ') (z φ z' φ') : √((ρ - ρ') ^ 2 + (z - z') ^ 2) ≤ ‖pt ρ z φ - pt ρ' z' φ'‖ ∧ ‖pt ρ z φ - pt ρ' z' φ'‖ ≤ √((ρ + ρ') ^ 2 + (z - z') ^ 2) := by
  refine ⟨sqrt_le_iff.2 ⟨norm_nonneg _, ?_⟩, le_sqrt_of_sq_le ?_⟩ <;> rw [pt_dist]
  --> ⊢ (ρ - ρ') ^ 2 + (z - z') ^ 2 ≤ ρ ^ 2 + ρ' ^ 2 - 2 * ρ * ρ' * cos (φ - φ') + (z - z') ^ 2
  · linarith [mul_le_mul_of_nonneg_left (cos_le_one (φ - φ')) (mul_nonneg h h')]
  --> ⊢ ρ ^ 2 + ρ' ^ 2 - 2 * ρ * ρ' * cos (φ - φ') + (z - z') ^ 2 ≤ (ρ + ρ') ^ 2 + (z - z') ^ 2
  · linarith [mul_le_mul_of_nonneg_left (neg_one_le_cos (φ - φ')) (mul_nonneg h h')]

theorem Rect.ok.node {R : Rect} (h : R.ok) {v H : ℝ} (h2 : R.mS 2 0 - R.mS 1 0 ^ 2 ≤ v)
    (h4 : R.mS 4 0 - 4 * R.mS 1 0 * R.mS 3 0 + 6 * R.mS 1 0 ^ 2 * R.mS 2 0 - 3 * R.mS 1 0 ^ 4 ≤ 3 * v ^ 2) (hz : R.dz ^ 2 / 3 ≤ v) (H0 : 0 < H)
    (hH : max (R.mS 1 0 - √R.s0) (√R.s1 - R.mS 1 0) ^ 2 + R.dz ^ 2 ≤ H ^ 2) : R.Node (R.mS 1 0) R.zm v H := by
  have e (n : ℕ) (ρ) : ∫ t, (√(R.S t) - ρ) ^ n = ∑ k ∈ range (n + 1), R.mS k 0 * (-ρ) ^ (n - k) * n.choose k := by
    simp only [sub_eq_add_neg _ ρ, add_pow]; rw [integral_finset_sum _ (by icont)]; /-> ⊢ ∑ i ∈ range (n + 1), ∫ (a : ↑UI), √(R.S a) ^ i * (-ρ) ^ (n - i) * ↑(n.choose i) = … -/ simp [integral_mul_const, ← h.mS_eq]
  have e0 : R.mS 0 0 = 1 := by simp [← h.mS_eq]
  have ez (n : ℕ) : ∫ t, (R.Z t - R.zm) ^ n = Rect.m0 R.dz n := Rect.m0_eq h.2.2 n
  refine ⟨⟨by fun_prop, ?_, ?_, ?_⟩, ⟨by fun_prop, by simpa [Rect.m0] using ez 1, ?_, ?_⟩, H0.le, fun t s => le_trans (add_le_add (sq_le_sq' ?_ ?_) (sq_le_sq' ?_ ?_)) hH⟩
  --> ⊢ ∫ (x : ↑UI), √(R.S x) - R.mS 1 0 = 0
  · simpa [sum_range_succ, e0] using e 1 (R.mS 1 0)
  --> ⊢ ∫ (x : ↑UI), (√(R.S x) - R.mS 1 0) ^ 2 ≤ v
  · rw [e]; simp [sum_range_succ, e0]; /-> ⊢ R.mS 1 0 ^ 2 + -(R.mS 1 0 * R.mS 1 0 * 2) + R.mS 2 0 ≤ v -/ linarith
  --> ⊢ ∫ (x : ↑UI), (√(R.S x) - R.mS 1 0) ^ 4 ≤ 3 * v ^ 2
  · rw [e]; simp [sum_range_succ, e0, Nat.choose]; /-> ⊢ (-R.mS 1 0) ^ 4 + R.mS 1 0 * (-R.mS 1 0) ^ 3 * 4 + R.mS 2 0 * R.mS 1 0 ^ 2 * 6 + -(R.mS 3 0 * R.mS 1 0 * 4) + R.mS 4 0 ≤ 3 * v ^ 2 -/ linarith
  --> ⊢ ∫ (x : ↑UI), (R.Z x - R.zm) ^ 2 ≤ v
  · rw [ez]; norm_num [Rect.m0]; /-> ⊢ R.dz ^ 2 / 3 ≤ v -/ exact hz
  --> ⊢ ∫ (x : ↑UI), (R.Z x - R.zm) ^ 4 ≤ 3 * v ^ 2
  · rw [ez]; norm_num [Rect.m0]; /-> ⊢ R.dz ^ 4 / 5 ≤ 3 * v ^ 2 -/ linarith [pow_le_pow_left₀ (by positivity) hz 2, sq_nonneg v]
  --> t s : ↑UI  ⊢ -max (R.mS 1 0 - √R.s0) (√R.s1 - R.mS 1 0) ≤ √(R.S t) - R.mS 1 0
  · linarith [le_max_left (R.mS 1 0 - √R.s0) (√R.s1 - R.mS 1 0), sqrt_le_sqrt (h.S_mem t).1]
  --> t s : ↑UI  ⊢ √(R.S t) - R.mS 1 0 ≤ max (R.mS 1 0 - √R.s0) (√R.s1 - R.mS 1 0)
  · linarith [le_max_right (R.mS 1 0 - √R.s0) (√R.s1 - R.mS 1 0), sqrt_le_sqrt (h.S_mem t).2]
  --> t s : ↑UI  ⊢ -R.dz ≤ R.Z s - R.zm
  all_goals unfold Rect.dz Rect.zm; linarith [h.Z_mem s]

theorem quartic_tan {g p q x w D : ℝ} (hp : 0 ≤ p) (hq : 0 ≤ q) (h : |D - x| ≤ w) :
    g * x + p * x ^ 2 + q * x ^ 4 - |g + 2 * p * x + 4 * q * x ^ 3| * w ≤ g * D + p * D ^ 2 + q * D ^ 4 := by
  have a := (neg_le_abs _).trans ((abs_mul _ _).trans_le (mul_le_mul_of_nonneg_left h (abs_nonneg (g + 2 * p * x + 4 * q * x ^ 3))))
  --> a : -((g + 2 * p * x + 4 * q * x ^ 3) * (D - x)) ≤ |g + 2 * p * x + 4 * q * x ^ 3| * w
  have b : 0 ≤ (D - x) ^ 2 * (p + q * ((D + x) ^ 2 + 2 * x ^ 2)) := by positivity
  linarith
end HF
end
end

-- Module Nuc
def Nuc.Facts : Prop :=
  (∀ «c» : ℕ, «c» < (Numerics.«dNT») → (∀ «n» : ℕ, «n» < (4 : ℕ) → ((((Numerics.«dTouch» «n» «c») = (0 : ℕ)) ∧ (((0 : ℝ) < (Numerics.«nRmin» «n» «c»)) ∧ (((Numerics.«nGe» «n» «c») ≤ (0.1 : ℝ)) ∧ ((0 : ℝ) ≤ ((((Numerics.«nG» «n» «c» (0 : ℕ) (0 : ℕ)) + (|(Numerics.«nG» «n» «c» … (the rest restates the numerics in Lean)
section
set_option maxHeartbeats 400000
noncomputable section
namespace HF
open QM Real Filter Topology Finset Numerics
def PP (n : ℕ) : Space := !₂[0, 0, nPos n]
theorem dist_PP (n x) : ‖x - PP n‖ ^ 2 = sq2 x + (x 2 - nPos n) ^ 2 := by rw [Sphere.norm_sq]; /-> ⊢ (x - PP n).ofLp 0 ^ 2 + (x - PP n).ofLp 1 ^ 2 + (x - PP n).ofLp 2 ^ 2 = sq2 x + (x.ofLp 2 - nPos n) ^ 2 -/ simp [PP, sq2]
theorem VN_eq (x) : VN nuclei x = ∑ n ∈ range 4, nZ n / ‖x - PP n‖ := by simp [VN, nuclei, sum_range_succ, nZ, PP, nPos]; /-> ⊢ 9 / ‖x - !₂[0, 0, -4.49]‖ + (‖x - !₂[0, 0, -2.31]‖⁻¹ + (3 / ‖x - !₂[0, 0, 7.03]‖ + 12 / ‖x - !₂[0, 0, 1.802]‖)) = 9 / ‖x - !₂[0, 0, -4.49]‖ + ‖x - !₂[0, 0, -2.31]‖⁻¹ + 12 / ‖x - !₂[0, 0, 1.802]‖ + 3 / ‖x - !₂[0, 0, 7.03]‖ -/ ring
theorem nZ_pos (n) : 0 < nZ n := by unfold nZ; /-> ⊢ 0 < if n = 0 then 9 else if n = 1 then 1 else if n = 2 then 12 else 3 -/ split_ifs <;> norm_num
theorem om_le {c x} (hx : x ∈ (RR c).set) (n) : ‖x - PP n‖ ^ 2 ≤ nOm n c := by
  rw [dist_PP]; refine add_le_add hx.1.2.le ?_
  --> ⊢ (x.ofLp 2 - nPos n) ^ 2 ≤ max ((dZ0 c - nPos n) ^ 2) ((dZ1 c - nPos n) ^ 2)
  obtain ⟨-, a, b⟩ := hx; simp only [RR] at a b
  --> a : dZ0 c ≤ x.ofLp 2;  b : x.ofLp 2 < dZ1 c
  rcases le_total (x 2) (nPos n); /-> h✝ : x.ofLp 2 ≤ nPos n -/ exacts [le_max_of_le_left (by nlinarith), le_max_of_le_right (by nlinarith)]
theorem rmin_le {c x} (hx : x ∈ (RR c).set) (n) : nRmin n c ≤ ‖x - PP n‖ :=
  sqrt_le_iff.2 ⟨norm_nonneg _, dist_PP n x ▸ add_le_add hx.1.1 (gap_sq ⟨hx.2.1, hx.2.2.le⟩ ⟨le_rfl, le_rfl⟩)⟩
theorem ge_le {c x} (hx : x ∈ (RR c).set) (n) : |(‖x - PP n‖ * (RR c).fn 20 (nG n c) x) ^ 2 - 1| ≤ nGe n c := by
  refine le_trans (le_of_eq ?_) (ev_abs (n := 41) (P := fun a b => pmul 3 39 (nQ n c) (pmul (nDeg n c) (nDeg n c) (nG n c) (nG n c)) a b - pext 1 (fun _ _ => 1) a b) (Rect.near_set hx).1 (Rect.near_set hx).2)
  --> ⊢ … = |ev 41 (fun a b => pmul 3 39 (nQ n c) (pmul (nDeg n c) (nDeg n c) (nG n c) (nG n c)) a b - pext 1 (fun x x_1 => 1) a b) (sq2 x - (RR c).sm) (x.ofLp 2 - (RR c).zm)|
  have h : nDeg n c ≤ 20 := min_le_right _ _
  have e : pext (nDeg n c) (nG n c) = nG n c := by ext a b; unfold pext nG; /-> a b : ℕ  ⊢ (if a < nDeg n c ∧ b < nDeg n c then if a < nDeg n c ∧ b < nDeg n c then (∑ j ∈ range (b / 2 + 1), nTc a b j * nQ n c 0 1 ^ (b - 2 * j) / nQ n c 0 0 ^ (a + b - j)) / √(nQ n c 0 0) else 0 else 0) = if a < nDeg n c ∧ b < nDeg n c then (∑ j ∈ range (b / 2 + 1), nTc a b j * nQ n c 0 1 ^ (b - 2 * j) / nQ n c 0 0 ^ (a + b - j)) / √(nQ n c 0 0) else 0 -/ split_ifs <;> rfl
  rw [ev_sub, ev_mul (by norm_num), ev_mul (by omega), ← ev_ext h, e, ev_ext (by norm_num), mul_pow, dist_PP, Rect.fn, ← sq]; congr 2
  --> ⊢ (sq2 x + (x.ofLp 2 - nPos n) ^ 2) * ev 20 (nG n c) (sq2 x - (RR c).sm) (x.ofLp 2 - (RR c).zm) ^ 2 = ev 3 (nQ n c) (sq2 x - (RR c).sm) (x.ofLp 2 - (RR c).zm) * ev 20 (nG n c) (sq2 x - (RR c).sm) (x.ofLp 2 - (RR c).zm) ^ 2
  · congr 1; simp [ev, sum_range_succ, nQ, show nSm c = (RR c).sm from rfl, show nZm c = (RR c).zm from rfl]; /-> ⊢ sq2 x + (x.ofLp 2 - nPos n) ^ 2 = (RR c).sm + ((RR c).zm - nPos n) ^ 2 + 2 * ((RR c).zm - nPos n) * (x.ofLp 2 - (RR c).zm) + (x.ofLp 2 - (RR c).zm) ^ 2 + (sq2 x - (RR c).sm) -/ ring
  --> ⊢ 1 = ev 1 (fun x x_1 => 1) (sq2 x - (RR c).sm) (x.ofLp 2 - (RR c).zm)
  · simp [ev]
def VV (x : Space) : ℝ := PT 8 (nP dPhi) x - VN nuclei x
def ebf (x : Space) : ℝ := dEb (loc dN RR x) + ∑ n ∈ range 4, 1.6 * nZ n * (cut (dLN n) ‖x - PP n‖ ^ 2 / ‖x - PP n‖)
theorem weight_VV : Weight VV := (slow_pf _ _).weight.sub (weight_VN _)
variable (hG : Geo.Facts) (hN : Nuc.Facts)
include hG
theorem weight_ebf : Weight ebf := ((gN hG).step dEb).weight.add (by fun_prop)
include hN
theorem far_PP {x} (hx : Out dNT RR x) (n) : 1000000 ≤ ‖x - PP n‖ := by
  obtain ⟨-, -, a, b, c, -⟩ := hN.2.2.2.1
  --> a : 1000000000000 ≤ dS1 dRoot;  b : dZ0 dRoot ≤ -2000000;  c : 2000000 ≤ dZ1 dRoot
  have : -5 ≤ nPos n ∧ nPos n ≤ 8 := by unfold nPos; /-> ⊢ (-5 ≤ if n = 0 then -4.49 else if n = 1 then -2.31 else if n = 2 then 1.802 else 7.03) ∧ (if n = 0 then -4.49 else if n = 1 then -2.31 else if n = 2 then 1.802 else 7.03) ≤ 8 -/ split_ifs <;> norm_num
  refine le_of_sq_le_sq ?_ (norm_nonneg _) |>.trans' (by norm_num : (1000000 : ℝ) ≤ 1000000); rw [dist_PP]
  --> ⊢ 1000000 ^ 2 ≤ sq2 x + (x.ofLp 2 - nPos n) ^ 2
  rcases out_root hG hx with h | h | h
  --> h : dS1 dRoot ≤ sq2 x
  · linarith [sq_nonneg (x 2 - nPos n)]
  --> h : x.ofLp 2 ≤ dZ0 dRoot
  · linarith [sq2_nn x, sq_nonneg (x 2 - nPos n + 1000000)]
  --> h : dZ1 dRoot ≤ x.ofLp 2
  · linarith [sq2_nn x, sq_nonneg (x 2 - nPos n - 1000000)]
theorem VW_le (x) : |VV x - PT 20 nW x| ≤ ebf x := by
  have z := nZ_pos
  --> z : ∀ (n : ℕ), 0 < nZ n
  have s0 (n) : 0 ≤ 1.6 * nZ n * (cut (dLN n) ‖x - PP n‖ ^ 2 / ‖x - PP n‖) := by have := z n; /-> this : 0 < nZ n -/ positivity
  rw [VV, VN_eq, ebf]
  --> ⊢ |PT 8 (nP dPhi) x - ∑ n ∈ range 4, nZ n / ‖x - PP n‖ - PT 20 nW x| ≤ dEb (loc dN RR x) + ∑ n ∈ range 4, 1.6 * nZ n * (cut (dLN n) ‖x - PP n‖ ^ 2 / ‖x - PP n‖)
  rcases in_or_out dNT RR x with ⟨c, hc, hx⟩ | hx
  --> c : ℕ;  hc : c < dNT;  hx : x ∈ (RR c).set
  · have e : PT 20 nW x = PT 8 (nP dPhi) x - ∑ n ∈ range 4, nZ n * if dTouch n c = 0 then (RR c).fn 20 (nG n c) x else 0 := by
      simp only [(gT hG).pf_in hc hx]
      --> ⊢ ev 20 (nW c) (sq2 x - (RR c).sm) (x.ofLp 2 - (RR c).zm) = ev 8 (nP dPhi c) (sq2 x - (RR c).sm) (x.ofLp 2 - (RR c).zm) - …
      rw [show nW c = fun a b => pext 8 (nP dPhi c) a b - ∑ n ∈ range 4, nZ n * if dTouch n c = 0 then nG n c a b else 0 from rfl, ev_sub, ev_ext (by norm_num), ev_sum]
      --> ⊢ … - ∑ i ∈ range 4, ev 20 (fun a b => nZ i * if dTouch i c = 0 then nG i c a b else 0) (sq2 x - (RR c).sm) (x.ofLp 2 - (RR c).zm) = ev 8 (nP dPhi c) (sq2 x - (RR c).sm) (x.ofLp 2 - (RR c).zm) - …
      simp only [ev_smul, ev_ite, ev_zero, Rect.fn]
    rw [e, loc_T hG hc hx, sub_sub_sub_cancel_left, ← sum_sub_distrib]; grw [← hN.2.1 c hc, abs_sum_le_sum_abs]
    --> ⊢ ∑ i ∈ range 4, |(nZ i * if dTouch i c = 0 then (RR c).fn 20 (nG i c) x else 0) - nZ i / ‖x - PP i‖| ≤ (∑ n ∈ range 4, nZ n * if dTouch n c = 0 then nGe n c / nRmin n c else 0) + …
    rw [← sum_add_distrib]; refine sum_le_sum fun n hn => ?_
    --> n : ℕ;  hn : n ∈ range 4
    --> ⊢ |(nZ n * if dTouch n c = 0 then (RR c).fn 20 (nG n c) x else 0) - nZ n / ‖x - PP n‖| ≤ (nZ n * …) + …
    have om := om_le hx n; have rm := rmin_le hx n; have ge := ge_le hx n; have r0 := norm_nonneg (x - PP n); have z := z n; have s0 := s0 n
    --> om : ‖x - PP n‖ ^ 2 ≤ nOm n c;  rm : nRmin n c ≤ ‖x - PP n‖
    --> ge : |(‖x - PP n‖ * (RR c).fn 20 (nG n c) x) ^ 2 - 1| ≤ nGe n c;  r0 : 0 ≤ ‖x - PP n‖;  z : 0 < nZ n
    --> s0 : 0 ≤ 1.6 * nZ n * (cut (dLN n) ‖x - PP n‖ ^ 2 / ‖x - PP n‖)
    generalize ‖x - PP n‖ = r at om rm ge r0 s0
    --> r : ℝ;  om : r ^ 2 ≤ nOm n c;  rm : nRmin n c ≤ r
    --> ge : |(r * (RR c).fn 20 (nG n c) x) ^ 2 - 1| ≤ nGe n c;  r0 : 0 ≤ r
    --> s0 : 0 ≤ 1.6 * nZ n * (cut (dLN n) r ^ 2 / r)
    --> ⊢ |… - nZ n / r| ≤ … + 1.6 * nZ n * (cut (dLN n) r ^ 2 / r)
    obtain ⟨t, a, b, l⟩ | ⟨t, a⟩ := hN.1 c hc n (mem_range.1 hn)
    --> t : dTouch n c = 0;  a : 0 < nRmin n c;  b : nGe n c ≤ 0.1
    --> l : 0 ≤ nG n c 0 0 + |nG n c 0 0| - ∑ x12 ∈ range 20, ∑ x13 ∈ range 20, |nG n c x12 x13| * (nPs c x12 * nPz c x13) + 0.9 / √(nOm n c)
    · replace l : 0 ≤ (RR c).fn 20 (nG n c) x + 0.9 / √(nOm n c) := l.trans (add_le_add (Rect.low hx (nG n c)) le_rfl)
      simp only [if_pos t]; generalize (RR c).fn 20 (nG n c) x = g at l ge
      --> g : ℝ;  l : 0 ≤ g + 0.9 / √(nOm n c);  ge : |(r * g) ^ 2 - 1| ≤ nGe n c
      --> ⊢ |nZ n * g - nZ n / r| ≤ nZ n * (nGe n c / nRmin n c) + 1.6 * nZ n * (cut (dLN n) r ^ 2 / r)
      have r1 := a.trans_le rm
      --> r1 : 0 < r
      have p : 0 ≤ r * g + 0.9 := by
        have : 0 ≤ g + 0.9 / r := l.trans (by gcongr; /-> ⊢ r ≤ √(nOm n c) -/ exact le_sqrt_of_sq_le om)
        exact (mul_nonneg r0 this).trans_eq (by field_simp)
      have p2 : 0 ≤ r * g := by by_contra! h; /-> h : r * g < 0  ⊢ False -/ nlinarith [(abs_le.1 ge).1]
      have p3 : |r * g - 1| ≤ nGe n c := le_trans (by
        --> ⊢ |r * g - 1| ≤ |(r * g) ^ 2 - 1|
        rw [show (r * g) ^ 2 - 1 = (r * g - 1) * (r * g + 1) by ring, abs_mul]; exact le_mul_of_one_le_right (abs_nonneg _) (le_trans (by linarith) (le_abs_self _))) ge
      rw [show nZ n * g - nZ n / r = nZ n * ((r * g - 1) / r) by field_simp, abs_mul, abs_div, abs_of_pos z, abs_of_pos r1]
      --> ⊢ nZ n * (|r * g - 1| / r) ≤ nZ n * (nGe n c / nRmin n c) + 1.6 * nZ n * (cut (dLN n) r ^ 2 / r)
      exact le_add_of_le_of_nonneg (mul_le_mul_of_nonneg_left (div_le_div₀ ((abs_nonneg _).trans p3) p3 a rm) z.le) s0
    --> t : dTouch n c ≠ 0;  a : 4 * nOm n c ≤ dLN n ^ 2
    · have L := hN.2.2.2.2.2.1 n (mem_range.1 hn)
      --> L : 0 < dLN n
      have : 0.8 ≤ cut (dLN n) r := by
        have : (r / dLN n) ^ 2 ≤ 1 / 4 := by rw [div_pow, div_le_iff₀ (by positivity)]; /-> ⊢ r ^ 2 ≤ 1 / 4 * dLN n ^ 2 -/ linarith
        rw [cut, le_inv_comm₀ (by norm_num) (by positivity)]; norm_num; /-> ⊢ 1 + (r / dLN n) ^ 2 ≤ 5 / 4 -/ linarith
      simp only [if_neg t, mul_zero, zero_sub, abs_neg, zero_add]; rw [abs_of_nonneg (by positivity), ← mul_div_assoc]; gcongr
      --> ⊢ nZ n ≤ 1.6 * nZ n * cut (dLN n) r ^ 2
      nlinarith [pow_le_pow_left₀ (by norm_num) this 2]
  --> hx : Out dNT RR x
  · simp only [hx.pf, (out_T hG hx).loc, sub_zero, zero_sub, abs_neg]
    --> ⊢ |∑ n ∈ range 4, nZ n / ‖x - PP n‖| ≤ dEb dN + …
    refine le_add_of_le_of_nonneg (le_trans ?_ hN.2.2.2.1.2.1) (sum_nonneg fun n _ => s0 n)
    --> ⊢ |∑ n ∈ range 4, nZ n / ‖x - PP n‖| ≤ 25e-6
    rw [abs_of_nonneg (sum_nonneg fun n _ => div_nonneg (z n).le (norm_nonneg _))]
    --> ⊢ ∑ i ∈ range 4, nZ i / ‖x - PP i‖ ≤ 25e-6
    exact (sum_le_sum fun n _ => div_le_div_of_nonneg_left (z n).le (by norm_num) (far_PP hG hN hx n)).trans (by norm_num [sum_range_succ, nZ])
theorem W_out {x} (h : Out dN RR x) : dWout ≤ PT 20 nW x := by
  rcases in_or_out dNT RR x with ⟨c, hc, hx⟩ | hx
  --> c : ℕ;  hc : c < dNT;  hx : x ∈ (RR c).set
  · simp only [(gT hG).pf_in hc hx]; /-> ⊢ dWout ≤ ev 20 (nW c) (sq2 x - (RR c).sm) (x.ofLp 2 - (RR c).zm) -/ exact ((hN.2.2.2.2.2.2.1 c hc).resolve_left fun a => h c a hx).trans (Rect.low hx (nW c))
  --> hx : Out dNT RR x
  · simp only [hx.pf]; /-> ⊢ dWout ≤ 0 -/ exact hN.2.2.2.1.2.2.2.2.2
theorem ebf_le (g) (hg : C1c g) : 2 * ∫ x, ebf x * g x ^ 2 ≤ B0 dN RR (fun c => 8 * dAn c) dVb 0 0 g g := by
  have t := hg.trial; have G := gN hG; have z := nZ_pos
  --> t : Trial g;  G : Grid dN RR;  z : ∀ (n : ℕ), 0 < nZ n
  have a0 (x) : 0 < dAn (loc dN RR x) := hN.2.2.2.2.1 _ (Nat.lt_succ_of_le (loc_le x))
  have key (x) : 2 * dEb (loc dN RR x) + ∑ n ∈ range 4, (3.2 * nZ n / (1 + (‖x - PP n‖ / dLN n) ^ 2)) ^ 2 / (4 * dAn (loc dN RR x)) ≤ dVb (loc dN RR x) := by
    have m (r : ℕ → ℝ) (h0 : ∀ n, 0 ≤ r n) (h : ∀ n, r n ≤ ‖x - PP n‖) : ∑ n ∈ range 4, (3.2 * nZ n / (1 + (‖x - PP n‖ / dLN n) ^ 2)) ^ 2 / (4 * dAn (loc dN RR x)) ≤
        ∑ n ∈ range 4, (3.2 * nZ n / (1 + (r n / dLN n) ^ 2)) ^ 2 / (4 * dAn (loc dN RR x)) := sum_le_sum fun n hn => by
      --> r : ℕ → ℝ;  h0 : ∀ (n : ℕ), 0 ≤ r n;  h : ∀ (n : ℕ), r n ≤ ‖x - PP n‖;  n : ℕ;  hn : n ∈ range 4
      --> ⊢ … ≤ (3.2 * nZ n / (1 + (r n / dLN n) ^ 2)) ^ 2 / (4 * dAn (loc dN RR x))
      have := a0 x; have := z n; have := h0 n; have := h n; have := hN.2.2.2.2.2.1 n (mem_range.1 hn); /-> this✝³ : 0 < dAn (loc dN RR x);  this✝² : 0 < nZ n;  this✝¹ : 0 ≤ r n;  this✝ : r n ≤ ‖x - PP n‖;  this : 0 < dLN n -/ gcongr
    rcases in_or_out dNT RR x with ⟨c, hc, hx⟩ | hx
    --> c : ℕ;  hc : c < dNT;  hx : x ∈ (RR c).set
    · grw [m (nRmin · c) (fun _ => sqrt_nonneg _) (rmin_le hx)]; rw [loc_T hG hc hx]; /-> ⊢ 2 * dEb (min c dN) + ∑ n ∈ range 4, (3.2 * nZ n / (1 + (nRmin n c / dLN n) ^ 2)) ^ 2 / (4 * dAn (min c dN)) ≤ dVb (min c dN) -/ exact hN.2.2.1 c hc
    --> hx : Out dNT RR x
    · grw [m (fun _ => 1000000) (by norm_num) (far_PP hG hN hx)]; rw [(out_T hG hx).loc]; /-> ⊢ 2 * dEb dN + ∑ n ∈ range 4, (3.2 * nZ n / (1 + (1000000 / dLN n) ^ 2)) ^ 2 / (4 * dAn dN) ≤ dVb dN -/ exact hN.2.2.2.1.1
  have b (n) := mul_le_mul_of_nonneg_left (barta_cut t (G.step fun c => dAn c / (3.2 * nZ n)) (G.step fun c => (4 * (dAn c / (3.2 * nZ n)))⁻¹)
    (fun x => by have := a0 x; have := z n; positivity) (dLN n) (PP n)) (show 0 ≤ 3.2 * nZ n by linarith [z n])
  --> b : ∀ (n : ℕ), 3.2 * nZ n * ∫ (x : Space), (cut (dLN n) ‖x - PP n‖ ^ 2 / ‖x - PP n‖ - cut (dLN n) ‖x - PP n‖ ^ 2 / (4 * (dAn (loc dN RR x) / (3.2 * nZ n)))) * g x ^ 2 ≤ 3.2 * nZ n * ∫ (x : Space), dAn (loc dN RR x) / (3.2 * nZ n) * gradSq g x
  have b := sum_le_sum (s := range 4) fun n _ => b n
  --> b : ∑ i ∈ range 4, 3.2 * nZ i * ∫ (x : Space), (cut (dLN i) ‖x - PP i‖ ^ 2 / ‖x - PP i‖ - cut (dLN i) ‖x - PP i‖ ^ 2 / (4 * (dAn (loc dN RR x) / (3.2 * nZ i)))) * g x ^ 2 ≤ ∑ i ∈ range 4, 3.2 * nZ i * ∫ (x : Space), dAn (loc dN RR x) / (3.2 * nZ i) * gradSq g x
  have I (n) : Integrable fun x => 3.2 * nZ n * ((cut (dLN n) ‖x - PP n‖ ^ 2 / ‖x - PP n‖ - cut (dLN n) ‖x - PP n‖ ^ 2 / (4 * (dAn (loc dN RR x) / (3.2 * nZ n)))) * g x ^ 2) :=
    (Weight.mul_rapid (Weight.sub (by fun_prop) (Slow.mul (by fun_prop) (G.step fun c => (4 * (dAn c / (3.2 * nZ n)))⁻¹)).weight) (by fun_prop)).integrable.const_mul _
  have e (n x) : 3.2 * nZ n * (dAn (loc dN RR x) / (3.2 * nZ n) * gradSq g x) = dAn (loc dN RR x) * gradSq g x := by have := z n; field_simp
  simp only [← integral_const_mul, e] at b; rw [← integral_finset_sum _ fun n _ => I n] at b
  --> b : ∫ (a : Space), ∑ i ∈ range 4, 3.2 * nZ i * ((cut (dLN i) ‖a - PP i‖ ^ 2 / ‖a - PP i‖ - cut (dLN i) ‖a - PP i‖ ^ 2 / (4 * (dAn (loc dN RR a) / (3.2 * nZ i)))) * g a ^ 2) ≤ ∑ x ∈ range 4, ∫ (a : Space), dAn (loc dN RR a) * gradSq g a
  have I2 : Integrable fun x => dVb (loc dN RR x) * (g x * g x) := (Weight.mul_rapid (G.step dVb).weight (by fun_prop)).integrable
  have I3 := integrable_finset_sum (range 4) fun n _ => I n
  --> I3 : Integrable (fun a => ∑ i ∈ range 4, 3.2 * nZ i * ((cut (dLN i) ‖a - PP i‖ ^ 2 / ‖a - PP i‖ - cut (dLN i) ‖a - PP i‖ ^ 2 / (4 * (dAn (loc dN RR a) / (3.2 * nZ i)))) * g a ^ 2)) volume
  have c := integral_mono (f := fun x => 2 * (ebf x * g x ^ 2)) ((Weight.mul_rapid (weight_ebf hG) (by fun_prop)).integrable.const_mul 2) (I2.add I3) fun x => by
    --> x : Space
    --> ⊢ (fun x => 2 * (ebf x * g x ^ 2)) x ≤ ((fun x => dVb (loc dN RR x) * (g x * g x)) + fun a => ∑ i ∈ range 4, 3.2 * nZ i * ((cut (dLN i) ‖a - PP i‖ ^ 2 / ‖a - PP i‖ - cut (dLN i) ‖a - PP i‖ ^ 2 / (4 * (dAn (loc dN RR a) / (3.2 * nZ i)))) * g a ^ 2)) x
    have := mul_le_mul_of_nonneg_right (key x) (mul_self_nonneg (g x))
    --> this : (2 * dEb (loc dN RR x) + ∑ n ∈ range 4, (3.2 * nZ n / (1 + (‖x - PP n‖ / dLN n) ^ 2)) ^ 2 / (4 * dAn (loc dN RR x))) * (g x * g x) ≤ dVb (loc dN RR x) * (g x * g x)
    simp only [Pi.add_apply]; grw [← this]; refine le_of_eq ?_
    --> ⊢ 2 * (ebf x * g x ^ 2) = (2 * dEb (loc dN RR x) + ∑ n ∈ range 4, (3.2 * nZ n / (1 + (‖x - PP n‖ / dLN n) ^ 2)) ^ 2 / (4 * dAn (loc dN RR x))) * (g x * g x) + ∑ i ∈ range 4, 3.2 * nZ i * ((cut (dLN i) ‖x - PP i‖ ^ 2 / ‖x - PP i‖ - cut (dLN i) ‖x - PP i‖ ^ 2 / (4 * (dAn (loc dN RR x) / (3.2 * nZ i)))) * g x ^ 2)
    simp only [ebf, add_mul, mul_add (2 : ℝ), sum_mul, mul_sum, add_assoc, ← sum_add_distrib]; congr 1; /-> ⊢ 2 * (dEb (loc dN RR x) * g x ^ 2) = 2 * dEb (loc dN RR x) * (g x * g x) -/ · ring
    --> ⊢ ∑ i ∈ range 4, 2 * (1.6 * nZ i * (cut (dLN i) ‖x - PP i‖ ^ 2 / ‖x - PP i‖) * g x ^ 2) = ∑ x_1 ∈ range 4, ((3.2 * nZ x_1 / (1 + (‖x - PP x_1‖ / dLN x_1) ^ 2)) ^ 2 / (4 * dAn (loc dN RR x)) * (g x * g x) + 3.2 * nZ x_1 * ((cut (dLN x_1) ‖x - PP x_1‖ ^ 2 / ‖x - PP x_1‖ - cut (dLN x_1) ‖x - PP x_1‖ ^ 2 / (4 * (dAn (loc dN RR x) / (3.2 * nZ x_1)))) * g x ^ 2))
    exact sum_congr rfl fun n _ => by rw [div_eq_mul_inv (3.2 * nZ n), ← cut.eq_1]; have := z n; have := a0 x; generalize cut (dLN n) ‖x - PP n‖ ^ 2 / ‖x - PP n‖ = w; field_simp; /-> n : ℕ;  x✝ : n ∈ range 4;  this✝ : 0 < nZ n;  this : 0 < dAn (loc dN RR x);  w : ℝ  ⊢ 2 * 1.6 * w * g x ^ 2 * 4 * dAn (loc dN RR x) = g x ^ 2 * 3.2 * (nZ n * 3.2 * cut (dLN n) ‖x - PP n‖ ^ 2 + (w * 4 * dAn (loc dN RR x) - nZ n * 3.2 * cut (dLN n) ‖x - PP n‖ ^ 2)) -/ ring
  --> c : ∫ (x : Space), 2 * (ebf x * g x ^ 2) ≤ ∫ (x : Space), ((fun x => dVb (loc dN RR x) * (g x * g x)) + fun a => ∑ i ∈ range 4, 3.2 * nZ i * ((cut (dLN i) ‖a - PP i‖ ^ 2 / ‖a - PP i‖ - cut (dLN i) ‖a - PP i‖ ^ 2 / (4 * (dAn (loc dN RR a) / (3.2 * nZ i)))) * g a ^ 2)) x
  rw [integral_const_mul] at c; erw [integral_add I2 I3] at c
  --> c : 2 * ∫ (a : Space), ebf a * g a ^ 2 ≤ (∫ (a : Space), dVb (loc dN RR a) * (g a * g a)) + ∫ (a : Space), …
  simp [B0, gdot_self, mul_assoc (8 : ℝ), integral_const_mul]; simp only [sum_const, card_range, nsmul_eq_mul, Nat.cast_ofNat] at b; /-> b : ∫ (a : Space), ∑ i ∈ range 4, 3.2 * nZ i * ((cut (dLN i) ‖a - PP i‖ ^ 2 / ‖a - PP i‖ - cut (dLN i) ‖a - PP i‖ ^ 2 / (4 * (dAn (loc dN RR a) / (3.2 * nZ i)))) * g a ^ 2) ≤ 4 * ∫ (a : Space), dAn (loc dN RR a) * gradSq g a  ⊢ 2 * ∫ (x : Space), ebf x * g x ^ 2 ≤ (8 * ∫ (a : Space), dAn (loc dN RR a) * gradSq g a) / 2 + ∫ (x : Space), dVb (loc dN RR x) * (g x * g x) -/ linarith
end HF
end
end

-- Module Two
section
set_option maxHeartbeats 400000
noncomputable section
namespace HF
open QM Real Filter Topology Finset
variable {J : Type*} [Fintype J] {f : J → Space → ℝ} {N : ℕ} {R : ℕ → Rect}
instance haar6 : (volume : Measure (Space × Space)).IsAddHaarMeasure := Measure.prod.instIsAddHaarMeasure _ _

theorem Grid.ps_rest (G : Grid N R) (hf : ∀ i, C1c (f i)) : PS fun i j => (∫ x, f i x * f j x) - ∑ c ∈ range N, ∫ x in (R c).set, f i x * f j x := fun y => by
  --> ⊢ 0 ≤ ∑ i, ∑ j, y i * y j * (fun i j => (∫ (x : Space), f i x * f j x) - ∑ c ∈ range N, ∫ (x : Space) in (R c).set, f i x * f j x) i j
  have t := fun i => (hf i).trial; have c := fun i => (hf i).cont
  --> t : ∀ (i : J), Trial (f i);  c : ∀ (i : J), Continuous (f i)
  simp only [mul_sub, sum_sub_distrib, mul_sum, sum_comm (t := range N), ci_comb _ c]
  --> ⊢ 0 ≤ (∑ x, ∑ x_1, y x * y x_1 * ∫ (x_2 : Space), f x x_2 * f x_1 x_2) - ∑ x ∈ range N, ∫ (x : Space) in (R x).set, ∑ i, (∑ i, y i * f i x) * (y i * f i x)
  rw [← int_sum2 (by fun_prop), sub_nonneg]; simp only [← mul_sum, ← sq_comb]
  --> ⊢ ∑ x ∈ range N, ∫ (x : Space) in (R x).set, (∑ i, y i * f i x) * ∑ i, y i * f i x ≤ ∫ (x : Space), (∑ i, y i * f i x) * ∑ i, y i * f i x
  exact G.sum_le (by fun_prop) (by fun_prop) (fun _ _ _ _ => le_rfl) fun _ _ => mul_self_nonneg _

theorem two_body (G : Grid N R) {θ L b B e Mk k} (T : TwoOK N R θ L b B e Mk k) (hf : ∀ i, C1c (f i)) (ς : J → ℝ) :
    ∑ i, ∑ j, ς i * ς j * cl (fun x => f i x * f j x) (fun x => f i x * f j x) ≤
      2 * pr ς (fun i j => B0 N R θ b B e (f i) (f j)) (fun i j => ∫ x, f i x * f j x) +
      ∑ i, ∑ j, ς i * ς j * ∑ a ∈ Ms Mk, quad N (k a.natAbs) fun c => (R c).vol * fc a fun t => (R c).av (f i) t * (R c).av (f j) t := by
  have t := fun i => (hf i).trial; have c := fun i => (hf i).cont
  --> t : ∀ (i : J), Trial (f i);  c : ∀ (i : J), Continuous (f i)
  let Q (g : J → J → Space → ℝ) (p : Space × Space) := ∑ i, ∑ j, ς i * ς j * (g i j p.1 * (f i p.2 * f j p.2))
  have rff (i j) : Rapid fun x => f i x * f j x := by fun_prop
  have rQ (g : J → J → Space → ℝ) (h : ∀ i j, Rapid (g i j)) : Rapid (Q g) := .sum _ fun i _ => .sum _ fun j _ => ((h i j).tensor (rff i j)).const_mul _
  have iQ (w : ℕ → ℝ) (g : J → J → Space → ℝ) (h : ∀ i j, Rapid (g i j)) :
      ∫ p : Space × Space, w (loc N R p.1) * Q g p = pr ς (fun i j => ∫ x, w (loc N R x) * g i j x) fun i j => ∫ x, f i x * f j x := by
    simp only [pr, ← integral_prod_mul, ← Measure.volume_eq_prod]
    --> ⊢ … = ∑ x, ∑ x_1, ς x * ς x_1 * ∫ (z : Space × Space), w (loc N R z.1) * g x x_1 z.1 * (f x z.2 * f x_1 z.2) ∂volume
    rw [← int_sum2 fun i j => (((h i j).slow_mul (G.step w)).tensor (rff i j)).integrable]
    --> ⊢ … = ∫ (x : Space × Space), ∑ i, ∑ j, ς i * ς j * (w (loc N R x.1) * g i j x.1 * (f i x.2 * f j x.2))
    congr 1 with p; simp only [Q, mul_sum]; /-> p : Space × Space  ⊢ ∑ x, ∑ i, w (loc N R p.1) * (ς x * ς i * (g x i p.1 * (f x p.2 * f i p.2))) = ∑ i, ∑ j, ς i * ς j * (w (loc N R p.1) * g i j p.1 * (f i p.2 * f j p.2)) -/ exact sum_congr rfl fun _ _ => sum_congr rfl fun _ _ => by ring
  have rD := rQ _ rff
  --> rD : Rapid (Q fun i j x => f i x * f j x)
  have rE := rQ _ fun i j => rapid_gdot (t i) (t j)
  --> rE : Rapid (Q fun i j => gdot (f i) (f j))
  have iD := iQ b _ rff
  --> iD : ∫ (p : Space × Space), b (loc N R p.1) * Q (fun i j x => f i x * f j x) p = pr ς (fun i j => ∫ (x : Space), b (loc N R x) * (f i x * f j x)) fun i j => ∫ (x : Space), f i x * f j x
  have iE := iQ θ _ fun i j => rapid_gdot (t i) (t j)
  --> iE : ∫ (p : Space × Space), θ (loc N R p.1) * Q (fun i j => gdot (f i) (f j)) p = pr ς (fun i j => ∫ (x : Space), θ (loc N R x) * gdot (f i) (f j) x) fun i j => ∫ (x : Space), f i x * f j x
  have eD (x y) : Q (fun i j x => f i x * f j x) (x, y) = (∑ i, ς i * (f i x * f i y)) ^ 2 := by
    simp only [Q, sq, sq_comb]; /-> ⊢ ∑ x_1, ∑ x_2, ς x_1 * ς x_2 * (f x_1 x * f x_2 x * (f x_1 y * f x_2 y)) = ∑ i, ∑ j, ς i * ς j * (f i x * f i y * (f j x * f j y)) -/ exact sum_congr rfl fun _ _ => sum_congr rfl fun _ _ => by ring
  have eE (x y) : Q (fun i j => gdot (f i) (f j)) (x, y) = gradSq (fun x => ∑ i, ς i * f i y * f i x) x := by
    simp only [Q, gradSq_comb hf]; /-> ⊢ ∑ x_1, ∑ x_2, ς x_1 * ς x_2 * (gdot (f x_1) (f x_2) x * (f x_1 y * f x_2 y)) = ∑ i, ∑ j, ς i * f i y * (ς j * f j y) * gdot (f i) (f j) x -/ exact sum_congr rfl fun _ _ => sum_congr rfl fun _ _ => by ring
  have e0 : ∑ i, ∑ j, ς i * ς j * cl (fun x => f i x * f j x) (fun x => f i x * f j x) = ∫ p : Space × Space, ‖p.1 - p.2‖⁻¹ * Q (fun i j x => f i x * f j x) p := by
    have I := fun i j => Electrostatics.integrable (rff i j) (rff i j)
    --> I : ∀ (i j : J), Integrable (fun p => f i p.1 * f j p.1 * (f i p.2 * f j p.2) / ‖p.1 - p.2‖) volume
    have : ∀ i j, cl (fun x => f i x * f j x) (fun x => f i x * f j x) = ∫ p : Space × Space, f i p.1 * f j p.1 * (f i p.2 * f j p.2) / ‖p.1 - p.2‖ := fun i j => (integral_prod _ (I i j)).symm
    simp only [this]; rw [← int_sum2 I]
    --> ⊢ ∫ (x : Space × Space), ∑ i, ∑ j, ς i * ς j * (f i x.1 * f j x.1 * (f i x.2 * f j x.2) / ‖x.1 - x.2‖) = …
    congr 1 with p; simp only [Q, mul_sum]; /-> p : Space × Space  ⊢ ∑ i, ∑ j, ς i * ς j * (f i p.1 * f j p.1 * (f i p.2 * f j p.2) / ‖p.1 - p.2‖) = ∑ x, ∑ i, ‖p.1 - p.2‖⁻¹ * (ς x * ς i * (f x p.1 * f i p.1 * (f x p.2 * f i p.2))) -/ exact sum_congr rfl fun _ _ => sum_congr rfl fun _ _ => by ring
  generalize Q (fun i j x => f i x * f j x) = D at *
  --> D : Space × Space → ℝ;  rD : Rapid D;  iD : ∫ (p : Space × Space), b (loc N R p.1) * D p = …
  --> eD : ∀ (x y : Space), D (x, y) = (∑ i, ς i * (f i x * f i y)) ^ 2
  --> e0 : … = ∫ (p : Space × Space), ‖p.1 - p.2‖⁻¹ * D p
  generalize Q (fun i j => gdot (f i) (f j)) = E at *
  --> E : Space × Space → ℝ;  rE : Rapid E;  iE : ∫ (p : Space × Space), θ (loc N R p.1) * E p = …
  --> eE : ∀ (x y : Space), E (x, y) = gradSq (fun x => ∑ i, ς i * f i y * f i x) x
  clear iQ rQ Q
  have s1 (w : ℕ → ℝ) : Slow fun p : Space × Space => w (loc N R p.1) := (G.step w).comp Tempered.id.fst
  have s2 (w : ℕ → ℝ) : Slow fun p : Space × Space => w (loc N R p.2) := (G.step w).comp Tempered.id.snd
  have sr : Slow fun p : Space × Space => ‖p.1 - p.2‖ := .norm (Tempered.id.fst.sub Tempered.id.snd)
  have wr : Weight fun p : Space × Space => ‖p.1 - p.2‖⁻¹ := .inv_norm .fst_sub_snd
  have sc : Slow fun p : Space × Space => cut (L (loc N R p.2)) ‖p.1 - p.2‖ :=
    .of_bounded (((sr.1.div (s2 L).1).pow_const 2).const_add 1).inv 1 fun x => by
      --> x : Space × Space  ⊢ |cut (L (loc N R x.2)) ‖x.1 - x.2‖| ≤ 1
      rw [cut, abs_of_pos (by positivity)]; /-> ⊢ (1 + (‖x.1 - x.2‖ / L (loc N R x.2)) ^ 2)⁻¹ ≤ 1 -/ exact inv_le_one_of_one_le₀ (le_add_of_nonneg_right (sq_nonneg _))
  let V (p : Space × Space) := uu (θ (loc N R p.1)) (L (loc N R p.2)) ‖p.1 - p.2‖ - 2 * b (loc N R p.1)
  have s4 := (sc.pow 2).div_slow (s1 fun c => (4 * θ c)⁻¹)
  --> s4 : Slow fun x => cut (L (loc N R x.2)) ‖x.1 - x.2‖ ^ 2 / (4 * θ (loc N R x.1))
  have sV : Slow V := ((((sr.div_slow (s2 fun c => (L c ^ 2)⁻¹)).mul sc).mul ((Slow.const 1).add sc)).add s4).sub ((s1 b).const_mul 2)
  have I1 := ((((sc.pow 2).div_weight wr).sub s4.weight).mul_rapid rD).integrable
  --> I1 : Integrable (fun x => (cut (L (loc N R x.2)) ‖x.1 - x.2‖ ^ 2 / ‖x.1 - x.2‖ - cut (L (loc N R x.2)) ‖x.1 - x.2‖ ^ 2 / (4 * θ (loc N R x.1))) * D x) volume
  have I2 := (rE.slow_mul (s1 θ)).integrable
  --> I2 : Integrable (fun x => θ (loc N R x.1) * E x) volume
  have I3 := (rD.slow_mul (s1 b)).integrable
  --> I3 : Integrable (fun x => b (loc N R x.1) * D x) volume
  have I4 := (rD.slow_mul sV).integrable
  --> I4 : Integrable (fun x => V x * D x) volume
  have bar := (integral_prod_symm _ I1).trans_le ((integral_mono I1.integral_prod_right I2.integral_prod_right fun y => by
    --> y : Space
    --> ⊢ ∫ (x : Space), (cut (L (loc N R (x, y).2)) ‖(x, y).1 - (x, y).2‖ ^ 2 / ‖(x, y).1 - (x, y).2‖ - cut (L (loc N R (x, y).2)) ‖(x, y).1 - (x, y).2‖ ^ 2 / (4 * θ (loc N R (x, y).1))) * D (x, y) ≤ ∫ (x : Space), θ (loc N R (x, y).1) * E (x, y)
    have := barta_cut (C1c.comb univ (fun i => ς i * f i y) hf).trial (G.step θ) (G.step fun c => (4 * θ c)⁻¹) (fun x => T.pos _ (loc_le x)) (L (loc N R y)) y
    --> this : ∫ (x : Space), (cut (L (loc N R y)) ‖x - y‖ ^ 2 / ‖x - y‖ - cut (L (loc N R y)) ‖x - y‖ ^ 2 / (4 * θ (loc N R x))) * (∑ i, ς i * f i y * f i x) ^ 2 ≤ ∫ (x : Space), θ (loc N R x) * gradSq (fun x => ∑ i, ς i * f i y * f i x) x
    simpa only [eD, eE, mul_assoc, mul_comm (f _ y)] using this).trans_eq (integral_prod_symm _ I2).symm)
  --> bar : ∫ (z : Space × Space), (cut (L (loc N R z.2)) ‖z.1 - z.2‖ ^ 2 / ‖z.1 - z.2‖ - cut (L (loc N R z.2)) ‖z.1 - z.2‖ ^ 2 / (4 * θ (loc N R z.1))) * D z ∂volume.prod volume ≤ ∫ (z : Space × Space), θ (loc N R z.1) * E z ∂volume.prod volume
  rw [← Measure.volume_eq_prod, iE] at bar
  --> bar : ∫ (z : Space × Space), … ∂volume ≤ pr ς (fun i j => ∫ (x : Space), θ (loc N R x) * gdot (f i) (f j) x) fun i j => ∫ (x : Space), f i x * f j x
  have sp := integral_mono (wr.mul_rapid rD).integrable ((I1.add (I3.const_mul 2)).add I4) fun p => by
    --> p : Space × Space
    --> ⊢ ‖p.1 - p.2‖⁻¹ * D p ≤ (((fun x => (cut (L (loc N R x.2)) ‖x.1 - x.2‖ ^ 2 / ‖x.1 - x.2‖ - cut (L (loc N R x.2)) ‖x.1 - x.2‖ ^ 2 / (4 * θ (loc N R x.1))) * D x) + fun x => 2 * (b (loc N R x.1) * D x)) + fun x => V x * D x) p
    have d : 0 ≤ D p := (eD p.1 p.2).symm ▸ sq_nonneg _
    have (L r : ℝ) : r⁻¹ = cut L r ^ 2 / r + r / L ^ 2 * cut L r * (1 + cut L r) := by
      by_cases h : r = 0
      --> h : r = 0
      · simp [h]
      --> h : ¬r = 0
      have : cut L r * (1 + (r / L) ^ 2) = 1 := inv_mul_cancel₀ (by positivity)
      linear_combination -(1 + cut L r) / r * this + r / L ^ 2 * cut L r * (1 + cut L r) * mul_inv_cancel₀ h
    simp only [Pi.add_apply, V, uu]; rw [this (L (loc N R p.2))]; exact le_of_eq (by ring)
  --> sp : ∫ (x : Space × Space), ‖x.1 - x.2‖⁻¹ * D x ≤ ∫ (x : Space × Space), (((fun x => (cut (L (loc N R x.2)) ‖x.1 - x.2‖ ^ 2 / ‖x.1 - x.2‖ - cut (L (loc N R x.2)) ‖x.1 - x.2‖ ^ 2 / (4 * θ (loc N R x.1))) * D x) + fun x => 2 * (b (loc N R x.1) * D x)) + fun x => V x * D x) x
  rw [integral_add' (I1.add (I3.const_mul 2)) I4, integral_add' I1 (I3.const_mul 2), integral_const_mul, iD, ← e0] at sp
  --> sp : (∑ i, ∑ j, ς i * ς j * cl (fun x => f i x * f j x) fun x => f i x * f j x) ≤ ((∫ (a : Space × Space), (cut (L (loc N R a.2)) ‖a.1 - a.2‖ ^ 2 / ‖a.1 - a.2‖ - cut (L (loc N R a.2)) ‖a.1 - a.2‖ ^ 2 / (4 * θ (loc N R a.1))) * D a) + 2 * pr ς (fun i j => ∫ (x : Space), b (loc N R x) * (f i x * f j x)) fun i j => ∫ (x : Space), f i x * f j x) + ∫ (a : Space × Space), V a * D a
  let F (p : Space × Space) := (V p * D p + V p.swap * D p.swap) / 2
  have I5 : Integrable fun p : Space × Space => V p.swap * D p.swap := I4.swap
  have IF : Integrable F := (I4.add I5).div_const 2
  have eF (x y) : F (x, y) = kk θ L b (loc N R x) (loc N R y) ‖x - y‖ * (∑ i, ς i * (f i x * f i y)) ^ 2 := by
    simp only [F, V, Prod.swap, eD, kk, norm_sub_rev y, mul_comm (f _ y)]; /-> ⊢ ((uu (θ (loc N R x)) (L (loc N R y)) ‖x - y‖ - 2 * b (loc N R x)) * (∑ x_1, ς x_1 * (f x_1 x * f x_1 y)) ^ 2 + (uu (θ (loc N R y)) (L (loc N R x)) ‖x - y‖ - 2 * b (loc N R y)) * (∑ x_1, ς x_1 * (f x_1 x * f x_1 y)) ^ 2) / 2 = ((uu (θ (loc N R x)) (L (loc N R y)) ‖x - y‖ + uu (θ (loc N R y)) (L (loc N R x)) ‖x - y‖) / 2 - b (loc N R x) - b (loc N R y)) * (∑ x_1, ς x_1 * (f x_1 x * f x_1 y)) ^ 2 -/ ring
  have iF : ∫ p, V p * D p = ∫ p, F p := by
    simp only [F]; rw [integral_div, integral_add I4 I5, Measure.volume_eq_prod, integral_prod_swap fun p => V p * D p]; /-> ⊢ ∫ (p : Space × Space), V p * D p ∂volume.prod volume = (∫ (a : Space × Space), V a * D a ∂volume.prod volume + ∫ (z : Space × Space), V z * D z ∂volume.prod volume) / 2 -/ ring
  have ms (c d) := MeasurableSet.prod (R c).meas (R d).meas
  --> ms : ∀ (c d : ℕ), MeasurableSet ((R c).set ×ˢ (R d).set)
  have cells : ∫ p, F p ≤ ∑ c ∈ range N, ∑ d ∈ range N, ∫ x in (R c).set, ∫ y in (R d).set, kk θ L b c d ‖x - y‖ * (∑ i, ς i * (f i x * f i y)) ^ 2 := by
    refine (integral_mono IF (integrable_finset_sum (range N) fun c _ => integrable_finset_sum (range N) fun d _ => IF.indicator (ms c d)) fun ⟨x, y⟩ => ?_).trans (le_of_eq ?_)
    --> x✝ : Space × Space;  x y : Space
    --> ⊢ F (x, y) ≤ ∑ i ∈ range N, ∑ i_1 ∈ range N, ((R i).set ×ˢ (R i_1).set).indicator F (x, y)
    · have : ∑ c ∈ range N, ∑ d ∈ range N, ((R c).set ×ˢ (R d).set).indicator F (x, y) = pw N R (fun _ _ => 1) x * pw N R (fun _ _ => F (x, y)) y := by
        rw [pw, pw, sum_mul_sum]; refine sum_congr rfl fun c _ => sum_congr rfl fun d _ => ?_
        --> c : ℕ;  x✝¹ : c ∈ range N;  d : ℕ;  x✝ : d ∈ range N
        --> ⊢ … = (R c).set.indicator (fun x => 1) x * (R d).set.indicator (fun x_1 => F (x, y)) y
        by_cases h1 : x ∈ (R c).set <;> by_cases h2 : y ∈ (R d).set <;> simp [h1, h2]
      --> this : ∑ c ∈ range N, ∑ d ∈ range N, ((R c).set ×ˢ (R d).set).indicator F (x, y) = pw N R (fun x x_1 => 1) x * pw N R (fun x_1 x_2 => F (x, y)) y
      dsimp only; rw [this]
      --> ⊢ F (x, y) ≤ pw N R (fun x x_1 => 1) x * pw N R (fun x_1 x_2 => F (x, y)) y
      rcases in_or_out N R y with ⟨d, hd, hy⟩ | hy
      --> d : ℕ;  hd : d < N;  hy : y ∈ (R d).set
      · rcases in_or_out N R x with ⟨c, hc, hx⟩ | hx
        --> c : ℕ;  hc : c < N;  hx : x ∈ (R c).set
        · rw [G.pw_in hc hx, G.pw_in hd hy, one_mul]
        --> hx : Out N R x
        · rw [hx.pw, zero_mul, eF, hx.loc]; refine mul_nonpos_of_nonpos_of_nonneg (le_trans (le_of_eq ?_) (T.out y x hx)) (sq_nonneg _)
          --> ⊢ kk θ L b N (loc N R y) ‖x - y‖ = kk θ L b (loc N R y) N ‖y - x‖
          rw [kk, kk, norm_sub_rev]; /-> ⊢ (uu (θ N) (L (loc N R y)) ‖y - x‖ + uu (θ (loc N R y)) (L N) ‖y - x‖) / 2 - b N - b (loc N R y) = (uu (θ (loc N R y)) (L N) ‖y - x‖ + uu (θ N) (L (loc N R y)) ‖y - x‖) / 2 - b (loc N R y) - b N -/ ring
      --> hy : Out N R y
      · rw [hy.pw, mul_zero, eF, hy.loc]; /-> ⊢ kk θ L b (loc N R x) N ‖x - y‖ * (∑ i, ς i * (f i x * f i y)) ^ 2 ≤ 0 -/ exact mul_nonpos_of_nonpos_of_nonneg (T.out x y hy) (sq_nonneg _)
    --> ⊢ ∫ (x : Space × Space), ∑ i ∈ range N, ∑ i_1 ∈ range N, ((R i).set ×ˢ (R i_1).set).indicator F x = …
    · rw [integral_finset_sum _ fun c _ => integrable_finset_sum _ fun d _ => IF.indicator (ms c d)]; refine sum_congr rfl fun c hc => ?_
      --> c : ℕ;  hc : c ∈ range N
      --> ⊢ ∫ (a : Space × Space), ∑ i ∈ range N, ((R c).set ×ˢ (R i).set).indicator F a = …
      rw [integral_finset_sum _ fun d _ => IF.indicator (ms c d)]; refine sum_congr rfl fun d hd => ?_
      --> d : ℕ;  hd : d ∈ range N  ⊢ ∫ (a : Space × Space), ((R c).set ×ˢ (R d).set).indicator F a = …
      rw [integral_indicator (ms c d), Measure.volume_eq_prod, setIntegral_prod _ IF.integrableOn]
      --> ⊢ ∫ (x : Space) in (R c).set, ∫ (y : Space) in (R d).set, F (x, y) = …
      exact setIntegral_congr_fun (R c).meas fun x hx => setIntegral_congr_fun (R d).meas fun y hy => by
        --> x : Space;  hx : x ∈ (R c).set;  y : Space;  hy : y ∈ (R d).set
        --> ⊢ F (x, y) = kk θ L b c d ‖x - y‖ * (∑ i, ς i * (f i x * f i y)) ^ 2
        simp only [eF, G.loc_in (mem_range.1 hc) hx, G.loc_in (mem_range.1 hd) hy]
  have pc := cells.trans (sum_le_sum fun c' hc => sum_le_sum fun d hd =>
    have hc := mem_range.1 hc; have hd := mem_range.1 hd
    pair_cells (G.ok _ hc) (G.ok _ hd) c (by unfold kk; fun_prop) (T.nn _ hc).1 (T.nn _ hd).1 (T.nn _ hc).2 (T.nn _ hd).2 (T.pair _ hc _ hd))
  simp only [sum_add_distrib] at pc
  rw [sum_comm (f := fun c d => pr ς (fun i j => B d * (R d).cov (f i) (f j) + e d * (R d).gb (f i) (f j)) (fun i j => ∫ x in (R c).set, f i x * f j x))] at pc
  have row := sum_le_sum (s := range N) fun c' hc => show ∑ d ∈ range N, pr ς (fun i j => B c' * (R c').cov (f i) (f j) + e c' * (R c').gb (f i) (f j)) (fun i j => ∫ x in (R d).set, f i x * f j x) ≤
      pr ς (fun i j => B c' * (R c').cov (f i) (f j) + e c' * (R c').gb (f i) (f j)) (fun i j => ∫ x, f i x * f j x) by
    have hc := mem_range.1 hc
    --> hc : c' < N
    have := schur_nonneg (A := fun i j => B c' * (R c').cov (f i) (f j) + e c' * (R c').gb (f i) (f j)) (fun i j => by rw [Rect.cov_comm, Rect.gb_comm]) (fun y => by
      --> y : J → ℝ  ⊢ 0 ≤ ∑ i, ∑ j, y i * y j * (B c' * (R c').cov (f i) (f j) + e c' * (R c').gb (f i) (f j))
      have := add_nonneg (mul_nonneg (T.nn _ hc).1 (ps_cov (G.ok _ hc) c y)) (mul_nonneg (T.nn _ hc).2 (ps_gb (G.ok _ hc) c y))
      --> this : 0 ≤ B c' * ∑ i, ∑ j, y i * y j * (fun i j => (R c').cov (f i) (f j)) i j + e c' * ∑ i, ∑ j, y i * y j * (fun i j => (R c').gb (f i) (f j)) i j
      simpa only [mul_add, sum_add_distrib, mul_sum, mul_left_comm (B c'), mul_left_comm (e c')] using this) (G.ps_rest hf) ς
    --> this : 0 ≤ ∑ i, ∑ j, ς i * ς j * ((B c' * (R c').cov (f i) (f j) + e c' * (R c').gb (f i) (f j)) * ((∫ (x : Space), f i x * f j x) - ∑ c ∈ range N, ∫ (x : Space) in (R c).set, f i x * f j x))
    simpa only [mul_sub, sum_sub_distrib, sub_nonneg, mul_sum, sum_comm (t := range N), pr] using this
  --> row : (∑ i ∈ range N, ∑ d ∈ range N, pr ς (fun i_1 j => B i * (R i).cov (f i_1) (f j) + e i * (R i).gb (f i_1) (f j)) fun i j => ∫ (x : Space) in (R d).set, f i x * f j x) ≤ ∑ i ∈ range N, pr ς (fun i_1 j => B i * (R i).cov (f i_1) (f j) + e i * (R i).gb (f i_1) (f j)) fun i j => ∫ (x : Space), f i x * f j x
  have e1 : pr ς (fun i j => B0 N R θ b B e (f i) (f j)) (fun i j => ∫ x, f i x * f j x) =
      pr ς (fun i j => ∫ x, θ (loc N R x) * gdot (f i) (f j) x) (fun i j => ∫ x, f i x * f j x) / 2 + pr ς (fun i j => ∫ x, b (loc N R x) * (f i x * f j x)) (fun i j => ∫ x, f i x * f j x) +
      ∑ c' ∈ range N, pr ς (fun i j => B c' * (R c').cov (f i) (f j) + e c' * (R c').gb (f i) (f j)) (fun i j => ∫ x, f i x * f j x) := by
    simp only [pr, sum_comm (s := range N), sum_div, ← sum_add_distrib, ← mul_sum, ← sum_mul, B0]
    exact sum_congr rfl fun _ _ => sum_congr rfl fun _ _ => by ring
  have e2 (X : J → J → ℤ → ℕ → ℝ) : ∑ i, ∑ j, ς i * ς j * ∑ a ∈ Ms Mk, quad N (k a.natAbs) (fun c => X i j a c) =
      ∑ c ∈ range N, ∑ d ∈ range N, ∑ a ∈ Ms Mk, k a.natAbs c d * pr ς (fun i j => X i j a c) fun i j => X i j a d := by
    simp only [pr, quad, mul_sum, sum_comm (s := Ms Mk), sum4 (range N) (range N) (univ : Finset J) (univ : Finset J)]
    --> ⊢ ∑ x, ∑ x_1, ∑ x_2 ∈ range N, ∑ x_3 ∈ range N, ∑ i ∈ Ms Mk, ς x * ς x_1 * (X x x_1 i x_2 * k i.natAbs x_2 x_3 * X x x_1 i x_3) = ∑ c, ∑ d, ∑ a ∈ range N, ∑ b ∈ range N, ∑ x ∈ Ms Mk, k x.natAbs a b * (ς c * ς d * (X c d x a * X c d x b))
    iterate 5 refine sum_congr rfl fun _ _ => ?_
    --> x✝⁹ : J;  x✝⁸ : x✝⁹ ∈ univ;  x✝⁷ : J;  x✝⁶ : x✝⁷ ∈ univ;  x✝⁴ : x✝⁵ ∈ range N;  x✝² : x✝³ ∈ range N
    --> x✝¹ : ℤ;  x✝ : x✝¹ ∈ Ms Mk
    --> ⊢ ς x✝⁹ * ς x✝⁷ * (X x✝⁹ x✝⁷ x✝¹ x✝⁵ * k x✝¹.natAbs x✝⁵ x✝³ * X x✝⁹ x✝⁷ x✝¹ x✝³) = k x✝¹.natAbs x✝⁵ x✝³ * (ς x✝⁹ * ς x✝⁷ * (X x✝⁹ x✝⁷ x✝¹ x✝⁵ * X x✝⁹ x✝⁷ x✝¹ x✝³))
    ring
  rw [e1, e2]; linarith
end HF
end
end

-- Module Spin
section
set_option maxHeartbeats 400000
noncomputable section
namespace HF
open QM Real Filter Topology Finset

def lowr (r : ℕ) (g : ℕ → ℝ) (G : ℕ → ℕ → ℝ) (c d : ℕ) : ℝ := ∑ k ∈ range r, g k * G c k * G d k
theorem lowr_symm (r g G c d) : lowr r g G c d = lowr r g G d c := sum_congr rfl fun _ _ => by ring
def mmul (n : ℕ) (A B : ℕ → ℕ → ℝ) (c d : ℕ) : ℝ := ∑ e ∈ range n, A c e * B e d
def frob (n : ℕ) (A B : ℕ → ℕ → ℝ) : ℝ := ∑ c ∈ range n, ∑ d ∈ range n, A c d * B c d
theorem frob_lowr (n A r g G) : frob n A (lowr r g G) = ∑ k ∈ range r, g k * quad n A (G · k) := by
  simp only [frob, lowr, quad, mul_sum]; rw [sum_comm (s := range r)]; refine sum_congr rfl fun _ _ => ?_
  --> x✝ : x✝¹ ∈ range n
  --> ⊢ ∑ d ∈ range n, ∑ i ∈ range r, A x✝¹ d * (g i * G x✝¹ i * G d i) = ∑ x ∈ range r, ∑ i ∈ range n, g x * (G x✝¹ x * A x✝¹ i * G i x)
  rw [sum_comm]; /-> ⊢ ∑ y ∈ range r, ∑ x ∈ range n, A x✝¹ x * (g y * G x✝¹ y * G x y) = … -/ exact sum_congr rfl fun _ _ => sum_congr rfl fun _ _ => by ring
theorem quad_mmul (n A r g G x) : quad n (mmul n A (lowr r g G)) x = ∑ k ∈ range r, g k * (bil n A x (G · k) * ∑ c ∈ range n, x c * G c k) := by
  have : mmul n A (lowr r g G) = fun c d => ∑ k ∈ range r, g k * ((∑ e ∈ range n, A c e * G e k) * G d k) := by
    ext c d; simp only [mmul, lowr, mul_sum, sum_mul]; rw [sum_comm]; /-> c d : ℕ  ⊢ ∑ y ∈ range r, ∑ x ∈ range n, A c x * (g y * G x y * G d y) = ∑ x ∈ range r, ∑ i ∈ range n, g x * (A c i * G i x * G d x) -/ exact sum_congr rfl fun _ _ => sum_congr rfl fun _ _ => by ring
  rw [this, quad_sum]; refine sum_congr rfl fun k _ => ?_
  --> k : ℕ;  x✝ : k ∈ range r  ⊢ quad n (fun c d => g k * ((∑ e ∈ range n, A c e * G e k) * G d k)) x = …
  rw [quad_mul, quad_outer]; congr 2
  --> ⊢ ∑ i ∈ range n, (∑ e ∈ range n, A i e * G e k) * x i = bil n A x fun x => G x k
  · simp only [sum_mul]; /-> ⊢ ∑ x_1 ∈ range n, ∑ i ∈ range n, A x_1 i * G i k * x x_1 = bil n A x fun x => G x k -/ exact sum_congr rfl fun _ _ => sum_congr rfl fun _ _ => by ring
  --> ⊢ ∑ i ∈ range n, G i k * x i = ∑ c ∈ range n, x c * G c k
  · simp only [mul_comm]
theorem bil_comm {n A} (h : ∀ c d, A c d = A d c) (x y) : bil n A x y = bil n A y x := by
  rw [bil, sum_comm]; exact sum_congr rfl fun _ _ => sum_congr rfl fun _ _ => by rw [h]; ring

def XM (n Mk M : ℕ) (k : ℕ → ℕ → ℕ → ℝ) (x y : ℤ → ℕ → ℝ) : ℝ := ∑ a ∈ Ms Mk, quad n (k a.natAbs) fun c => fc a fun t => trig M (x · c) t * trig M (y · c) t
def BM (n M : ℕ) (Λ : ℕ → ℕ → ℕ → ℝ) (x y : ℤ → ℕ → ℝ) : ℝ := ∑ m ∈ Ms M, bil n (Λ m.natAbs) (x m) (y m)
def SM (n M : ℕ) (x y : ℤ → ℕ → ℝ) : ℝ := ∑ m ∈ Ms M, ∑ c ∈ range n, x m c * y m c
structure Perr (n Mk : ℕ) (k Λ : ℕ → ℕ → ℕ → ℝ) : Prop where
  kp : ∀ a, Numerics.psd n (k a)
  sy : ∀ m c d, Λ m c d = Λ m d c
  h : ∀ (J : Type) [Fintype J] (M : ℕ) (ς : J → ℝ) (x : J → ℤ → ℕ → ℝ),
    ∑ i, ∑ j, ς i * ς j * XM n Mk M k (x i) (x j) ≤ 2 * ∑ i, ∑ j, ς i * ς j * (BM n M Λ (x i) (x j) * SM n M (x i) (x j))
variable {n Mk : ℕ} {k Λ : ℕ → ℕ → ℕ → ℝ} {J : Type} [Fintype J]
theorem BM_comb (M) (Λ : ℕ → ℕ → ℕ → ℝ) (y : J → ℝ) (x : J → ℤ → ℕ → ℝ) :
    ∑ i, ∑ j, y i * y j * BM n M Λ (x i) (x j) = BM n M Λ (fun m c => ∑ i, y i * x i m c) fun m c => ∑ i, y i * x i m c := by
  simp only [BM, mul_sum (Ms M), sum_comm (t := Ms M)]; refine sum_congr rfl fun m _ => ?_
  --> m : ℤ;  x✝ : m ∈ Ms M
  --> ⊢ ∑ x_1, ∑ x_2, y x_1 * y x_2 * bil n (Λ m.natAbs) (x x_1 m) (x x_2 m) = bil n (Λ m.natAbs) (fun c => ∑ i, y i * x i m c) fun c => ∑ i, y i * x i m c
  exact Eq.trans (sum_congr rfl fun _ _ => sum_congr rfl fun _ _ => mul_right_comm _ _ _) (quad_conj univ (x · m) y).symm
theorem SM_comb (M) (y : J → ℝ) (x : J → ℤ → ℕ → ℝ) :
    ∑ i, ∑ j, y i * y j * SM n M (x i) (x j) = SM n M (fun m c => ∑ i, y i * x i m c) fun m c => ∑ i, y i * x i m c := by
  simp only [SM, sq_comb]; simp only [mul_sum]; /-> ⊢ ∑ x_1, ∑ x_2, ∑ x_3 ∈ Ms M, ∑ i ∈ range n, y x_1 * y x_2 * (x x_1 x_3 i * x x_2 x_3 i) = ∑ x_1 ∈ Ms M, ∑ x_2 ∈ range n, ∑ i, ∑ j, y i * y j * (x i x_1 x_2 * x j x_1 x_2) -/ exact sum4 ..
theorem Perr.nn (P : Perr n Mk k Λ) (M x) : 0 ≤ BM n M Λ x x := by
  have h := P.h Unit M 1 fun _ => x
  --> h : ∑ i, ∑ j, 1 i * 1 j * XM n Mk M k x x ≤ 2 * ∑ i, ∑ j, 1 i * 1 j * (BM n M Λ x x * SM n M x x)
  have : 0 ≤ XM n Mk M k x x := sum_nonneg fun _ _ => P.kp _ _
  have n1 (m) : 0 ≤ ∑ c ∈ range n, x m c * x m c := sum_nonneg fun _ _ => mul_self_nonneg _
  rcases (show 0 ≤ SM n M x x from sum_nonneg fun m _ => n1 m).eq_or_lt with e | e
  --> e : 0 = SM n M x x
  · refine sum_nonneg fun m hm => sum_nonneg fun c hc => ?_
    --> m : ℤ;  hm : m ∈ Ms M;  c : ℕ;  hc : c ∈ range n  ⊢ 0 ≤ ∑ j ∈ range n, x m c * Λ m.natAbs c j * x m j
    simp [(sum_mul_self_eq_zero_iff _ _).1 ((sum_eq_zero_iff_of_nonneg fun m _ => n1 m).1 e.symm m hm) c hc]
  --> e : 0 < SM n M x x
  · simp at h; /-> h : XM n Mk M k x x ≤ 2 * (BM n M Λ x x * SM n M x x) -/ nlinarith

theorem Perr.tangent (P : Perr n Mk k Λ) {Mg M : ℕ} (hM : Mk + Mg ≤ M) {r : ℕ → ℕ} (hr : ∀ m, Mg < m → r m = 0) (g : ℕ → ℕ → ℝ) (G db : ℕ → ℕ → ℕ → ℝ) (hd : ∀ m, db m = lowr (r m) (g m) (G m))
    (ς : J → ℝ) (x : J → ℤ → ℕ → ℝ) : (∑ i, ∑ j, ς i * ς j * XM n Mk M k (x i) (x j)) / 2 ≤ ∑ i, ∑ j, ς i * ς j * (BM n M Λ (x i) (x j) * SM n M (x i) (x j)) -
      2 * ∑ i, ς i * ∑ m ∈ Ms M, quad n (fun c d => mmul n (Λ m.natAbs) (db m.natAbs) c d - 2⁻¹ * convK Mk k db m.natAbs c d) (x i m) +
      ∑ m ∈ Ms M, frob n (fun c d => mmul n (Λ m.natAbs) (db m.natAbs) c d - 2⁻¹ * convK Mk k db m.natAbs c d) (db m.natAbs) := by
  let C (x y : ℤ → ℕ → ℝ) := BM n M Λ x y * SM n M x y - 2⁻¹ * XM n Mk M k x y
  have Cs (x y) : C x y = C y x := by simp only [C, BM, SM, XM, bil_comm (P.sy _) (x _), mul_comm (x _ _), mul_comm (trig M (x · _) _)]
  let e (l : ℤ) (p : ℕ) (m : ℤ) (c : ℕ) := if m = l then G l.natAbs c p else 0
  have key (y) : ∑ l ∈ Ms M, ∑ p ∈ range (r l.natAbs), g l.natAbs p * C y (e l p) =
      ∑ m ∈ Ms M, quad n (fun c d => mmul n (Λ m.natAbs) (db m.natAbs) c d - 2⁻¹ * convK Mk k db m.natAbs c d) (y m) := by
    simp only [C, quad_sub, quad_mul, mul_sub, sum_sub_distrib, mul_left_comm _ (2⁻¹ : ℝ), ← mul_sum]; congr 1
    --> ⊢ ∑ x ∈ Ms M, ∑ x_1 ∈ range (r x.natAbs), g x.natAbs x_1 * (BM n M Λ y (e x x_1) * SM n M y (e x x_1)) = ∑ x ∈ Ms M, quad n (mmul n (Λ x.natAbs) (db x.natAbs)) (y x)
    · refine sum_congr rfl fun l hl => ?_
      --> l : ℤ;  hl : l ∈ Ms M
      --> ⊢ ∑ x ∈ range (r l.natAbs), g l.natAbs x * (BM n M Λ y (e l x) * SM n M y (e l x)) = quad n (mmul n (Λ l.natAbs) (db l.natAbs)) (y l)
      rw [hd, quad_mmul]; refine sum_congr rfl fun p _ => ?_
      --> p : ℕ;  x✝ : p ∈ range (r l.natAbs)
      --> ⊢ g l.natAbs p * (BM n M Λ y (e l p) * SM n M y (e l p)) = g l.natAbs p * ((bil n (Λ l.natAbs) (y l) fun x => G l.natAbs x p) * ∑ c ∈ range n, y l c * G l.natAbs c p)
      simp [BM, SM, bil, e, hl]
    --> ⊢ 2⁻¹ * ∑ i ∈ Ms M, ∑ i_1 ∈ range (r i.natAbs), g i.natAbs i_1 * XM n Mk M k y (e i i_1) = 2⁻¹ * ∑ i ∈ Ms M, quad n (convK Mk k db ↑i.natAbs) (y i)
    have z (l) (h : Mg < l) (c d) : db l c d = 0 := by simp [hd, lowr, hr l h]
    have := conv_sum n Mk Mg M hM k db z fun c => cont_trig M (y · c)
    --> this : (∑ a ∈ Ms Mk, ∑ l ∈ Ms Mg, quad n (fun c d => k a.natAbs c d * db l.natAbs c d) fun c => fc l fun t => cas a t * trig M (fun x => y x c) t) = ∑ m ∈ Ms M, quad n (convK Mk k db ↑m.natAbs) fun c => fc m (trig M fun x => y x c)
    congr 1; refine Eq.trans ?_ (this.trans (sum_congr rfl fun m hm => by simp only [fc_trig, if_pos hm]))
    --> ⊢ … = ∑ a ∈ Ms Mk, ∑ l ∈ Ms Mg, quad n (fun c d => k a.natAbs c d * db l.natAbs c d) fun c => fc l fun t => cas a t * trig M (fun x => y x c) t
    rw [sum_comm (s := Ms Mk), sum_subset (s₁ := Ms Mg) (s₂ := Ms M) (fun l => by simp only [mem_Ms]; omega) fun l _ hl => by simp [quad, z _ (not_le.1 (mem_Ms.not.1 hl))]]
    --> ⊢ … = ∑ x ∈ Ms M, ∑ x_1 ∈ Ms Mk, quad n (fun c d => k x_1.natAbs c d * db x.natAbs c d) fun c => fc x fun t => cas x_1 t * trig M (fun x => y x c) t
    refine sum_congr rfl fun l hl => ?_
    --> l : ℤ;  hl : l ∈ Ms M
    --> ⊢ ∑ i ∈ range (r l.natAbs), g l.natAbs i * XM n Mk M k y (e l i) = ∑ x ∈ Ms Mk, quad n (fun c d => k x.natAbs c d * db l.natAbs c d) fun c => fc l fun t => cas x t * trig M (fun x => y x c) t
    have f (a p c) : fc a (fun t => trig M (y · c) t * trig M (e l p · c) t) = G l.natAbs c p * fc l fun t => cas a t * trig M (y · c) t := by
      rw [fc, fc, ← integral_const_mul]; congr 1 with t; rw [trig.eq_1 M (e l p · c)]; simp [e, hl]; /-> t : ↑UI  ⊢ cas a t * (trig M (fun x => y x c) t * (G l.natAbs c p * cas l t)) = G l.natAbs c p * (cas l t * (cas a t * trig M (fun x => y x c) t)) -/ ring
    simp only [XM, f, mul_sum (Ms Mk)]; rw [sum_comm]; refine sum_congr rfl fun a _ => ?_
    --> a : ℤ;  x✝ : a ∈ Ms Mk
    --> ⊢ (∑ x ∈ range (r l.natAbs), g l.natAbs x * quad n (k a.natAbs) fun c => G l.natAbs c x * fc l fun t => cas a t * trig M (fun x => y x c) t) = quad n (fun c d => k a.natAbs c d * db l.natAbs c d) fun c => fc l fun t => cas a t * trig M (fun x => y x c) t
    simp only [hd, lowr, mul_sum, quad_sum, ← quad_mul]
    --> ⊢ (∑ x ∈ range (r l.natAbs), quad n (fun i j => g l.natAbs x * k a.natAbs i j) …) = ∑ a_1 ∈ range (r l.natAbs), quad n (fun i j => k a.natAbs i j * (g l.natAbs a_1 * G l.natAbs i a_1 * G l.natAbs j a_1)) …
    iterate 3 refine sum_congr rfl fun _ _ => ?_
    --> x✝⁴ : x✝⁵ ∈ range (r l.natAbs);  x✝² : x✝³ ∈ range n;  x✝ : x✝¹ ∈ range n
    --> ⊢ (fun c => G l.natAbs c x✝⁵ * …) x✝³ * (fun i j => g l.natAbs x✝⁵ * k a.natAbs i j) x✝³ x✝¹ * (fun c => G l.natAbs c x✝⁵ * …) x✝¹ = (fun c => fc l fun t => cas a t * trig M (fun x => y x c) t) x✝³ * (fun i j => k a.natAbs i j * (g l.natAbs x✝⁵ * G l.natAbs i x✝⁵ * G l.natAbs j x✝⁵)) x✝³ x✝¹ * (fun c => fc l fun t => cas a t * trig M (fun x => y x c) t) x✝¹
    ring
  have H (J : Type) [Fintype J] (ς : J → ℝ) (x : J → ℤ → ℕ → ℝ) : ∑ i, ς i * ∑ j, ς j * C (x i) (x j) =
      ∑ i, ∑ j, ς i * ς j * (BM n M Λ (x i) (x j) * SM n M (x i) (x j)) - (∑ i, ∑ j, ς i * ς j * XM n Mk M k (x i) (x j)) / 2 := by
    simp only [mul_sum, sum_div, ← sum_sub_distrib, C]; /-> ⊢ ∑ x_1, ∑ i, ς x_1 * (ς i * (BM n M Λ (x x_1) (x i) * SM n M (x x_1) (x i) - 2⁻¹ * XM n Mk M k (x x_1) (x i))) = ∑ x_1, ∑ x_2, (ς x_1 * ς x_2 * (BM n M Λ (x x_1) (x x_2) * SM n M (x x_1) (x x_2)) - ς x_1 * ς x_2 * XM n Mk M k (x x_1) (x x_2) / 2) -/ exact sum_congr rfl fun _ _ => sum_congr rfl fun _ _ => by ring
  let K := (Ms M).sigma fun l => range (r l.natAbs)
  have sK (F : ℤ → ℕ → ℝ) : ∑ q : K, F q.1.1 q.1.2 = ∑ l ∈ Ms M, ∑ p ∈ range (r l.natAbs), F l p := (sum_coe_sort K fun q => F q.1 q.2).trans (sum_sigma ..)
  have k2 (y) := (sK fun l p => g l.natAbs p * C y (e l p)).trans (key y)
  --> k2 : ∀ (y : ℤ → ℕ → ℝ), ∑ q, g (↑q).fst.natAbs (↑q).snd * C y (e (↑q).fst (↑q).snd) = ∑ m ∈ Ms M, quad n (fun c d => mmul n (Λ m.natAbs) (db m.natAbs) c d - 2⁻¹ * convK Mk k db (↑m.natAbs) c d) (y m)
  have h1 := P.h (J ⊕ K) M (Sum.elim ς fun q => -g q.1.1.natAbs q.1.2) (Sum.elim x fun q => e q.1.1 q.1.2)
  have h2 := H (J ⊕ K) (Sum.elim ς fun q => -g q.1.1.natAbs q.1.2) (Sum.elim x fun q => e q.1.1 q.1.2)
  conv_lhs at h2 => simp only [Fintype.sum_sum_type, Sum.elim_inl, Sum.elim_inr, neg_mul, sum_neg_distrib, mul_add, mul_neg, sum_add_distrib]
  have h3 : ∑ q : K, g q.1.1.natAbs q.1.2 * ∑ j, ς j * C (e q.1.1 q.1.2) (x j) = ∑ j, ς j * ∑ q : K, g q.1.1.natAbs q.1.2 * C (x j) (e q.1.1 q.1.2) := by
    simp only [mul_sum]; rw [sum_comm]; /-> ⊢ ∑ y, ∑ x_1, g (↑x_1).fst.natAbs (↑x_1).snd * (ς y * C (e (↑x_1).fst (↑x_1).snd) (x y)) = ∑ x_1, ∑ i, ς x_1 * (g (↑i).fst.natAbs (↑i).snd * C (x x_1) (e (↑i).fst (↑i).snd)) -/ exact sum_congr rfl fun _ _ => sum_congr rfl fun _ _ => by rw [Cs]; /-> x✝³ : J;  x✝² : x✝³ ∈ univ;  x✝¹ : ↥K;  x✝ : x✝¹ ∈ univ  ⊢ g (↑x✝¹).fst.natAbs (↑x✝¹).snd * (ς x✝³ * C (x x✝³) (e (↑x✝¹).fst (↑x✝¹).snd)) = ς x✝³ * (g (↑x✝¹).fst.natAbs (↑x✝¹).snd * C (x x✝³) (e (↑x✝¹).fst (↑x✝¹).snd)) -/ ring
  have h4 (A : ℤ → ℕ → ℕ → ℝ) : ∑ q : K, g q.1.1.natAbs q.1.2 * ∑ m ∈ Ms M, quad n (A m) (e q.1.1 q.1.2 m) = ∑ m ∈ Ms M, frob n (A m) (db m.natAbs) := by
    rw [sK fun l p => g l.natAbs p * ∑ m ∈ Ms M, quad n (A m) (e l p m)]; refine sum_congr rfl fun l hl => ?_
    --> l : ℤ;  hl : l ∈ Ms M
    --> ⊢ ∑ p ∈ range (r l.natAbs), g l.natAbs p * ∑ m ∈ Ms M, quad n (A m) (e l p m) = frob n (A l) (db l.natAbs)
    rw [hd, frob_lowr]; /-> ⊢ … = ∑ k ∈ range (r l.natAbs), g l.natAbs k * quad n (A l) fun x => G l.natAbs x k -/ simp [quad, e, hl]
  rw [h3] at h2; simp only [k2, h4] at h2
  linarith [H J ς x]

def sym (A : ℕ → ℕ → ℝ) (c d : ℕ) : ℝ := (A c d + A d c) / 2
theorem residual_le (M : ℕ) (r : ℤ → ℕ → ℕ → ℝ) {ε : ℝ} (hε : 0 < ε) (ς : J → ℝ) (x : J → ℤ → ℕ → ℝ) :
    0 ≤ ∑ i, ς i * ∑ m ∈ Ms M, quad n (r m) (x i m) + ε * ∑ i, ∑ j, ς i * ς j * (SM n M (x i) (x j) * SM n M (x i) (x j)) + ∑ m ∈ Ms M, frob n (sym (r m)) (sym (r m)) / (4 * ε) := by
  have e1 : ∑ i, ∑ j, ς i * ς j * (SM n M (x i) (x j) * SM n M (x i) (x j)) = ∑ m ∈ Ms M, ∑ l ∈ Ms M, ∑ c ∈ range n, ∑ d ∈ range n, (∑ i, ς i * (x i m c * x i l d)) ^ 2 := by
    simp only [SM, sq, sum_mul_sum]; simp only [mul_sum]; rw [sum4]; refine sum_congr rfl fun _ _ => sum_congr rfl fun _ _ => ?_
    --> x✝³ : ℤ;  x✝² : x✝³ ∈ Ms M;  x✝¹ : ℤ;  x✝ : x✝¹ ∈ Ms M
    --> ⊢ ∑ a, ∑ b, ∑ x_1 ∈ range n, ∑ i ∈ range n, ς a * ς b * (x a x✝³ x_1 * x b x✝³ x_1 * (x a x✝¹ i * x b x✝¹ i)) = ∑ x_1 ∈ range n, ∑ x_2 ∈ range n, ∑ i, ∑ j, ς i * (x i x✝³ x_1 * x i x✝¹ x_2) * (ς j * (x j x✝³ x_1 * x j x✝¹ x_2))
    rw [sum4]; iterate 4 refine sum_congr rfl fun _ _ => ?_
    --> x✝¹⁰ : x✝¹¹ ∈ Ms M;  x✝⁸ : x✝⁹ ∈ Ms M;  x✝⁶ : x✝⁷ ∈ range n;  x✝⁴ : x✝⁵ ∈ range n;  x✝³ : J
    --> x✝² : x✝³ ∈ univ;  x✝¹ : J;  x✝ : x✝¹ ∈ univ
    --> ⊢ ς x✝³ * ς x✝¹ * (x x✝³ x✝¹¹ x✝⁷ * x x✝¹ x✝¹¹ x✝⁷ * (x x✝³ x✝⁹ x✝⁵ * x x✝¹ x✝⁹ x✝⁵)) = ς x✝³ * (x x✝³ x✝¹¹ x✝⁷ * x x✝³ x✝⁹ x✝⁵) * (ς x✝¹ * (x x✝¹ x✝¹¹ x✝⁷ * x x✝¹ x✝⁹ x✝⁵))
    ring
  have e2 (A y) : quad n A y = quad n (sym A) y := by
    unfold sym; simp only [div_eq_inv_mul]; rw [quad_mul, quad_add, quad_transpose (A := A)]; /-> ⊢ quad n A y = 2⁻¹ * (quad n A y + quad n A y) -/ ring
  rw [e1]; simp only [mul_sum (Ms M)]; rw [sum_comm, ← sum_add_distrib, ← sum_add_distrib]
  --> ⊢ 0 ≤ ∑ x_1 ∈ Ms M, (∑ x_2, ς x_2 * quad n (r x_1) (x x_2 x_1) + ∑ i ∈ Ms M, ε * ∑ c ∈ range n, ∑ d ∈ range n, (∑ i_1, ς i_1 * (x i_1 x_1 c * x i_1 i d)) ^ 2 + frob n (sym (r x_1)) (sym (r x_1)) / (4 * ε))
  refine sum_nonneg fun m hm => ?_
  --> m : ℤ;  hm : m ∈ Ms M
  --> ⊢ 0 ≤ ∑ x_1, ς x_1 * quad n (r m) (x x_1 m) + ∑ i ∈ Ms M, ε * ∑ c ∈ range n, ∑ d ∈ range n, (∑ i_1, ς i_1 * (x i_1 m c * x i_1 i d)) ^ 2 + frob n (sym (r m)) (sym (r m)) / (4 * ε)
  grw [← single_le_sum (s := Ms M) (f := fun l => ε * ∑ c ∈ range n, ∑ d ∈ range n, (∑ i, ς i * (x i m c * x i l d)) ^ 2) (fun _ _ => by positivity) hm]
  --> ⊢ 0 ≤ … + ε * ∑ c ∈ range n, ∑ d ∈ range n, (∑ i, ς i * (x i m c * x i m d)) ^ 2 + …
  have e3 : ∑ i, ς i * quad n (r m) (x i m) = ∑ c ∈ range n, ∑ d ∈ range n, sym (r m) c d * ∑ i, ς i * (x i m c * x i m d) := by
    simp only [e2 (r m)]; simp only [quad, mul_sum, sum_comm (s := (univ : Finset J))]; iterate 3 refine sum_congr rfl fun _ _ => ?_
    --> x✝⁴ : x✝⁵ ∈ range n;  x✝² : x✝³ ∈ range n;  x✝¹ : J;  x✝ : x✝¹ ∈ univ
    --> ⊢ ς x✝¹ * (x x✝¹ m x✝⁵ * sym (r m) x✝⁵ x✝³ * x x✝¹ m x✝³) = sym (r m) x✝⁵ x✝³ * (ς x✝¹ * (x x✝¹ m x✝⁵ * x x✝¹ m x✝³))
    ring
  simp only [e3, frob, mul_sum (range n), sum_div, ← sum_add_distrib]
  --> ⊢ 0 ≤ ∑ x_1 ∈ range n, ∑ x_2 ∈ range n, (sym (r m) x_1 x_2 * ∑ i, ς i * (x i m x_1 * x i m x_2) + ε * (∑ i, ς i * (x i m x_1 * x i m x_2)) ^ 2 + sym (r m) x_1 x_2 * sym (r m) x_1 x_2 / (4 * ε))
  refine sum_nonneg fun c _ => sum_nonneg fun d _ => ?_
  --> c : ℕ;  x✝¹ : c ∈ range n;  d : ℕ;  x✝ : d ∈ range n
  --> ⊢ 0 ≤ sym (r m) c d * ∑ i, ς i * (x i m c * x i m d) + ε * (∑ i, ς i * (x i m c * x i m d)) ^ 2 + sym (r m) c d * sym (r m) c d / (4 * ε)
  linear_combination young hε (-sym (r m) c d / 2) (∑ i, ς i * (x i m c * x i m d))

def Xm (N : ℕ) (sc : ℝ) (ub : ℕ → ℕ → ℝ) (m a c : ℕ) : ℝ := if c < N then ub (off m + a) c else if c = N + a then sc else 0
def Lf (sc ε : ℝ) (L : ℕ → ℕ → ℝ) (c d : ℕ) : ℝ := (1 + sc ^ 2) * (L c d + if c = d then ε else 0)
def LP (N k : ℕ) (sc : ℝ) (L X : ℕ → ℕ → ℝ) (c d : ℕ) : ℝ := if N ≤ d ∧ d < N + k then (∑ e ∈ range (N + 9), L c e * X (d - N) e) / sc else 0
def blockCost (N k : ℕ) (sc ε : ℝ) (A L X Kd db : ℕ → ℕ → ℝ) : ℝ :=
  let r := sym fun c d => A c d - Lf sc ε L c d + 2 * LP N k sc (Lf sc ε L) X c d + 2 * (mmul (N + 9) L db c d - 2⁻¹ * Kd c d)
  frob (N + 9) r r / (4 * ε) + frob (N + 9) (fun c d => mmul (N + 9) L db c d - 2⁻¹ * Kd c d) db

variable {N ns : ℕ} {R : ℕ → Rect} {u : ℕ → Space → ℝ} {um uv us : ℕ → ℕ → ℝ}
def xv (N : ℕ) (R : ℕ → Rect) (ns : ℕ) (u : ℕ → Space → ℝ) (sc : ℝ) (f : Space → ℝ) (m : ℤ) : ℕ → ℝ :=
  join N (cnt ns m.natAbs) sc (fun c => (R c).xs f m) fun a => ∫ x, u (idx m a) x * f x
theorem cnt_le (h : ns ≤ 9) (m) : cnt ns m ≤ 9 := by unfold cnt; /-> ⊢ (if m = 0 then ns else if m = 1 then 2 else 0) ≤ 9 -/ split_ifs <;> omega
theorem OrbC.o (O : OrbC N R ns u um uv us) {i j} (hi : i < 4 + ns) (hj : j < 4 + ns) : ∫ x, u i x * u j x = if i = j then 1 else 0 := by
  simpa using O.orb.o ⟨i, hi⟩ ⟨j, hj⟩
theorem OrbC.c (O : OrbC N R ns u um uv us) {i} (hi : i < 4 + ns) : C1c (u i) := O.orb.c ⟨i, hi⟩
theorem OrbC.xv_u (O : OrbC N R ns u um uv us) (sc) {m : ℤ} {a} (ha : a < cnt ns m.natAbs) :
    xv N R ns u sc (u (idx m a)) m = Xm N sc (fun r c => √(R c).vol * um r c) m.natAbs a := by
  obtain ⟨h1, h2, h3⟩ := idx_spec ha
  --> h1 : idx m a < 4 + ns;  h2 : mi (idx m a) = m;  h3 : ra (idx m a) = off m.natAbs + a
  ext c; unfold xv join Xm; by_cases h : c < N
  --> c : ℕ;  h : c < N
  --> ⊢ (if c < N then (fun c => (R c).xs (u (idx m a)) m) c else if c < N + cnt ns m.natAbs then sc * (fun a_1 => ∫ (x : Space), u (idx m a_1) x * u (idx m a) x) (c - N) else 0) = if c < N then (fun r c => √(R c).vol * um r c) (off m.natAbs + a) c else if c = N + a then sc else 0
  · simp [h, (O.mode _ h1 c h).xs, h2, h3]
  --> c : ℕ;  h : ¬c < N
  --> ⊢ (if c < N then (fun c => (R c).xs (u (idx m a)) m) c else if c < N + cnt ns m.natAbs then sc * (fun a_1 => ∫ (x : Space), u (idx m a_1) x * u (idx m a) x) (c - N) else 0) = if c < N then (fun r c => √(R c).vol * um r c) (off m.natAbs + a) c else if c = N + a then sc else 0
  by_cases h' : c < N + cnt ns m.natAbs
  --> h' : c < N + cnt ns m.natAbs
  · simp only [h, h', if_true, if_false, O.o (idx_spec (show c - N < cnt ns m.natAbs by omega)).1 h1, idx_inj]; /-> ⊢ (sc * if c - N = a then 1 else 0) = if c = N + a then sc else 0 -/ split_ifs <;> first | omega | simp
  --> h' : ¬c < N + cnt ns m.natAbs
  · simp [h, h']; /-> ⊢ c = N + a → 0 = sc -/ omega
theorem OrbC.xv_0 (O : OrbC N R ns u um uv us) (sc) {m : ℤ} {i} (hi : i < 4 + ns) (hm : mi i ≠ m) : xv N R ns u sc (u i) m = 0 := by
  ext c; unfold xv join; split_ifs with h h'
  --> c : ℕ;  h : c < N  ⊢ (fun c => (R c).xs (u i) m) c = 0 c
  · simp [(O.mode _ hi c h).xs, hm]
  --> c : ℕ;  h : ¬c < N;  h' : c < N + cnt ns m.natAbs
  --> ⊢ sc * (fun a => ∫ (x : Space), u (idx m a) x * u i x) (c - N) = 0 c
  · obtain ⟨h1, h2, -⟩ := idx_spec (show c - N < cnt ns m.natAbs by omega)
    --> h1 : idx m (c - N) < 4 + ns;  h2 : mi (idx m (c - N)) = m
    simp only [O.o h1 hi]; rw [if_neg (by rintro rfl; exact hm h2)]; /-> ⊢ sc * 0 = 0 c -/ simp
  --> c : ℕ;  h : ¬c < N;  h' : ¬c < N + cnt ns m.natAbs  ⊢ 0 = 0 c
  · rfl
theorem OrbC.sum_u (O : OrbC N R ns u um uv us) (sc) (m : ℤ) (F : ℕ → (ℕ → ℝ) → ℝ) (h : ∀ i, F i 0 = 0) :
    ∑ i : Fin (4 + ns), F i (xv N R ns u sc (u i) m) = ∑ a ∈ range (cnt ns m.natAbs), F (idx m a) (Xm N sc (fun r c => √(R c).vol * um r c) m.natAbs a) := by
  rw [← sum_range fun i => F i (xv N R ns u sc (u i) m)]
  --> ⊢ ∑ i ∈ range (4 + ns), F i (xv N R ns u sc (u i) m) = …
  refine Eq.trans (sum_congr rfl fun i hi => ?_) ((sum_blk ns m fun i => F i (xv N R ns u sc (u i) m)).trans (sum_congr rfl fun a ha => by rw [O.xv_u sc (mem_range.1 ha)]))
  --> i : ℕ;  hi : i ∈ range (4 + ns)
  --> ⊢ F i (xv N R ns u sc (u i) m) = if mi i = m then F i (xv N R ns u sc (u i) m) else 0
  split_ifs with e; /-> e : mi i = m  ⊢ F i (xv N R ns u sc (u i) m) = F i (xv N R ns u sc (u i) m) -/ exacts [rfl, by rw [O.xv_0 sc (mem_range.1 hi) e, h]]

theorem OrbC.gram (G : Grid N R) (O : OrbC N R ns u um uv us) (hn : ns ≤ 9) (sc) {M} (hM : 1 ≤ M) {f : J → Space → ℝ} (hf : ∀ i, C1c (f i)) :
    PS fun i j => (1 + sc ^ 2) * (∫ x, f i x * f j x) - SM (N + 9) M (xv N R ns u sc (f i)) (xv N R ns u sc (f j)) := fun y => by
  --> ⊢ 0 ≤ ∑ i, ∑ j, y i * y j * (fun i j => ((1 + sc ^ 2) * ∫ (x : Space), f i x * f j x) - SM (N + 9) M (xv N R ns u sc (f i)) (xv N R ns u sc (f j))) i j
  classical
  have t := fun i => (hf i).trial
  --> t : ∀ (i : J), Trial (f i)
  have e : (fun m c => ∑ i, y i * xv N R ns u sc (f i) m c) = xv N R ns u sc fun x => ∑ i, y i * f i x := by
    ext m c; unfold xv join; split_ifs with h h'
    --> m : ℤ;  c : ℕ;  h : c < N
    --> ⊢ ∑ x, y x * (fun c => (R c).xs (f x) m) c = (fun c => (R c).xs (fun x => ∑ i, y i * f i x) m) c
    · exact (Rect.xs_comb _ _ (fun i => (hf i).cont) m).symm
    --> m : ℤ;  c : ℕ;  h : ¬c < N;  h' : c < N + cnt ns m.natAbs
    --> ⊢ ∑ x, y x * (sc * (fun a => ∫ (x_1 : Space), u (idx m a) x_1 * f x x_1) (c - N)) = sc * (fun a => ∫ (x : Space), u (idx m a) x * (fun x => ∑ i, y i * f i x) x) (c - N)
    · have := (O.c (idx_spec (show c - N < cnt ns m.natAbs by omega)).1).trial
      --> this : Trial (u (idx m (c - N)))
      simp only [mul_comm (u _ _)]; rw [int_comb _ (by fun_prop), mul_sum]; /-> ⊢ ∑ x, y x * (sc * ∫ (x_1 : Space), f x x_1 * u (idx m (c - N)) x_1) = ∑ i, sc * (y i * ∫ (x : Space), f i x * u (idx m (c - N)) x) -/ simp only [mul_left_comm sc]
    --> m : ℤ;  c : ℕ;  h : ¬c < N;  h' : ¬c < N + cnt ns m.natAbs  ⊢ ∑ x, y x * 0 = 0
    · simp
  simp only [mul_sub, sum_sub_distrib, SM_comb, e, mul_left_comm _ (1 + sc ^ 2), ← mul_sum]
  --> ⊢ 0 ≤ ((1 + sc ^ 2) * ∑ i, ∑ i_1, y i * y i_1 * ∫ (x : Space), f i x * f i_1 x) - SM (N + 9) M (xv N R ns u sc fun x => ∑ i, y i * f i x) (xv N R ns u sc fun x => ∑ i, y i * f i x)
  rw [← int_comb2' y (fun i => (t i).rapid) fun i => (t i).rapid, sub_nonneg]
  --> ⊢ … ≤ (1 + sc ^ 2) * ∫ (x : Space), (∑ i, y i * f i x) * ∑ i, y i * f i x
  suffices ∀ g, C1c g → SM (N + 9) M (xv N R ns u sc g) (xv N R ns u sc g) ≤ (1 + sc ^ 2) * ∫ x, g x * g x from this _ (.comb _ _ hf)
  --> ⊢ ∀ (g : Space → ℝ), C1c g → SM (N + 9) M (xv N R ns u sc g) (xv N R ns u sc g) ≤ (1 + sc ^ 2) * ∫ (x : Space), g x * g x
  intro g hg; have tg := hg.trial; have cg := hg.cont
  --> g : Space → ℝ;  hg : C1c g;  tg : Trial g;  cg : Continuous g
  simp only [SM, sum_range_add _ N, sum_add_distrib]; rw [add_mul, one_mul]; refine add_le_add ?_ ?_
  --> ⊢ ∑ x ∈ Ms M, ∑ c ∈ range N, xv N R ns u sc g x c * xv N R ns u sc g x c ≤ ∫ (x : Space), g x * g x
  · rw [sum_comm]; refine (sum_le_sum fun c hc => ?_).trans (G.sum_le (g := fun _ x => g x * g x) (by fun_prop) (by fun_prop) (fun _ _ _ _ => le_rfl) fun _ _ => mul_self_nonneg _)
    --> c : ℕ;  hc : c ∈ range N
    --> ⊢ ∑ x ∈ Ms M, xv N R ns u sc g x c * xv N R ns u sc g x c ≤ ∫ (x : Space) in (R c).set, g x * g x
    have hc := mem_range.1 hc; have v := (G.ok c hc).vol_pos.le
    --> hc : c < N;  v : 0 ≤ (R c).vol
    refine le_trans ?_ (sub_nonneg.1 ((G.ok c hc).cov_nn cg))
    --> ⊢ ∑ x ∈ Ms M, xv N R ns u sc g x c * xv N R ns u sc g x c ≤ (R c).gb g g
    simp only [xv, join, hc, if_true, Rect.xs, ← sq, mul_pow, sq_sqrt v, ← mul_sum, Rect.gb]
    --> ⊢ (R c).vol * ∑ i ∈ Ms M, fc i ((R c).av g) ^ 2 ≤ (R c).vol * ∫ (t : ↑UI), (R c).av g t ^ 2
    exact mul_le_mul_of_nonneg_left (fc_bessel ((R c).cont_av cg) _) v
  --> ⊢ ∑ x ∈ Ms M, ∑ x_1 ∈ range 9, xv N R ns u sc g x (N + x_1) * xv N R ns u sc g x (N + x_1) ≤ sc ^ 2 * ∫ (x : Space), g x * g x
  · have := bessel (range (4 + ns)) (fun i hi => (O.c (mem_range.1 hi)).trial.memLp) (fun i hi j hj => O.o (mem_range.1 hi) (mem_range.1 hj)) tg.memLp
    --> this : ∑ i ∈ range (4 + ns), (∫ (x : Space), u i x * g x) ^ 2 ≤ ∫ (x : Space), g x ^ 2
    simp only [← sq]; grw [← this]; rw [sum_orb ns hM]; simp only [mul_sum]; refine sum_le_sum fun m _ => ?_
    --> m : ℤ;  x✝ : m ∈ Ms M
    --> ⊢ ∑ x ∈ range 9, xv N R ns u sc g m (N + x) ^ 2 ≤ ∑ i ∈ range (cnt ns m.natAbs), sc ^ 2 * (∫ (x : Space), u (idx m i) x * g x) ^ 2
    rw [← sum_lt (cnt_le hn _)]; refine sum_le_sum fun a _ => ?_
    --> a : ℕ;  x✝ : a ∈ range 9
    --> ⊢ xv N R ns u sc g m (N + a) ^ 2 ≤ if a < cnt ns m.natAbs then sc ^ 2 * (∫ (x : Space), u (idx m a) x * g x) ^ 2 else 0
    simp [xv, join, mul_pow]

theorem pr_delta {ι κ : Type} [Fintype ι] [DecidableEq ι] [Fintype κ] [DecidableEq κ] {u : ι → Space → ℝ} {φ : κ → Space → ℝ} (O : Orb u) (O' : Orb φ)
    (B : (Space → ℝ) → (Space → ℝ) → ℝ) (hB : ∀ f g, B f g = B g f) :
    pr (Sum.elim (fun _ => 1) fun _ => -1) (fun i j => B (Sum.elim φ u i) (Sum.elim φ u j)) (fun i j => ∫ x, Sum.elim φ u i x * Sum.elim φ u j x) =
      ∑ j, (B (φ j) (φ j) - 2 * ∑ a, cf u (φ j) a * B (φ j) (u a)) + ∑ a, B (u a) (u a) := by
  have e (j a) : ∫ x, φ j x * u a x = cf u (φ j) a := by simp only [cf, mul_comm]
  simp [pr, O.o, O'.o, sum_add_distrib]; simp only [e, ← cf.eq_1, hB (u _) (φ _), mul_comm (cf _ _ _)]
  --> ⊢ ∑ x, B (φ x) (φ x) + -∑ x, ∑ x_1, B (φ x_1) (u x) * cf u (φ x_1) x + (∑ x, B (u x) (u x) + -∑ x, ∑ x_1, B (φ x) (u x_1) * cf u (φ x) x_1) = ∑ x, B (φ x) (φ x) - ∑ x, 2 * ∑ x_1, B (φ x) (u x_1) * cf u (φ x) x_1 + ∑ x, B (u x) (u x)
  rw [sum_comm (s := (univ : Finset ι))]; simp only [← mul_sum]; /-> ⊢ ∑ x, B (φ x) (φ x) + -∑ y, ∑ x, B (φ y) (u x) * cf u (φ y) x + (∑ x, B (u x) (u x) + -∑ y, ∑ x, B (φ y) (u x) * cf u (φ y) x) = ∑ x, B (φ x) (φ x) - 2 * ∑ i, ∑ x, B (φ i) (u x) * cf u (φ i) x + ∑ x, B (u x) (u x) -/ ring

theorem B0_comm (θ b B e f g) : B0 N R θ b B e f g = B0 N R θ b B e g f := by
  simp only [B0, gdot, Rect.cov_comm _ f, Rect.gb_comm _ f, mul_comm (f _), mul_comm (pd _ f _)]

theorem OrbC.spin (G : Grid N R) (O : OrbC N R ns u um uv us) (hn : ns ≤ 9) {θ L b B e} (T : TwoOK N R θ L b B e Mk k) (k0 : ∀ a c d, ¬(c < N ∧ d < N) → k a c d = 0)
    (P : Perr (N + 9) Mk k Λ) {sc ε : ℝ} (hs : sc ≠ 0) (hε : 0 < ε) {Mg : ℕ} {r : ℕ → ℕ} (hr : ∀ m, Mg < m → r m = 0) (g : ℕ → ℕ → ℝ) (Gv db A : ℕ → ℕ → ℕ → ℝ) (hd : ∀ m, db m = lowr (r m) (g m) (Gv m))
    {cost : ℝ} (hc : ∀ᶠ M in atTop, ∑ m ∈ Ms M, (blockCost N (cnt ns m.natAbs) sc ε (A m.natAbs) (Λ m.natAbs) (Xm N sc (fun r c => √(R c).vol * um r c) m.natAbs) (convK Mk k db m.natAbs) (db m.natAbs) -
      ∑ a ∈ range (cnt ns m.natAbs), quad (N + 9) (A m.natAbs) (Xm N sc (fun r c => √(R c).vol * um r c) m.natAbs a)) ≤ cost)
    {φ : Fin (4 + ns) → Space → ℝ} (O' : Orb φ) (F : Fin (4 + ns) → ℝ) (hF : ∀ j, Below (fun M => ∑ m ∈ Ms M, quad (N + 9) (A m.natAbs) (xv N R ns u sc (φ j) m)) (F j)) :
    (∑ i, ∑ j, cl (fun x => φ i x * φ j x) fun x => φ i x * φ j x) / 2 - (∑ j, ∑ i : Fin (4 + ns), cl (fun x => u i x * φ j x) fun x => u i x * φ j x) +
      (∑ i : Fin (4 + ns), ∑ j : Fin (4 + ns), cl (fun x => u i x * u j x) fun x => u i x * u j x) / 2 ≤ ∑ j, F j + cost +
      (∑ j, (B0 N R θ b B e (φ j) (φ j) - 2 * ∑ a : Fin (4 + ns), (∫ x, u a x * φ j x) * B0 N R θ b B e (φ j) (u a)) + ∑ a : Fin (4 + ns), B0 N R θ b B e (u a) (u a)) := by
  have pd := pr_delta O.orb O'
  --> pd : ∀ (B : (Space → ℝ) → (Space → ℝ) → ℝ), (∀ (f g : Space → ℝ), B f g = B g f) → (pr (Sum.elim (fun x => 1) fun x => -1) (fun i j => B (Sum.elim φ (fun i => u ↑i) i) (Sum.elim φ (fun i => u ↑i) j)) fun i j => ∫ (x : Space), Sum.elim φ (fun i => u ↑i) i x * Sum.elim φ (fun i => u ↑i) j x) = ∑ j, (B (φ j) (φ j) - 2 * ∑ a, cf (fun i => u ↑i) (φ j) a * B (φ j) (u ↑a)) + ∑ a, B (u ↑a) (u ↑a)
  simp only [cf] at pd
  --> pd : ∀ (B : (Space → ℝ) → (Space → ℝ) → ℝ), … → … = ∑ j, (B (φ j) (φ j) - 2 * ∑ a, (∫ (x : Space), u (↑a) x * φ j x) * B (φ j) (u ↑a)) + ∑ a, B (u ↑a) (u ↑a)
  rw [← pd _ (B0_comm θ b B e)]
  --> ⊢ … ≤ ∑ j, F j + cost + pr (Sum.elim (fun x => 1) fun x => -1) (fun i j => B0 N R θ b B e (Sum.elim φ (fun i => u ↑i) i) (Sum.elim φ (fun i => u ↑i) j)) fun i j => ∫ (x : Space), Sum.elim φ (fun i => u ↑i) i x * Sum.elim φ (fun i => u ↑i) j x
  have lin (H : (Space → ℝ) → ℝ) : ∑ i, Sum.elim (fun _ => 1) (fun _ => -1) i * H (Sum.elim φ (fun i : Fin (4 + ns) => u i) i) = ∑ j, H (φ j) - ∑ a : Fin (4 + ns), H (u a) := by simp [sub_eq_add_neg]
  --> lin : ∀ (H : (Space → ℝ) → ℝ), ∑ i, Sum.elim (fun x => 1) (fun x => -1) i * H (Sum.elim φ (fun i => u ↑i) i) = ∑ j, H (φ j) - ∑ a, H (u ↑a)
  have hf : ∀ i, C1c (Sum.elim φ (fun i : Fin (4 + ns) => u i) i) := Sum.rec O'.c O.orb.c
  generalize Sum.elim φ (fun i : Fin (4 + ns) => u i) = f at *
  --> f : Fin (4 + ns) ⊕ Fin (4 + ns) → Space → ℝ
  --> pd : ∀ (B : (Space → ℝ) → (Space → ℝ) → ℝ), … → (pr (Sum.elim (fun x => 1) fun x => -1) (fun i j => B (f i) (f j)) fun i j => ∫ (x : Space), f i x * f j x) = …
  --> lin : ∀ (H : (Space → ℝ) → ℝ), ∑ i, Sum.elim (fun x => 1) (fun x => -1) i * H (f i) = ∑ j, H (φ j) - ∑ a, H (u ↑a)
  --> hf : ∀ (i : Fin (4 + ns) ⊕ Fin (4 + ns)), C1c (f i)
  --> ⊢ … ≤ ∑ j, F j + cost + pr (Sum.elim (fun x => 1) fun x => -1) (fun i j => B0 N R θ b B e (f i) (f j)) fun i j => ∫ (x : Space), f i x * f j x
  generalize (Sum.elim (fun _ => 1) fun _ => -1 : Fin (4 + ns) ⊕ Fin (4 + ns) → ℝ) = ς at *
  --> ς : Fin (4 + ns) ⊕ Fin (4 + ns) → ℝ
  --> pd : ∀ (B : (Space → ℝ) → (Space → ℝ) → ℝ), … → (pr ς (fun i j => B (f i) (f j)) …) = …
  --> lin : ∀ (H : (Space → ℝ) → ℝ), ∑ i, ς i * H (f i) = ∑ j, H (φ j) - ∑ a, H (u ↑a)
  --> ⊢ … ≤ ∑ j, F j + cost + pr ς … …
  have tb := two_body G T hf ς
  --> tb : (∑ i, ∑ j, ς i * ς j * cl (fun x => f i x * f j x) fun x => f i x * f j x) ≤ (2 * pr ς (fun i j => B0 N R θ b B e (f i) (f j)) fun i j => ∫ (x : Space), f i x * f j x) + ∑ i, ∑ j, ς i * ς j * ∑ a ∈ Ms Mk, quad N (k a.natAbs) fun c => (R c).vol * fc a fun t => (R c).av (f i) t * (R c).av (f j) t
  have ex : ∑ i, ∑ j, ς i * ς j * cl (fun x => f i x * f j x) (fun x => f i x * f j x) = (∑ i, ∑ j, cl (fun x => φ i x * φ j x) fun x => φ i x * φ j x) -
      2 * (∑ j, ∑ i : Fin (4 + ns), cl (fun x => u i x * φ j x) fun x => u i x * φ j x) + ∑ i : Fin (4 + ns), ∑ j : Fin (4 + ns), cl (fun x => u i x * u j x) fun x => u i x * u j x := by
    simp only [mul_assoc (ς _), ← mul_sum]
    --> ⊢ (∑ x, ς x * ∑ i, ς i * cl (fun x_1 => f x x_1 * f i x_1) fun x_1 => f x x_1 * f i x_1) = …
    rw [lin fun g => ∑ j, ς j * cl (fun x => g x * f j x) fun x => g x * f j x]
    --> ⊢ ((∑ j, ∑ j_1, ς j_1 * cl (fun x => φ j x * f j_1 x) fun x => φ j x * f j_1 x) - ∑ a, ∑ j, ς j * cl (fun x => u (↑a) x * f j x) fun x => u (↑a) x * f j x) = …
    simp only [fun g : Space → ℝ => lin fun h => cl (fun x => g x * h x) fun x => g x * h x, sum_sub_distrib, mul_comm (φ _ _) (u _ _)]
    rw [sum_comm (f := fun (i j : Fin (4 + ns)) => cl (fun x => u i x * φ j x) fun x => u i x * φ j x)]; ring
  suffices (∑ i, ∑ j, ς i * ς j * ∑ a ∈ Ms Mk, quad N (k a.natAbs) fun c => (R c).vol * fc a fun t => (R c).av (f i) t * (R c).av (f j) t) / 2 ≤ ∑ j, F j + cost by linarith
  clear tb ex
  choose Gs hG1 hG2 using hF
  --> Gs : Fin (4 + ns) → ℕ → ℝ;  hG1 : ∀ (j : Fin (4 + ns)), Tendsto (Gs j) atTop (𝓝 (F j))
  --> hG2 : ∀ (j : Fin (4 + ns)), ∀ᶠ (M : ℕ) in atTop, (fun M => ∑ m ∈ Ms M, quad (N + 9) (A m.natAbs) (xv N R ns u sc (φ j) m)) M ≤ Gs j M
  let x (i) := xv N R ns u sc (f i)
  refine le_of_tendsto_of_tendsto (f := fun M => (∑ i, ∑ j, ς i * ς j * XM (N + 9) Mk M k (x i) (x j)) / 2) ?_ ((tendsto_finset_sum univ fun j _ => hG1 j).add_const cost) ?_
  --> ⊢ Tendsto (fun M => (∑ i, ∑ j, ς i * ς j * XM (N + 9) Mk M k (x i) (x j)) / 2) atTop (𝓝 (… / 2))
  · refine (tendsto_finset_sum _ fun i _ => tendsto_finset_sum _ fun j _ => (tendsto_finset_sum _ fun a _ => ?_).const_mul _).div_const 2
    --> i : Fin (4 + ns) ⊕ Fin (4 + ns);  x✝² : i ∈ univ;  j : Fin (4 + ns) ⊕ Fin (4 + ns);  x✝¹ : j ∈ univ
    --> a : ℤ;  x✝ : a ∈ Ms Mk
    --> ⊢ Tendsto (fun M => quad (N + 9) (k a.natAbs) fun c => fc a fun t => trig M (fun x_1 => x i x_1 c) t * trig M (fun x_1 => x j x_1 c) t) atTop (𝓝 (quad N (k a.natAbs) …))
    have q (y) : quad (N + 9) (k a.natAbs) y = quad N (k a.natAbs) y := by simp [quad, sum_range_add _ N, k0]
    simp only [q]; refine tendsto_finset_sum _ fun c hc => tendsto_finset_sum _ fun d hd => ?_
    --> c : ℕ;  hc : c ∈ range N;  d : ℕ;  hd : d ∈ range N
    --> ⊢ Tendsto (fun M => (fun c => …) c * k a.natAbs c d * (fun c => fc a fun t => trig M (fun x_1 => x i x_1 c) t * trig M (fun x_1 => x j x_1 c) t) d) atTop (𝓝 ((fun c => …) c * k a.natAbs c d * (fun c => (R c).vol * fc a fun t => (R c).av (f i) t * (R c).av (f j) t) d))
    suffices ∀ c ∈ range N, Tendsto (fun M => fc a fun t => trig M (x i · c) t * trig M (x j · c) t) atTop (𝓝 ((R c).vol * fc a fun t => (R c).av (f i) t * (R c).av (f j) t)) from ((this c hc).mul_const _).mul (this d hd)
    --> ⊢ ∀ c ∈ range N, Tendsto (fun M => …) atTop (𝓝 ((R c).vol * …))
    intro c hc; have hc := mem_range.1 hc; have ca := fun i => (R c).cont_av (hf i).cont
    --> hc✝¹ : c✝ ∈ range N;  hc : c < N
    --> ca : ∀ (i : Fin (4 + ns) ⊕ Fin (4 + ns)), Continuous ((R c).av (f i))
    have := trig_lim (f := fun t => √(R c).vol * (R c).av (f i) t) (g := fun t => √(R c).vol * (R c).av (f j) t) (by fun_prop) (by fun_prop) a
    --> this : Tendsto (fun M => fc a fun t => trig M (fun x => fc x fun t => √(R c).vol * (R c).av (f i) t) t * trig M (fun x => fc x fun t => √(R c).vol * (R c).av (f j) t) t) atTop (𝓝 (fc a fun t => √(R c).vol * (R c).av (f i) t * (√(R c).vol * (R c).av (f j) t)))
    have s (p q : ℝ) : √(R c).vol * p * (√(R c).vol * q) = (R c).vol * (p * q) := by rw [mul_mul_mul_comm, mul_self_sqrt (G.ok c hc).vol_pos.le]
    simpa only [x, xv, join, hc, if_true, Rect.xs, s, fc_const_mul] using this
  --> ⊢ (fun M => (∑ i, ∑ j, ς i * ς j * XM (N + 9) Mk M k (x i) (x j)) / 2) ≤ᶠ[atTop] fun x => ∑ c, Gs c x + cost
  filter_upwards [hc, eventually_all.2 hG2, eventually_ge_atTop (Mk + Mg), eventually_ge_atTop 1] with M hc hG hM hM1
  --> M : ℕ
  --> hc : ∑ m ∈ Ms M, (blockCost N (cnt ns m.natAbs) sc ε (A m.natAbs) (Λ m.natAbs) (Xm N sc (fun r c => √(R c).vol * um r c) m.natAbs) (convK Mk k db ↑m.natAbs) (db m.natAbs) - ∑ a ∈ range (cnt ns m.natAbs), quad (N + 9) (A m.natAbs) (Xm N sc (fun r c => √(R c).vol * um r c) m.natAbs a)) ≤ cost
  --> hG : ∀ (i : Fin (4 + ns)), ∑ m ∈ Ms M, quad (N + 9) (A m.natAbs) (xv N R ns u sc (φ i) m) ≤ Gs i M
  --> hM : Mk + Mg ≤ M;  hM1 : 1 ≤ M
  --> ⊢ (∑ i, ∑ j, ς i * ς j * XM (N + 9) Mk M k (x i) (x j)) / 2 ≤ ∑ c, Gs c M + cost
  have t1 := P.tangent hM hr g Gv db hd ς x
  --> t1 : (∑ i, ∑ j, ς i * ς j * XM (N + 9) Mk M k (x i) (x j)) / 2 ≤ ∑ i, ∑ j, ς i * ς j * (BM (N + 9) M Λ (x i) (x j) * SM (N + 9) M (x i) (x j)) - 2 * ∑ i, ς i * ∑ m ∈ Ms M, quad (N + 9) (fun c d => mmul (N + 9) (Λ m.natAbs) (db m.natAbs) c d - 2⁻¹ * convK Mk k db (↑m.natAbs) c d) (x i m) + ∑ m ∈ Ms M, frob (N + 9) (fun c d => mmul (N + 9) (Λ m.natAbs) (db m.natAbs) c d - 2⁻¹ * convK Mk k db (↑m.natAbs) c d) (db m.natAbs)
  have t2 := residual_le (n := N + 9) M (fun m c d => A m.natAbs c d - Lf sc ε (Λ m.natAbs) c d + 2 * LP N (cnt ns m.natAbs) sc (Lf sc ε (Λ m.natAbs)) (Xm N sc (fun r c => √(R c).vol * um r c) m.natAbs) c d +
    2 * (mmul (N + 9) (Λ m.natAbs) (db m.natAbs) c d - 2⁻¹ * convK Mk k db m.natAbs c d)) hε ς x
  have t3 := schur_nonneg (A := fun i j => BM (N + 9) M Λ (x i) (x j) + ε * SM (N + 9) M (x i) (x j)) (fun i j => by simp only [BM, SM, bil_comm (P.sy _) (x i _), mul_comm (x i _ _)]) (fun y => by
    --> y : Fin (4 + ns) ⊕ Fin (4 + ns) → ℝ
    --> ⊢ 0 ≤ ∑ i, ∑ j, y i * y j * (BM (N + 9) M Λ (x i) (x j) + ε * SM (N + 9) M (x i) (x j))
    simp only [mul_add, sum_add_distrib, mul_left_comm _ ε, ← mul_sum, BM_comb, SM_comb]
    --> ⊢ 0 ≤ (BM (N + 9) M Λ (fun m c => ∑ i, y i * x i m c) fun m c => ∑ i, y i * x i m c) + ε * SM (N + 9) M (fun m c => ∑ i, y i * x i m c) fun m c => ∑ i, y i * x i m c
    exact add_nonneg (P.nn _ _) (mul_nonneg hε.le (sum_nonneg fun _ _ => sum_nonneg fun _ _ => mul_self_nonneg _))) (O.gram G hn sc hM1 hf) ς
  --> t3 : 0 ≤ ∑ i, ∑ j, ς i * ς j * ((BM (N + 9) M Λ (x i) (x j) + ε * SM (N + 9) M (x i) (x j)) * (((1 + sc ^ 2) * ∫ (x : Space), f i x * f j x) - SM (N + 9) M (xv N R ns u sc (f i)) (xv N R ns u sc (f j))))
  have eL (y z) : BM (N + 9) M (fun m => Lf sc ε (Λ m)) y z = (1 + sc ^ 2) * (BM (N + 9) M Λ y z + ε * SM (N + 9) M y z) := by
    simp only [BM, SM, bil, mul_sum, ← sum_add_distrib]; refine sum_congr rfl fun m _ => sum_congr rfl fun c hc => ?_
    --> m : ℤ;  x✝ : m ∈ Ms M;  c : ℕ;  hc : c ∈ range (N + 9)
    --> ⊢ ∑ x ∈ range (N + 9), y m c * Lf sc ε (Λ m.natAbs) c x * z m x = (1 + sc ^ 2) * (∑ j ∈ range (N + 9), y m c * Λ m.natAbs c j * z m j + ε * (y m c * z m c))
    rw [← sum_ite_eq_of_mem _ c (fun d => ε * (y m c * z m d)) hc, ← sum_add_distrib, mul_sum]
    --> ⊢ … = ∑ i ∈ range (N + 9), (1 + sc ^ 2) * (y m c * Λ m.natAbs c i * z m i + if c = i then ε * (y m c * z m i) else 0)
    exact sum_congr rfl fun d _ => by unfold Lf; /-> d : ℕ;  x✝ : d ∈ range (N + 9)  ⊢ y m c * ((1 + sc ^ 2) * (Λ m.natAbs c d + if c = d then ε else 0)) * z m d = (1 + sc ^ 2) * (y m c * Λ m.natAbs c d * z m d + if c = d then ε * (y m c * z m d) else 0) -/ split_ifs <;> ring
  have t4 : ∑ i, ∑ j, ς i * ς j * (BM (N + 9) M Λ (x i) (x j) * SM (N + 9) M (x i) (x j)) + ε * ∑ i, ∑ j, ς i * ς j * (SM (N + 9) M (x i) (x j) * SM (N + 9) M (x i) (x j)) ≤
      pr ς (fun i j => BM (N + 9) M (fun m => Lf sc ε (Λ m)) (xv N R ns u sc (f i)) (xv N R ns u sc (f j))) fun i j => ∫ x, f i x * f j x := by
    refine sub_nonneg.1 (t3.trans_eq ?_); simp only [pr, eL, x, mul_sum, ← sum_add_distrib, ← sum_sub_distrib]
    exact sum_congr rfl fun _ _ => sum_congr rfl fun _ _ => by ring
  rw [pd (fun f g => BM (N + 9) M (fun m => Lf sc ε (Λ m)) (xv N R ns u sc f) (xv N R ns u sc g)) fun f g => sum_congr rfl fun m _ => bil_comm (fun c d => by simp only [Lf, P.sy _ c, eq_comm]) _ _] at t4
  --> t4 : … ≤ ∑ j, (BM (N + 9) M (fun m => Lf sc ε (Λ m)) (xv N R ns u sc (φ j)) (xv N R ns u sc (φ j)) - 2 * ∑ a, (∫ (x : Space), u (↑a) x * φ j x) * BM (N + 9) M (fun m => Lf sc ε (Λ m)) (xv N R ns u sc (φ j)) (xv N R ns u sc (u ↑a))) + ∑ a, BM (N + 9) M (fun m => Lf sc ε (Λ m)) (xv N R ns u sc (u ↑a)) (xv N R ns u sc (u ↑a))
  have eP (h : Space → ℝ) : ∑ m ∈ Ms M, quad (N + 9) (LP N (cnt ns m.natAbs) sc (Lf sc ε (Λ m.natAbs)) (Xm N sc (fun r c => √(R c).vol * um r c) m.natAbs)) (xv N R ns u sc h m) =
      ∑ a : Fin (4 + ns), (∫ x, u a x * h x) * BM (N + 9) M (fun m => Lf sc ε (Λ m)) (xv N R ns u sc h) (xv N R ns u sc (u a)) := by
    simp only [BM, mul_sum]; rw [sum_comm]; refine sum_congr rfl fun m _ => ?_
    --> m : ℤ;  x✝ : m ∈ Ms M
    --> ⊢ … = ∑ x, (∫ (x_1 : Space), u (↑x) x_1 * h x_1) * bil (N + 9) (Lf sc ε (Λ m.natAbs)) (xv N R ns u sc h m) (xv N R ns u sc (u ↑x) m)
    generalize Lf sc ε (Λ m.natAbs) = L
    --> T : TwoOK N R θ L✝ b B e Mk k;  L : ℕ → ℕ → ℝ
    --> ⊢ quad (N + 9) (LP N (cnt ns m.natAbs) sc L …) (xv N R ns u sc h m) = ∑ x, … * bil (N + 9) L (xv N R ns u sc h m) (xv N R ns u sc (u ↑x) m)
    rw [O.sum_u sc m (fun i y => (∫ x, u i x * h x) * bil (N + 9) L (xv N R ns u sc h m) y) (by simp [bil]), quad, sum_comm, sum_range_add _ N 9,
      sum_eq_zero fun d hd => by simp [LP, not_le.2 (mem_range.1 hd)], zero_add, ← sum_lt (cnt_le hn m.natAbs)]
    --> ⊢ ∑ x ∈ range 9, ∑ x_1 ∈ range (N + 9), xv N R ns u sc h m x_1 * LP N (cnt ns m.natAbs) sc L … x_1 (N + x) * xv N R ns u sc h m (N + x) = ∑ a ∈ range 9, if a < cnt ns m.natAbs then (∫ (x : Space), u (idx m a) x * h x) * bil (N + 9) L (xv N R ns u sc h m) (Xm N sc (fun r c => √(R c).vol * um r c) m.natAbs a) else 0
    refine sum_congr rfl fun a _ => ?_; split_ifs with ha
    --> a : ℕ;  x✝ : a ∈ range 9;  ha : a < cnt ns m.natAbs
    --> ⊢ ∑ x ∈ range (N + 9), xv N R ns u sc h m x * LP N (cnt ns m.natAbs) sc L … x (N + a) * xv N R ns u sc h m (N + a) = …
    · have : xv N R ns u sc h m (N + a) = sc * ∫ x, u (idx m a) x * h x := by simp [xv, join, ha]
      simp only [LP, this, Nat.le_add_right, Nat.add_lt_add_iff_left, ha, and_self, if_true, Nat.add_sub_cancel_left, bil, mul_sum, sum_div, sum_mul]
      --> ⊢ ∑ x ∈ range (N + 9), ∑ i ∈ range (N + 9), xv N R ns u sc h m x * (L x i * Xm N sc (fun r c => √(R c).vol * um r c) m.natAbs a i / sc) * (sc * ∫ (x : Space), u (idx m a) x * h x) = ∑ x ∈ range (N + 9), ∑ i ∈ range (N + 9), … * (xv N R ns u sc h m x * L x i * Xm N sc (fun r c => √(R c).vol * um r c) m.natAbs a i)
      exact sum_congr rfl fun _ _ => sum_congr rfl fun _ _ => by field_simp
    --> a : ℕ;  x✝ : a ∈ range 9;  ha : ¬a < cnt ns m.natAbs
    --> ⊢ ∑ x ∈ range (N + 9), xv N R ns u sc h m x * LP N (cnt ns m.natAbs) sc L … x (N + a) * xv N R ns u sc h m (N + a) = 0
    · simp [LP, ha]
  have eA : ∑ a : Fin (4 + ns), ∑ m ∈ Ms M, quad (N + 9) (A m.natAbs) (xv N R ns u sc (u a) m) = _ :=
    sum_comm.trans (sum_congr rfl fun m _ => O.sum_u sc m (fun _ => quad (N + 9) (A m.natAbs)) (by simp [quad]))
  --> eA : ∑ a, ∑ m ∈ Ms M, quad (N + 9) (A m.natAbs) (xv N R ns u sc (u ↑a) m) = ∑ m ∈ Ms M, ∑ a ∈ range (cnt ns m.natAbs), quad (N + 9) (A m.natAbs) (Xm N sc (fun r c => √(R c).vol * um r c) m.natAbs a)
  have l1 := lin fun h => ∑ m ∈ Ms M, quad (N + 9) (A m.natAbs) (xv N R ns u sc h m)
  --> l1 : ∑ i, ς i * ∑ m ∈ Ms M, quad (N + 9) (A m.natAbs) (xv N R ns u sc (f i) m) = ∑ j, ∑ m ∈ Ms M, quad (N + 9) (A m.natAbs) (xv N R ns u sc (φ j) m) - ∑ a, ∑ m ∈ Ms M, quad (N + 9) (A m.natAbs) (xv N R ns u sc (u ↑a) m)
  have l2 := lin fun h => BM (N + 9) M (fun m => Lf sc ε (Λ m)) (xv N R ns u sc h) (xv N R ns u sc h)
  --> l2 : ∑ i, ς i * BM (N + 9) M (fun m => Lf sc ε (Λ m)) (xv N R ns u sc (f i)) (xv N R ns u sc (f i)) = ∑ j, BM (N + 9) M (fun m => Lf sc ε (Λ m)) (xv N R ns u sc (φ j)) (xv N R ns u sc (φ j)) - ∑ a, BM (N + 9) M (fun m => Lf sc ε (Λ m)) (xv N R ns u sc (u ↑a)) (xv N R ns u sc (u ↑a))
  have l3 := lin fun h => ∑ a : Fin (4 + ns), (∫ x, u a x * h x) * BM (N + 9) M (fun m => Lf sc ε (Λ m)) (xv N R ns u sc h) (xv N R ns u sc (u a))
  --> l3 : ∑ i, ς i * ∑ a, (∫ (x : Space), u (↑a) x * f i x) * BM (N + 9) M (fun m => Lf sc ε (Λ m)) (xv N R ns u sc (f i)) (xv N R ns u sc (u ↑a)) = ∑ j, ∑ a, (∫ (x : Space), u (↑a) x * φ j x) * BM (N + 9) M (fun m => Lf sc ε (Λ m)) (xv N R ns u sc (φ j)) (xv N R ns u sc (u ↑a)) - ∑ a, ∑ a_1, (∫ (x : Space), u (↑a_1) x * u (↑a) x) * BM (N + 9) M (fun m => Lf sc ε (Λ m)) (xv N R ns u sc (u ↑a)) (xv N R ns u sc (u ↑a_1))
  simp only [O.orb.o, ite_mul, one_mul, zero_mul, Fintype.sum_ite_eq'] at l3
  --> l3 : … = … - ∑ x, BM (N + 9) M (fun m => Lf sc ε (Λ m)) (xv N R ns u sc (u ↑x)) (xv N R ns u sc (u ↑x))
  have eB (y : ℤ → ℕ → ℝ) : ∑ m ∈ Ms M, quad (N + 9) (Lf sc ε (Λ m.natAbs)) (y m) = BM (N + 9) M (fun m => Lf sc ε (Λ m)) y y := rfl
  simp only [quad_add, quad_sub, quad_mul, sum_add_distrib, sum_sub_distrib, ← mul_sum, x, eP, eB, mul_add (ς _), mul_sub (ς _), mul_left_comm (ς _) 2] at t1 t2 t4
  simp only [blockCost, sum_sub_distrib, sum_add_distrib] at hc
  have := sum_le_sum (s := univ) fun j _ => hG j
  --> this : ∑ i, ∑ m ∈ Ms M, quad (N + 9) (A m.natAbs) (xv N R ns u sc (φ i) m) ≤ ∑ i, Gs i M
  simp only [x]; /-> ⊢ (∑ x, ∑ x_1, ς x * ς x_1 * XM (N + 9) Mk M k (xv N R ns u sc (f x)) (xv N R ns u sc (f x_1))) / 2 ≤ ∑ c, Gs c M + cost -/ linarith
end HF
end
end

-- Module One
section
set_option maxHeartbeats 400000
noncomputable section
namespace HF
open QM Real Filter Topology Finset
variable {N ns : ℕ} {R : ℕ → Rect} {u : ℕ → Space → ℝ} {um uv us : ℕ → ℕ → ℝ}

def QF (B : (Space → ℝ) → (Space → ℝ) → ℝ) : Prop := ∀ (J : Type) [Fintype J] (f : J → Space → ℝ) (y : J → ℝ), (∀ i, C1c (f i)) →
  B (fun x => ∑ i, y i * f i x) (fun x => ∑ i, y i * f i x) = ∑ i, ∑ j, y i * y j * B (f i) (f j)
theorem qf_B0 (G : Grid N R) (θ b B e) : QF (B0 N R θ b B e) := fun J _ f y hf => by
  --> ⊢ (B0 N R θ b B e (fun x => ∑ i, y i * f i x) fun x => ∑ i, y i * f i x) = ∑ i, ∑ j, y i * y j * B0 N R θ b B e (f i) (f j)
  classical
  have t := fun i => (hf i).trial; have c := fun i => (hf i).cont; have s := G.step θ
  --> t : ∀ (i : J), Trial (f i);  c : ∀ (i : J), Continuous (f i);  s : Slow fun x => θ (loc N R x)
  simp only [B0, mul_add, sum_add_distrib (s := (univ : Finset J))]; congr 1; congr 1
  --> ⊢ (∫ (x : Space), θ (loc N R x) * gdot (fun x => ∑ i, y i * f i x) (fun x => ∑ i, y i * f i x) x) / 2 = ∑ x, ∑ x_1, y x * y x_1 * ((∫ (x_2 : Space), θ (loc N R x_2) * gdot (f x) (f x_1) x_2) / 2)
  · simp only [← mul_div_assoc, ← sum_div]; rw [← int_sum2 (fun i j => (Weight.mul_rapid s.weight (rapid_gdot (t i) (t j))).integrable)]
    --> ⊢ … = (∫ (x : Space), ∑ i, ∑ j, y i * y j * (θ (loc N R x) * gdot (f i) (f j) x)) / 2
    simp only [gdot_self, gradSq_comb hf, mul_sum, mul_left_comm (θ _)]
  --> ⊢ ∫ (x : Space), b (loc N R x) * ((∑ i, y i * f i x) * ∑ i, y i * f i x) = ∑ x, ∑ x_1, y x * y x_1 * ∫ (x_2 : Space), b (loc N R x_2) * (f x x_2 * f x_1 x_2)
  · exact int_comb2 y (G.step b).weight (fun i => (t i).rapid) fun i => (t i).rapid
  --> ⊢ ∑ c ∈ range N, ((B c * (R c).cov (fun x => ∑ i, y i * f i x) fun x => ∑ i, y i * f i x) + e c * (R c).gb (fun x => ∑ i, y i * f i x) fun x => ∑ i, y i * f i x) = ∑ x, ∑ x_1, y x * y x_1 * ∑ c ∈ range N, (B c * (R c).cov (f x) (f x_1) + e c * (R c).gb (f x) (f x_1))
  · simp only [mul_sum (range N), sum_comm (t := range N)]; refine sum_congr rfl fun k _ => ?_
    --> k : ℕ;  x✝ : k ∈ range N
    --> ⊢ ((B k * (R k).cov (fun x => ∑ i, y i * f i x) fun x => ∑ i, y i * f i x) + e k * (R k).gb (fun x => ∑ i, y i * f i x) fun x => ∑ i, y i * f i x) = ∑ x, ∑ x_1, y x * y x_1 * (B k * (R k).cov (f x) (f x_1) + e k * (R k).gb (f x) (f x_1))
    simp only [Rect.cov]; rw [← ci_comb _ c, ← gb_comb _ c]; simp only [← sum_sub_distrib, mul_sum, ← sum_add_distrib]
    --> ⊢ ∑ x, ∑ x_1, (B k * ((y x * y x_1 * ∫ (x_2 : Space) in (R k).set, f x x_2 * f x_1 x_2) - y x * y x_1 * (R k).gb (f x) (f x_1)) + e k * (y x * y x_1 * (R k).gb (f x) (f x_1))) = ∑ x, ∑ x_1, y x * y x_1 * (B k * ((∫ (x_2 : Space) in (R k).set, f x x_2 * f x_1 x_2) - (R k).gb (f x) (f x_1)) + e k * (R k).gb (f x) (f x_1))
    exact sum_congr rfl fun _ _ => sum_congr rfl fun _ _ => by ring
theorem QF.qq {B} (h : QF B) (hs : ∀ f g, B f g = B g f) {ι : Type} [Fintype ι] [DecidableEq ι] {u : ι → Space → ℝ} (O : Orb u) {f} (hf : C1c f) :
    B (qq u f) (qq u f) = B f f - 2 * ∑ a, cf u f a * B f (u a) + ∑ a, ∑ b, cf u f a * cf u f b * B (u a) (u b) := by
  have := h (Option ι) (fun o => o.elim f u) (fun o => o.elim 1 fun a => -cf u f a) (by rintro (_ | i); /-> ⊢ C1c (none.elim f u) -/ exacts [hf, O.c i])
  --> this : (B (fun x => ∑ i, (i.elim 1 fun a => -cf u f a) * i.elim f u x) fun x => ∑ i, (i.elim 1 fun a => -cf u f a) * i.elim f u x) = ∑ i, ∑ j, ((i.elim 1 fun a => -cf u f a) * j.elim 1 fun a => -cf u f a) * B (i.elim f u) (j.elim f u)
  simp only [Fintype.sum_option, Option.elim, one_mul, mul_one, neg_mul, mul_neg, neg_neg, sum_neg_distrib, sum_add_distrib, hs (u _) f] at this
  --> this : (B (fun x => f x + -∑ x_1, cf u f x_1 * u x_1 x) fun x => f x + -∑ x_1, cf u f x_1 * u x_1 x) = B f f + -∑ x, cf u f x * B f (u x) + -(∑ x, cf u f x * B f (u x) + -∑ x, ∑ x_1, cf u f x * cf u f x_1 * B (u x) (u x_1))
  refine Eq.trans ?_ (this.trans (by ring)); /-> ⊢ B (HF.qq u f) (HF.qq u f) = B (fun x => f x + -∑ x_1, cf u f x_1 * u x_1 x) fun x => f x + -∑ x_1, cf u f x_1 * u x_1 x -/ rfl

def AQ (ns : ℕ) (R : ℕ → Rect) (Lm : ℕ → ℕ → ℝ) (a v sp : ℕ → ℝ) (um : ℕ → ℕ → ℝ) (kS : ℕ → ℕ → ℕ → ℝ) (m c d : ℕ) : ℝ :=
  Lm c d + (if c = d then v c + a c * (m : ℝ) ^ 2 / (R c).sm else 0) - convK 1 (Pm ns um) kS m c d +
    ∑ j ∈ range (cnt ns m), sp (off m + j) * (√(R c).vol * um (off m + j) c * (√(R d).vol * um (off m + j) d))

/-- The bound for functions orthogonal to the orbitals. -/
def QB (N ns : ℕ) (R : ℕ → Rect) (u : ℕ → Space → ℝ) (aK : ℝ) (Aq : ℕ → ℕ → ℕ → ℝ) (W : Space → ℝ) (θ b B e θe vb Wr : ℕ → ℝ) (μ : ℝ) : Prop :=
  ∀ q, C1c q → (∀ i < 4 + ns, ∫ x, u i x * q x = 0) → ∃ K : ℕ → ℝ, (∀ i < 4 + ns, ∀ ψ, C1c ψ → 2 * ∫ x, u i x * q x * ψ x ≤ aK * (∫ x, gradSq ψ x) + K i) ∧
    Below (fun M => ∑ m ∈ Ms M, quad N (Aq m.natAbs) fun c => (R c).xs q m)
      (form₁ W q q - B0 N R θe vb 0 0 q q - B0 N R θ b B e q q - μ * (∫ x, q x * q x) - ∑ i ∈ range (4 + ns), K i - ∑ c ∈ range N, Wr c * (R c).cov q q)

theorem OrbC.qb (G : Grid N R) (O : OrbC N R ns u um uv us) {aK z w D MS kS} (K : KOK N R aK z w D MS kS) {M1 : ℕ} (hM1 : MS + 2 ≤ M1)
    {a Wv v sp θ b B e θe vb Wr Wm Wvar Wl ee : ℕ → ℝ} {Lm} (fv : FVB N R a Wv Lm) {W : Space → ℝ} (hW : Slow W) {Wc : ℕ → Space → ℝ} (cW : ∀ c, Continuous (Wc c)) {μ : ℝ} {Wp : ℕ → ℕ → ℝ}
    (h1 : ∀ c < N, (R c).Mode (Wc c) 0 (Wm c) (Wvar c) ∧ ∀ x ∈ (R c).set, W x = Wc c x ∧ Wl c ≤ Wc c x)
    (h2 : θ N + θe N ≤ 1) (h3 : ∀ x, Out N R x → μ + b N + vb N ≤ W x) (h4 : ∀ c < N, 0 < ee c ∧ 0 ≤ a c ∧ a c ≤ (1 - θ c - θe c) / 2)
    (h5 : ∀ c < N, B c + ∑ i ∈ range (4 + ns), (uv (ra i) c / z c + 2 * us (ra i) c / w c) + Wr c + ∑ i ∈ range (4 + ns), Wp (ra i) c ≤ Wv c + (Wl c - ee c - (μ + b c + vb c)))
    (h6 : ∀ c < N, v c + e c + ∑ i ∈ range (4 + ns), (2 * uv (ra i) c / w c + D c * um (ra i) c ^ 2) ≤ Wm c - Wvar c / ee c - (μ + b c + vb c))
    (h7 : ∀ i < 4 + ns, 0 ≤ sp (ra i) ∧ (∀ c < N, 0 < Wp (ra i) c) ∧ sp (ra i) * ∑ c ∈ range N, (R c).vol * uv (ra i) c / Wp (ra i) c ≤ 1) :
    QB N ns R u aK (fun m => AQ ns R Lm a v sp um kS (min m M1)) W θ b B e θe vb Wr μ := fun q hq hp => by
  --> ⊢ ∃ K, (∀ i < 4 + ns, ∀ (ψ : Space → ℝ), C1c ψ → 2 * ∫ (x : Space), u i x * q x * ψ x ≤ (aK * ∫ (x : Space), gradSq ψ x) + K i) ∧ Below (fun M => ∑ m ∈ Ms M, quad N ((fun m => AQ ns R Lm a v sp um kS (min m M1)) m.natAbs) fun c => (R c).xs q m) ((form₁ W q q - B0 N R θe vb 0 0 q q - B0 N R θ b B e q q - μ * ∫ (x : Space), q x * q x) - ∑ i ∈ range (4 + ns), K i - ∑ c ∈ range N, Wr c * (R c).cov q q)
  have cq := hq.cont; have tq := hq.trial; have cg := cont_gradSq hq.1
  --> cq : Continuous q;  tq : Trial q;  cg : Continuous (gradSq q)
  have g0 (x) : 0 ≤ gradSq q x := by unfold gradSq; /-> ⊢ 0 ≤ ∑ k, pd (unit k) q x ^ 2 -/ positivity
  obtain ⟨Kk, k1, k2⟩ := O.exch G K cq hp
  --> Kk : ℕ → ℝ
  --> k1 : ∀ i < 4 + ns, ∀ (ψ : Space → ℝ), C1c ψ → 2 * ∫ (x : Space), u i x * q x * ψ x ≤ (aK * ∫ (x : Space), gradSq ψ x) + Kk i
  --> k2 : ∀ M ≥ 1 + MS, ∑ i ∈ range (4 + ns), Kk i = (∑ m ∈ Ms M, quad N (convK 1 (Pm ns um) kS ↑m.natAbs) fun c => (R c).xs q m) + ∑ c ∈ range N, ((∑ i ∈ range (4 + ns), (uv (ra i) c / z c + 2 * us (ra i) c / w c)) * (R c).cov q q + (∑ i ∈ range (4 + ns), (2 * uv (ra i) c / w c + D c * um (ra i) c ^ 2)) * (R c).gb q q)
  refine ⟨Kk, k1, Below.of (tendsto_finset_sum (range N) fun c hc => ((G.ok c (mem_range.1 hc)).gb_lim cq cq).const_mul (v c)) ((eventually_ge_atTop (1 + MS)).mono fun M hM => ?_)⟩
  --> M : ℕ;  hM : 1 + MS ≤ M
  --> ⊢ (∑ m ∈ Ms M, …) ≤ ∑ c ∈ range N, v c * ∑ m ∈ Ms M, (R c).xs q m * (R c).xs q m - ∑ c ∈ range N, v c * (R c).gb q q + (… - ∑ i ∈ range (4 + ns), Kk i - ∑ c ∈ range N, Wr c * (R c).cov q q)
  have s1 := G.step θ; have s2 := G.step θe; have s3 := G.step b; have s4 := G.step vb
  --> s1 : Slow fun x => θ (loc N R x);  s2 : Slow fun x => θe (loc N R x)
  --> s3 : Slow fun x => b (loc N R x);  s4 : Slow fun x => vb (loc N R x)
  have I (θ θe b vb : Space → ℝ) (_ : Slow θ) (_ : Slow θe) (_ : Slow b) (_ : Slow vb) :
      Integrable (fun x => gradSq q x / 2 + W x * q x ^ 2 - θe x * gradSq q x / 2 - vb x * (q x * q x) - θ x * gradSq q x / 2 - b x * (q x * q x) - μ * (q x * q x)) ∧
      ∫ x, (gradSq q x / 2 + W x * q x ^ 2 - θe x * gradSq q x / 2 - vb x * (q x * q x) - θ x * gradSq q x / 2 - b x * (q x * q x) - μ * (q x * q x)) =
      form₁ W q q - (∫ x, θe x * gradSq q x) / 2 - (∫ x, vb x * (q x * q x)) - (∫ x, θ x * gradSq q x) / 2 - (∫ x, b x * (q x * q x)) - μ * ∫ x, q x * q x := by
    refine ⟨Decays.integrable (by fun_prop), ?_⟩
    --> ⊢ ∫ (x : Space), gradSq q x / 2 + W x * q x ^ 2 - θe x * gradSq q x / 2 - vb x * (q x * q x) - θ x * gradSq q x / 2 - b x * (q x * q x) - μ * (q x * q x) = ((form₁ W q q - (∫ (x : Space), θe x * gradSq q x) / 2 - ∫ (x : Space), vb x * (q x * q x)) - (∫ (x : Space), θ x * gradSq q x) / 2 - ∫ (x : Space), b x * (q x * q x)) - μ * ∫ (x : Space), q x * q x
    rw [integral_sub, integral_sub, integral_sub, integral_sub, integral_sub, integral_add, form₁_self hW.weight tq]; simp only [integral_div, integral_const_mul]
    --> ⊢ Integrable (fun a => gradSq q a / 2) volume
    all_goals exact Decays.integrable (by fun_prop)
  obtain ⟨i1, i2⟩ := I _ _ _ _ s1 s2 s3 s4
  --> i1 : Integrable (fun x => gradSq q x / 2 + W x * q x ^ 2 - θe (loc N R x) * gradSq q x / 2 - vb (loc N R x) * (q x * q x) - θ (loc N R x) * gradSq q x / 2 - b (loc N R x) * (q x * q x) - μ * (q x * q x)) volume
  have A := (G.sum_le i1 (g := fun c x => a c * gradSq q x + (Wc c x - (μ + b c + vb c)) * q x ^ 2) (by fun_prop) (fun c hc x hx => by
    --> c : ℕ;  hc : c < N;  x : Space;  hx : x ∈ (R c).set
    --> ⊢ a c * gradSq q x + (Wc c x - (μ + b c + vb c)) * q x ^ 2 ≤ gradSq q x / 2 + W x * q x ^ 2 - θe (loc N R x) * gradSq q x / 2 - vb (loc N R x) * (q x * q x) - θ (loc N R x) * gradSq q x / 2 - b (loc N R x) * (q x * q x) - μ * (q x * q x)
    simp only [G.loc_in hc hx, ((h1 c hc).2 x hx).1]; linarith [mul_le_mul_of_nonneg_right (h4 c hc).2.2 (g0 x)]) fun x hx => by
    --> x : Space;  hx : Out N R x
    --> ⊢ 0 ≤ gradSq q x / 2 + W x * q x ^ 2 - θe (loc N R x) * gradSq q x / 2 - vb (loc N R x) * (q x * q x) - θ (loc N R x) * gradSq q x / 2 - b (loc N R x) * (q x * q x) - μ * (q x * q x)
    simp only [hx.loc]; linarith [mul_le_mul_of_nonneg_right h2 (g0 x), mul_le_mul_of_nonneg_right (h3 x hx) (sq_nonneg (q x))]).trans_eq i2
  --> A : ∑ c ∈ range N, ∫ (x : Space) in (R c).set, a c * gradSq q x + (Wc c x - (μ + b c + vb c)) * q x ^ 2 ≤ ((form₁ W q q - (∫ (x : Space), θe (loc N R x) * gradSq q x) / 2 - ∫ (x : Space), vb (loc N R x) * (q x * q x)) - (∫ (x : Space), θ (loc N R x) * gradSq q x) / 2 - ∫ (x : Space), b (loc N R x) * (q x * q x)) - μ * ∫ (x : Space), q x * q x
  have C : ∑ c ∈ range N, (a c * (∫ x in (R c).set, gradSq q x) - Wv c * (R c).cov q q + v c * (R c).gb q q + (B c * (R c).cov q q + e c * (R c).gb q q) + Wr c * (R c).cov q q +
      ∑ i ∈ range (4 + ns), Wp (ra i) c * (R c).cov q q + ((∑ i ∈ range (4 + ns), (uv (ra i) c / z c + 2 * us (ra i) c / w c)) * (R c).cov q q +
        (∑ i ∈ range (4 + ns), (2 * uv (ra i) c / w c + D c * um (ra i) c ^ 2)) * (R c).gb q q)) ≤ _ := le_trans (sum_le_sum fun c hc => by
    --> c : ℕ;  hc : c ∈ range N  ⊢ (long)
    have hc := mem_range.1 hc; have ok := G.ok c hc
    --> hc : c < N;  ok : (R c).ok  ⊢ (long)
    rw [integral_add ((R c).intOn (by fun_prop)) ((R c).intOn (by fun_prop)), integral_const_mul, ← sum_mul]
    linarith [ok.pot_cell (cW c) cq (h1 c hc).1 (h4 c hc).1 (fun x hx => ((h1 c hc).2 x hx).2) (μ + b c + vb c),
      mul_le_mul_of_nonneg_right (h5 c hc) (ok.cov_nn cq), mul_le_mul_of_nonneg_right (h6 c hc) (ok.gb_nn q)]) A
  have P := sum_le_sum (s := range (4 + ns)) fun i hi => have hi := mem_range.1 hi; O.penalty G cq hi (hp i hi) (h7 i hi).1 (h7 i hi).2.1 (h7 i hi).2.2
  --> P : ∑ i ∈ range (4 + ns), sp (ra i) * (∑ c ∈ range N, √(R c).vol * um (ra i) c * (R c).xs q (mi i)) ^ 2 ≤ ∑ i ∈ range (4 + ns), ∑ c ∈ range N, Wp (ra i) c * (R c).cov q q
  rw [sum_comm, sum_orb ns (M := M) (by omega)] at P
  --> P : ∑ m ∈ Ms M, ∑ a ∈ range (cnt ns m.natAbs), sp (ra (idx m a)) * (∑ c ∈ range N, √(R c).vol * um (ra (idx m a)) c * (R c).xs q (mi (idx m a))) ^ 2 ≤ ∑ y ∈ range N, ∑ x ∈ range (4 + ns), Wp (ra x) y * (R y).cov q q
  have Q : ∑ m ∈ Ms M, quad N (AQ ns R Lm a v sp um kS (min m.natAbs M1)) (fun c => (R c).xs q m) ≤ ∑ m ∈ Ms M, ((quad N Lm (fun c => (R c).xs q m) +
      ∑ c ∈ range N, a c * (m.natAbs : ℝ) ^ 2 / (((R c).s0 + (R c).s1) / 2) * (R c).xs q m ^ 2) + ∑ c ∈ range N, v c * ((R c).xs q m * (R c).xs q m) -
      quad N (convK 1 (Pm ns um) kS m.natAbs) (fun c => (R c).xs q m) +
      ∑ j ∈ range (cnt ns m.natAbs), sp (ra (idx m j)) * (∑ c ∈ range N, √(R c).vol * um (ra (idx m j)) c * (R c).xs q (mi (idx m j))) ^ 2) := sum_le_sum fun m _ => by
    --> m : ℤ;  x✝ : m ∈ Ms M  ⊢ (long)
    unfold AQ; rw [quad_add, quad_sub, quad_add, quad_diagonal, quad_sum]
    refine add_le_add (sub_le_sub ?_ (le_of_eq ?_)) (le_of_eq ?_)
    --> ⊢ (quad N Lm fun c => (R c).xs q m) + ∑ i ∈ range N, (v i + a i * ↑(min m.natAbs M1) ^ 2 / (R i).sm) * (R i).xs q m ^ 2 ≤ (quad N Lm fun c => (R c).xs q m) + ∑ c ∈ range N, a c * ↑m.natAbs ^ 2 / (((R c).s0 + (R c).s1) / 2) * (R c).xs q m ^ 2 + ∑ c ∈ range N, v c * ((R c).xs q m * (R c).xs q m)
    · rw [add_assoc, ← sum_add_distrib]; refine add_le_add le_rfl (sum_le_sum fun c hc => ?_)
      --> c : ℕ;  hc : c ∈ range N
      --> ⊢ (v c + a c * ↑(min m.natAbs M1) ^ 2 / (R c).sm) * (R c).xs q m ^ 2 ≤ … + v c * ((R c).xs q m * (R c).xs q m)
      have hc := mem_range.1 hc; have ok := G.ok c hc; have := (h4 c hc).2.1
      --> hc : c < N;  ok : (R c).ok;  this : 0 ≤ a c
      have : 0 ≤ ((R c).s0 + (R c).s1) / 2 := by linarith [ok.1, ok.2.1]
      have : a c * (min m.natAbs M1 : ℕ) ^ 2 / (((R c).s0 + (R c).s1) / 2) * (R c).xs q m ^ 2 ≤ a c * (m.natAbs : ℝ) ^ 2 / (((R c).s0 + (R c).s1) / 2) * (R c).xs q m ^ 2 := by gcongr; /-> ⊢ min m.natAbs M1 ≤ m.natAbs -/ omega
      unfold Rect.sm; /-> ⊢ (v c + a c * ↑(min m.natAbs M1) ^ 2 / (((R c).s0 + (R c).s1) / 2)) * (R c).xs q m ^ 2 ≤ … -/ linarith
    --> ⊢ (quad N (convK 1 (Pm ns um) kS ↑m.natAbs) fun c => (R c).xs q m) = quad N (convK 1 (Pm ns um) kS ↑(min m.natAbs M1)) fun c => (R c).xs q m
    · rcases le_total m.natAbs M1 with h | h; /-> h : m.natAbs ≤ M1 -/ · rw [min_eq_left h]
      --> h : M1 ≤ m.natAbs
      have z (l : ℕ) (h : M1 ≤ l) : convK 1 (Pm ns um) kS l = 0 := by
        ext c d; /-> c d : ℕ  ⊢ convK 1 (Pm ns um) kS (↑l) c d = 0 c d -/ exact sum_eq_zero fun j hj => by rw [K.zero _ (by rw [mem_Ms] at hj; omega), mul_zero]
      rw [z _ h, z _ (by omega)]
    --> ⊢ (∑ a ∈ range (cnt ns (min m.natAbs M1)), quad N (fun c d => sp (off (min m.natAbs M1) + a) * (√(R c).vol * um (off (min m.natAbs M1) + a) c * (√(R d).vol * um (off (min m.natAbs M1) + a) d))) fun c => (R c).xs q m) = ∑ j ∈ range (cnt ns m.natAbs), sp (ra (idx m j)) * (∑ c ∈ range N, √(R c).vol * um (ra (idx m j)) c * (R c).xs q (mi (idx m j))) ^ 2
    · rcases le_total m.natAbs M1 with h | h
      --> h : m.natAbs ≤ M1
      · rw [min_eq_left h]; refine sum_congr rfl fun j hj => ?_
        --> j : ℕ;  hj : j ∈ range (cnt ns m.natAbs)
        --> ⊢ (quad N (fun c d => sp (off m.natAbs + j) * (√(R c).vol * um (off m.natAbs + j) c * (√(R d).vol * um (off m.natAbs + j) d))) fun c => (R c).xs q m) = …
        obtain ⟨-, e1, e2⟩ := idx_spec (mem_range.1 hj); /-> e1 : mi (idx m j) = m;  e2 : ra (idx m j) = off m.natAbs + j -/ rw [e1, e2, quad_mul, quad_outer, sq]
      --> h : M1 ≤ m.natAbs
      · have z (l : ℕ) (h : M1 ≤ l) : cnt ns l = 0 := by unfold cnt; /-> ⊢ (if l = 0 then ns else if l = 1 then 2 else 0) = 0 -/ split_ifs <;> omega
        rw [z _ h, z _ (by omega)]; /-> ⊢ (∑ a ∈ range 0, …) = ∑ j ∈ range 0, … -/ rfl
  rw [sum_add_distrib, sum_sub_distrib, sum_add_distrib, sum_comm (t := range N)] at Q
  iterate 5 rw [sum_add_distrib] at C
  simp only [sum_sub_distrib] at C
  simp only [B0, gdot_self, Pi.zero_apply, zero_mul, add_zero, sum_const_zero, mul_sum]
  linarith [k2 M hM, fv q hq.1 M]

def AM (N ns : ℕ) (R : ℕ → Rect) (sc : ℝ) (Aq : ℕ → ℕ → ℝ) (um rm H : ℕ → ℕ → ℝ) (m : ℕ) : ℕ → ℕ → ℝ :=
  padm (N + cnt ns m) (amat N (cnt ns m) sc Aq (fun a c => √(R c).vol * um (off m + a) c) (fun a c => √(R c).vol * rm (off m + a) c) fun a b => H (off m + a) (off m + b))

theorem OrbC.am (O : OrbC N R ns u um uv us) (hn : ns ≤ 9) {sc : ℝ} (hs : sc ≠ 0) {Aq : ℕ → ℕ → ℕ → ℝ} (hA : ∀ m c d, Aq m c d = Aq m d c) (rm H : ℕ → ℕ → ℝ) {f} (hf : C1c f) {M} (hM : 1 ≤ M) :
    ∑ m ∈ Ms M, quad (N + 9) (AM N ns R sc (Aq m.natAbs) um rm H m.natAbs) (xv N R ns u sc f m) = ∑ m ∈ Ms M, quad N (Aq m.natAbs) (fun c => (R c).xs (qq (fun i : Fin (4 + ns) => u i) f) m) +
      2 * ∑ a : Fin (4 + ns), (∫ x, u a x * f x) * ∑ c ∈ range N, √(R c).vol * rm (ra a) c * (R c).xs (qq (fun i : Fin (4 + ns) => u i) f) (mi a) +
      ∑ a : Fin (4 + ns), ∑ b : Fin (4 + ns), (∫ x, u a x * f x) * (∫ x, u b x * f x) * if mi b = mi a then H (ra a) (ra b) else 0 := by
  have X (m c) (hc : c < N) : (R c).xs f m - ∑ a ∈ range (cnt ns m.natAbs), (∫ x, u (idx m a) x * f x) * (√(R c).vol * um (off m.natAbs + a) c) = (R c).xs (qq (fun i : Fin (4 + ns) => u i) f) m := by
    unfold qq; rw [Rect.xs_sub hf.cont (C1c.comb _ _ O.orb.c).cont, Rect.xs_comb _ _ fun i => (O.orb.c i).cont]; congr 1
    --> ⊢ … = ∑ i, cf (fun i => u ↑i) f i * (R c).xs (u ↑i) m
    simp only [cf]; rw [← sum_range fun i => (∫ x, u i x * f x) * (R c).xs (u i) m]
    --> ⊢ … = ∑ i ∈ range (4 + ns), (∫ (x : Space), u i x * f x) * (R c).xs (u i) m
    refine Eq.trans (sum_congr rfl fun a ha => ?_) ((sum_blk ns m fun i => (∫ x, u i x * f x) * (√(R c).vol * um (ra i) c)).symm.trans (sum_congr rfl fun i hi => ?_))
    --> a : ℕ;  ha : a ∈ range (cnt ns m.natAbs)
    --> ⊢ … = (∫ (x : Space), u (idx m a) x * f x) * (√(R c).vol * um (ra (idx m a)) c)
    · rw [(idx_spec (mem_range.1 ha)).2.2]
    --> i : ℕ;  hi : i ∈ range (4 + ns)
    --> ⊢ (if mi i = m then (∫ (x : Space), u i x * f x) * (√(R c).vol * um (ra i) c) else 0) = …
    · simp [(O.mode i (mem_range.1 hi) c hc).xs]
  generalize qq (fun i : Fin (4 + ns) => u i) f = q at *
  --> q : Space → ℝ;  X : ∀ (m : ℤ), ∀ c < N, … = (R c).xs q m
  --> ⊢ … = (∑ m ∈ Ms M, quad N (Aq m.natAbs) fun c => (R c).xs q m) + 2 * ∑ a, (∫ (x : Space), u (↑a) x * f x) * ∑ c ∈ range N, √(R c).vol * rm (ra ↑a) c * (R c).xs q (mi ↑a) + …
  rw [← sum_range fun a => (∫ x, u a x * f x) * ∑ c ∈ range N, √(R c).vol * rm (ra a) c * (R c).xs q (mi a),
    ← sum_range fun a => ∑ b : Fin (4 + ns), (∫ x, u a x * f x) * (∫ x, u b x * f x) * if mi b = mi a then H (ra a) (ra b) else 0,
    sum_orb ns hM, sum_orb ns hM, mul_sum, ← sum_add_distrib, ← sum_add_distrib]
  --> ⊢ … = ∑ x ∈ Ms M, ((quad N (Aq x.natAbs) fun c => (R c).xs q x) + 2 * ∑ a ∈ range (cnt ns x.natAbs), (∫ (x_1 : Space), u (idx x a) x_1 * f x_1) * ∑ c ∈ range N, √(R c).vol * rm (ra (idx x a)) c * (R c).xs q (mi (idx x a)) + ∑ a ∈ range (cnt ns x.natAbs), ∑ b, ((∫ (x_1 : Space), u (idx x a) x_1 * f x_1) * ∫ (x : Space), u (↑b) x * f x) * if mi ↑b = mi (idx x a) then H (ra (idx x a)) (ra ↑b) else 0)
  refine sum_congr rfl fun m _ => ?_
  --> m : ℤ;  x✝ : m ∈ Ms M
  --> ⊢ … = (quad N (Aq m.natAbs) fun c => (R c).xs q m) + 2 * ∑ a ∈ range (cnt ns m.natAbs), (∫ (x : Space), u (idx m a) x * f x) * ∑ c ∈ range N, √(R c).vol * rm (ra (idx m a)) c * (R c).xs q (mi (idx m a)) + ∑ a ∈ range (cnt ns m.natAbs), ∑ b, ((∫ (x : Space), u (idx m a) x * f x) * ∫ (x : Space), u (↑b) x * f x) * if mi ↑b = mi (idx m a) then H (ra (idx m a)) (ra ↑b) else 0
  rw [AM, xv, amat_quad (cnt_le hn _) hs (hA _)]; refine congrArg₂ _ (congrArg₂ _ ?_ (congrArg _ ?_)) ?_
  --> ⊢ (quad N (Aq m.natAbs) fun c => (R c).xs f m - ∑ a ∈ range (cnt ns m.natAbs), … * (√(R c).vol * um (off m.natAbs + a) c)) = quad N (Aq m.natAbs) fun c => (R c).xs q m
  · exact sum_congr rfl fun c hc => sum_congr rfl fun d hd => by simp only [X m c (mem_range.1 hc), X m d (mem_range.1 hd)]
  --> ⊢ ∑ a ∈ range (cnt ns m.natAbs), … * ∑ c ∈ range N, √(R c).vol * rm (off m.natAbs + a) c * ((R c).xs f m - ∑ b ∈ range (cnt ns m.natAbs), (∫ (x : Space), u (idx m b) x * f x) * (√(R c).vol * um (off m.natAbs + b) c)) = ∑ a ∈ range (cnt ns m.natAbs), … * ∑ c ∈ range N, √(R c).vol * rm (ra (idx m a)) c * (R c).xs q (mi (idx m a))
  · refine sum_congr rfl fun a ha => congrArg _ (sum_congr rfl fun c hc => ?_)
    --> a : ℕ;  ha : a ∈ range (cnt ns m.natAbs);  c : ℕ;  hc : c ∈ range N
    --> ⊢ √(R c).vol * rm (off m.natAbs + a) c * ((R c).xs f m - ∑ b ∈ range (cnt ns m.natAbs), (∫ (x : Space), u (idx m b) x * f x) * (√(R c).vol * um (off m.natAbs + b) c)) = √(R c).vol * rm (ra (idx m a)) c * (R c).xs q (mi (idx m a))
    obtain ⟨-, e1, e2⟩ := idx_spec (mem_range.1 ha); /-> e1 : mi (idx m a) = m;  e2 : ra (idx m a) = off m.natAbs + a -/ rw [e1, e2, X m c (mem_range.1 hc)]
  --> ⊢ (quad (cnt ns m.natAbs) (fun a b => H (off m.natAbs + a) (off m.natAbs + b)) fun a => ∫ (x : Space), u (idx m a) x * f x) = …
  · refine sum_congr rfl fun a ha => ?_
    --> a : ℕ;  ha : a ∈ range (cnt ns m.natAbs)
    --> ⊢ ∑ j ∈ range (cnt ns m.natAbs), (fun a => ∫ (x : Space), u (idx m a) x * f x) a * … a j * (fun a => ∫ (x : Space), u (idx m a) x * f x) j = …
    obtain ⟨-, e1, e2⟩ := idx_spec (mem_range.1 ha); rw [e1, e2, ← sum_range fun b => (∫ x, u (idx m a) x * f x) * (∫ x, u b x * f x) * if mi b = m then H (off m.natAbs + a) (ra b) else 0]
    --> e1 : mi (idx m a) = m;  e2 : ra (idx m a) = off m.natAbs + a
    --> ⊢ … = ∑ i ∈ range (4 + ns), (… * ∫ (x : Space), u i x * f x) * if mi i = m then H (off m.natAbs + a) (ra i) else 0
    simp only [mul_ite, mul_zero, sum_blk]; /-> ⊢ ∑ x ∈ range (cnt ns m.natAbs), … * H (off m.natAbs + a) (off m.natAbs + x) * ∫ (x_1 : Space), u (idx m x) x_1 * f x_1 = ∑ a_1 ∈ range (cnt ns m.natAbs), ((∫ (x : Space), u (idx m a) x * f x) * ∫ (x : Space), u (idx m a_1) x * f x) * H (off m.natAbs + a) (ra (idx m a_1)) -/ exact sum_congr rfl fun b hb => by rw [(idx_spec (mem_range.1 hb)).2.2]; /-> b : ℕ;  hb : b ∈ range (cnt ns m.natAbs)  ⊢ … * H (off m.natAbs + a) (off m.natAbs + b) * ∫ (x : Space), u (idx m b) x * f x = (… * ∫ (x : Space), u (idx m b) x * f x) * H (off m.natAbs + a) (off m.natAbs + b) -/ ring

theorem OrbC.lower (G : Grid N R) (O : OrbC N R ns u um uv us) (hn : ns ≤ 9) {θ L b B e Mk k Λ} (T : TwoOK N R θ L b B e Mk k) (k0 : ∀ a c d, ¬(c < N ∧ d < N) → k a c d = 0)
    (P : Perr (N + 9) Mk k Λ) {sc ε : ℝ} (hs : sc ≠ 0) (hε : 0 < ε) {Mg : ℕ} {r : ℕ → ℕ} (hr : ∀ m, Mg < m → r m = 0) (g : ℕ → ℕ → ℝ) (Gv db Aq A : ℕ → ℕ → ℕ → ℝ) (hd : ∀ m, db m = lowr (r m) (g m) (Gv m))
    {rm rv H : ℕ → ℕ → ℝ} (eA : ∀ m, A m = AM N ns R sc (Aq m) um rm H m)
    {cost : ℝ} (hc : ∀ᶠ M in atTop, ∑ m ∈ Ms M, (blockCost N (cnt ns m.natAbs) sc ε (A m.natAbs) (Λ m.natAbs) (Xm N sc (fun r c => √(R c).vol * um r c) m.natAbs) (convK Mk k db m.natAbs) (db m.natAbs) -
      ∑ a ∈ range (cnt ns m.natAbs), quad (N + 9) (A m.natAbs) (Xm N sc (fun r c => √(R c).vol * um r c) m.natAbs a)) ≤ cost)
    (hA : ∀ m c d, Aq m c d = Aq m d c) {η W θe vb Wr μ} (hη : 0 < η) (Q : QB N ns R u ((1 - η) / (4 * π)) Aq W θ b B e θe vb Wr μ)
    {Φ LL ω PP} (Po : Pots (fun i : Fin (4 + ns) => u i) Φ LL ω PP) {V eb : Space → ℝ} (hV : Weight V) (hW : Weight W) (he : Weight eb) (hVW : ∀ x, |V x - W x| ≤ eb x)
    (heb : ∀ g, C1c g → 2 * ∫ x, eb x * g x ^ 2 ≤ B0 N R θe vb 0 0 g g) (hWr : ∀ c < N, 0 < Wr c)
    {rr : Fin (4 + ns) → ℕ → Space → ℝ} (cr : ∀ a c, Continuous (rr a c)) (mr : ∀ a : Fin (4 + ns), ∀ c < N, (R c).Mode (rr a c) (mi a) (rm (ra a) c) (rv (ra a) c))
    (hrr : ∀ (a : Fin (4 + ns)) q, C1c q → (∀ i < 4 + ns, ∫ x, u i x * q x = 0) → form₁ W (u a) q - ku (fun i : Fin (4 + ns) => u i) Φ a q = ∑ c ∈ range N, ∫ x in (R c).set, rr a c x * q x)
    (hH : ∀ a c : Fin (4 + ns), (if mi c = mi a then H (ra a) (ra c) else 0) = form₁ W (u a) (u c) - ku (fun i : Fin (4 + ns) => u i) Φ a (u c) + B0 N R θ b B e (u a) (u c) - μ * ∫ x, u a x * u c x)
    {φ : Fin (4 + ns) → Space → ℝ} (O' : Orb φ) :
    (∑ a, ku (fun i : Fin (4 + ns) => u i) Φ a (u a)) / 2 + μ * (4 + ns : ℕ) - (3 / 2 * EE (fun i : Fin (4 + ns) => u i) Φ LL + 64 * π / η * MM (fun i : Fin (4 + ns) => u i) LL ω) -
      ∑ a : Fin (4 + ns), B0 N R θe vb 0 0 (u a) (u a) - ∑ c ∈ range N, (∑ a : Fin (4 + ns), (R c).vol * rv (ra a) c) / Wr c - cost - ∑ a : Fin (4 + ns), B0 N R θ b B e (u a) (u a) ≤ spinE V φ := by
  obtain ⟨E, tE, hE⟩ := Po.upper O.orb hη
  --> E : (Fin (4 + ns) → ℝ) → ℝ
  --> tE : TB E (EE (fun i => u ↑i) Φ LL + 64 * π / η * MM (fun i => u ↑i) LL ω)
  choose! Er tEr hEr using fun c (hc : c ∈ range N) => tb_cov (G.ok c (mem_range.1 hc)) (cr · c) (hWr c (mem_range.1 hc))
  --> Er : ℕ → (Fin (4 + ns) → ℝ) → ℝ
  --> tEr : ∀ c ∈ range N, TB (Er c) ((Wr c)⁻¹ * ∑ a, (R c).cov (rr a c) (rr a c))
  --> hEr : ∀ c ∈ range N, ∀ (c_1 : Fin (4 + ns) → ℝ) (q : Space → ℝ), Continuous q → -(2 * ∑ a, c_1 a * (R c).cov (rr a c) q) ≤ Er c c_1 + Wr c * (R c).cov q q
  have tB := PS.tb (G := fun a b : Fin (4 + ns) => B0 N R θe vb 0 0 (u a) (u b)) (fun y => by
    --> y : Fin (4 + ns) → ℝ  ⊢ 0 ≤ ∑ i, ∑ j, y i * y j * (fun a b => B0 N R θe vb 0 0 (u ↑a) (u ↑b)) i j
    rw [← qf_B0 G _ _ _ _ _ _ y O.orb.c]
    --> ⊢ 0 ≤ B0 N R θe vb 0 0 (fun x => ∑ i, y i * u (↑i) x) fun x => ∑ i, y i * u (↑i) x
    exact le_trans (mul_nonneg zero_le_two (integral_nonneg fun x => mul_nonneg ((abs_nonneg _).trans (hVW x)) (sq_nonneg _))) (heb _ (.comb _ _ O.orb.c))) fun _ _ => B0_comm ..
  --> tB : TB (fun c => ∑ a, ∑ b, c a * c b * B0 N R θe vb 0 0 (u ↑a) (u ↑b)) (∑ a, B0 N R θe vb 0 0 (u ↑a) (u ↑a))
  have tt := ((tE.add tB).add (TB.sum tEr)) _ (fun j => cf (fun i : Fin (4 + ns) => u i) (φ j)) fun y => by
    --> y : Fin (4 + ns) → ℝ  ⊢ ∑ j, (∑ a, y a * cf (fun i => u ↑i) (φ j) a) ^ 2 ≤ ∑ a, y a ^ 2
    have t := fun i => (O.orb.c i).trial; have t' := fun i => (O'.c i).trial
    --> t : ∀ (i : Fin (4 + ns)), Trial (u ↑i);  t' : ∀ (i : Fin (4 + ns)), Trial (φ i)
    have := bessel univ (fun i _ => (t' i).memLp) (fun i _ j _ => O'.o i j) (C1c.comb univ y O.orb.c).trial.memLp
    --> this : ∑ i, (∫ (x : Space), φ i x * ∑ i, y i * u (↑i) x) ^ 2 ≤ ∫ (x : Space), (∑ i, y i * u (↑i) x) ^ 2
    simp only [mul_comm (φ _ _), sq, int_comb2' y (fun i => (t i).rapid) fun i => (t i).rapid, O.orb.o, fun j => int_comb y fun i => ((O.orb.c i).mul (O'.c j)).trial.decays] at this
    --> this : ∑ x, (∑ i, y i * ∫ (x_1 : Space), u (↑i) x_1 * φ x x_1) * ∑ i, y i * ∫ (x_1 : Space), u (↑i) x_1 * φ x x_1 ≤ ∑ x, ∑ x_1, y x * y x_1 * if x = x_1 then 1 else 0
    simpa [sq, cf] using this
  --> tt : ∑ j, (fun c => E c + ∑ a, ∑ b, c a * c b * B0 N R θe vb 0 0 (u ↑a) (u ↑b) + ∑ k ∈ range N, Er k c) (cf (fun i => u ↑i) (φ j)) ≤ EE (fun i => u ↑i) Φ LL + 64 * π / η * MM (fun i => u ↑i) LL ω + ∑ a, B0 N R θe vb 0 0 (u ↑a) (u ↑a) + ∑ k ∈ range N, (Wr k)⁻¹ * ∑ a, (R k).cov (rr a k) (rr a k)
  have S := O.spin G hn T k0 P hs hε hr g Gv db A hd hc O' (fun j => form₁ V (φ j) (φ j) - (∑ i : Fin (4 + ns), cl (fun x => u i x * φ j x) fun x => u i x * φ j x) -
    (B0 N R θ b B e (φ j) (φ j) - 2 * ∑ a : Fin (4 + ns), (∫ x, u a x * φ j x) * B0 N R θ b B e (φ j) (u a)) - μ +
    (fun c : Fin (4 + ns) → ℝ => E c + ∑ a, ∑ b, c a * c b * B0 N R θe vb 0 0 (u a) (u b) + ∑ k ∈ range N, Er k c) (cf (fun i : Fin (4 + ns) => u i) (φ j))) fun j => by
    --> j : Fin (4 + ns)
    --> ⊢ Below (fun M => ∑ m ∈ Ms M, quad (N + 9) (A m.natAbs) (xv N R ns u sc (φ j) m)) ((form₁ V (φ j) (φ j) - ∑ i, cl (fun x => u (↑i) x * φ j x) fun x => u (↑i) x * φ j x) - (B0 N R θ b B e (φ j) (φ j) - 2 * ∑ a, (∫ (x : Space), u (↑a) x * φ j x) * B0 N R θ b B e (φ j) (u ↑a)) - μ + (fun c => E c + ∑ a, ∑ b, c a * c b * B0 N R θe vb 0 0 (u ↑a) (u ↑b) + ∑ k ∈ range N, Er k c) (cf (fun i => u ↑i) (φ j)))
    have hf := O'.c j; have n1 := O'.o j j; generalize φ j = f at hf n1
    --> f : Space → ℝ;  hf : C1c f;  n1 : ∫ (x : Space), f x * f x = if j = j then 1 else 0
    --> ⊢ Below (fun M => ∑ m ∈ Ms M, quad (N + 9) (A m.natAbs) (xv N R ns u sc f m)) ((form₁ V f f - ∑ i, cl (fun x => u (↑i) x * f x) fun x => u (↑i) x * f x) - (B0 N R θ b B e f f - 2 * ∑ a, (∫ (x : Space), u (↑a) x * f x) * B0 N R θ b B e f (u ↑a)) - μ + … (cf (fun i => u ↑i) f))
    have hq := O.orb.qc hf; have hp (i) (hi : i < 4 + ns) := O.orb.perp hf ⟨i, hi⟩
    --> hq : C1c (qq (fun i => u ↑i) f)
    --> hp : ∀ (i : ℕ) (hi : i < 4 + ns), ∫ (x : Space), u (↑⟨i, hi⟩) x * qq (fun i => u ↑i) f x = 0
    obtain ⟨K, k1, Gs, g1, g2⟩ := Q _ hq hp
    --> K : ℕ → ℝ
    --> k1 : ∀ i < 4 + ns, ∀ (ψ : Space → ℝ), C1c ψ → 2 * ∫ (x : Space), u i x * qq (fun i => u ↑i) f x * ψ x ≤ ((1 - η) / (4 * π) * ∫ (x : Space), gradSq ψ x) + K i
    --> Gs : ℕ → ℝ
    --> g1 : Tendsto Gs atTop (𝓝 ((form₁ W (qq (fun i => u ↑i) f) (qq (fun i => u ↑i) f) - B0 N R θe vb 0 0 (qq (fun i => u ↑i) f) (qq (fun i => u ↑i) f) - B0 N R θ b B e (qq (fun i => u ↑i) f) (qq (fun i => u ↑i) f) - μ * ∫ (x : Space), qq (fun i => u ↑i) f x * qq (fun i => u ↑i) f x) - ∑ i ∈ range (4 + ns), K i - ∑ c ∈ range N, Wr c * (R c).cov (qq (fun i => u ↑i) f) (qq (fun i => u ↑i) f)))
    --> g2 : ∀ᶠ (M : ℕ) in atTop, (fun M => ∑ m ∈ Ms M, quad N (Aq m.natAbs) fun c => (R c).xs (qq (fun i => u ↑i) f) m) M ≤ Gs M
    refine Below.of g1 ?_; filter_upwards [g2, eventually_ge_atTop 1] with M g2 hM
    --> M : ℕ;  g2 : (∑ m ∈ Ms M, quad N (Aq m.natAbs) fun c => (R c).xs (qq (fun i => u ↑i) f) m) ≤ Gs M
    --> hM : 1 ≤ M  ⊢ (long)
    simp only [eA]; rw [O.am hn hs hA rm H hf hM]
    have a1 := hE f hf (K ·) fun i => k1 i i.2
    --> a1 : (∑ i, cl (fun x => u (↑i) x * f x) fun x => u (↑i) x * f x) ≤ 2 * ∑ a, cf (fun i => u ↑i) f a * ku (fun i => u ↑i) Φ a (qq (fun i => u ↑i) f) + ∑ a, ∑ b, cf (fun i => u ↑i) f a * cf (fun i => u ↑i) f b * ku (fun i => u ↑i) Φ a (u ↑b) + E (cf (fun i => u ↑i) f) + ∑ i, K ↑i
    --> ⊢ (long)
    have a2 := O.orb.split hf hV hW he hVW
    --> a2 : form₁ W (qq (fun i => u ↑i) f) (qq (fun i => u ↑i) f) + 2 * ∑ a, cf (fun i => u ↑i) f a * form₁ W (u ↑a) (qq (fun i => u ↑i) f) + ∑ a, ∑ b, cf (fun i => u ↑i) f a * cf (fun i => u ↑i) f b * form₁ W (u ↑a) (u ↑b) ≤ (form₁ V f f + 2 * ∫ (x : Space), eb x * qq (fun i => u ↑i) f x ^ 2) + 2 * ∫ (x : Space), eb x * ((∑ a, cf (fun i => u ↑i) f a * u (↑a) x) * ∑ a, cf (fun i => u ↑i) f a * u (↑a) x)
    --> ⊢ (long)
    have a3 := heb _ hq
    --> a3 : 2 * ∫ (x : Space), eb x * qq (fun i => u ↑i) f x ^ 2 ≤ B0 N R θe vb 0 0 (qq (fun i => u ↑i) f) (qq (fun i => u ↑i) f)
    --> ⊢ (long)
    have a4 := heb _ (C1c.comb univ (cf (fun i : Fin (4 + ns) => u i) f) O.orb.c)
    --> a4 : 2 * ∫ (x : Space), eb x * (∑ i, cf (fun i => u ↑i) f i * u (↑i) x) ^ 2 ≤ B0 N R θe vb 0 0 (fun x => ∑ i, cf (fun i => u ↑i) f i * u (↑i) x) fun x => ∑ i, cf (fun i => u ↑i) f i * u (↑i) x
    --> ⊢ (long)
    rw [qf_B0 G _ _ _ _ _ _ _ O.orb.c] at a4
    --> a4 : … ≤ ∑ i, ∑ j, cf (fun i => u ↑i) f i * cf (fun i => u ↑i) f j * B0 N R θe vb 0 0 (u ↑i) (u ↑j)
    --> ⊢ (long)
    have a5 := (qf_B0 G θ b B e).qq (B0_comm _ _ _ _) O.orb hf
    --> a5 : B0 N R θ b B e (qq (fun i => u ↑i) f) (qq (fun i => u ↑i) f) = B0 N R θ b B e f f - 2 * ∑ a, cf (fun i => u ↑i) f a * B0 N R θ b B e f (u ↑a) + ∑ a, ∑ b_1, cf (fun i => u ↑i) f a * cf (fun i => u ↑i) f b_1 * B0 N R θ b B e (u ↑a) (u ↑b_1)
    --> ⊢ (long)
    have a6 := QF.qq (B := fun f g => ∫ x, f x * g x) (fun J _ f y hf => have := Classical.decEq J; int_comb2' y (fun i => (hf i).trial.rapid) fun i => (hf i).trial.rapid) (by simp [mul_comm]) O.orb hf
    --> a6 : ∫ (x : Space), qq (fun i => u ↑i) f x * qq (fun i => u ↑i) f x = ((∫ (x : Space), f x * f x) - 2 * ∑ a, cf (fun i => u ↑i) f a * ∫ (x : Space), f x * u (↑a) x) + ∑ a, ∑ b, cf (fun i => u ↑i) f a * cf (fun i => u ↑i) f b * ∫ (x : Space), u (↑a) x * u (↑b) x
    --> ⊢ (long)
    have a7 := sum_le_sum fun c hc => hEr c hc (cf (fun i : Fin (4 + ns) => u i) f) _ hq.cont
    --> a7 : ∑ i ∈ range N, -(2 * ∑ a, cf (fun i => u ↑i) f a * (R i).cov (rr a i) (qq (fun i => u ↑i) f)) ≤ ∑ i ∈ range N, (Er i (cf (fun i => u ↑i) f) + Wr i * (R i).cov (qq (fun i => u ↑i) f) (qq (fun i => u ↑i) f))
    --> ⊢ (long)
    have ec (a : Fin (4 + ns)) : ∫ x, u a x * f x = cf (fun i : Fin (4 + ns) => u i) f a := rfl
    generalize qq (fun i : Fin (4 + ns) => u i) f = q at *
    --> q : Space → ℝ;  hq : C1c q;  hp : ∀ (i : ℕ) (hi : i < 4 + ns), ∫ (x : Space), u (↑⟨i, hi⟩) x * q x = 0
    --> k1 : ∀ i < 4 + ns, ∀ (ψ : Space → ℝ), C1c ψ → 2 * ∫ (x : Space), u i x * q x * ψ x ≤ …
    --> g1 : Tendsto Gs atTop (𝓝 ((form₁ W q q - B0 N R θe vb 0 0 q q - B0 N R θ b B e q q - μ * ∫ (x : Space), q x * q x) - ∑ i ∈ range (4 + ns), K i - ∑ c ∈ range N, Wr c * (R c).cov q q))
    --> g2✝ : ∀ᶠ (M : ℕ) in atTop, (fun M => ∑ m ∈ Ms M, quad N (Aq m.natAbs) fun c => (R c).xs q m) M ≤ Gs M
    --> g2 : (∑ m ∈ Ms M, quad N (Aq m.natAbs) fun c => (R c).xs q m) ≤ Gs M
    --> a1 : … ≤ 2 * ∑ a, cf (fun i => u ↑i) f a * ku (fun i => u ↑i) Φ a q + … + E (cf (fun i => u ↑i) f) + ∑ i, K ↑i
    --> a2 : form₁ W q q + 2 * ∑ a, cf (fun i => u ↑i) f a * form₁ W (u ↑a) q + … ≤ (form₁ V f f + 2 * ∫ (x : Space), eb x * q x ^ 2) + …
    --> a3 : 2 * ∫ (x : Space), eb x * q x ^ 2 ≤ B0 N R θe vb 0 0 q q;  a5 : B0 N R θ b B e q q = …
    --> a6 : ∫ (x : Space), q x * q x = …
    --> a7 : ∑ i ∈ range N, -(2 * ∑ a, cf (fun i => u ↑i) f a * (R i).cov (rr a i) q) ≤ ∑ i ∈ range N, (Er i (cf (fun i => u ↑i) f) + Wr i * (R i).cov q q)
    --> ⊢ (long)
    have a8 (a : Fin (4 + ns)) : ∑ c ∈ range N, √(R c).vol * rm (ra a) c * (R c).xs q (mi a) = form₁ W (u a) q - ku (fun i : Fin (4 + ns) => u i) Φ a q - ∑ c ∈ range N, (R c).cov (rr a c) q := by
      rw [hrr a q hq hp, ← sum_sub_distrib]; /-> ⊢ … = ∑ x ∈ range N, ((∫ (x_1 : Space) in (R x).set, rr a x x_1 * q x_1) - (R x).cov (rr a x) q) -/ exact sum_congr rfl fun c hc => by rw [Rect.cov, (mr a c (mem_range.1 hc)).gb (G.ok c (mem_range.1 hc))]; /-> c : ℕ;  hc : c ∈ range N  ⊢ … = (∫ (x : Space) in (R c).set, rr a c x * q x) - ((∫ (x : Space) in (R c).set, rr a c x * q x) - √(R c).vol * rm (ra ↑a) c * (R c).xs q (mi ↑a)) -/ ring
    rw [sum_neg_distrib, ← mul_sum, sum_comm, sum_add_distrib] at a7
    --> a7 : -(2 * ∑ y, ∑ x ∈ range N, cf (fun i => u ↑i) f y * (R x).cov (rr y x) q) ≤ ∑ x ∈ range N, Er x (cf (fun i => u ↑i) f) + ∑ x ∈ range N, Wr x * (R x).cov q q
    --> ⊢ (long)
    rw [← sum_range K] at a1
    --> a1 : … ≤ … + ∑ i ∈ range (4 + ns), K i  ⊢ (long)
    simp only [mul_comm (f _) (u _ _), ec, O.orb.o, n1, if_true, mul_ite, mul_one, mul_zero, Fintype.sum_ite_eq] at a6
    --> a6 : ∫ (x : Space), q x * q x = 1 - 2 * ∑ x, cf (fun i => u ↑i) f x * cf (fun i => u ↑i) f x + ∑ x, cf (fun i => u ↑i) f x * cf (fun i => u ↑i) f x
    --> ⊢ (long)
    simp only [hH, a8, ec, mul_sub, mul_add, sum_sub_distrib, sum_add_distrib, mul_left_comm _ μ, ← mul_sum] at a7 ⊢
    --> a7 : -(2 * ∑ x, cf (fun i => u ↑i) f x * ∑ i ∈ range N, (R i).cov (rr x i) q) ≤ …  ⊢ (long)
    simp only [O.orb.o, mul_ite, mul_one, mul_zero, Fintype.sum_ite_eq]
    simp only [sq] at a2 a3 a4; rw [a6]; /-> a2 : … ≤ (form₁ V f f + 2 * ∫ (x : Space), eb x * (q x * q x)) + …;  a3 : 2 * ∫ (x : Space), eb x * (q x * q x) ≤ B0 N R θe vb 0 0 q q;  a4 : 2 * ∫ (x : Space), eb x * (… * ∑ i, cf (fun i => u ↑i) f i * u (↑i) x) ≤ …  ⊢ (long) -/ linarith
  rw [sum_add_distrib, sum_sub_distrib, sum_sub_distrib, sum_sub_distrib] at S
  have e1 : ∑ c ∈ range N, (∑ a : Fin (4 + ns), (R c).vol * rv (ra a) c) / Wr c = ∑ c ∈ range N, (Wr c)⁻¹ * ∑ a, (R c).cov (rr a c) (rr a c) :=
    sum_congr rfl fun c hc => by simp only [fun a => (mr a c (mem_range.1 hc)).cov (G.ok c (mem_range.1 hc)) (cr a c), div_eq_inv_mul]
  simp only [sum_const, card_univ, Fintype.card_fin, nsmul_eq_mul] at S tt
  --> tt : ∑ x, (E (cf (fun i => u ↑i) (φ x)) + ∑ a, ∑ b, cf (fun i => u ↑i) (φ x) a * cf (fun i => u ↑i) (φ x) b * B0 N R θe vb 0 0 (u ↑a) (u ↑b) + ∑ k ∈ range N, Er k (cf (fun i => u ↑i) (φ x))) ≤ …
  rw [spinE, e1]; /-> ⊢ … - ∑ c ∈ range N, (Wr c)⁻¹ * ∑ a, (R c).cov (rr a c) (rr a c) - cost - ∑ a, B0 N R θ b B e (u ↑a) (u ↑a) ≤ ∑ i, form₁ V (φ i) (φ i) - (∑ i, ∑ j, cl (fun x => φ i x * φ j x) fun x => φ i x * φ j x) / 2 -/ linarith [Po.lower O.orb]
end HF
end
end

-- Module Orbs
def Orbs.Facts : Prop :=
  (∀ «s» : ℕ, «s» < (2 : ℕ) → (∀ «m» : ℕ, «m» < (2 : ℕ) → (∀ «a» : ℕ, «a» < (Numerics.«nCnt» «s» «m») → ((0 : ℝ) < ((Numerics.«nS» «s» «m» «a» «a») - (∑ «x32» ∈ Finset.range «a», ((∑ «x33» ∈ Finset.range (Numerics.«nCnt» «s» «m»), ((Numerics.«nS» «s» «m» «a» «x33») * … (the rest restates the numerics in Lean)
section
set_option maxHeartbeats 400000
noncomputable section
namespace HF
open QM Real Filter Topology Finset Numerics

theorem gram_schmidt {n : ℕ} {S T : ℕ → ℕ → ℝ} (hs : ∀ i < n, ∀ j < n, S i j = S j i)
    (hp : ∀ a < n, 0 < S a a - ∑ b ∈ range a, (∑ k ∈ range n, S a k * T b k) ^ 2)
    (hT : ∀ a j, T a j = ((if a = j then 1 else 0) - ∑ b ∈ range a, (∑ k ∈ range n, S a k * T b k) * T b j) / √(S a a - ∑ b ∈ range a, (∑ k ∈ range n, S a k * T b k) ^ 2)) :
    ∀ m ≤ n, ∀ a < m, ∀ b < m, bil n S (T a) (T b) = if a = b then 1 else 0 := by
  have cm (x y) : bil n S x y = bil n S y x := by
    rw [bil, sum_comm]; /-> ⊢ ∑ y_1 ∈ range n, ∑ x_1 ∈ range n, x x_1 * S x_1 y_1 * y y_1 = bil n S y x -/ exact sum_congr rfl fun i hi => sum_congr rfl fun j hj => by rw [hs i (mem_range.1 hi) j (mem_range.1 hj)]; /-> i : ℕ;  hi : i ∈ range n;  j : ℕ;  hj : j ∈ range n  ⊢ x j * S j i * y i = y i * S j i * x j -/ ring
  intro m; induction m with | zero => simp | succ m ih =>
  --> m : ℕ;  ih : m ≤ n → ∀ a < m, ∀ b < m, bil n S (T a) (T b) = if a = b then 1 else 0
  --> ⊢ m + 1 ≤ n → ∀ a < m + 1, ∀ b < m + 1, bil n S (T a) (T b) = if a = b then 1 else 0
  intro hm; replace ih := ih (by omega); replace hm : m < n := hm
  --> ih : ∀ a < m, ∀ b < m, bil n S (T a) (T b) = if a = b then 1 else 0
  have e0 (y) : bil n S (fun j => if m = j then 1 else 0) y = ∑ k ∈ range n, S m k * y k := by simp [bil, hm]
  have e (y) : bil n S (T m) y = (∑ k ∈ range n, S m k * y k - ∑ b ∈ range m, (∑ k ∈ range n, S m k * T b k) * bil n S (T b) y) / √(S m m - ∑ b ∈ range m, (∑ k ∈ range n, S m k * T b k) ^ 2) := by
    have l (x o : ℕ → ℝ) (r : ℝ) : bil n S (fun j => (x j - ∑ b ∈ range m, o b * T b j) / r) y = (bil n S x y - ∑ b ∈ range m, o b * bil n S (T b) y) / r := by
      simp only [bil, div_mul_eq_mul_div, ← sum_div, sub_mul, sum_sub_distrib, sum_mul, mul_sum, sum_comm (s := range m) (t := range n), mul_assoc]
    rw [← e0, ← l]; /-> ⊢ bil n S (T m) y = bil n S (fun j => ((if m = j then 1 else 0) - ∑ b ∈ range m, (∑ k ∈ range n, S m k * T b k) * T b j) / …) y -/ exact congrArg (bil n S · y) (funext (hT m))
  have o (b) (hb : b < m) : bil n S (T m) (T b) = 0 := by
    rw [e, sum_congr rfl fun c hc => congrArg ((∑ k ∈ range n, S m k * T c k) * ·) (ih c (mem_range.1 hc) b hb)]; /-> ⊢ (∑ k ∈ range n, S m k * T b k - ∑ c ∈ range m, (∑ k ∈ range n, S m k * T c k) * if c = b then 1 else 0) / √(S m m - ∑ b ∈ range m, (∑ k ∈ range n, S m k * T b k) ^ 2) = 0 -/ simp [hb]
  intro a ha b hb
  --> a : ℕ;  ha : a < m + 1;  b : ℕ;  hb : b < m + 1
  obtain ha | ha := Nat.lt_succ_iff_lt_or_eq.1 ha <;> obtain hb | hb := Nat.lt_succ_iff_lt_or_eq.1 hb
  --> ha : a < m;  hb : b < m
  · exact ih a ha b hb
  --> ha : a < m;  hb : b = m
  · rw [hb, cm, o a ha, if_neg ha.ne]
  --> ha : a = m;  hb : b < m
  · rw [ha, o b hb, if_neg hb.ne']
  --> ha : a = m;  hb : b = m
  rw [ha, hb, e, sum_eq_zero (s := range m) fun b hb => by rw [cm, o b (mem_range.1 hb), mul_zero], ← e0, cm, e]
  --> ⊢ (((∑ k ∈ range n, S m k * if m = k then 1 else 0) - ∑ b ∈ range m, (∑ k ∈ range n, S m k * T b k) * bil n S (T b) fun j => if m = j then 1 else 0) / √(S m m - ∑ b ∈ range m, (∑ k ∈ range n, S m k * T b k) ^ 2) - 0) / √(S m m - ∑ b ∈ range m, (∑ k ∈ range n, S m k * T b k) ^ 2) = if m = m then 1 else 0
  simp only [cm (T _), e0, ← sq]; /-> ⊢ ((… - ∑ x ∈ range m, (∑ k ∈ range n, S m k * T x k) ^ 2) / √(S m m - ∑ x ∈ range m, (∑ k ∈ range n, S m k * T x k) ^ 2) - 0) / √(S m m - ∑ x ∈ range m, (∑ k ∈ range n, S m k * T x k) ^ 2) = if True then 1 else 0 -/ simp [hm, div_div, mul_self_sqrt (hp m hm).le, (hp m hm).ne', (sqrt_pos.2 (hp m hm)).ne']

theorem gdot_fn_off (R : Rect) (P Q) {l l' : ℤ} (h : l.natAbs ≤ 1) (h' : l'.natAbs ≤ 1) (hl : l ≠ l') (ho : R.ok) :
    ∫ x in R.set, gdot (fun x => Y l x * R.fn 8 P x) (fun x => Y l' x * R.fn 8 Q x) x = 0 := by
  have p0 (Q y) : pd (unit 0) (R.fn 8 Q) y = 2 * y 0 * R.fn 8 (pdS 8 Q) y := pd_fn ..
  have p1 (Q y) : pd (unit 1) (R.fn 8 Q) y = 2 * y 1 * R.fn 8 (pdS 8 Q) y := pd_fn ..
  have p2 (Q y) : pd (unit 2) (R.fn 8 Q) y = R.fn 8 (pdZ 8 Q) y := pd_fn ..
  have r (m P x) : R.fn 9 (pdR m R.sm P) x = if m = 0 then 2 * R.fn 8 (pdS 8 P) x else R.fn 8 P x + 2 * sq2 x * R.fn 8 (pdS 8 P) x := by
    unfold Rect.fn pdR; rw [ev_ite, ev_add, ev_smul, ev_smul, ev_mS, ev_ext (by omega), ev_ext (by omega)]; split_ifs <;> ring
  have e (t p) : gdot (fun x => Y l x * R.fn 8 P x) (fun x => Y l' x * R.fn 8 Q x) (R.P t p) =
      cas l t * cas l' t * (√(R.S p.1) ^ (2 - l.natAbs - l'.natAbs) * R.fp 9 (pdR l.natAbs R.sm P) p * R.fp 9 (pdR l'.natAbs R.sm Q) p) +
      cas l t * cas l' t * (√(R.S p.1) ^ (l.natAbs + l'.natAbs) * R.fp 8 (pdZ 8 P) p * R.fp 8 (pdZ 8 Q) p) + cas (-l) t * cas (-l') t * (l * l' * R.fp 8 P p * R.fp 8 Q p) := by
    simp only [← ho.fn_P t, r, gdot, Fin.sum_univ_three, Rect.P]; generalize √(R.S p.1) = ρ
    --> ρ : ℝ  ⊢ (long)
    have := sin_sq_add_cos_sq (ang t)
    --> this : sin (ang t) ^ 2 + cos (ang t) ^ 2 = 1  ⊢ (long)
    rcases (by omega : l = 0 ∨ l = 1 ∨ l = -1) with rfl | rfl | rfl <;> rcases (by omega : l' = 0 ∨ l' = 1 ∨ l' = -1) with rfl | rfl | rfl <;> try exact absurd rfl hl
    --> h : Int.natAbs 0 ≤ 1;  h' : Int.natAbs 1 ≤ 1;  hl : 0 ≠ 1  ⊢ (long)
    all_goals simp only [Y, Int.reduceEq, Int.reduceNeg, reduceIte]; simp (disch := fun_prop) only [pd_mul, pd_add, pd_sub, pd_const, pd_coord, p0, p1, p2]; simp [cas]; clear * - this; grind
  have c (l P k) : Continuous (pd (unit k) fun x => Y l x * R.fn 8 P x) := cont_pd ((C11.Y l).c.mul (by unfold Rect.fn ev sq2; fun_prop)) _
  rw [ho.int (g := gdot _ _) (continuous_finset_sum _ fun k _ => (c l P k).mul (c l' Q k))]
  --> ⊢ R.vol * ∫ (t : ↑UI), R.av (gdot (fun x => Y l x * R.fn 8 P x) fun x => Y l' x * R.fn 8 Q x) t = 0
  have a {f g h : UI × UI → ℝ} (_ : Continuous f) (_ : Continuous g) (_ : Continuous h) : ∫ p, (f p + g p + h p) = (∫ p, f p) + (∫ p, g p) + ∫ p, h p := by
    rw [integral_add (by icont) (by icont), integral_add (by icont) (by icont)]
  simp (disch := fun_prop) only [Rect.av, e, a, integral_const_mul]
  --> ⊢ R.vol * ∫ (t : ↑UI), ((cas l t * cas l' t * ∫ (a : ↑UI × ↑UI), √(R.S a.1) ^ (2 - l.natAbs - l'.natAbs) * R.fp 9 (pdR l.natAbs R.sm P) a * R.fp 9 (pdR l'.natAbs R.sm Q) a) + cas l t * cas l' t * ∫ (a : ↑UI × ↑UI), √(R.S a.1) ^ (l.natAbs + l'.natAbs) * R.fp 8 (pdZ 8 P) a * R.fp 8 (pdZ 8 Q) a) + cas (-l) t * cas (-l') t * ∫ (a : ↑UI × ↑UI), ↑l * ↑l' * R.fp 8 P a * R.fp 8 Q a = 0
  rw [integral_add (by icont) (by icont), integral_add (by icont) (by icont)]
  --> ⊢ R.vol * (((∫ (a : ↑UI), cas l a * cas l' a * …) + ∫ (a : ↑UI), cas l a * cas l' a * …) + ∫ (a : ↑UI), cas (-l) a * cas (-l') a * …) = 0
  simp [integral_mul_const, cas_orth, hl]
theorem Grid.gdot_off {N R} (G : Grid N R) {l l' : ℤ} (h : l.natAbs ≤ 1) (h' : l'.natAbs ≤ 1) (hl : l ≠ l') (P Q) (w : ℕ → ℝ) :
    ∫ x, w (loc N R x) * gdot (fun x => Y l x * pf N R (fun _ => 8) P x) (fun x => Y l' x * pf N R (fun _ => 8) Q x) x = 0 := by
  have cc (l c P k) : Continuous (pd (unit k) fun x => Y l x * (R c).fn 8 P x) := cont_pd ((C11.Y l).c.mul (by unfold Rect.fn ev sq2; fun_prop)) _
  refine Eq.trans (integral_congr_ae (G.germ.mono fun x hx => ?_)) ((pw_int (N := N) (g := fun c x => w c * gdot (fun x => Y l x * (R c).fn 8 (P c) x) (fun x => Y l' x * (R c).fn 8 (Q c) x) x)
    fun c _ => (R c).intOn (continuous_const.mul (continuous_finset_sum _ fun k _ => (cc _ _ _ k).mul (cc _ _ _ k)))).2.trans
    (sum_eq_zero fun c hc => by rw [integral_const_mul, gdot_fn_off _ _ _ h h' hl (G.ok c (mem_range.1 hc)), mul_zero]))
  --> x : Space
  --> hx : ∀ (l : ℤ) (P : ℕ → Co), (∀ c < N, x ∈ (R c).set → (fun x => Y l x * pf N R (fun x => 8) P x) =ᶠ[𝓝 x] fun x => Y l x * (R c).fn 8 (P c) x) ∧ (Out N R x → (fun x => Y l x * pf N R (fun x => 8) P x) =ᶠ[𝓝 x] fun x => 0)
  --> ⊢ (fun x => …) x = pw N R (fun c x => w c * gdot (fun x => Y l x * (R c).fn 8 (P c) x) (fun x => Y l' x * (R c).fn 8 (Q c) x) x) x
  rcases in_or_out N R x with ⟨c, hc, hi⟩ | hi
  --> c : ℕ;  hc : c < N;  hi : x ∈ (R c).set
  · simp only [G.pw_in hc hi, G.loc_in hc hi, gdot, pd, ((hx _ _).1 c hc hi).fderiv_eq]
  --> hi : Out N R x
  · simp [hi.pw, gdot, pd, ((hx _ _).2 hi).fderiv_eq]

def lz (k : ℕ) : ℤ := if k = 0 then 0 else if k = 1 then 1 else if k = 2 then -1 else if k = 3 then 2 else -2
theorem lz_le (k) : (lz k).natAbs ≤ 2 := by unfold lz; /-> ⊢ (if k = 0 then 0 else if k = 1 then 1 else if k = 2 then -1 else if k = 3 then 2 else -2).natAbs ≤ 2 -/ split_ifs <;> simp
theorem lz_abs {k} (h : k ∈ range 5) : (lz k).natAbs = (k + 1) / 2 := by revert k; /-> ⊢ ∀ {k : ℕ}, k ∈ range 5 → (lz k).natAbs = (k + 1) / 2 -/ decide
theorem mi_abs (i) : (mi i).natAbs = nMm (ra i) := by unfold mi nMm ra; /-> ⊢ (if i < 2 then 1 else if i < 4 then -1 else 0).natAbs = if (if i < 2 then i else i - 2) < 2 then 1 else 0 -/ split_ifs <;> omega
theorem mi_2 (i) : (mi i).natAbs ≤ 2 := (mi_le i).trans (by norm_num)
theorem ra_lt {i n} (h : i < 4 + n) : ra i < 2 + n := by unfold ra; /-> ⊢ (if i < 2 then i else i - 2) < 2 + n -/ split_ifs <;> omega
theorem mi_cases (i : ℕ) : (mi i = 1 ∧ min (i / 2) 2 = 0 ∧ nMm (ra i) = 1) ∨ (mi i = -1 ∧ min (i / 2) 2 = 1 ∧ nMm (ra i) = 1) ∨ (mi i = 0 ∧ min (i / 2) 2 = 2 ∧ nMm (ra i) = 0) := by
  rw [← mi_abs]; unfold mi; /-> ⊢ (if i < 2 then 1 else if i < 4 then -1 else 0) = 1 ∧ min (i / 2) 2 = 0 ∧ (if i < 2 then 1 else if i < 4 then -1 else 0).natAbs = 1 ∨ (if i < 2 then 1 else if i < 4 then -1 else 0) = -1 ∧ min (i / 2) 2 = 1 ∧ (if i < 2 then 1 else if i < 4 then -1 else 0).natAbs = 1 ∨ (if i < 2 then 1 else if i < 4 then -1 else 0) = 0 ∧ min (i / 2) 2 = 2 ∧ (if i < 2 then 1 else if i < 4 then -1 else 0).natAbs = 0 -/ split_ifs <;> omega
theorem four_add (j : ℕ) : mi (4 + j) = 0 ∧ ra (4 + j) = 2 + j ∧ min ((4 + j) / 2) 2 = 2 ∧ nMm (2 + j) = 0 := by unfold mi ra nMm; /-> ⊢ (if 4 + j < 2 then 1 else if 4 + j < 4 then -1 else 0) = 0 ∧ (if 4 + j < 2 then 4 + j else 4 + j - 2) = 2 + j ∧ min ((4 + j) / 2) 2 = 2 ∧ (if 2 + j < 2 then 1 else 0) = 0 -/ split_ifs <;> omega
def UU (s i : ℕ) (x : Space) : ℝ := Y (mi i) x * PT 8 (nU s (ra i)) x
def YS (n : ℕ) (α : ℕ → ℝ) (P : ℕ → ℕ → Co) (x : Space) : ℝ := ∑ k ∈ range 5, α k * (Y (lz k) x * PT n (P k) x)
def PH (s i a : ℕ) := YS 8 (nC i a) fun k => nP (dPf s (nPid s i a k))
def LH (s i a : ℕ) := YS 8 (nC i a) fun k c => plap (lz k).natAbs (RR c).sm (nP (dPf s (nPid s i a k)) c)
def om (x : Space) : ℝ := (fun c => if c < dNT then nOm (dNear c) c else 1) (loc dNT RR x)
def prodS (e : ℕ) (s : ℝ) (P Q : Co) (a b : ℕ) : ℝ := if e = 0 then pext 15 (pmul 8 8 P Q) a b else pmS 15 s (pmul 8 8 P Q) a b
theorem ev_prodS (e s P Q x y) : ev 16 (prodS e s P Q) (x - s) y = (if e = 0 then 1 else x) * (ev 8 P (x - s) y * ev 8 Q (x - s) y) := by
  unfold prodS; rw [ev_ite, ev_ext (by norm_num), ev_mS (n := 15), ev_mul (by norm_num)]; /-> ⊢ (if e = 0 then ev 8 P (x - s) y * ev 8 Q (x - s) y else (s + (x - s)) * …) = (if e = 0 then 1 else x) * (ev 8 P (x - s) y * ev 8 Q (x - s) y) -/ split_ifs <;> ring
def resP (s p c a b : ℕ) : ℝ := prodS (nMm (dPi s p) + nMm (dPa s p) - dPl s p) (RR c).sm (nU s (dPi s p) c) (nU s (dPa s p) c) a b + 1 / (4 * π) * pext 8 (plap (dPl s p) (RR c).sm (nP (dPf s p) c)) a b
def rqP (s r c a b : ℕ) : ℝ := nRP s r c a b - pext 8 (fun a b => ∑ j ∈ range (cnt (9 - s) (nMm r)), dEc s r j * nU s (off (nMm r) + j) c a b) a b
theorem rapid_Y (l N n P) : Rapid fun x => Y l x * pf N RR n P x := (rapid_pf n P).slow_mul (C11.Y l).t.slow
theorem intY {N} (G : Grid N RR) {l l' : ℤ} (h : l.natAbs ≤ 2) (h' : l'.natAbs ≤ 2) (n m P Q) : ∫ x, Y l x * pf N RR (fun _ => n) P x * (Y l' x * pf N RR (fun _ => m) Q x) =
    if l = l' then ∑ c ∈ range N, (RR c).vol * (RR c).dot (2 * l.natAbs) n m (P c) (Q c) else 0 := by
  simpa only [one_mul] using (G.pf_int h h' (fun _ => n) (fun _ => m) P Q (W := fun _ => 1) (fun _ => 1) (by simp)).2
theorem rho_eq (s n x) : ∑ i ∈ range (4 + n), UU s i x ^ 2 = ∑ r ∈ range (2 + n), (1 + (nMm r : ℝ)) * ((if nMm r = 0 then 1 else sq2 x) * (PT 8 (nU s r) x * PT 8 (nU s r) x)) := by
  rw [sum_range_add, sum_range_add _ 2 n]; congr 1
  --> ⊢ ∑ x_1 ∈ range 4, UU s x_1 x ^ 2 = ∑ x_1 ∈ range 2, (1 + ↑(nMm x_1)) * ((if nMm x_1 = 0 then 1 else sq2 x) * (PT 8 (nU s x_1) x * PT 8 (nU s x_1) x))
  · simp [sum_range_succ, UU, mi, ra, nMm, Y, sq2]; /-> ⊢ ((x.ofLp 0 + x.ofLp 1) * PT 8 (nU s 0) x) ^ 2 + ((x.ofLp 0 + x.ofLp 1) * PT 8 (nU s 1) x) ^ 2 + ((x.ofLp 0 - x.ofLp 1) * PT 8 (nU s 0) x) ^ 2 + ((x.ofLp 0 - x.ofLp 1) * PT 8 (nU s 1) x) ^ 2 = (1 + 1) * ((x.ofLp 0 ^ 2 + x.ofLp 1 ^ 2) * (PT 8 (nU s 0) x * PT 8 (nU s 0) x)) + (1 + 1) * ((x.ofLp 0 ^ 2 + x.ofLp 1 ^ 2) * (PT 8 (nU s 1) x * PT 8 (nU s 1) x)) -/ ring
  --> ⊢ ∑ x_1 ∈ range n, UU s (4 + x_1) x ^ 2 = ∑ x_1 ∈ range n, (1 + ↑(nMm (2 + x_1))) * ((if nMm (2 + x_1) = 0 then 1 else sq2 x) * (PT 8 (nU s (2 + x_1)) x * PT 8 (nU s (2 + x_1)) x))
  · simp [UU, four_add, sq]
theorem kp_eq (s n a x) : ∑ i ∈ range (4 + n), UU s i x * PH s i a x = Y (mi a) x * ∑ r ∈ range (2 + n), ∑ l ∈ range 3, if nWt (nMm r) (nMm (ra a)) l = 0 then 0 else
    (nWt (nMm r) (nMm (ra a)) l : ℝ) * ((if nMm r + l - nMm (ra a) = 0 then 1 else sq2 x) * (PT 8 (nU s r) x * PT 8 (nP (dPf s (dPid s r (ra a) l))) x)) := by
  rw [sum_range_add, sum_range_add _ 2 n, mul_add, mul_sum (range n)]; simp only [UU, PH, YS, nC, nPid, show nRa = ra from rfl, four_add]; refine congrArg₂ _ ?_ (sum_congr rfl fun j _ => ?_)
  all_goals rcases mi_cases a with h | h | h <;> simp only [h] <;> simp [sum_range_succ, mi, show ra 0 = 0 ∧ ra 1 = 1 ∧ ra 2 = 0 ∧ ra 3 = 1 by decide, nMm, nWt, nCg, lz, Y, sq2] <;> ring

variable (hG : Geo.Facts)
include hG
theorem intYS (n m α β P Q) {W : Space → ℝ} (w : ℕ → ℝ) (hw : ∀ c < dNT, ∀ x ∈ (RR c).set, W x = w c) : ∫ x, W x * (YS n α P x * YS m β Q x) =
    ∑ k ∈ range 5, α k * β k * ∑ c ∈ range dNT, w c * ((RR c).vol * (RR c).dot (2 * (lz k).natAbs) n m (P k c) (Q k c)) := by
  have I (k l) := (gT hG).pf_int (lz_le k) (lz_le l) (fun _ => n) (fun _ => m) (P k) (Q l) w hw
  --> I : ∀ (k l : ℕ), Integrable (fun x => W x * (Y (lz k) x * pf dNT RR (fun x => n) (P k) x * (Y (lz l) x * pf dNT RR (fun x => m) (Q l) x))) volume ∧ ∫ (x : Space), W x * (Y (lz k) x * pf dNT RR (fun x => n) (P k) x * (Y (lz l) x * pf dNT RR (fun x => m) (Q l) x)) = if lz k = lz l then ∑ c ∈ range dNT, w c * ((RR c).vol * (RR c).dot (2 * (lz k).natAbs) n m (P k c) (Q l c)) else 0
  simp only [YS, sum_mul_sum]; simp only [mul_sum (range 5), mul_mul_mul_comm (α _), mul_left_comm (W _) (α _ * _)]
  --> ⊢ ∫ (x : Space), ∑ x_1 ∈ range 5, ∑ x_2 ∈ range 5, α x_1 * β x_2 * (W x * (Y (lz x_1) x * PT n (P x_1) x * (Y (lz x_2) x * PT m (Q x_2) x))) = …
  rw [integral_finset_sum _ fun k _ => integrable_finset_sum _ fun l _ => (I k l).1.const_mul _]; refine sum_congr rfl fun k hk => ?_
  --> k : ℕ;  hk : k ∈ range 5
  --> ⊢ ∫ (a : Space), ∑ i ∈ range 5, α k * β i * (W a * (Y (lz k) a * pf dNT RR (fun x => n) (P k) a * (Y (lz i) a * pf dNT RR (fun x => m) (Q i) a))) = …
  rw [integral_finset_sum _ fun l _ => (I k l).1.const_mul _, sum_eq_single_of_mem k hk, integral_const_mul, (I k k).2, if_pos rfl]
  --> ⊢ ∀ b ∈ range 5, b ≠ k → ∫ (a : Space), α k * β b * (W a * (… * (Y (lz b) a * pf dNT RR (fun x => m) (Q b) a))) = 0
  intro l hl h; /-> l : ℕ;  hl : l ∈ range 5;  h : l ≠ k  ⊢ ∫ (a : Space), α k * β l * (W a * (… * (Y (lz l) a * pf dNT RR (fun x => m) (Q l) a))) = 0 -/ rw [integral_const_mul, (I k l).2, if_neg ((by decide : ∀ k ∈ range 5, ∀ l ∈ range 5, l ≠ k → lz k ≠ lz l) k hk l hl h), mul_zero]
omit hG in theorem U_sum (s r) : PT 8 (nU s r) = fun x => ∑ j ∈ range (nCnt s (nMm r)), nT s (nMm r) (r - off (nMm r)) j * PT 8 (nP (dOid s (nMm r) j)) x :=
  funext fun x => pf_sum _ _ (fun j => nP (dOid s (nMm r) j)) _ x
theorem c11_U (s r) : C11 (PT 8 (nU s r)) := U_sum s r ▸ C11.sum _ fun _ => (C11.const _).mul (c11_P hG _)
theorem c1_U (s i) : C1c (UU s i) := ((gT hG).lap (c11_U hG s _) (mi_2 i)).c
theorem lap_PH (s i a) : Lap (PH s i a) (LH s i a) := by
  unfold PH LH YS; simp only [sum_range]; /-> ⊢ Lap (fun x => ∑ i_1, nC i a ↑i_1 * (Y (lz ↑i_1) x * PT 8 (nP (dPf s (nPid s i a ↑i_1))) x)) fun x => ∑ i_1, nC i a ↑i_1 * (Y (lz ↑i_1) x * PT 8 (fun c => plap (lz ↑i_1).natAbs (RR c).sm (nP (dPf s (nPid s i a ↑i_1)) c)) x) -/ exact Lap.comb (fun k : Fin 5 => (gT hG).lap (c11_P hG _) (lz_le k)) _
theorem resJ_eq (x) : ∑ i ∈ range 13, UU 0 i x ^ 2 + ∑ i ∈ range 12, UU 1 i x ^ 2 + PT 8 (fun c => plap 0 (RR c).sm (nP dJ c)) x / (4 * π) = PT 16 nRJ x := by
  rw [rho_eq 0 9, rho_eq 1 8]
  --> ⊢ ∑ r ∈ range (2 + 9), (1 + ↑(nMm r)) * ((if nMm r = 0 then 1 else sq2 x) * (PT 8 (nU 0 r) x * PT 8 (nU 0 r) x)) + ∑ r ∈ range (2 + 8), (1 + ↑(nMm r)) * ((if nMm r = 0 then 1 else sq2 x) * (PT 8 (nU 1 r) x * PT 8 (nU 1 r) x)) + … = PT 16 nRJ x
  rcases in_or_out dNT RR x with ⟨c, hc, hx⟩ | hx
  --> c : ℕ;  hc : c < dNT;  hx : x ∈ (RR c).set
  · simp only [(gT hG).pf_in hc hx]
    rw [show nRJ c = fun a b => ∑ s ∈ range 2, ∑ r ∈ range (2 + (9 - s)), (1 + (nMm r : ℝ)) * prodS (nMm r) (RR c).sm (nU s r c) (nU s r c) a b + 1 / (4 * π) * pext 8 (plap 0 (RR c).sm (nP dJ c)) a b from rfl]
    simp only [ev_add, ev_sum, ev_smul, ev_prodS, ev_ext (show 8 ≤ 16 by norm_num)]; rw [sum_range_succ _ 1, sum_range_one, one_div_mul_eq_div]
  --> hx : Out dNT RR x
  · simp [hx.pf]
variable (hO : Orbs.Facts) {s : ℕ} (hs : s < 2)
include hO hs
theorem U_trunc {i} (hi : i < 4 + (9 - s)) : PT 8 (nU s (ra i)) = PN 8 (nU s (ra i)) := funext fun x => by
  --> ⊢ PT 8 (nU s (ra i)) x = PN 8 (nU s (ra i)) x
  rcases in_or_out dNT RR x with ⟨c, hc, hx⟩ | hx
  --> c : ℕ;  hc : c < dNT;  hx : x ∈ (RR c).set
  · simp only [(gT hG).pf_in hc hx]; by_cases h : c < dN; /-> h : c < dN  ⊢ ev 8 (nU s (ra i) c) (sq2 x - (RR c).sm) (x.ofLp 2 - (RR c).zm) = PN 8 (nU s (ra i)) x -/ · simp only [(gN hG).pf_in h hx]
    --> h : ¬c < dN  ⊢ ev 8 (nU s (ra i) c) (sq2 x - (RR c).sm) (x.ofLp 2 - (RR c).zm) = PN 8 (nU s (ra i)) x
    simp only [(out_of hG hc (not_lt.1 h) hx).pf]
    --> ⊢ ev 8 (nU s (ra i) c) (sq2 x - (RR c).sm) (x.ofLp 2 - (RR c).zm) = 0
    exact sum_eq_zero fun a ha => sum_eq_zero fun b hb => by rw [(hO.2.1 s hs _ (ra_lt hi) c hc).resolve_left h a (mem_range.1 ha) b (mem_range.1 hb), zero_mul]
  --> hx : Out dNT RR x
  · simp only [hx.pf, (out_T hG hx).pf]
theorem U_eq {i} (hi : i < 4 + (9 - s)) : UU s i = fun x => Y (mi i) x * pf dN RR (fun _ => 8) (nU s (ra i)) x := by unfold UU; /-> ⊢ (fun x => Y (mi i) x * PT 8 (nU s (ra i)) x) = fun x => Y (mi i) x * pf dN RR (fun x => 8) (nU s (ra i)) x -/ rw [U_trunc hG hO hs hi]
theorem U_in {i} (hi : i < 4 + (9 - s)) {c} (hc : c < dN) (x) (hx : x ∈ (RR c).set) : UU s i x = Y (mi i) x * (RR c).fn 8 (nU s (ra i) c) x := by
  simp only [U_eq hG hO hs hi, (gN hG).pf_in hc hx, Rect.fn]
theorem U_orth {i j} (hi : i < 4 + (9 - s)) (hj : j < 4 + (9 - s)) : ∫ x, UU s i x * UU s j x = if i = j then 1 else 0 := by
  by_cases h : mi i = mi j; swap
  --> h : ¬mi i = mi j
  · simp only [UU]; /-> ⊢ ∫ (x : Space), Y (mi i) x * PT 8 (nU s (ra i)) x * (Y (mi j) x * PT 8 (nU s (ra j)) x) = if i = j then 1 else 0 -/ rw [intY (gT hG) (mi_2 i) (mi_2 j), if_neg h, if_neg (by rintro rfl; /-> hj : i < 4 + (9 - s);  h : ¬mi i = mi i  ⊢ False -/ exact h rfl)]
  --> h : mi i = mi j
  obtain ⟨a, ha, ea⟩ := idx_surj hi; obtain ⟨b, hb, eb⟩ := idx_surj hj
  --> a : ℕ;  ha : a < cnt (9 - s) (mi i).natAbs;  ea : idx (mi i) a = i;  b : ℕ
  --> hb : b < cnt (9 - s) (mi j).natAbs;  eb : idx (mi j) b = j
  have hm := mi_le i; rw [← h] at hb eb; clear h; generalize mi i = m at *; subst ea eb
  --> m : ℤ;  ha : a < cnt (9 - s) m.natAbs;  hb : b < cnt (9 - s) m.natAbs;  hm : m.natAbs ≤ 1
  --> hi : idx m a < 4 + (9 - s);  hj : idx m b < 4 + (9 - s)
  --> ⊢ ∫ (x : Space), UU s (idx m a) x * UU s (idx m b) x = if idx m a = idx m b then 1 else 0
  have eS (i) (hi : i < nCnt s m.natAbs) (j) (hj : j < nCnt s m.natAbs) : ∫ x, Y m x * PT 8 (nP (dOid s m.natAbs i)) x * (Y m x * PT 8 (nP (dOid s m.natAbs j)) x) = nS s m.natAbs i j := by
    rw [intY (gT hG) (by omega) (by omega), if_pos rfl]; /-> ⊢ ∑ c ∈ range dNT, (RR c).vol * (RR c).dot (2 * m.natAbs) 8 8 (nP (dOid s m.natAbs i) c) (nP (dOid s m.natAbs j) c) = nS s m.natAbs i j -/ exact (if_pos (And.intro hi hj)).symm
  simp only [idx_inj]
  --> ⊢ ∫ (x : Space), UU s (idx m a) x * UU s (idx m b) x = if a = b then 1 else 0
  rw [← gram_schmidt (S := nS s m.natAbs) (T := nT s m.natAbs) (fun i hi j hj => by rw [← eS i hi j hj, ← eS j hj i hi]; /-> hi : i < nCnt s m.natAbs;  hj : j < nCnt s m.natAbs  ⊢ ∫ (x : Space), Y m x * PT 8 (nP (dOid s m.natAbs i)) x * (Y m x * PT 8 (nP (dOid s m.natAbs j)) x) = ∫ (x : Space), Y m x * PT 8 (nP (dOid s m.natAbs j)) x * (Y m x * PT 8 (nP (dOid s m.natAbs i)) x) -/ simp only [mul_comm])
    (hO.1 s hs _ (by omega)) (fun a j => by rw [nT]) _ le_rfl a ha b hb]
  --> ⊢ … = bil (nCnt s m.natAbs) (nS s m.natAbs) (nT s m.natAbs a) (nT s m.natAbs b)
  simp only [UU, U_sum, ← mi_abs]; simp only [idx_spec ha, idx_spec hb, Nat.add_sub_cancel_left, mul_sum _ _ (Y _ _), mul_left_comm (Y _ _) (nT ..)]
  --> ⊢ ∫ (x : Space), (∑ x_1 ∈ range (nCnt s m.natAbs), nT s m.natAbs a x_1 * (Y m x * PT 8 (nP (dOid s m.natAbs x_1)) x)) * ∑ x_1 ∈ range (nCnt s m.natAbs), nT s m.natAbs b x_1 * (Y m x * PT 8 (nP (dOid s m.natAbs x_1)) x) = …
  rw [integral_sum_mul_sum _ _ _ _ fun _ _ _ _ => ((rapid_Y ..).mul_slow (rapid_Y ..).slow).integrable]
  --> ⊢ ∑ i ∈ range (nCnt s m.natAbs), ∑ j ∈ range (nCnt s m.natAbs), (nT s m.natAbs a i * ∫ (x : Space), Y m x * pf dNT RR (fun x => 8) (nP (dOid s m.natAbs i)) x * (Y m x * pf dNT RR (fun x => 8) (nP (dOid s m.natAbs j)) x)) * nT s m.natAbs b j = …
  exact sum_congr rfl fun i hi => sum_congr rfl fun j hj => by rw [eS i (mem_range.1 hi) j (mem_range.1 hj)]
theorem orbC : OrbC dN RR (9 - s) (UU s) (nUm s) (nUv s) (nUs s) := by
  refine ⟨⟨fun i => c1_U hG s i, fun i j => by simp [U_orth hG hO hs i.2 j.2, Fin.val_inj]⟩, fun i hi c hc => ?_, fun i hi c hc t => ?_, fun i hi x hx => by simp [U_eq hG hO hs hi, hx.pf]⟩
  --> i : ℕ;  hi : i < 4 + (9 - s);  c : ℕ;  hc : c < dN
  --> ⊢ (RR c).Mode (UU s i) (mi i) (nUm s (ra i) c) (nUv s (ra i) c)
  · have := ((gN hG).ok c hc).mode (mi_2 i) _ _ (U_in hG hO hs hi hc); rw [mi_abs] at this; /-> this : (RR c).Mode (UU s i) (mi i) ((RR c).mo (nMm (ra i)) 8 (nU s (ra i) c) 0 0) ((RR c).dot (2 * nMm (ra i)) 8 8 (nU s (ra i) c) (nU s (ra i) c) - (RR c).mo (nMm (ra i)) 8 (nU s (ra i) c) 0 0 ^ 2) -/ exact this
  --> i : ℕ;  hi : i < 4 + (9 - s);  c : ℕ;  hc : c < dN;  t : ↑UI
  --> ⊢ ∀ᵐ (p : ↑UI × ↑UI), UU s i ((RR c).P t p) ^ 2 ≤ cas (mi i) t ^ 2 * nUs s (ra i) c
  have ok := (gN hG).ok c hc
  --> ok : (RR c).ok
  filter_upwards [ok.ae_mem t] with p hp
  --> p : ↑UI × ↑UI;  hp : (RR c).P t p ∈ (RR c).set
  rw [U_in hG hO hs hi hc _ hp, Y_P (mi_2 i), mul_pow, mul_pow, mul_assoc, pow_right_comm, sq_sqrt (ok.S_nn _), mi_abs, ← sq_abs (Rect.fn ..)]
  --> ⊢ cas (mi i) t ^ 2 * ((RR c).S p.1 ^ nMm (ra i) * |(RR c).fn 8 (nU s (ra i) c) ((RR c).P t p)| ^ 2) ≤ cas (mi i) t ^ 2 * nUs s (ra i) c
  exact mul_le_mul_of_nonneg_left (mul_le_mul (pow_le_pow_left₀ (ok.S_nn _) (ok.S_mem _).2 _) (pow_le_pow_left₀ (abs_nonneg _) (ev_abs (Rect.near_set hp).1 (Rect.near_set hp).2) 2)
    (sq_nonneg _) (pow_nonneg (ok.1.trans ok.2.1.le) _)) (sq_nonneg _)
theorem rs_eq {i a} (hi : i < 4 + (9 - s)) (ha : a < 4 + (9 - s)) (x) : UU s i x * UU s a x + LH s i a x / (4 * π) = YS 16 (nC i a) (fun k => resP s (nPid s i a k)) x := by
  have e : UU s i x * UU s a x = ∑ k ∈ range 5, nC i a k * (Y (lz k) x * ((if nMm (ra i) + nMm (ra a) - (k + 1) / 2 = 0 then 1 else sq2 x) * (PT 8 (nU s (ra i)) x * PT 8 (nU s (ra a)) x))) := by
    rcases mi_cases i with h | h | h <;> rcases mi_cases a with h' | h' | h' <;> simp only [UU, nC, h, h'] <;> simp [sum_range_succ, nCg, lz, Y, sq2] <;> ring
  rw [e, LH, YS, YS, sum_div, ← sum_add_distrib]; refine sum_congr rfl fun k hk => ?_
  --> k : ℕ;  hk : k ∈ range 5
  --> ⊢ nC i a k * (Y (lz k) x * ((if nMm (ra i) + nMm (ra a) - (k + 1) / 2 = 0 then 1 else sq2 x) * (PT 8 (nU s (ra i)) x * PT 8 (nU s (ra a)) x))) + nC i a k * (Y (lz k) x * PT 8 (fun c => plap (lz k).natAbs (RR c).sm (nP (dPf s (nPid s i a k)) c)) x) / (4 * π) = nC i a k * (Y (lz k) x * PT 16 (resP s (nPid s i a k)) x)
  rcases in_or_out dNT RR x with ⟨c, hc, hx⟩ | hx; swap; /-> hx : Out dNT RR x -/ · simp [hx.pf]
  --> c : ℕ;  hc : c < dNT;  hx : x ∈ (RR c).set
  obtain h | ⟨h, h'⟩ := hO.2.2.1 s hs i hi a ha k (mem_range.1 hk); /-> h : nC i a k = 0 -/ · simp [h]
  --> h : dPl s (nPid s i a k) = (k + 1) / 2
  --> h' : dPi s (nPid s i a k) = nRa i ∧ dPa s (nPid s i a k) = nRa a ∨ dPi s (nPid s i a k) = nRa a ∧ dPa s (nPid s i a k) = nRa i
  simp only [(gT hG).pf_in hc hx]; unfold resP; rw [ev_add, ev_prodS, ev_smul, ev_ext (by norm_num), h, lz_abs hk]
  rw [show nRa = ra from rfl] at h'
  --> h' : dPi s (nPid s i a k) = ra i ∧ dPa s (nPid s i a k) = ra a ∨ dPi s (nPid s i a k) = ra a ∧ dPa s (nPid s i a k) = ra i
  --> ⊢ (long)
  rcases h' with h' | h' <;> simp only [h', add_comm (nMm (ra a)) (nMm (ra i))] <;> ring
theorem pots (hN : Nuc.Facts) : Pots (fun i : Fin (4 + (9 - s)) => UU s i) (fun i a => PH s i a) (fun i a => LH s i a) om PP := by
  have H := hN.2.2.2.2.2.2.2.1
  --> H : ∀ c < dNT, dNear c < 4 ∧ 0 < nOm (dNear c) c
  refine ⟨fun i a => lap_PH hG .., fun i a => by unfold LH YS; refine Rapid.sum _ fun k _ => ?_; exact (rapid_Y _ _ _ _).const_mul _, (gT hG).step fun c => if c < dNT then nOm (dNear c) c else 1, fun x => ?_, fun x => ?_⟩
  --> x : Space  ⊢ 0 < om x
  · unfold om; dsimp only; split_ifs with h; /-> h : loc dNT RR x < dNT  ⊢ 0 < nOm (dNear (loc dNT RR x)) (loc dNT RR x) -/ exacts [(H _ h).2, one_pos]
  --> x : Space
  --> ⊢ (∀ (i a : Fin (4 + (9 - s))), UU s (↑i) x * UU s (↑a) x + LH s (↑i) (↑a) x / (4 * π) = 0) ∨ ∃ A < 4, ‖x - PP A‖ ^ 2 ≤ om x
  rcases in_or_out dNT RR x with ⟨c, hc, hx⟩ | hx
  --> c : ℕ;  hc : c < dNT;  hx : x ∈ (RR c).set
  · exact .inr ⟨_, (H c hc).1, by simpa [om, (gT hG).loc_in hc hx, hc] using om_le hx _⟩
  --> hx : Out dNT RR x
  · simp [UU, LH, YS, hx.pf]
theorem em_eq : 3 / 2 * EE (fun i : Fin (4 + (9 - s)) => UU s i) (fun i a => PH s i a) (fun i a => LH s i a) + 64 * π / dEta * MM (fun i : Fin (4 + (9 - s)) => UU s i) (fun i a => LH s i a) om = nEM s := by
  have r (i a : Fin (4 + (9 - s))) := rs_eq hG hO hs i.2 a.2
  --> r : ∀ (i a : Fin (4 + (9 - s))) (x : Space), UU s (↑i) x * UU s (↑a) x + LH s (↑i) (↑a) x / (4 * π) = YS 16 (nC ↑i ↑a) (fun k => resP s (nPid s (↑i) (↑a) k)) x
  simp only [EE, MM, rs, r]; refine congrArg₂ (· + ·) (congrArg _ ?_) (congrArg _ ?_)
  · rw [sum_range]; refine sum_congr rfl fun i _ => ?_
    --> i : Fin (4 + (9 - s));  x✝ : i ∈ univ  ⊢ (long)
    rw [sum_range]; refine sum_congr rfl fun b _ => ?_
    --> b : Fin (4 + (9 - s));  x✝ : b ∈ univ  ⊢ (long)
    rw [sum_range]; refine sum_congr rfl fun a _ => congrArg _ ?_
    --> a : Fin (4 + (9 - s));  x✝ : a ∈ univ  ⊢ (long)
    have := fun n m α β P Q => intYS hG n m α β P Q (W := fun _ => 1) (fun _ => 1) (by simp)
    --> this : ∀ (n m : ℕ) (α β : ℕ → ℝ) (P Q : ℕ → ℕ → Co), ∫ (x : Space), 1 * (YS n α P x * YS m β Q x) = ∑ k ∈ range 5, α k * β k * ∑ c ∈ range dNT, 1 * ((RR c).vol * (RR c).dot (2 * (lz k).natAbs) n m (P k c) (Q k c))
    --> ⊢ (long)
    simp only [one_mul] at this; rw [PH, this]; refine sum_congr rfl fun k hk => ?_
    --> this : ∀ (n m : ℕ) (α β : ℕ → ℝ) (P Q : ℕ → ℕ → Co), ∫ (x : Space), YS n α P x * YS m β Q x = ∑ x ∈ range 5, α x * β x * ∑ x_1 ∈ range dNT, (RR x_1).vol * (RR x_1).dot (2 * (lz x).natAbs) n m (P x x_1) (Q x x_1)
    --> k : ℕ;  hk : k ∈ range 5  ⊢ (long)
    by_cases h : nC i b k * nC i a k = 0; /-> h : nC (↑i) (↑b) k * nC (↑i) (↑a) k = 0  ⊢ (long) -/ · rw [if_pos h, h, zero_mul]
    --> h : ¬nC (↑i) (↑b) k * nC (↑i) (↑a) k = 0  ⊢ (long)
    rw [if_neg h, lz_abs hk, ← ((hO.2.2.1 s hs i i.2 b b.2 k (mem_range.1 hk)).resolve_left (left_ne_zero_of_mul h)).1]; rfl
  · rw [sum_range]; refine sum_congr rfl fun i _ => ?_
    --> i : Fin (4 + (9 - s));  x✝ : i ∈ univ  ⊢ (long)
    rw [sum_range]; refine sum_congr rfl fun b _ => ?_
    --> b : Fin (4 + (9 - s));  x✝ : b ∈ univ  ⊢ (long)
    rw [intYS hG _ _ _ _ _ _ (fun c => nOm (dNear c) c) fun c hc x hx => by simp [om, (gT hG).loc_in hc hx, hc]]; refine sum_congr rfl fun k hk => ?_
    --> k : ℕ;  hk : k ∈ range 5  ⊢ (long)
    obtain h | ⟨h, -⟩ := hO.2.2.1 s hs i i.2 b b.2 k (mem_range.1 hk); /-> h : nC (↑i) (↑b) k = 0  ⊢ (long) -/ · rw [h, zero_mul, zero_mul, zero_mul]
    --> h : dPl s (nPid s (↑i) (↑b) k) = (k + 1) / 2  ⊢ (long)
    rw [lz_abs hk, ← h]; rfl
theorem KP_eq (a x) : ∑ i : Fin (4 + (9 - s)), UU s i x * PH s i a x = Y (mi a) x * PN 16 (nKP s (ra a)) x := by
  rcases in_or_out dN RR x with ⟨c, hc, hx⟩ | hx
  --> c : ℕ;  hc : c < dN;  hx : x ∈ (RR c).set
  · rw [← sum_range fun i => UU s i x * PH s i a x, kp_eq]; simp only [(gN hG).pf_in hc hx, (gT hG).pf_in (hc.trans_le (N_le hG)) hx]; generalize ra a = r
    --> r : ℕ
    --> ⊢ (Y (mi a) x * ∑ x_1 ∈ range (2 + (9 - s)), ∑ x_2 ∈ range 3, if nWt (nMm x_1) (nMm r) x_2 = 0 then 0 else ↑(nWt (nMm x_1) (nMm r) x_2) * ((if nMm x_1 + x_2 - nMm r = 0 then 1 else sq2 x) * (ev 8 (nU s x_1 c) (sq2 x - (RR c).sm) (x.ofLp 2 - (RR c).zm) * ev 8 (nP (dPf s (dPid s x_1 r x_2)) c) (sq2 x - (RR c).sm) (x.ofLp 2 - (RR c).zm)))) = Y (mi a) x * ev 16 (nKP s r c) (sq2 x - (RR c).sm) (x.ofLp 2 - (RR c).zm)
    rw [show nKP s r c = fun a b => ∑ i ∈ range (2 + (9 - s)), ∑ l ∈ range 3, if nWt (nMm i) (nMm r) l = 0 then 0 else
      (nWt (nMm i) (nMm r) l : ℝ) * prodS (nMm i + l - nMm r) (RR c).sm (nU s i c) (nP (dPf s (dPid s i r l)) c) a b from rfl]
    --> ⊢ … = Y (mi a) x * ev 16 (fun a b => ∑ i ∈ range (2 + (9 - s)), ∑ l ∈ range 3, if nWt (nMm i) (nMm r) l = 0 then 0 else ↑(nWt (nMm i) (nMm r) l) * prodS (nMm i + l - nMm r) (RR c).sm (nU s i c) (nP (dPf s (dPid s i r l)) c) a b) (sq2 x - (RR c).sm) (x.ofLp 2 - (RR c).zm)
    simp only [ev_sum, ev_ite, ev_zero, ev_smul, ev_prodS]
  --> hx : Out dN RR x
  · simp [hx.pf, fun i : Fin _ => (orbC hG hO hs).out i i.2 x hx]
theorem ku_eq (a : Fin (4 + (9 - s))) {g} (hg : C1c g) : ku (fun i : Fin (4 + (9 - s)) => UU s i) (fun i a => PH s i a) a g = ∫ x, Y (mi a) x * PN 16 (nKP s (ra a)) x * g x := by
  simp only [← KP_eq hG hO hs, sum_mul]; /-> ⊢ ku (fun i => UU s ↑i) (fun i a => PH s ↑i ↑a) a g = ∫ (x : Space), ∑ i, UU s (↑i) x * PH s (↑i) (↑a) x * g x -/ exact (integral_finset_sum _ fun i _ => (((c1_U hG s _).mul (lap_PH hG ..).c).mul hg).trial.integrable).symm
theorem fock_eq (a : Fin (4 + (9 - s))) {g} (hg : C1c g) :
    form₁ (PT 20 nW) (UU s a) g - ku (fun i : Fin (4 + (9 - s)) => UU s i) (fun i a => PH s i a) a g = ∫ x, Y (mi a) x * PN 27 (nRP s (ra a)) x * g x := by
  have t := hg.trial; have tu := (c1_U hG s a).trial; have sw : Slow (PT 20 nW) := slow_pf _ _
  --> t : Trial g;  tu : Trial (UU s ↑a)
  have L := ((gN hG).lap (U_trunc hG hO hs a.2 ▸ c11_U hG s (ra a) : C11 (PN 8 _)) (mi_2 a)).green g t
  --> L : ∫ (x : Space), gdot (fun x => Y (mi ↑a) x * pf dN RR (fun x => 8) (nU s (ra ↑a)) x) g x = -∫ (x : Space), Y (mi ↑a) x * pf dN RR (fun x => 8) (fun c => plap (mi ↑a).natAbs (RR c).sm (nU s (ra ↑a) c)) x * g x
  rw [← U_eq hG hO hs a.2] at L
  --> L : ∫ (x : Space), gdot (UU s ↑a) g x = …
  have I (n P) := ((rapid_Y (mi a) dN n P).mul_slow t.slow).integrable
  --> I : ∀ (n : ℕ → ℕ) (P : ℕ → Co), Integrable (fun x => Y (mi ↑a) x * pf dN RR n P x * g x) volume
  have I2 : Integrable fun x => PT 20 nW x * (UU s a x * g x) := ((tu.rapid.mul_slow t.slow).slow_mul sw).integrable
  rw [ku_eq hG hO hs a hg, form₁]; simp only [← sum_div, ← gdot.eq_1]
  --> ⊢ (∫ (x : Space), gdot (UU s ↑a) g x / 2 + PT 20 nW x * (UU s (↑a) x * g x)) - ∫ (x : Space), Y (mi ↑a) x * PN 16 (nKP s (ra ↑a)) x * g x = …
  rw [integral_add ((rapid_gdot tu t).integrable.div_const _) I2, integral_div, L, show ∀ y : ℝ, -y / 2 = -1 / 2 * y from fun _ => by ring, ← integral_const_mul,
    ← integral_add ((I ..).const_mul _) I2, ← integral_sub (by exact ((I ..).const_mul _).add I2) (I ..)]
  --> ⊢ ∫ (a_1 : Space), -1 / 2 * (Y (mi ↑a) a_1 * pf dN RR (fun x => 8) (fun c => plap (mi ↑a).natAbs (RR c).sm (nU s (ra ↑a) c)) a_1 * g a_1) + PT 20 nW a_1 * (UU s (↑a) a_1 * g a_1) - Y (mi ↑a) a_1 * pf dN RR (fun x => 16) (nKP s (ra ↑a)) a_1 * g a_1 = …
  congr 1 with x; rw [U_eq hG hO hs a.2, mi_abs]; generalize ra a = r
  --> x : Space;  r : ℕ
  --> ⊢ -1 / 2 * (Y (mi ↑a) x * pf dN RR (fun x => 8) (fun c => plap (nMm r) (RR c).sm (nU s r c)) x * g x) + PT 20 nW x * ((fun x => Y (mi ↑a) x * pf dN RR (fun x => 8) (nU s r) x) x * g x) - Y (mi ↑a) x * pf dN RR (fun x => 16) (nKP s r) x * g x = Y (mi ↑a) x * PN 27 (nRP s r) x * g x
  rcases in_or_out dN RR x with ⟨c, hc, hx⟩ | hx; swap; /-> hx : Out dN RR x -/ · simp [hx.pf]
  --> c : ℕ;  hc : c < dN;  hx : x ∈ (RR c).set
  simp only [(gN hG).pf_in hc hx, (gT hG).pf_in (hc.trans_le (N_le hG)) hx]
  rw [show nRP s r c = fun a b => -1 / 2 * pext 8 (plap (nMm r) (RR c).sm (nU s r c)) a b + pmul 8 20 (nU s r c) (nW c) a b - pext 16 (nKP s r c) a b from rfl,
    ev_sub, ev_add, ev_smul, ev_ext (by norm_num), ev_ext (by norm_num), ev_mul (by norm_num)]; ring
theorem fock_UU (a b : Fin (4 + (9 - s))) :
    form₁ (PT 20 nW) (UU s a) (UU s b) - ku (fun i : Fin (4 + (9 - s)) => UU s i) (fun i a => PH s i a) a (UU s b) = if mi a = mi b then nE s (ra a) (ra b) else 0 := by
  rw [fock_eq hG hO hs a (c1_U hG s b), U_eq hG hO hs b.2, intY (gN hG) (mi_2 a) (mi_2 b), mi_abs]; /-> ⊢ (if mi ↑a = mi ↑b then ∑ c ∈ range dN, (RR c).vol * (RR c).dot (2 * nMm (ra ↑a)) 27 8 (nRP s (ra ↑a) c) (nU s (ra ↑b) c) else 0) = … -/ rfl
theorem ku_UU (a : Fin (4 + (9 - s))) : ku (fun i : Fin (4 + (9 - s)) => UU s i) (fun i a => PH s i a) a (UU s a) = nKu s (ra a) := by
  rw [ku_eq hG hO hs a (c1_U hG s a), U_eq hG hO hs a.2, intY (gN hG) (mi_2 a) (mi_2 a), mi_abs, if_pos rfl]; /-> ⊢ ∑ c ∈ range dN, (RR c).vol * (RR c).dot (2 * nMm (ra ↑a)) 16 8 (nKP s (ra ↑a) c) (nU s (ra ↑a) c) = nKu s (ra ↑a) -/ rfl
theorem fock_q (a : Fin (4 + (9 - s))) (q) (hq : C1c q) (hp : ∀ i < 4 + (9 - s), ∫ x, UU s i x * q x = 0) :
    form₁ (PT 20 nW) (UU s a) q - ku (fun i : Fin (4 + (9 - s)) => UU s i) (fun i a => PH s i a) a q =
      ∑ c ∈ range dN, ∫ x in (RR c).set, Y (mi a) x * (RR c).fn 27 (rqP s (ra a) c) x * q x := by
  have cq := hq.cont
  --> cq : Continuous q
  have I (j) := ((c1_U hG s (idx (mi a) j)).mul hq).trial.integrable.const_mul (dEc s (ra a) j)
  --> I : ∀ (j : ℕ), Integrable (fun x => dEc s (ra ↑a) j * (UU s (idx (mi ↑a) j) x * q x)) volume
  rw [← ((gN hG).int_eq (f := fun x => Y (mi a) x * PN 27 (nRP s (ra a)) x * q x - ∑ j ∈ range (cnt (9 - s) (mi a).natAbs), dEc s (ra a) j * (UU s (idx (mi a) j) x * q x)) (by fun_prop) (fun c hc x hx => ?_) fun x hx => ?_).2]
  --> ⊢ … = ∫ (x : Space), Y (mi ↑a) x * PN 27 (nRP s (ra ↑a)) x * q x - ∑ j ∈ range (cnt (9 - s) (mi ↑a).natAbs), dEc s (ra ↑a) j * (UU s (idx (mi ↑a) j) x * q x)
  · rw [fock_eq hG hO hs a hq, integral_sub ((rapid_Y ..).mul_slow hq.trial.slow).integrable (integrable_finset_sum _ fun j _ => I j), integral_finset_sum _ fun j _ => I j,
      sum_eq_zero fun j hj => by rw [integral_const_mul, hp _ (idx_spec (mem_range.1 hj)).1, mul_zero], sub_zero]
  --> c : ℕ;  hc : c < dN;  x : Space;  hx : x ∈ (RR c).set
  --> ⊢ Y (mi ↑a) x * PN 27 (nRP s (ra ↑a)) x * q x - ∑ j ∈ range (cnt (9 - s) (mi ↑a).natAbs), dEc s (ra ↑a) j * (UU s (idx (mi ↑a) j) x * q x) = …
  · unfold Rect.fn rqP; rw [ev_sub, ev_ext (by norm_num), ev_sum, mul_sub, sub_mul, mul_sum, sum_mul, ← mi_abs]; simp only [(gN hG).pf_in hc hx]; congr 1
    --> ⊢ … = ∑ x_1 ∈ range (cnt (9 - s) (mi ↑a).natAbs), Y (mi ↑a) x * ev 8 (fun a_1 b => dEc s (ra ↑a) x_1 * nU s (off (mi ↑a).natAbs + x_1) c a_1 b) (sq2 x - (RR c).sm) (x.ofLp 2 - (RR c).zm) * q x
    refine sum_congr rfl fun j hj => ?_
    --> j : ℕ;  hj : j ∈ range (cnt (9 - s) (mi ↑a).natAbs)
    --> ⊢ … = Y (mi ↑a) x * ev 8 (fun a_1 b => dEc s (ra ↑a) j * nU s (off (mi ↑a).natAbs + j) c a_1 b) (sq2 x - (RR c).sm) (x.ofLp 2 - (RR c).zm) * q x
    obtain ⟨e0, e1, e2⟩ := idx_spec (mem_range.1 hj); rw [U_in hG hO hs e0 hc x hx, e1, e2, ev_smul, Rect.fn]; /-> e0 : idx (mi ↑a) j < 4 + (9 - s);  e1 : mi (idx (mi ↑a) j) = mi ↑a;  e2 : ra (idx (mi ↑a) j) = off (mi ↑a).natAbs + j  ⊢ dEc s (ra ↑a) j * (Y (mi ↑a) x * ev 8 (nU s (off (mi ↑a).natAbs + j) c) (sq2 x - (RR c).sm) (x.ofLp 2 - (RR c).zm) * q x) = Y (mi ↑a) x * (dEc s (ra ↑a) j * ev 8 (nU s (off (mi ↑a).natAbs + j) c) (sq2 x - (RR c).sm) (x.ofLp 2 - (RR c).zm)) * q x -/ ring
  --> x : Space;  hx : Out dN RR x
  --> ⊢ Y (mi ↑a) x * PN 27 (nRP s (ra ↑a)) x * q x - ∑ j ∈ range (cnt (9 - s) (mi ↑a).natAbs), dEc s (ra ↑a) j * (UU s (idx (mi ↑a) j) x * q x) = 0
  · rw [sum_eq_zero fun j hj => by rw [(orbC hG hO hs).out _ (idx_spec (mem_range.1 hj)).1 x hx]; ring]; /-> ⊢ Y (mi ↑a) x * PN 27 (nRP s (ra ↑a)) x * q x - 0 = 0 -/ simp [hx.pf]
theorem B0_UU (θ b B e) (i j : Fin (4 + (9 - s))) : B0 dN RR θ b B e (UU s i) (UU s j) = if mi i = mi j then ∑ c ∈ range dN, (RR c).vol *
    (θ c * nGd s (ra i) (ra j) c / 2 + (b c + B c) * nOv s (ra i) (ra j) c + (e c - B c) * (nUm s (ra i) c * nUm s (ra j) c)) else 0 := by
  have G := gN hG; have O := orbC hG hO hs
  --> G : Grid dN RR;  O : OrbC dN RR (9 - s) (UU s) (nUm s) (nUv s) (nUs s)
  have e1 : ∫ x, θ (loc dN RR x) * gdot (UU s i) (UU s j) x = if mi i = mi j then ∑ c ∈ range dN, θ c * ((RR c).vol * nGd s (ra i) (ra j) c) else 0 := by
    rw [U_eq hG hO hs i.2, U_eq hG hO hs j.2]; split_ifs with h
    --> h : mi ↑i = mi ↑j
    --> ⊢ ∫ (x : Space), θ (loc dN RR x) * gdot (fun x => Y (mi ↑i) x * pf dN RR (fun x => 8) (nU s (ra ↑i)) x) (fun x => Y (mi ↑j) x * pf dN RR (fun x => 8) (nU s (ra ↑j)) x) x = …
    · rw [← h, G.gdot_int (mi_le i) _ _ θ fun c hc x hx => by rw [G.loc_in hc hx], mi_abs]
      --> ⊢ ∑ c ∈ range dN, θ c * ((RR c).vol * ((RR c).dot (2 - 2 * nMm (ra ↑i)) 9 9 (pdR (nMm (ra ↑i)) (RR c).sm (nU s (ra ↑i) c)) (pdR (nMm (ra ↑i)) (RR c).sm (nU s (ra ↑j) c)) + (RR c).dot (2 * nMm (ra ↑i)) 8 8 (pdZ 8 (nU s (ra ↑i) c)) (pdZ 8 (nU s (ra ↑j) c)) + if nMm (ra ↑i) = 0 then 0 else (RR c).dot 0 8 8 (nU s (ra ↑i) c) (nU s (ra ↑j) c))) = …
      have em : nMm (ra i) = nMm (ra j) := by rw [← mi_abs, h, mi_abs]
      exact sum_congr rfl fun c _ => by rw [nGd, if_pos em, show pdR (nMm (ra i)) (RR c).sm (nU s (ra j) c) = nUr s (ra j) c by rw [em]; rfl]; /-> c : ℕ;  x✝ : c ∈ range dN  ⊢ (long) -/ rfl
    --> h : ¬mi ↑i = mi ↑j
    --> ⊢ ∫ (x : Space), θ (loc dN RR x) * gdot (fun x => Y (mi ↑i) x * pf dN RR (fun x => 8) (nU s (ra ↑i)) x) (fun x => Y (mi ↑j) x * pf dN RR (fun x => 8) (nU s (ra ↑j)) x) x = 0
    · exact G.gdot_off (mi_le i) (mi_le j) h _ _ θ
  have e2 := (G.pf_int (mi_2 i) (mi_2 j) (fun _ => 8) (fun _ => 8) (nU s (ra i)) (nU s (ra j)) (W := fun x => b (loc dN RR x)) b fun c hc x hx => by rw [G.loc_in hc hx]).2
  --> e2 : ∫ (x : Space), b (loc dN RR x) * (Y (mi ↑i) x * pf dN RR (fun x => 8) (nU s (ra ↑i)) x * (Y (mi ↑j) x * pf dN RR (fun x => 8) (nU s (ra ↑j)) x)) = if mi ↑i = mi ↑j then ∑ c ∈ range dN, b c * ((RR c).vol * (RR c).dot (2 * (mi ↑i).natAbs) 8 8 (nU s (ra ↑i) c) (nU s (ra ↑j) c)) else 0
  have e3 (c) (hc : c ∈ range dN) : B c * (RR c).cov (UU s i) (UU s j) + e c * (RR c).gb (UU s i) (UU s j) =
      if mi i = mi j then (RR c).vol * (B c * nOv s (ra i) (ra j) c + (e c - B c) * (nUm s (ra i) c * nUm s (ra j) c)) else 0 := by
    have hc := mem_range.1 hc; have ok := G.ok c hc
    --> hc : c < dN;  ok : (RR c).ok
    have a (t) : (RR c).av (fun x => UU s i x * UU s j x) t = cas (mi i) t * cas (mi j) t *
        (RR c).dot ((mi i).natAbs + (mi j).natAbs) 8 8 (nU s (ra i) c) (nU s (ra j) c) := by
      rw [ok.av_congr fun x hx => by rw [U_in hG hO hs i.2 hc x hx, U_in hG hO hs j.2 hc x hx], ← ok.dot_eq]
      --> ⊢ (RR c).av (fun x => Y (mi ↑i) x * (RR c).fn 8 (nU s (ra ↑i) c) x * (Y (mi ↑j) x * (RR c).fn 8 (nU s (ra ↑j) c) x)) t = cas (mi ↑i) t * cas (mi ↑j) t * ∫ (p : ↑UI × ↑UI), √((RR c).S p.1) ^ ((mi ↑i).natAbs + (mi ↑j).natAbs) * (RR c).fp 8 (nU s (ra ↑i) c) p * (RR c).fp 8 (nU s (ra ↑j) c) p
      simp only [Rect.av, Y_P (mi_2 _), ok.fn_P, ← integral_const_mul]; congr 1 with p; /-> p : ↑UI × ↑UI  ⊢ cas (mi ↑i) t * √((RR c).S p.1) ^ (mi ↑i).natAbs * (RR c).fp 8 (nU s (ra ↑i) c) p * (cas (mi ↑j) t * √((RR c).S p.1) ^ (mi ↑j).natAbs * (RR c).fp 8 (nU s (ra ↑j) c) p) = cas (mi ↑i) t * cas (mi ↑j) t * (… * (RR c).fp 8 (nU s (ra ↑j) c) p) -/ ring
    rw [Rect.cov, ok.int ((c1_U hG s i).mul (c1_U hG s j)).cont, (O.mode i i.2 c hc).gb ok, (O.mode j j.2 c hc).xs]
    --> ⊢ B c * (((RR c).vol * ∫ (t : ↑UI), (RR c).av (fun x => UU s (↑i) x * UU s (↑j) x) t) - √(RR c).vol * nUm s (ra ↑i) c * if mi ↑j = mi ↑i then √(RR c).vol * nUm s (ra ↑j) c else 0) + e c * (√(RR c).vol * nUm s (ra ↑i) c * if mi ↑j = mi ↑i then √(RR c).vol * nUm s (ra ↑j) c else 0) = …
    simp only [a, integral_mul_const, cas_orth, eq_comm (a := mi j)]; split_ifs with h
    --> h : mi ↑i = mi ↑j
    --> ⊢ B c * ((RR c).vol * (1 * (RR c).dot ((mi ↑i).natAbs + (mi ↑j).natAbs) 8 8 (nU s (ra ↑i) c) (nU s (ra ↑j) c)) - √(RR c).vol * nUm s (ra ↑i) c * (√(RR c).vol * nUm s (ra ↑j) c)) + e c * (√(RR c).vol * nUm s (ra ↑i) c * (√(RR c).vol * nUm s (ra ↑j) c)) = …
    · rw [← h, ← two_mul, mi_abs, show (RR c).dot (2 * nMm (ra i)) 8 8 (nU s (ra i) c) (nU s (ra j) c) = nOv s (ra i) (ra j) c from rfl, mul_mul_mul_comm, mul_self_sqrt ok.vol_pos.le]; /-> ⊢ B c * ((RR c).vol * (1 * nOv s (ra ↑i) (ra ↑j) c) - (RR c).vol * (nUm s (ra ↑i) c * nUm s (ra ↑j) c)) + e c * ((RR c).vol * (nUm s (ra ↑i) c * nUm s (ra ↑j) c)) = … -/ ring
    --> h : ¬mi ↑i = mi ↑j
    --> ⊢ B c * ((RR c).vol * (0 * (RR c).dot ((mi ↑i).natAbs + (mi ↑j).natAbs) 8 8 (nU s (ra ↑i) c) (nU s (ra ↑j) c)) - √(RR c).vol * nUm s (ra ↑i) c * 0) + e c * (√(RR c).vol * nUm s (ra ↑i) c * 0) = 0
    · ring
  rw [B0, e1, sum_congr rfl e3, U_eq hG hO hs i.2, U_eq hG hO hs j.2, e2, mi_abs]; split_ifs; swap; /-> h✝ : ¬mi ↑i = mi ↑j  ⊢ 0 / 2 + 0 + ∑ x ∈ range dN, 0 = 0 -/ · simp
  --> h✝ : mi ↑i = mi ↑j
  --> ⊢ (∑ c ∈ range dN, θ c * ((RR c).vol * nGd s (ra ↑i) (ra ↑j) c)) / 2 + ∑ c ∈ range dN, b c * ((RR c).vol * (RR c).dot (2 * nMm (ra ↑i)) 8 8 (nU s (ra ↑i) c) (nU s (ra ↑j) c)) + ∑ x ∈ range dN, (RR x).vol * (B x * nOv s (ra ↑i) (ra ↑j) x + (e x - B x) * (nUm s (ra ↑i) x * nUm s (ra ↑j) x)) = …
  simp only [sum_div, ← sum_add_distrib]; refine sum_congr rfl fun c _ => ?_
  --> c : ℕ;  x✝ : c ∈ range dN
  --> ⊢ … / 2 + … + (RR c).vol * (B c * nOv s (ra ↑i) (ra ↑j) c + …) = (RR c).vol * (θ c * nGd s (ra ↑i) (ra ↑j) c / 2 + (b c + B c) * nOv s (ra ↑i) (ra ↑j) c + (e c - B c) * (nUm s (ra ↑i) c * nUm s (ra ↑j) c))
  rw [show (RR c).dot (2 * nMm (ra i)) 8 8 (nU s (ra i) c) (nU s (ra j) c) = nOv s (ra i) (ra j) c from rfl]; /-> ⊢ … + b c * ((RR c).vol * nOv s (ra ↑i) (ra ↑j) c) + … = … -/ ring
end HF
end
end

-- Module Kern
def Kern.Facts : Prop :=
  (∀ «c» : ℕ, «c» < ((Numerics.«dN») + (1 : ℕ)) → ((Numerics.«dTy» «c») < (Numerics.«dNY»))) ∧
  (∀ «a» : ℕ, «a» < (Numerics.«dNY») → (∀ «b» : ℕ, «b» < (Numerics.«dNY») → (((0 : ℝ) < (Numerics.«dTH» «a»)) ∧ (((0 : ℝ) < (Numerics.«dLL» «b»)) ∧ (((0 : ℝ) < (Numerics.«dXS» «a» … (the rest restates the numerics in Lean)
section
set_option maxHeartbeats 400000
noncomputable section
namespace HF
open QM Real Filter Topology Finset Numerics
theorem nK_symm (a c d) : nK a c d = nK a d c := by rw [nK, nK, max_comm, min_comm]
theorem nRt_eq (u v a t) : nRt u v a t = gRt dNJ (dTT t * nRho (dRr u)) (dTT t * nRho (dRr v)) a := rfl
theorem nCC_symm (a b t) : nCC a b t = nCC b a t := by simp only [nCC, mul_comm]
theorem nK_eq (m c d) : nK m c d = if c < dN ∧ d < dN then ∑ t ∈ range dNG, nCC (dTy c) (dTy d) t * nEz (dZi c) (dZi d) t * nRt (dRi c) (dRi d) m t else 0 :=
  tri_eq (f := fun c d => if c < dN ∧ d < dN then ∑ t ∈ range dNG, nCC (dTy c) (dTy d) t * nEz (dZi c) (dZi d) t * nRt (dRi c) (dRi d) m t else 0) (fun c d =>
    if_congr and_comm (sum_congr rfl fun t _ => congrArg₂ _ (congrArg₂ _ (nCC_symm ..) (congrArg exp (by ring))) (sum_congr rfl fun _ _ => mul_comm _ _)) rfl) c d
theorem nK_zero (a c d) (h : ¬(c < dN ∧ d < dN)) : nK a c d = 0 := by rw [nK_eq, if_neg h]
theorem nK_psd (a) : psd (dN + 9) (nK a) := fun x => by
  have : psd dN (nK a) := psd_congr (psd_sum (s := range dNG) fun t _ => psd_entrywise (psd_entrywise (psd_gram dN (range dNK) fun c k => dCh t (dTy c) k)
    (psd_gauss dN fun c => dTT t * nZm (dZr (dZi c))) fun _ _ _ _ => congrArg exp (by ring)) (psd_gram dN (range dNJ) fun c j => nFt (dRi c) t a j) fun _ _ _ _ => sum_congr rfl fun _ _ => mul_comm _ _)
    fun c hc d hd => by rw [nK_eq, if_pos ⟨hc, hd⟩]; simp only [← mul_sub]; /-> c : ℕ;  hc : c < dN;  d : ℕ;  hd : d < dN  ⊢ ∑ x ∈ range dNG, (∑ a ∈ range dNK, dCh x (dTy c) a * dCh x (dTy d) a) * rexp (-(dTT x * (nZm (dZr (dZi c)) - nZm (dZr (dZi d)))) ^ 2) * ∑ a_1 ∈ range dNJ, nFt (dRi c) x a a_1 * nFt (dRi d) x a a_1 = ∑ t ∈ range dNG, nCC (dTy c) (dTy d) t * nEz (dZi c) (dZi d) t * nRt (dRi c) (dRi d) a t -/ rfl
  simpa [sum_range_add _ dN, nK_zero] using this x
theorem nUU_symm (a b r) : nUU a b r = nUU b a r := by unfold nUU; /-> ⊢ (nEnv (dXS a b) (dLL b) r + nEnv (dXS b a) (dLL a) r) / 2 - dBb a - dBb b = (nEnv (dXS b a) (dLL a) r + nEnv (dXS a b) (dLL b) r) / 2 - dBb b - dBb a -/ ring

def TypeOK (a b : ℕ) (r0 B : ℝ) (r : (UI × UI) × UI × UI → ℝ) : Prop := dRN a b ≤ r0 ∧ dBl a b ≤ B ∧ (dBh a b ≤ B ∨ dRS a b ≤ r0) ∧ r0 < dRG dNR ∧ ∀ p, dRM a b ≤ r p
variable (hK : Kern.Facts)
include hK
theorem kk_le {a b} (ha : a < dNY) (hb : b < dNY) {r r' : ℝ} (h0 : 0 ≤ r) (h : r' ≤ r) : kk dTH dLL dBb a b r ≤ nUU a b r' := by
  have f (a b) (ha : a < dNY) (hb : b < dNY) : uu (dTH a) (dLL b) r ≤ nEnv (dXS a b) (dLL b) r' := by
    obtain ⟨h1, h2, h3, h4⟩ := hK.2.1 a ha b hb; /-> h1 : 0 < dTH a;  h2 : 0 < dLL b;  h3 : 0 < dXS a b;  h4 : dLL b / (4 * dTH a) ≤ (2 - 3 * dXS a b ^ 2 - dXS a b ^ 4) / (4 * dXS a b) -/ exact uu_le_env h1 h2 h3 h4 h0 h
  unfold kk nUU; /-> ⊢ (uu (dTH a) (dLL b) r + uu (dTH b) (dLL a) r) / 2 - dBb a - dBb b ≤ (nEnv (dXS a b) (dLL b) r' + nEnv (dXS b a) (dLL a) r') / 2 - dBb a - dBb b -/ linarith [f a b ha hb, f b a hb ha]
theorem type_pair {a b} (ha : a < dNY) (hb : b ≤ a) {r0 B : ℝ} (h0 : 0 ≤ r0) {r D d : (UI × UI) × UI × UI → ℝ} (T : TypeOK a b r0 B r) (cr : Continuous r) (cd : Continuous d) (r1 : ∀ p, 0 ≤ r p)
    (M : Mom D (dSG a + dSG b)) (hD : ∀ p, |D p| ≤ dHH a + dHH b ∧ r0 + D p ≤ r p) {K : ℝ} (hk : ∑ t ∈ range dNG, nCC a b t * exp (-(dTT t * r0) ^ 2) ≤ K) :
    ∫ p, kk dTH dLL dBb a b (r p) * d p ^ 2 ≤ B * ((∫ p, d p ^ 2) - (∫ p, d p) ^ 2) + K * (∫ p, d p) ^ 2 := by
  obtain ⟨t1, t2, t3, t4, t5⟩ := T; obtain ⟨-, g0, n0⟩ := hK.2.2.1
  --> t1 : dRN a b ≤ r0;  t2 : dBl a b ≤ B;  t3 : dBh a b ≤ B ∨ dRS a b ≤ r0;  t4 : r0 < dRG dNR
  --> t5 : ∀ (p : (↑UI × ↑UI) × ↑UI × ↑UI), dRM a b ≤ r p;  g0 : dRG 0 ≤ 0;  n0 : 0 < dND
  obtain ⟨i, hi, i1, i2⟩ := find_int dRG (g0.trans h0) _ t4
  --> i : ℕ;  hi : i < dNR;  i1 : dRG i ≤ r0;  i2 : r0 < dRG (i + 1)
  obtain ⟨p0, p1, p2, p3, p4⟩ := (hK.2.2.2.2.2.2.1 i hi a ha b (by omega)).resolve_left (by linarith)
  --> p0 : 0 ≤ dRG i;  p1 : nKl a b i < nBp a b i;  p2 : 0 ≤ dGC 1 a b i;  p3 : 0 ≤ dGC 2 a b i
  --> p4 : ∀ j < dND, 0 < nSlack a b i j
  refine (M.avg (k := fun p => kk dTH dLL dBb a b (r p)) (g := dGC 0 a b i) (by unfold kk; fun_prop) cd p1 p2 p3 fun p => ?_).trans
    (add_le_add (mul_le_mul_of_nonneg_right ?_ (sub_nonneg.2 (jensen cd))) (mul_le_mul_of_nonneg_right (le_trans ?_ hk) (sq_nonneg _)))
  --> p : (↑UI × ↑UI) × ↑UI × ↑UI
  --> ⊢ kk dTH dLL dBb a b (r p) < nBp a b i ∧ 1 / (nBp a b i - kk dTH dLL dBb a b (r p)) ≤ 1 / (nBp a b i - nKl a b i) - dGC 1 a b i * (dSG a + dSG b) - dGC 2 a b i * (3 * (dSG a + dSG b) ^ 2) + dGC 0 a b i * D p + dGC 1 a b i * D p ^ 2 + dGC 2 a b i * D p ^ 4
  · obtain ⟨d1, d2⟩ := hD p; rw [abs_le] at d1
    --> d1 : -(dHH a + dHH b) ≤ D p ∧ D p ≤ dHH a + dHH b;  d2 : r0 + D p ≤ r p
    obtain ⟨j, hj, e⟩ := find_mid (w := (dHH a + dHH b) / dND) (x := D p + (dHH a + dHH b)) (by linarith) (dND - 1) (by
      --> ⊢ D p + (dHH a + dHH b) ≤ 2 * (↑(dND - 1) + 1) * ((dHH a + dHH b) / ↑dND)
      rw [Nat.cast_pred n0, sub_add_cancel, mul_assoc, mul_div_cancel₀ _ (by positivity)]; /-> ⊢ D p + (dHH a + dHH b) ≤ 2 * (dHH a + dHH b) -/ linarith)
    --> j : ℕ;  hj : j < dND - 1 + 1
    --> e : |D p + (dHH a + dHH b) - (2 * ↑j + 1) * ((dHH a + dHH b) / ↑dND)| ≤ (dHH a + dHH b) / ↑dND
    have := p4 j (by omega); simp only [nSlack, lt_min_iff] at this
    generalize (dHH a + dHH b) / dND = w at e this
    --> w : ℝ;  e : |D p + (dHH a + dHH b) - (2 * ↑j + 1) * w| ≤ w
    rw [show D p + (dHH a + dHH b) - (2 * j + 1) * w = D p - (-(dHH a + dHH b) + (2 * j + 1) * w) by ring] at e
    --> e : |D p - (-(dHH a + dHH b) + (2 * ↑j + 1) * w)| ≤ w
    generalize -(dHH a + dHH b) + (2 * j + 1) * w = x at e this
    --> x : ℝ;  e : |D p - x| ≤ w
    --> this : 0 < nBp a b i - nUU a b (max (dRG i + (x - w)) (dRM a b)) ∧ 0 < 1 / (nBp a b i - nKl a b i) - dGC 1 a b i * (dSG a + dSG b) - dGC 2 a b i * (3 * (dSG a + dSG b) ^ 2) + dGC 0 a b i * x + dGC 1 a b i * x ^ 2 + dGC 2 a b i * x ^ 4 - |dGC 0 a b i + 2 * dGC 1 a b i * x + 4 * dGC 2 a b i * x ^ 3| * w - 1 / (nBp a b i - nUU a b (max (dRG i + (x - w)) (dRM a b)))
    have k := kk_le hK ha (hb.trans_lt ha) (r1 p) (max_le (show dRG i + (x - w) ≤ r p by linarith [(abs_le.1 e).1]) (t5 p))
    --> k : kk dTH dLL dBb a b (r p) ≤ nUU a b (max (dRG i + (x - w)) (dRM a b))
    refine ⟨by linarith, (one_div_le_one_div_of_le this.1 (by linarith)).trans ?_⟩
    --> ⊢ 1 / (nBp a b i - nUU a b (max (dRG i + (x - w)) (dRM a b))) ≤ …
    linarith [quartic_tan (g := dGC 0 a b i) p2 p3 e]
  --> ⊢ nBp a b i ≤ B
  · unfold nBp; split_ifs; /-> h✝ : dRG (i + 1) ≤ dRS a b  ⊢ dBh a b ≤ B -/ exacts [t3.resolve_right (by linarith), t2]
  --> ⊢ nKl a b i ≤ ∑ t ∈ range dNG, nCC a b t * rexp (-(dTT t * r0) ^ 2)
  · refine (min_le_left _ _).trans (sum_le_sum fun t _ => ?_)
    --> t : ℕ;  x✝ : t ∈ range dNG
    --> ⊢ min (nCC a b t * nEg i t) (nCC a b t * nEg (i + 1) t) ≤ nCC a b t * rexp (-(dTT t * r0) ^ 2)
    simp only [nEg, mul_pow]; rcases le_total 0 (nCC a b t) with h | h
    --> h : 0 ≤ nCC a b t
    --> ⊢ min (nCC a b t * rexp (-(dTT t ^ 2 * dRG i ^ 2))) (nCC a b t * rexp (-(dTT t ^ 2 * dRG (i + 1) ^ 2))) ≤ nCC a b t * rexp (-(dTT t ^ 2 * r0 ^ 2))
    · exact (min_le_right _ _).trans (by gcongr)
    --> h : nCC a b t ≤ 0
    --> ⊢ min (nCC a b t * rexp (-(dTT t ^ 2 * dRG i ^ 2))) (nCC a b t * rexp (-(dTT t ^ 2 * dRG (i + 1) ^ 2))) ≤ nCC a b t * rexp (-(dTT t ^ 2 * r0 ^ 2))
    · exact (min_le_left _ _).trans (mul_le_mul_of_nonpos_left (by gcongr) h)

theorem twoOK (hG : Geo.Facts) : TwoOK dN RR (fun c => dTH (dTy c)) (fun c => dLL (dTy c)) (fun c => dBb (dTy c)) dB nDres dMk nK := by
  have G := gN hG; obtain ⟨h1, -, ⟨h3, -⟩, h4, h5, h6, -, h8, -⟩ := id hK
  --> G : Grid dN RR;  h1 : ∀ c < dN + 1, dTy c < dNY;  h3 : nUU (dTy dN) (dTy dN) 0 ≤ 0
  --> h4 : ∀ c < dN, nUU (dTy c) (dTy dN) (min (√(dS1 dBox) - nR1 c) (min (dZ0 c - dZ0 dBox) (dZ1 dBox - dZ1 c))) ≤ 0
  --> h5 : ∀ c < dN, 0 ≤ dB c ∧ 0 ≤ nDres c ∧ dS0 (dRr (dRi c)) = dS0 c ∧ dS1 (dRr (dRi c)) = dS1 c ∧ dZ0 (dZr (dZi c)) = dZ0 c ∧ dZ1 (dZr (dZi c)) = dZ1 c
  --> h6 : ∀ c < dN, nMS c 2 0 - nRho c ^ 2 ≤ dSG (dTy c) ∧ nMS c 4 0 - 4 * nRho c * nMS c 3 0 + 6 * nRho c ^ 2 * nMS c 2 0 - 3 * nRho c ^ 4 ≤ 3 * dSG (dTy c) ^ 2 ∧ nDz c ^ 2 / 3 ≤ dSG (dTy c) ∧ 0 < dHH (dTy c) ∧ max (nRho c - nR0 c) (nR1 c - nRho c) ^ 2 + nDz c ^ 2 ≤ dHH (dTy c) ^ 2
  have ty (c) (h : c ≤ dN) := h1 c (Nat.lt_succ_of_le h)
  --> ty : ∀ c ≤ dN, dTy c < dNY
  refine ⟨fun c h => (hK.2.1 _ (ty c h) _ (ty c h)).1, fun c hc => ⟨(h5 c hc).1, (h5 c hc).2.1⟩, fun x y hy => ?_, fun c hc d hd t t' f cf => ?_⟩
  --> x y : Space;  hy : Out dN RR y
  --> ⊢ kk (fun c => dTH (dTy c)) (fun c => dLL (dTy c)) (fun c => dBb (dTy c)) (loc dN RR x) dN ‖x - y‖ ≤ 0
  · rcases in_or_out dN RR x with ⟨c, hc, hx⟩ | hx; swap
    --> hx : Out dN RR x
    · rw [hx.loc]; /-> ⊢ kk (fun c => dTH (dTy c)) (fun c => dLL (dTy c)) (fun c => dBb (dTy c)) dN dN ‖x - y‖ ≤ 0 -/ exact (kk_le hK (ty _ le_rfl) (ty _ le_rfl) (norm_nonneg _) (norm_nonneg _)).trans h3
    --> c : ℕ;  hc : c < dN;  hx : x ∈ (RR c).set
    rw [G.loc_in hc hx]; refine (kk_le hK (ty _ hc.le) (ty _ le_rfl) (norm_nonneg _) ?_).trans (h4 c hc)
    --> ⊢ min (√(dS1 dBox) - nR1 c) (min (dZ0 c - dZ0 dBox) (dZ1 dBox - dZ1 c)) ≤ ‖x - y‖
    have z := abs_le.1 (show |x 2 - y 2| ≤ ‖x - y‖ by simpa using PiLp.norm_apply_le (x - y) 2)
    --> z : -‖x - y‖ ≤ x.ofLp 2 - y.ofLp 2 ∧ x.ofLp 2 - y.ofLp 2 ≤ ‖x - y‖
    obtain ⟨⟨-, a1⟩, a2, a3⟩ := hx; simp only [RR] at a1 a2 a3; simp only [min_le_iff]
    --> a1 : sq2 x < dS1 c;  a2 : dZ0 c ≤ x.ofLp 2;  a3 : x.ofLp 2 < dZ1 c
    --> ⊢ √(dS1 dBox) - nR1 c ≤ ‖x - y‖ ∨ dZ0 c - dZ0 dBox ≤ ‖x - y‖ ∨ dZ1 dBox - dZ1 c ≤ ‖x - y‖
    refine (out_box hG hy).imp (fun h => ?_) (.imp (fun h => by linarith) fun h => by linarith)
    --> h : dS1 dBox ≤ sq2 y  ⊢ √(dS1 dBox) - nR1 c ≤ ‖x - y‖
    refine (sub_le_sub (sqrt_le_sqrt h) (sqrt_le_sqrt a1.le)).trans (le_of_sq_le_sq ?_ (norm_nonneg _))
    --> ⊢ (√(sq2 y) - √(sq2 x)) ^ 2 ≤ ‖x - y‖ ^ 2
    have : x 0 * y 0 + x 1 * y 1 ≤ √(sq2 y) * √(sq2 x) := by
      rw [← sqrt_mul (sq2_nn _)]; /-> ⊢ x.ofLp 0 * y.ofLp 0 + x.ofLp 1 * y.ofLp 1 ≤ √(sq2 y * sq2 x) -/ exact le_sqrt_of_sq_le (by unfold sq2; /-> ⊢ (x.ofLp 0 * y.ofLp 0 + x.ofLp 1 * y.ofLp 1) ^ 2 ≤ (y.ofLp 0 ^ 2 + y.ofLp 1 ^ 2) * (x.ofLp 0 ^ 2 + x.ofLp 1 ^ 2) -/ linarith [sq_nonneg (x 0 * y 1 - x 1 * y 0)])
    rw [sub_sq, sq_sqrt (sq2_nn _), sq_sqrt (sq2_nn _), Sphere.norm_sq]; simp only [PiLp.sub_apply, sq2] at this ⊢; /-> this : x.ofLp 0 * y.ofLp 0 + x.ofLp 1 * y.ofLp 1 ≤ √(y.ofLp 0 ^ 2 + y.ofLp 1 ^ 2) * √(x.ofLp 0 ^ 2 + x.ofLp 1 ^ 2)  ⊢ y.ofLp 0 ^ 2 + y.ofLp 1 ^ 2 - 2 * √(y.ofLp 0 ^ 2 + y.ofLp 1 ^ 2) * √(x.ofLp 0 ^ 2 + x.ofLp 1 ^ 2) + (x.ofLp 0 ^ 2 + x.ofLp 1 ^ 2) ≤ (x.ofLp 0 - y.ofLp 0) ^ 2 + (x.ofLp 1 - y.ofLp 1) ^ 2 + (x.ofLp 2 - y.ofLp 2) ^ 2 -/ linarith [sq_nonneg (x 2 - y 2)]
  --> c : ℕ;  hc : c < dN;  d : ℕ;  hd : d < dN;  t t' : ↑UI;  f : (↑UI × ↑UI) × ↑UI × ↑UI → ℝ
  --> cf : Continuous f
  --> ⊢ ∫ (p : (↑UI × ↑UI) × ↑UI × ↑UI), kk (fun c => dTH (dTy c)) (fun c => dLL (dTy c)) (fun c => dBb (dTy c)) c d ‖(RR c).P t p.1 - (RR d).P t' p.2‖ * f p ^ 2 ≤ min (dB c) (dB d) * ((∫ (p : (↑UI × ↑UI) × ↑UI × ↑UI), f p ^ 2) - (∫ (p : (↑UI × ↑UI) × ↑UI × ↑UI), f p) ^ 2) + (fun t t' => ∑ a ∈ Ms dMk, nK a.natAbs c d * (cas a t * cas a t') + (nDres c + nDres d)) t t' * (∫ (p : (↑UI × ↑UI) × ↑UI × ↑UI), f p) ^ 2
  have nd (c) (hc : c < dN) : (RR c).Node (nRho c) (nZm c) (dSG (dTy c)) (dHH (dTy c)) := by
    obtain ⟨a1, a2, a3, a4, a5⟩ := h6 c hc; /-> a1 : nMS c 2 0 - nRho c ^ 2 ≤ dSG (dTy c);  a2 : nMS c 4 0 - 4 * nRho c * nMS c 3 0 + 6 * nRho c ^ 2 * nMS c 2 0 - 3 * nRho c ^ 4 ≤ 3 * dSG (dTy c) ^ 2;  a3 : nDz c ^ 2 / 3 ≤ dSG (dTy c);  a4 : 0 < dHH (dTy c);  a5 : max (nRho c - nR0 c) (nR1 c - nRho c) ^ 2 + nDz c ^ 2 ≤ dHH (dTy c) ^ 2 -/ exact (G.ok c hc).node a1 a2 a3 a4 a5
  have r0 (c) (hc : c < dN) : 0 ≤ nRho c := (integral_nonneg fun _ => by simp).trans_eq ((G.ok c hc).mS_eq 1 0)
  have T (c) (hc : c < dN) (d) (hd : d < dN) (h : dTy d ≤ dTy c) (t t') (u v : (UI × UI) × UI × UI → UI × UI) :
      TypeOK (dTy c) (dTy d) ‖pt (nRho c) (nZm c) (ang t) - pt (nRho d) (nZm d) (ang t')‖ (min (dB c) (dB d)) fun p => ‖(RR c).P t (u p) - (RR d).P t' (v p)‖ := by
    obtain ⟨a1, a2, a3, a4, a5⟩ := (h8 c hc d hd).resolve_left (by omega)
    --> a1 : dRN (dTy c) (dTy d) ≤ √((nRho c - nRho d) ^ 2 + (nZm c - nZm d) ^ 2)
    --> a2 : dBl (dTy c) (dTy d) ≤ min (dB c) (dB d)
    --> a3 : dBh (dTy c) (dTy d) ≤ min (dB c) (dB d) ∨ dRS (dTy c) (dTy d) ≤ √((nRho c - nRho d) ^ 2 + (nZm c - nZm d) ^ 2)
    --> a4 : √((nRho c + nRho d) ^ 2 + (nZm c - nZm d) ^ 2) < dRG dNR
    --> a5 : dRM (dTy c) (dTy d) ≤ √(max 0 (max (nR0 c - nR1 d) (nR0 d - nR1 c)) ^ 2 + max 0 (max (dZ0 c - dZ1 d) (dZ0 d - dZ1 c)) ^ 2)
    obtain ⟨p1, p2⟩ := planar (r0 c hc) (r0 d hd) (nZm c) (ang t) (nZm d) (ang t')
    --> p1 : √((nRho c - nRho d) ^ 2 + (nZm c - nZm d) ^ 2) ≤ ‖pt (nRho c) (nZm c) (ang t) - pt (nRho d) (nZm d) (ang t')‖
    --> p2 : ‖pt (nRho c) (nZm c) (ang t) - pt (nRho d) (nZm d) (ang t')‖ ≤ √((nRho c + nRho d) ^ 2 + (nZm c - nZm d) ^ 2)
    refine ⟨a1.trans p1, a2, a3.imp_right (·.trans p1), p2.trans_lt a4, fun p => a5.trans (le_trans (sqrt_le_sqrt (add_le_add ?_ ?_)) (planar (sqrt_nonneg _) (sqrt_nonneg _) _ _ _ _).1)⟩
    --> p : (↑UI × ↑UI) × ↑UI × ↑UI
    --> ⊢ max 0 (max (nR0 c - nR1 d) (nR0 d - nR1 c)) ^ 2 ≤ (√((RR c).S (u p).1) - √((RR d).S (v p).1)) ^ 2
    · exact gap_sq (((G.ok c hc).S_mem _).imp sqrt_le_sqrt sqrt_le_sqrt) (((G.ok d hd).S_mem _).imp sqrt_le_sqrt sqrt_le_sqrt)
    --> p : (↑UI × ↑UI) × ↑UI × ↑UI
    --> ⊢ max 0 (max (dZ0 c - dZ1 d) (dZ0 d - dZ1 c)) ^ 2 ≤ ((RR c).Z (u p).2 - (RR d).Z (v p).2) ^ 2
    · exact gap_sq ((G.ok c hc).Z_mem _) ((G.ok d hd).Z_mem _)
  have er (c) (hc : c < dN) : nRho (dRr (dRi c)) = nRho c ∧ nZm (dZr (dZi c)) = nZm c := by
    obtain ⟨-, -, a⟩ := h5 c hc; /-> a : dS0 (dRr (dRi c)) = dS0 c ∧ dS1 (dRr (dRi c)) = dS1 c ∧ dZ0 (dZr (dZi c)) = dZ0 c ∧ dZ1 (dZr (dZi c)) = dZ1 c -/ simp only [nRho, nMS, nR0, nR1, nDs, nSm, nZm, a, and_self]
  have k : ∑ g ∈ range dNG, nCC (dTy c) (dTy d) g * exp (-(dTT g * ‖pt (nRho c) (nZm c) (ang t) - pt (nRho d) (nZm d) (ang t')‖) ^ 2) ≤
      ∑ a ∈ Ms dMk, nK a.natAbs c d * (cas a t * cas a t') + (nDres c + nDres d) := by
    have := gauss_kernel dMk dNJ dNG dNK dTT (dCh · (dTy c)) (dCh · (dTy d)) (nRho c) (nZm c) (nRho d) (nZm d) t t'
    simp only [Ms_abs _ (gRt _ _ _)] at this
    simp only [nK_eq, hc, hd, and_self, if_true, nDres, nRt_eq, nEz, er c hc, er d hd, nCC]; linarith
  obtain ⟨D, m, hD⟩ := (nd c hc).pair (nd d hd) t t'
  --> D : (↑UI × ↑UI) × ↑UI × ↑UI → ℝ;  m : Mom D (dSG (dTy c) + dSG (dTy d))
  --> hD : ∀ (p : (↑UI × ↑UI) × ↑UI × ↑UI), |D p| ≤ dHH (dTy c) + dHH (dTy d) ∧ ‖pt (nRho c) (nZm c) (ang t) - pt (nRho d) (nZm d) (ang t')‖ + D p ≤ ‖(RR c).P t p.1 - (RR d).P t' p.2‖
  rcases le_total (dTy d) (dTy c) with h | h
  --> h : dTy d ≤ dTy c
  · exact type_pair hK (ty c hc.le) h (norm_nonneg _) (T c hc d hd h t t' (·.1) (·.2)) (by fun_prop) cf (fun _ => norm_nonneg _) m hD k
  --> h : dTy c ≤ dTy d
  · have := type_pair hK (ty d hd.le) h (norm_nonneg _) (T d hd c hc h t' t (·.2) (·.1)) (by fun_prop) cf (fun _ => norm_nonneg _) (D := D) (by rwa [add_comm])
      (fun p => by rw [add_comm (dHH _), norm_sub_rev, norm_sub_rev (Rect.P ..)]; exact hD p) (le_trans (by rw [norm_sub_rev]; simp only [nCC_symm (dTy d), le_rfl]) k)
    --> this : ∫ (p : (↑UI × ↑UI) × ↑UI × ↑UI), kk dTH dLL dBb (dTy d) (dTy c) ‖(RR d).P t' p.2 - (RR c).P t p.1‖ * f p ^ 2 ≤ min (dB d) (dB c) * ((∫ (p : (↑UI × ↑UI) × ↑UI × ↑UI), f p ^ 2) - (∫ (p : (↑UI × ↑UI) × ↑UI × ↑UI), f p) ^ 2) + (∑ a ∈ Ms dMk, nK a.natAbs c d * (cas a t * cas a t') + (nDres c + nDres d)) * (∫ (p : (↑UI × ↑UI) × ↑UI × ↑UI), f p) ^ 2
    rw [min_comm]; refine le_trans (le_of_eq ?_) this
    --> ⊢ … = ∫ (p : (↑UI × ↑UI) × ↑UI × ↑UI), kk dTH dLL dBb (dTy d) (dTy c) ‖(RR d).P t' p.2 - (RR c).P t p.1‖ * f p ^ 2
    congr 1 with p; rw [norm_sub_rev]; unfold kk; /-> p : (↑UI × ↑UI) × ↑UI × ↑UI  ⊢ (long) -/ ring
end HF
end
end

-- Module Flux
def Flux.Facts : Prop :=
  (∀ «c» : ℕ, «c» < (Numerics.«dN») → (∀ «k» : ℕ, «k» < (4 : ℕ) → (((Numerics.«dE») ≤ (Numerics.«dOwn» «c» «k»)) ∨ (((Numerics.«dNc» «c» «k») < (Numerics.«dN»)) ∧ (((Numerics.«dNk» «c» «k») < (4 : ℕ)) ∧ (((Numerics.«dOwn» (Numerics.«dNc» «c» «k») (Numerics.«dNk» «c» «k»)) = … (the rest restates the numerics in Lean)
section
set_option maxHeartbeats 400000
noncomputable section
namespace HF
open QM Real Filter Topology Finset Numerics
theorem nL_symm (a c d) : nL a c d = nL a d c := by rw [nL, nL, max_comm, min_comm]
theorem nKS_symm (a c d) : nKS a c d = nKS a d c := by
  by_cases h : c = d; /-> h : c = d -/ · rw [h]
  --> h : ¬c = d
  simp only [nKS, h, Ne.symm h, if_false, nKG, max_comm c, min_comm c]
variable (hG : Geo.Facts) (hF : Flux.Facts)
include hG hF
theorem fvb_L {j} (hj : j < 3) : FVB dN RR (nA j) (dW j) (nL j) ∧ ∀ y, 0 ≤ quad dN (nL j) y := by
  obtain ⟨h1, h2, h3, h4, -⟩ := hF
  --> h1 : ∀ c < dN, ∀ k < 4, dE ≤ dOwn c k ∨ dNc c k < dN ∧ dNk c k < 4 ∧ dOwn (dNc c k) (dNk c k) = dOwn c k ∧ dPc (dNc c k) (dNk c k) = c ∧ dPk (dNc c k) (dNk c k) = k ∧ dNk c k / 2 = k / 2 ∧ nFp (dNc c k) (dNk c k) = nFp c k ∧ nFro (dNc c k) (dNk c k) = nUp c k
  --> h2 : ∀ j < 3, ∀ c < dN, (0 < nA j c ∧ 0 ≤ dW j c ∧ nTr j c < 1 ∧ nTz j c < 1) ∧ ∀ k < 4, dE ≤ dOwn c k ∨ 0 < nCond j c k
  --> h3 : ∀ c < dN, ∀ k < dRn c, dRl c k < dE + dN * 2
  --> h4 : ∀ j < 3, ∀ r < dE + dN * 2, ∀ c < dN, (∑ k ∈ range (dRn c), if dRl c k = r then 1 else 0) = 1 ∨ nRv j r c = 0
  have := fvb (E := dE) (own := dOwn) (nc := dNc) (nk := dNk) (pc := dPc) (pk := dPk) (gN hG) ⟨fun c hc k hk h => (h1 c hc k hk).resolve_left (by omega)⟩ (a := nA j) (W := dW j)
    (fun c hc => (h2 j hj c hc).1) (fun c hc k hk h => ((h2 j hj c hc).2 k hk).resolve_left (by omega))
  --> this : FVB dN RR (nA j) (dW j) (lapM dN dE RR dOwn (nA j) (dW j))
  have e (c) (hc : c < dN) (d) : ∑ k ∈ range (dRn c), nRc j c k * nRv j (dRl c k) d = lapM dN dE RR dOwn (nA j) (dW j) c d := by
    simp only [nRc, mul_assoc]
    --> ⊢ ∑ k ∈ range (dRn c), nRw j (dRl c k) * (nRv j (dRl c k) c * nRv j (dRl c k) d) = …
    exact sum_list (n := dE + dN * 2) (dRl c) (fun r => nRw j r * (nRv j r c * nRv j r d)) (h3 c hc) fun r hr => (h4 j hj r hr c hc).symm.imp_left fun h => by simp [h]
  simp only [FVB, quad_congr (n := dN) (A := nL j) (B := lapM dN dE RR dOwn (nA j) (dW j)) fun c hc d hd => by
    --> c : ℕ;  hc : c < dN;  d : ℕ;  hd : d < dN  ⊢ nL j c d = lapM dN dE RR dOwn (nA j) (dW j) c d
    rw [nL, nLT, e _ (max_lt hc hd)]; /-> ⊢ (if min c d ≤ max c d then lapM dN dE RR dOwn (nA j) (dW j) (max c d) (min c d) else 0) = … -/ exact tri_eq (f := lapM dN dE RR dOwn (nA j) (dW j)) (fun c d => sum_congr rfl fun _ _ => by ring) c d]
  --> ⊢ (∀ (f : Space → ℝ), ContDiff ℝ 1 f → ∀ (M : ℕ), ∑ c ∈ range dN, dW j c * (RR c).cov f f + ∑ x ∈ Ms M, ((quad dN (lapM dN dE RR dOwn (nA j) (dW j)) fun c => (RR c).xs f x) + ∑ c ∈ range dN, nA j c * ↑x.natAbs ^ 2 / (((RR c).s0 + (RR c).s1) / 2) * (RR c).xs f x ^ 2) ≤ ∑ c ∈ range dN, nA j c * ∫ (x : Space) in (RR c).set, gradSq f x) ∧ ∀ (y : ℕ → ℝ), 0 ≤ quad dN (lapM dN dE RR dOwn (nA j) (dW j)) y
  refine ⟨this, fun y => ?_⟩
  --> y : ℕ → ℝ
  unfold lapM; rw [quad_sum]; refine sum_nonneg fun r hr => ?_
  --> r : ℕ;  hr : r ∈ range (dE + dN * 2)
  --> ⊢ 0 ≤ quad dN (fun c d => roww dN dE RR dOwn (nA j) (dW j) r * (rowv dN dE RR dOwn (nA j) (dW j) r c * rowv dN dE RR dOwn (nA j) (dW j) r d)) y
  have g (c) (hc : c < dN) (k) : 0 ≤ gg RR (nA j) (dW j) c k := have ok := (gN hG).ok c hc; mul_nonneg (mul_pos ok.vol_pos (h2 j hj c hc).1.1).le (ok.cond_nn (h2 j hj c hc).1 k)
  rw [quad_mul, quad_outer]; refine mul_nonneg ?_ (mul_self_nonneg _)
  --> ⊢ 0 ≤ roww dN dE RR dOwn (nA j) (dW j) r
  unfold roww; split_ifs
  --> h✝ : r < dE  ⊢ 0 ≤ 1 / resist dN RR dOwn (nA j) (dW j) r
  · exact one_div_nonneg.2 (sum_nonneg fun c hc => sum_nonneg fun k _ => ite_nonneg (div_nonneg (sq_nonneg _) (g c (mem_range.1 hc) k)) le_rfl)
  --> h✝ : ¬r < dE
  --> ⊢ 0 ≤ gg RR (nA j) (dW j) ((r - dE) / 2) (2 * ((r - dE) % 2)) / (3 * (RR ((r - dE) / 2)).rho (nA j ((r - dE) / 2)) (dW j ((r - dE) / 2)) ((r - dE) % 2))
  · have hc : (r - dE) / 2 < dN := by rw [mem_range] at hr; /-> hr : r < dE + dN * 2 -/ omega
    exact div_nonneg (g _ hc _) (mul_pos three_pos (((gN hG).ok _ hc).rho_pos (h2 j hj _ hc).1 _)).le
theorem kOK : KOK dN RR ((1 - dEta) / (4 * π)) dZeta (dW 2) (dD (dMS + 1)) dMS nKS := by
  obtain ⟨fv, nL_psd⟩ := fvb_L hG hF (show 2 < 3 by norm_num)
  --> fv : FVB dN RR (nA 2) (dW 2) (nL 2);  nL_psd : ∀ (y : ℕ → ℝ), 0 ≤ quad dN (nL 2) y
  obtain ⟨-, -, -, -, h5, h6, h7, h8, -⟩ := hF
  --> h5 : dMG ≤ dMS;  h6 : ∀ c < dN, 0 < dZeta c ∧ 0 < dW 2 c
  --> h7 : ∀ l < dMS + 2, ∀ c < dN, l ≤ dMG ∨ 0 < dD l c ∧ 1 ≤ dD l c * nCen l c
  --> h8 : ∀ l < dMG + 1, psd (dN + dN) fun i j => if i < dN then if j < dN then nMa l i j else if i = j - dN then 1 else 0 else if j < dN then if j = i - dN then 1 else 0 else nMb l (i - dN) (j - dN)
  refine ⟨div_nonneg (sub_nonneg.2 hG.2.2.2.1.2.2.1.le) (by positivity), h6, fun l hl c d => by simp [nKS, show ¬l ≤ dMG by omega, min_eq_right (show dMS + 1 ≤ l by omega)], nL 2, dStar, fv, fun l σ y hy => ?_⟩
  --> l : ℕ;  σ y : ℕ → ℝ;  hy : l = 0 → y dStar = 0
  --> ⊢ 2 * ∑ c ∈ range dN, σ c * y c + ∑ c ∈ range dN, dZeta c * (y c * y c) ≤ quad dN (nL 2) y + ∑ c ∈ range dN, (1 - dEta) / (4 * π) * ↑l ^ 2 / (RR c).sm * y c ^ 2 + quad dN (nKS l) σ + ∑ c ∈ range dN, dD (dMS + 1) c * σ c ^ 2
  have e : ∑ c ∈ range dN, nCen l c * y c ^ 2 = ∑ c ∈ range dN, (1 - dEta) / (4 * π) * (l : ℝ) ^ 2 / (RR c).sm * y c ^ 2 - ∑ c ∈ range dN, dZeta c * (y c * y c) := by
    rw [← sum_sub_distrib]; /-> ⊢ ∑ c ∈ range dN, nCen l c * y c ^ 2 = ∑ x ∈ range dN, ((1 - dEta) / (4 * π) * ↑l ^ 2 / (RR x).sm * y x ^ 2 - dZeta x * (y x * y x)) -/ exact sum_congr rfl fun c _ => by rw [← sq, ← sub_mul]; /-> c : ℕ;  x✝ : c ∈ range dN  ⊢ nCen l c * y c ^ 2 = ((1 - dEta) / (4 * π) * ↑l ^ 2 / (RR c).sm - dZeta c) * y c ^ 2 -/ rfl
  by_cases h : l ≤ dMG
  --> h : l ≤ dMG
  · have := psd_schur (n := dN) (m := dN) (A := nMa l) (B := nMb l) (C := fun i j => if i = j then 1 else 0) (h8 l (by omega)) y σ
    --> this : 2 * ∑ i ∈ range dN, ∑ j ∈ range dN, (y i * if i = j then 1 else 0) * σ j ≤ quad dN (nMa l) y + quad dN (nMb l) σ
    unfold nMa nMb at this; rw [quad_add, quad_add, quad_diagonal, quad_diagonal] at this
    --> this : … ≤ quad dN (nL 2) y + ∑ i ∈ range dN, (nCen l i + if l = 0 ∧ i = dStar then dGnd else 0) * y i ^ 2 + (quad dN (nKS l) σ + ∑ i ∈ range dN, dD (dMS + 1) i * σ i ^ 2)
    have z (c) : (if l = 0 ∧ c = dStar then dGnd else 0) * y c ^ 2 = 0 := by split_ifs with h; /-> h : l = 0 ∧ c = dStar  ⊢ dGnd * y c ^ 2 = 0 -/ exacts [by simp [h.2, hy h.1], by simp]
    simp only [add_mul, z, add_zero] at this
    --> this : … ≤ quad dN (nL 2) y + ∑ x ∈ range dN, nCen l x * y x ^ 2 + …
    rw [sum_congr rfl (g := fun c => σ c * y c) fun c hc => by simp [mem_range.1 hc, mul_comm]] at this
    --> this : 2 * ∑ c ∈ range dN, σ c * y c ≤ …
    linarith
  --> h : ¬l ≤ dMG
  have p : 0 ≤ quad dN (nL 2) y := nL_psd y
  have : quad dN (nKS l) σ = ∑ c ∈ range dN, (dD (min l (dMS + 1)) c - dD (dMS + 1) c) * σ c ^ 2 := by
    rw [← quad_diagonal]; unfold nKS; /-> ⊢ quad dN (fun c d => (if l ≤ dMG then nKG l c d else 0) + if c = d then dD (min l (dMS + 1)) c - dD (dMS + 1) c else 0) σ = quad dN (fun i j => if i = j then dD (min l (dMS + 1)) i - dD (dMS + 1) i else 0) σ -/ simp only [h, if_false, zero_add]
  have k := sum_le_sum (s := range dN) (f := fun c => 2 * (σ c * y c)) (g := fun c => nCen l c * y c ^ 2 + dD (min l (dMS + 1)) c * σ c ^ 2) fun c hc => by
    --> c : ℕ;  hc : c ∈ range dN  ⊢ 2 * (σ c * y c) ≤ nCen l c * y c ^ 2 + dD (min l (dMS + 1)) c * σ c ^ 2
    have hc := mem_range.1 hc; obtain ⟨a, b⟩ := (h7 (min l (dMS + 1)) (by omega) c hc).resolve_left (by omega)
    --> hc : c < dN;  a : 0 < dD (min l (dMS + 1)) c
    --> b : 1 ≤ dD (min l (dMS + 1)) c * nCen (min l (dMS + 1)) c
    have : nCen (min l (dMS + 1)) c ≤ nCen l c := by
      have : 0 ≤ nA 2 c := div_nonneg (sub_nonneg.2 hG.2.2.2.1.2.2.1.le) (by positivity)
      have : 0 ≤ nSm c := by have := hG.1 c (hc.trans_le (N_le hG)); unfold nSm; /-> this : 0 ≤ dS0 c ∧ dS0 c < dS1 c ∧ dZ0 c < dZ1 c  ⊢ 0 ≤ (dS0 c + dS1 c) / 2 -/ linarith
      unfold nCen; gcongr; /-> ⊢ min l (dMS + 1) ≤ l -/ omega
    refine le_of_mul_le_mul_left ?_ a
    --> ⊢ dD (min l (dMS + 1)) c * (2 * (σ c * y c)) ≤ dD (min l (dMS + 1)) c * (nCen l c * y c ^ 2 + dD (min l (dMS + 1)) c * σ c ^ 2)
    linarith [mul_le_mul_of_nonneg_right (b.trans (mul_le_mul_of_nonneg_left this a.le)) (sq_nonneg (y c)), sq_nonneg (y c - dD (min l (dMS + 1)) c * σ c)]
  --> k : ∑ i ∈ range dN, 2 * (σ i * y i) ≤ ∑ i ∈ range dN, (nCen l i * y i ^ 2 + dD (min l (dMS + 1)) i * σ i ^ 2)
  simp only [sub_mul, sum_sub_distrib] at this; rw [← mul_sum, sum_add_distrib] at k; /-> k : 2 * ∑ i ∈ range dN, σ i * y i ≤ ∑ x ∈ range dN, nCen l x * y x ^ 2 + ∑ x ∈ range dN, dD (min l (dMS + 1)) x * σ x ^ 2;  this : quad dN (nKS l) σ = ∑ x ∈ range dN, dD (min l (dMS + 1)) x * σ x ^ 2 - ∑ x ∈ range dN, dD (dMS + 1) x * σ x ^ 2 -/ linarith
end HF
end
end

-- Module Cert
def Cert.Facts : Prop :=
  (((0 : ℝ) < (Numerics.«dSc»)) ∧ (((0 : ℝ) < (Numerics.«dEps»)) ∧ (((0 : ℝ) < (Numerics.«dTt»)) ∧ ((((Numerics.«dMS») + (2 : ℕ)) ≤ (Numerics.«dM1»)) ∧ (((Numerics.«dMa») ≤ (Numerics.«dM1»)) ∧ (((Numerics.«dMg») ≤ (Numerics.«dM1»)) ∧ (((2 : ℕ) ≤ (Numerics.«dMg»)) ∧ … (the rest restates the numerics in Lean)
section
set_option maxHeartbeats 400000
noncomputable section
namespace HF
open QM Real Filter Topology Finset Numerics

theorem tri2_eq {F : ℕ → ℕ → ℕ → ℝ} {s} (hs : s < 2) (h : ∀ c d, F s c d = F s d c) (p : Prop) [Decidable p] (c d : ℕ) :
    (if p then (if s = 0 then (if min c d ≤ max c d then F 0 (max c d) (min c d) else F 1 (min c d - 1) (max c d)) else
      if max c d + 1 ≤ min c d then F 0 (min c d) (max c d + 1) else F 1 (max c d + 1 - 1) (min c d)) else F s c d) = F s c d := by
  rw [if_pos min_le_max, if_neg (show ¬max c d + 1 ≤ min c d by omega)]
  --> ⊢ (if p then if s = 0 then F 0 (max c d) (min c d) else F 1 (max c d + 1 - 1) (min c d) else F s c d) = F s c d
  interval_cases s <;> rcases le_total c d with a | a <;> simp [a, h d]
theorem sum_fold {n} {S : ℕ → ℕ → ℝ} (h : ∀ c d, S c d = S d c) : ∑ c ∈ range n, ∑ d ∈ range n, (if d < c then 2 * S c d else if c = d then S c d else 0) = ∑ c ∈ range n, ∑ d ∈ range n, S c d := …  -- left out, as it's proved elsewhere
theorem quad_fold {n} {S : ℕ → ℕ → ℝ} (h : ∀ c d, S c d = S d c) (y) : quad n (fun c d => if d < c then 2 * S c d else if c = d then S c d else 0) y = quad n S y :=
  Eq.trans (sum_congr rfl fun _ _ => sum_congr rfl fun _ _ => by dsimp only; split_ifs <;> ring) (sum_fold (S := fun c d => y c * S c d * y d) fun c d => by rw [h]; ring)
theorem conv_eq (M : ℕ) (k x : ℕ → ℕ → ℕ → ℝ) (m c d : ℕ) : convK M k x m c d = k 0 c d * x m c d + ∑ a ∈ range M, k (a + 1) c d * (x (nDist m (a + 1)) c d + x (m + (a + 1)) c d) := by
  rw [convK, Ms_sum]; refine congrArg₂ _ (by simp) (sum_congr rfl fun a _ => ?_)
  --> a : ℕ;  x✝ : a ∈ range M
  --> ⊢ k (↑a + 1).natAbs c d * x (↑m - (↑a + 1)).natAbs c d + k (-(↑a + 1)).natAbs c d * x (↑m - -(↑a + 1)).natAbs c d = …
  rw [mul_add, nDist]; /-> ⊢ … = k (a + 1) c d * x (m - (a + 1) + (a + 1 - m)) c d + k (a + 1) c d * x (m + (a + 1)) c d -/ congr 3 <;> omega
theorem conv_eq' (M L : ℕ) (k x : ℕ → ℕ → ℕ → ℝ) (h : ∀ l, ¬l < L → ∀ c d, x l c d = 0) (m c d : ℕ) :
    convK M k x m c d = k 0 c d * x m c d + ∑ a ∈ range M, if nDist m (a + 1) < L then k (a + 1) c d * (x (nDist m (a + 1)) c d + x (m + (a + 1)) c d) else 0 := by
  rw [conv_eq]; refine congrArg _ (sum_congr rfl fun a _ => ?_); split_ifs with e; /-> a : ℕ;  x✝ : a ∈ range M;  e : nDist m (a + 1) < L  ⊢ … = k (a + 1) c d * (x (nDist m (a + 1)) c d + x (m + (a + 1)) c d) -/ · rfl
  --> a : ℕ;  x✝ : a ∈ range M;  e : ¬nDist m (a + 1) < L
  --> ⊢ k (a + 1) c d * (x (nDist m (a + 1)) c d + x (m + (a + 1)) c d) = 0
  rw [h _ e, h _ (by unfold nDist at e; omega)]; /-> ⊢ k (a + 1) c d * (0 + 0) = 0 -/ ring
theorem tail_le {n M L M1 m : ℕ} (h1 : L ≤ M1) (h2 : M1 ≤ m) {k x y : ℕ → ℕ → ℕ → ℝ} (kp : ∀ a, psd n (k a)) (ks : ∀ a c d, k a c d = k a d c) (yp : ∀ l, psd n (y l))
    (xp : ∀ l, psd n fun c d => y l c d - x l c d) (h : ∀ l, ¬l < L → ∀ c d, x l c d = 0) (v) :
    quad n (convK M k x m) v ≤ quad n (fun c d => ∑ l ∈ range L, y l c d * ∑ a ∈ range M, if M1 ≤ l + (a + 1) then k (a + 1) c d else 0) v := by
  let Q (a l : ℕ) := quad n (fun c d => y l c d * k a c d) v
  have Q0 (a l) : 0 ≤ Q a l := psd_entrywise (yp l) (kp a) (fun _ _ _ _ => ks ..) v
  calc _ ≤ ∑ a ∈ Ms M, ∑ l ∈ range L, if (M1 : ℤ) ≤ l + a then Q a.natAbs l else 0 := by
        unfold convK; rw [quad_sum]; refine sum_le_sum fun a _ => ?_
        --> a : ℤ;  x✝ : a ∈ Ms M  ⊢ quad n (fun c d => k a.natAbs c d * x (↑m - a).natAbs c d) v ≤ …
        have nn (l : ℕ) (_ : l ∈ range L) : 0 ≤ if (M1 : ℤ) ≤ l + a then Q a.natAbs l else 0 := ite_nonneg (Q0 ..) le_rfl
        by_cases e : (m - a).natAbs < L
        --> e : (↑m - a).natAbs < L
        · refine le_trans ?_ (single_le_sum nn (mem_range.2 e)); rw [if_pos (by omega)]
          --> ⊢ quad n (fun c d => k a.natAbs c d * x (↑m - a).natAbs c d) v ≤ Q a.natAbs (↑m - a).natAbs
          exact quad_le (psd_congr (psd_entrywise (xp (m - a).natAbs) (kp a.natAbs) fun _ _ _ _ => ks ..) fun _ _ _ _ => by ring) v
        --> e : ¬(↑m - a).natAbs < L
        · exact le_trans (by simp [quad, h _ e]) (sum_nonneg nn)
    _ = _ := by
      rw [sum_comm, quad_sum]; refine sum_congr rfl fun l hl => ?_; rw [mem_range] at hl
      --> l : ℕ;  hl : l < L
      --> ⊢ (∑ x ∈ Ms M, if ↑M1 ≤ ↑l + x then Q x.natAbs l else 0) = quad n (fun c d => …) v
      simp only [mul_sum]; rw [quad_sum, Ms_sum, if_neg (by omega), zero_add]; refine sum_congr rfl fun a _ => ?_
      --> a : ℕ;  x✝ : a ∈ range M
      --> ⊢ ((if ↑M1 ≤ ↑l + (↑a + 1) then Q (↑a + 1).natAbs l else 0) + if ↑M1 ≤ ↑l + -(↑a + 1) then Q (-(↑a + 1)).natAbs l else 0) = quad n (fun c d => y l c d * …) v
      rw [show ((a : ℤ) + 1).natAbs = a + 1 by omega]; /-> ⊢ ((if ↑M1 ≤ ↑l + (↑a + 1) then Q (a + 1) l else 0) + …) = … -/ split_ifs <;> first | omega | simp [Q, quad]
theorem psd_lowr (n r) {g : ℕ → ℝ} (h : ∀ k, 0 ≤ g k) (G) : psd n (lowr r g G) := fun x => by
  change 0 ≤ quad n _ x; unfold lowr; simp only [mul_assoc]; rw [quad_sum]
  --> ⊢ 0 ≤ ∑ a ∈ range r, quad n (fun c d => g a * (G c a * G d a)) x
  exact sum_nonneg fun k _ => by rw [quad_mul, quad_outer]; /-> k : ℕ;  x✝ : k ∈ range r  ⊢ 0 ≤ g k * ((∑ i ∈ range n, G i k * x i) * ∑ i ∈ range n, G i k * x i) -/ exact mul_nonneg (h k) (mul_self_nonneg _)
theorem diag_symm (f : ℕ → ℝ) (c d) : (if c = d then f c else 0) = if d = c then f d else 0 := by grind

theorem nAq_eq (s m) : nAq s m = AQ (9 - s) RR (nL s) dA (dV s) (dSp s) (nUm s) nKS m := by
  ext c d; rw [AQ, conv_eq, sum_range_one]; /-> c d : ℕ  ⊢ nAq s m c d = (nL s c d + if c = d then dV s c + dA c * ↑m ^ 2 / (RR c).sm else 0) - (Pm (9 - s) (nUm s) 0 c d * nKS m c d + Pm (9 - s) (nUm s) (0 + 1) c d * (nKS (nDist m (0 + 1)) c d + nKS (m + (0 + 1)) c d)) + ∑ j ∈ range (cnt (9 - s) m), dSp s (off m + j) * (√(RR c).vol * nUm s (off m + j) c * (√(RR d).vol * nUm s (off m + j) d)) -/ rfl
theorem nAq_symm (s m c d) : nAq s m c d = nAq s m d c := by
  unfold nAq; rw [diag_symm fun c => dV s c + dA c * (m : ℝ) ^ 2 / nSm c]; simp only [nL_symm _ c, nKS_symm _ c, nPm, mul_comm (nUm _ _ c), mul_comm (nUb _ _ c)]
theorem nAm_eq (s m) : nAm s m = AM dN (9 - s) RR dSc (nAq s m) (nUm s) (nRm s) (nH s) m := by
  have this (a d) : nWb s m a d = nWa s m a d := by unfold nWb; /-> ⊢ (if m = 0 then nWa0 s a d else if m = 1 then nWa1 s a d else nWa s m a d) = nWa s m a d -/ split_ifs <;> subst_vars <;> rfl
  ext c d; simp only [nAm, nCm, this]; /-> c d : ℕ  ⊢ (long) -/ rfl
theorem nAm_symm (s m c d) : nAm s m c d = nAm s m d c := by
  unfold nAm; rw [nAq_symm s m c, add_comm (nCm s m (c - dN) _)]; split_ifs <;> first | omega | rfl
theorem nEp_pos : 0 < nEp := by unfold nEp; /-> ⊢ 0 < 1 + dSc ^ 2 -/ positivity
variable {s : ℕ} (hs : s < 2)
include hs
theorem nDb_eq (m) : nDb s m = lowr (nRkg s m) (dGw s m) (nGv s m) := funext₂ (tri2_eq (F := (nDbF · m)) hs (lowr_symm _ _ _) _)
theorem nBt_eq (m) : nBt s m = nBtF s m := funext₂ (tri2_eq (F := (nBtF · m)) hs (fun _ _ => sum_congr rfl fun _ _ => mul_comm _ _) _)
theorem nDb_zero (l) (h : ¬l < dMg) (c d) : nDb s l c d = 0 := by simp [nDb_eq hs, lowr, nRkg, h]
theorem nBt_zero (l) (h : ¬l < dMa) (c d) : nBt s l c d = 0 := by simp [nBt_eq hs, nBtF, nRka, h]
theorem nBt_symm (m c d) : nBt s m c d = nBt s m d c := by simp only [nBt_eq hs, nBtF, mul_comm]
theorem nKd_eq (m : ℕ) : convK dMk nK (nDb s) m = nKd s m := funext₂ (conv_eq' _ _ _ _ (nDb_zero hs) m)
theorem nKb_eq (m : ℕ) : convK dMk nK (nBt s) m = nKb s m := funext₂ (conv_eq' _ _ _ _ (nBt_zero hs) m)
theorem nLamF_symm (m c d) : nLamF s m c d = nLamF s m d c := by
  simp only [nLamF, nAm_symm _ _ c, ← nKd_eq hs, convK, nDb_eq hs, lowr_symm _ _ _ c, nK_symm _ c, add_comm (dWv c _ * _), eq_comm (a := c)]
theorem nLam_eq (m) : nLam s m = nLamF s m := funext₂ (tri2_eq (F := (nLamF · m)) hs (nLamF_symm hs m) _)
theorem nLam_symm (m c d) : nLam s m c d = nLam s m d c := by rw [nLam_eq hs, nLamF_symm hs]
theorem nLam_high {m} (h : ¬m < dMg) (c d) : nLam s m c d = (nAm s (min m dM1) c d - nKd s m c d) / nEp - if c = d then dEps else 0 := by simp [nLam_eq hs, nLamF, nRkw, h]

variable (hC : Cert.Facts)
include hC
theorem perr : Perr (dN + 9) dMk nK (nLam s) := by
  obtain ⟨⟨-, -, t0, -, ma, mg, -⟩, -, -, -, -, -, h7, h8, -⟩ := hC
  --> t0 : 0 < dTt;  ma : dMa ≤ dM1;  mg : dMg ≤ dM1
  --> h7 : ∀ s < 2, psd (dN + 9) fun c d => if d < c then 2 * nTail s c d else if c = d then nTail s c d else 0
  --> h8 : ∀ s < 2, ∀ p < dM1 / 6 + 1, ∀ q < 6, dM1 ≤ 6 * p + q ∨ psd (dN + 9) fun c d => 2 * ∑ k ∈ range (nRka s (6 * p + q)), nLA s (6 * p + q) c k * dAv d (dOa s (6 * p + q) + k) + if d < c then 2 * nZs s (6 * p + q) c d else if c = d then nZs s (6 * p + q) c d else 0
  choose L hL using fun a => psd_factor (nK_psd a) fun _ _ _ _ => nK_symm ..
  --> L : ℕ → ℕ → Fin (dN + 9) → ℝ
  --> hL : ∀ (a i : ℕ), i < dN + 9 → ∀ j < dN + 9, nK a i j = ∑ a_3, L a i a_3 * L a j a_3
  refine ⟨nK_psd, nLam_symm hs, fun J _ => perron_blocks (dN + 9) dMk univ (fun a p c => if c < dN + 9 then L a c p else 0) nK (nLam s) (nBt s) (fun m c d => (if c = d then dTt else 0) + nBt s m c d) t0
    (fun a c d => ?_) (nLam_symm hs) (nBt_symm hs) (fun m => nBt_eq hs m ▸ psd_gram _ _ _) (fun _ _ _ => rfl) fun m y => ?_⟩
  --> J : Type;  x✝ : Fintype J;  a c d : ℕ
  --> ⊢ nK a c d = ∑ p, (if c < dN + 9 then L a c p else 0) * if d < dN + 9 then L a d p else 0
  · split_ifs with h h'; /-> h : c < dN + 9;  h' : d < dN + 9  ⊢ nK a c d = ∑ x, L a c x * L a d x -/ · exact hL a c h d h'
    --> h : c < dN + 9;  h' : ¬d < dN + 9  ⊢ nK a c d = ∑ x, L a c x * 0
    all_goals rw [nK_zero _ _ _ (by omega)]; simp
  --> J : Type;  x✝ : Fintype J;  m : ℕ;  y : ℕ → ℝ
  --> ⊢ quad (dN + 9) (convK dMk nK (fun m c d => (if c = d then dTt else 0) + nBt s m c d) ↑m) y ≤ 2 * bil (dN + 9) (nLam s m) y fun c => ∑ d ∈ range (dN + 9), ((if c = d then dTt else 0) + nBt s m c d) * y d
  have e1 : convK dMk nK (fun m c d => (if c = d then dTt else 0) + nBt s m c d) m = fun c d => (if c = d then dTt * nDf c else 0) + nKb s m c d := by
    ext c d; simp only [← nKb_eq hs, convK, mul_add (nK _ _ _), sum_add_distrib, ← sum_mul, Ms_abs _ (nK · c d)]; congr 1
    --> c d : ℕ
    --> ⊢ ((nK 0 c d + 2 * ∑ a ∈ range dMk, nK (a + 1) c d) * if c = d then dTt else 0) = if c = d then dTt * nDf c else 0
    split_ifs with h; /-> h : c = d  ⊢ (nK 0 c d + 2 * ∑ a ∈ range dMk, nK (a + 1) c d) * dTt = dTt * nDf c -/ exacts [by rw [← h, nDf]; ring, by ring]
  have e2 : bil (dN + 9) (nLam s m) y (fun c => ∑ d ∈ range (dN + 9), ((if c = d then dTt else 0) + nBt s m c d) * y d) =
      dTt * quad (dN + 9) (nLam s m) y + quad (dN + 9) (fun c d => ∑ k ∈ range (nRka s m), nLA s m c k * dAv d (dOa s m + k)) y := by
    have this (c d) : ∑ k ∈ range (nRka s m), nLA s m c k * dAv d (dOa s m + k) = ∑ e ∈ range (dN + 9), nLam s m c e * nBt s m e d := by
      simp only [nBt_eq hs, nBtF, mul_sum]; rw [sum_comm]; /-> ⊢ … = ∑ y ∈ range (nRka s m), ∑ x ∈ range (dN + 9), nLam s m c x * (dAv x (dOa s m + y) * dAv d (dOa s m + y)) -/ exact sum_congr rfl fun k hk => by simp only [nLA, nAt, if_pos (mem_range.1 hk), sum_mul, mul_assoc]
    simp only [this, bil, quad]; rw [mul_sum, ← sum_add_distrib]; refine sum_congr rfl fun c _ => ?_
    --> c : ℕ;  x✝ : c ∈ range (dN + 9)
    --> ⊢ ∑ x ∈ range (dN + 9), y c * nLam s m c x * ∑ d ∈ range (dN + 9), ((if x = d then dTt else 0) + nBt s m x d) * y d = dTt * ∑ j ∈ range (dN + 9), y c * nLam s m c j * y j + ∑ x ∈ range (dN + 9), (y c * ∑ e ∈ range (dN + 9), nLam s m c e * nBt s m e x) * y x
    simp only [add_mul, sum_add_distrib, mul_add]; congr 1
    --> ⊢ ∑ x ∈ range (dN + 9), y c * nLam s m c x * ∑ x_1 ∈ range (dN + 9), (if x = x_1 then dTt else 0) * y x_1 = …
    · rw [mul_sum]; /-> ⊢ … = ∑ i ∈ range (dN + 9), dTt * (y c * nLam s m c i * y i) -/ exact sum_congr rfl fun d hd => by simp [mem_range.1 hd]; /-> d : ℕ;  hd : d ∈ range (dN + 9)  ⊢ y c * nLam s m c d * (dTt * y d) = dTt * (y c * nLam s m c d * y d) -/ ring
    --> ⊢ ∑ x ∈ range (dN + 9), y c * nLam s m c x * ∑ x_1 ∈ range (dN + 9), nBt s m x x_1 * y x_1 = …
    · simp only [mul_sum, sum_mul]; rw [sum_comm]; /-> ⊢ ∑ y_1 ∈ range (dN + 9), ∑ x ∈ range (dN + 9), y c * nLam s m c x * (nBt s m x y_1 * y y_1) = ∑ x ∈ range (dN + 9), ∑ i ∈ range (dN + 9), y c * (nLam s m c i * nBt s m i x) * y x -/ simp only [mul_assoc]
  have e3 : quad (dN + 9) (nZs s m) y = 2 * dTt * quad (dN + 9) (nLam s m) y - quad (dN + 9) (nKb s m) y - quad (dN + 9) (fun c d => if c = d then dTt * nDf c else 0) y := by
    unfold nZs; /-> ⊢ quad (dN + 9) (fun c d => 2 * dTt * nLam s m c d - nKb s m c d - if c = d then dTt * nDf c else 0) y = … -/ rw [quad_sub, quad_sub, quad_mul]
  rw [e1, e2, quad_add]
  --> ⊢ quad (dN + 9) (fun c d => if c = d then dTt * nDf c else 0) y + quad (dN + 9) (nKb s m) y ≤ 2 * (dTt * quad (dN + 9) (nLam s m) y + quad (dN + 9) (fun c d => ∑ k ∈ range (nRka s m), nLA s m c k * dAv d (dOa s m + k)) y)
  rcases le_or_gt dM1 m with h | h; swap
  --> h : m < dM1
  · have := h8 s hs (m / 6) (by omega) (m % 6) (by omega); rw [Nat.div_add_mod] at this
    --> this : dM1 ≤ m ∨ psd (dN + 9) fun c d => 2 * ∑ k ∈ range (nRka s m), nLA s m c k * dAv d (dOa s m + k) + if d < c then 2 * nZs s m c d else if c = d then nZs s m c d else 0
    have := quad_nonneg (this.resolve_left (by omega)) y
    --> this : 0 ≤ quad (dN + 9) (fun c d => …) y
    rw [quad_add, quad_mul, quad_fold (S := nZs s m) fun c d => by
      --> this : 0 ≤ 2 * quad (dN + 9) (fun c d => …) y + quad (dN + 9) (fun c d => …) y;  c d : ℕ
      --> ⊢ nZs s m c d = nZs s m d c
      unfold nZs; rw [diag_symm fun c => dTt * nDf c]; simp only [nLam_symm hs _ c, ← nKb_eq hs, convK, nK_symm _ c, nBt_symm hs _ c]] at this
    --> this : 0 ≤ 2 * quad (dN + 9) (fun c d => …) y + quad (dN + 9) (nZs s m) y
    linarith
  --> h : dM1 ≤ m
  have a := quad_nonneg (h7 s hs) y
  --> a : 0 ≤ quad (dN + 9) (fun c d => if d < c then 2 * nTail s c d else if c = d then nTail s c d else 0) y
  have eD (l) : nDa s l = lowr (nRkg s l) (|dGw s l ·|) (nGv s l) := rfl
  rw [quad_fold (S := nTail s) fun c d => by
    --> c d : ℕ  ⊢ nTail s c d = nTail s d c
    unfold nTail; rw [diag_symm fun c => dTt * (2 * dEps + nDf c)]; simp only [nAm_symm _ _ c, eD, lowr_symm _ _ _ c, nK_symm _ c, nBt_symm hs _ c]] at a
  --> a : 0 ≤ quad (dN + 9) (nTail s) y
  have b := tail_le (M := dMk) ma h nK_psd nK_symm (x := nBt s) (y := nBt s) (fun m => nBt_eq hs m ▸ psd_gram _ _ _) (fun _ _ => by simp) (nBt_zero hs) y
  --> b : quad (dN + 9) (convK dMk nK (nBt s) ↑m) y ≤ quad (dN + 9) (fun c d => ∑ l ∈ range dMa, nBt s l c d * ∑ a ∈ range dMk, if dM1 ≤ l + (a + 1) then nK (a + 1) c d else 0) y
  have c := tail_le (M := dMk) mg h nK_psd nK_symm (x := nDb s) (y := nDa s) (fun l => psd_lowr _ _ (fun _ => abs_nonneg _) _) (fun l => psd_congr
    (psd_lowr _ (nRkg s l) (fun k => sub_nonneg.2 (le_abs_self (dGw s l k))) (nGv s l)) fun _ _ _ _ => by simp only [nDb_eq hs, eD, lowr, sub_mul, sum_sub_distrib]) (nDb_zero hs) y
  --> c : quad (dN + 9) (convK dMk nK (nDb s) ↑m) y ≤ quad (dN + 9) (fun c d => ∑ l ∈ range dMg, nDa s l c d * ∑ a ∈ range dMk, if dM1 ≤ l + (a + 1) then nK (a + 1) c d else 0) y
  rw [← sub_nonneg, ← quad_sub] at b c
  --> b : 0 ≤ quad (dN + 9) (fun i j => (∑ l ∈ range dMa, nBt s l i j * ∑ a ∈ range dMk, if dM1 ≤ l + (a + 1) then nK (a + 1) i j else 0) - convK dMk nK (nBt s) (↑m) i j) y
  --> c : 0 ≤ quad (dN + 9) (fun i j => (∑ l ∈ range dMg, nDa s l i j * ∑ a ∈ range dMk, if dM1 ≤ l + (a + 1) then nK (a + 1) i j else 0) - convK dMk nK (nDb s) (↑m) i j) y
  have := nEp_pos
  --> this : 0 < nEp
  have d := add_nonneg (add_nonneg a b) (mul_nonneg (show 0 ≤ 2 * dTt / nEp by positivity) c)
  --> d : 0 ≤ quad (dN + 9) (nTail s) y + quad (dN + 9) (fun i j => (∑ l ∈ range dMa, nBt s l i j * ∑ a ∈ range dMk, if dM1 ≤ l + (a + 1) then nK (a + 1) i j else 0) - convK dMk nK (nBt s) (↑m) i j) y + 2 * dTt / nEp * quad (dN + 9) (fun i j => (∑ l ∈ range dMg, nDa s l i j * ∑ a ∈ range dMk, if dM1 ≤ l + (a + 1) then nK (a + 1) i j else 0) - convK dMk nK (nDb s) (↑m) i j) y
  rw [← quad_mul, ← quad_add, ← quad_add, quad_congr (B := nZs s m) fun c _ d _ => by
    --> d✝ : 0 ≤ quad (dN + 9) (fun i j => nTail s i j + ((∑ l ∈ range dMa, nBt s l i j * ∑ a ∈ range dMk, if dM1 ≤ l + (a + 1) then nK (a + 1) i j else 0) - convK dMk nK (nBt s) (↑m) i j) + 2 * dTt / nEp * ((∑ l ∈ range dMg, nDa s l i j * ∑ a ∈ range dMk, if dM1 ≤ l + (a + 1) then nK (a + 1) i j else 0) - convK dMk nK (nDb s) (↑m) i j)) y
    --> c : ℕ;  x✝¹ : c < dN + 9;  d : ℕ;  x✝ : d < dN + 9
    --> ⊢ nTail s c d + ((∑ l ∈ range dMa, nBt s l c d * ∑ a ∈ range dMk, if dM1 ≤ l + (a + 1) then nK (a + 1) c d else 0) - convK dMk nK (nBt s) (↑m) c d) + 2 * dTt / nEp * ((∑ l ∈ range dMg, nDa s l c d * ∑ a ∈ range dMk, if dM1 ≤ l + (a + 1) then nK (a + 1) c d else 0) - convK dMk nK (nDb s) (↑m) c d) = nZs s m c d
    rw [nZs, nTail, nLam_high hs (by omega), nKb_eq hs, nKd_eq hs, min_eq_right h]; split_ifs <;> ring] at d
  --> d : 0 ≤ quad (dN + 9) (nZs s m) y
  have z : quad (dN + 9) (fun c d => ∑ k ∈ range (nRka s m), nLA s m c k * dAv d (dOa s m + k)) y = 0 := by simp [quad, nRka, show ¬m < dMa by omega]
  linarith

theorem AM_min (m) : nAm s (min m dM1) = AM dN (9 - s) RR dSc (nAq s (min m dM1)) (nUm s) (nRm s) (nH s) m := by
  have := hC.1.2.2.2.1
  --> this : dMS + 2 ≤ dM1
  rw [nAm_eq]; rcases le_total m dM1 with h | h; /-> h : m ≤ dM1  ⊢ AM dN (9 - s) RR dSc (nAq s (min m dM1)) (nUm s) (nRm s) (nH s) (min m dM1) = … -/ · rw [min_eq_left h]
  --> h : dM1 ≤ m  ⊢ AM dN (9 - s) RR dSc (nAq s (min m dM1)) (nUm s) (nRm s) (nH s) (min m dM1) = …
  simp only [AM, cnt, off, show ¬m = 0 ∧ ¬m = 1 ∧ ¬min m dM1 = 0 ∧ ¬min m dM1 = 1 by omega]
theorem cost_le : ∀ᶠ M in atTop, ∑ m ∈ Ms M, (blockCost dN (cnt (9 - s) m.natAbs) dSc dEps (nAm s (min m.natAbs dM1)) (nLam s m.natAbs) (Xm dN dSc (fun r c => √(RR c).vol * nUm s r c) m.natAbs) (convK dMk nK (nDb s) m.natAbs) (nDb s m.natAbs) -
    ∑ a ∈ range (cnt (9 - s) m.natAbs), quad (dN + 9) (nAm s (min m.natAbs dM1)) (Xm dN dSc (fun r c => √(RR c).vol * nUm s r c) m.natAbs a)) ≤ nCost s 0 + 2 * ∑ m ∈ range (dMg - 1), nCost s (m + 1) := by
  have g2 := hC.1.2.2.2.2.2.2.1
  --> g2 : 2 ≤ dMg
  filter_upwards [eventually_ge_atTop (dMg - 1)] with M hM
  --> M : ℕ;  hM : dMg - 1 ≤ M
  simp only [nKd_eq hs]; rw [show Xm dN dSc (fun r c => √(RR c).vol * nUm s r c) = nX s from rfl]
  --> ⊢ ∑ x ∈ Ms M, (blockCost dN (cnt (9 - s) x.natAbs) dSc dEps (nAm s (min x.natAbs dM1)) (nLam s x.natAbs) (nX s x.natAbs) (nKd s x.natAbs) (nDb s x.natAbs) - ∑ a ∈ range (cnt (9 - s) x.natAbs), quad (dN + 9) (nAm s (min x.natAbs dM1)) (nX s x.natAbs a)) ≤ …
  suffices ∀ m, blockCost dN (cnt (9 - s) m) dSc dEps (nAm s (min m dM1)) (nLam s m) (nX s m) (nKd s m) (nDb s m) -
      ∑ a ∈ range (cnt (9 - s) m), quad (dN + 9) (nAm s (min m dM1)) (nX s m a) = if m < dMg then nCost s m else 0 by
    --> this : ∀ (m : ℕ), blockCost dN (cnt (9 - s) m) dSc dEps (nAm s (min m dM1)) (nLam s m) (nX s m) (nKd s m) (nDb s m) - ∑ a ∈ range (cnt (9 - s) m), quad (dN + 9) (nAm s (min m dM1)) (nX s m a) = if m < dMg then nCost s m else 0
    simp only [this]; rw [Ms_abs M fun m => if m < dMg then nCost s m else 0, if_pos (by omega), ← sum_lt hM]; /-> ⊢ (nCost s 0 + 2 * ∑ a ∈ range M, if a + 1 < dMg then nCost s (a + 1) else 0) ≤ nCost s 0 + 2 * ∑ a ∈ range M, if a < dMg - 1 then nCost s (a + 1) else 0 -/ simp only [Nat.lt_sub_iff_add_lt, le_rfl]
  intro m; split_ifs with h
  --> m : ℕ;  h : m < dMg  ⊢ … = nCost s m
  · have e (c d) : mmul (dN + 9) (nLam s m) (nDb s m) c d = ∑ k ∈ range (nRkg s m), (dGw s m k * ∑ e ∈ range (dN + 9), nLam s m c e * nGv s m e k) * nGv s m d k := by
      simp only [mmul, nDb_eq hs, lowr, mul_sum, sum_mul]; rw [sum_comm]; /-> ⊢ ∑ y ∈ range (nRkg s m), ∑ x ∈ range (dN + 9), nLam s m c x * (dGw s m y * nGv s m x y * nGv s m d y) = ∑ x ∈ range (nRkg s m), ∑ i ∈ range (dN + 9), dGw s m x * (nLam s m c i * nGv s m i x) * nGv s m d x -/ exact sum_congr rfl fun _ _ => sum_congr rfl fun _ _ => by ring
    have f (r) : frob (dN + 9) (sym r) (sym r) = ∑ c ∈ range (dN + 9), ∑ d ∈ range (dN + 9), if d < c then 2 * sym r c d ^ 2 else if c = d then sym r c d ^ 2 else 0 := by
      rw [sum_fold (S := fun c d => sym r c d ^ 2) fun c d => by rw [sym, sym, add_comm]]; /-> ⊢ frob (dN + 9) (sym r) (sym r) = ∑ c ∈ range (dN + 9), ∑ d ∈ range (dN + 9), sym r c d ^ 2 -/ simp only [frob, sq]
    simp only [blockCost, f, e, inv_mul_eq_div]; rfl
  --> m : ℕ;  h : ¬m < dMg
  --> ⊢ blockCost dN (cnt (9 - s) m) dSc dEps (nAm s (min m dM1)) (nLam s m) (nX s m) (nKd s m) (nDb s m) - ∑ a ∈ range (cnt (9 - s) m), quad (dN + 9) (nAm s (min m dM1)) (nX s m a) = 0
  · have := nEp_pos
    --> this : 0 < nEp
    have e (c d) : Lf dSc dEps (nLam s m) c d = nAm s (min m dM1) c d - nKd s m c d := by rw [Lf, nLam_high hs h, sub_add_cancel]; /-> ⊢ (1 + dSc ^ 2) * ((nAm s (min m dM1) c d - nKd s m c d) / nEp) = nAm s (min m dM1) c d - nKd s m c d -/ exact mul_div_cancel₀ _ this.ne'
    simp [blockCost, frob, sym, e, mmul, nDb_zero hs m h, LP, cnt, show ¬m = 0 ∧ ¬m = 1 by omega, show ∀ d, ¬(dN ≤ d ∧ d < dN) by omega]

variable (hG : Geo.Facts) (hN : Nuc.Facts) (hO : Orbs.Facts)
include hG hN hO
theorem Be_eq (a : Fin (4 + (9 - s))) : B0 dN RR (fun c => 8 * dAn c) dVb 0 0 (UU s a) (UU s a) = nBe s (ra a) := by
  rw [B0_UU hG hO hs, if_pos rfl]; simp only [Pi.zero_apply, add_zero, sub_zero, zero_mul]; /-> ⊢ ∑ x ∈ range dN, (RR x).vol * (8 * dAn x * nGd s (ra ↑a) (ra ↑a) x / 2 + dVb x * nOv s (ra ↑a) (ra ↑a) x) = nBe s (ra ↑a) -/ rfl
theorem spin_low (hK : Kern.Facts) (hF : Flux.Facts) {φ : Fin (4 + (9 - s)) → Space → ℝ} (O' : Orb φ) : nSpin s ≤ spinE VV φ := by
  have G := gN hG; have O := orbC hG hO hs
  --> G : Grid dN RR;  O : OrbC dN RR (9 - s) (UU s) (nUm s) (nUv s) (nUs s)
  obtain ⟨⟨s0, e0, -, ms, -, -, -, th⟩, h2, h3, h4, h5, h6, -⟩ := id hC
  --> s0 : 0 < dSc;  e0 : 0 < dEps;  ms : dMS + 2 ≤ dM1;  th : dTH (dTy dN) + 8 * dAn dN ≤ 1
  --> h2 : ∀ s < 2, nLc s dN ≤ dWout
  --> h3 : ∀ s < 2, ∀ c < dN, 0 < dEe c ∧ 0 < dWr s c ∧ dA c ≤ (1 - dTH (dTy c) - 8 * dAn c) / 2
  --> h4 : ∀ s < 2, ∀ c < dN, dB c + ∑ i ∈ range (4 + (9 - s)), (nUv s (nRa i) c / dZeta c + 2 * nUs s (nRa i) c / dW 2 c) + dWr s c + ∑ i ∈ range (4 + (9 - s)), dWp s (nRa i) c ≤ dW s c + (nWl c - dEe c - nLc s c)
  --> h5 : ∀ s < 2, ∀ c < dN, dV s c + nDres c + ∑ i ∈ range (4 + (9 - s)), (2 * nUv s (nRa i) c / dW 2 c + dD (dMS + 1) c * nUm s (nRa i) c ^ 2) ≤ nWm c - (nW2 c - nWm c ^ 2) / dEe c - nLc s c
  --> h6 : ∀ s < 2, ∀ i < 4 + (9 - s), 0 ≤ dSp s (nRa i) ∧ (∀ c < dN, 0 < dWp s (nRa i) c) ∧ dSp s (nRa i) * ∑ c ∈ range dN, nVol c * nUv s (nRa i) c / dWp s (nRa i) c ≤ 1
  have eA : nA s = dA := funext fun c => if_neg (by omega)
  have Q := O.qb G (kOK hG hF) ms (a := dA) (v := dV s) (sp := dSp s) (θ := fun c => dTH (dTy c)) (b := fun c => dBb (dTy c)) (B := dB) (e := nDres) (θe := fun c => 8 * dAn c) (vb := dVb) (Wr := dWr s)
    (Wm := nWm) (Wvar := fun c => nW2 c - nWm c ^ 2) (Wl := nWl) (ee := dEe) (eA ▸ (fvb_L hG hF (show s < 3 by omega)).1) (W := PT 20 nW) (slow_pf _ _) (Wc := fun c => (RR c).fn 20 (nW c)) (by fun_prop) (μ := dMu s) (Wp := dWp s)
    (fun c hc => ⟨(G.ok c hc).mode (l := 0) (by simp) 20 (nW c) (by simp), fun x hx => ⟨(gT hG).pf_in (hc.trans_le (N_le hG)) hx _ _, Rect.low hx (nW c)⟩⟩) th (fun x hx => (h2 s hs).trans (W_out hG hN hx))
    (fun c hc => ⟨(h3 s hs c hc).1, eA ▸ (hF.2.1 s (by omega) c hc).1.1.le, (h3 s hs c hc).2.2⟩) (h4 s hs) (h5 s hs) (h6 s hs)
  --> Q : QB dN (9 - s) RR (UU s) ((1 - dEta) / (4 * π)) (fun m => AQ (9 - s) RR (nL s) dA (dV s) (dSp s) (nUm s) nKS (min m dM1)) (PT 20 nW) (fun c => dTH (dTy c)) (fun c => dBb (dTy c)) dB nDres (fun c => 8 * dAn c) dVb (dWr s) (dMu s)
  simp only [← nAq_eq] at Q
  --> Q : QB dN (9 - s) RR (UU s) ((1 - dEta) / (4 * π)) (fun m => nAq s (min m dM1)) (PT 20 nW) (fun c => dTH (dTy c)) (fun c => dBb (dTy c)) dB nDres (fun c => 8 * dAn c) dVb (dWr s) (dMu s)
  have eB (a b : Fin (4 + (9 - s))) : B0 dN RR (fun c => dTH (dTy c)) (fun c => dBb (dTy c)) dB nDres (UU s a) (UU s b) = if mi a = mi b then nB0 s (ra a) (ra b) else 0 := B0_UU hG hO hs ..
  have := O.lower G (by omega) (twoOK hK hG) nK_zero (perr hs hC) s0.ne' e0 (Mg := dMg) (r := nRkg s) (fun m h => if_neg (by omega)) (dGw s) (nGv s) (nDb s) (fun m => nAq s (min m dM1)) (fun m => nAm s (min m dM1)) (nDb_eq hs)
    (rv := fun r c => nR2 s r c - nRm s r c ^ 2) (AM_min hs hC) (cost_le hs hC) (fun _ => nAq_symm _ _) (eta_pos hG) Q (pots hG hO hs hN) weight_VV (slow_pf _ _).weight (weight_ebf hG) (VW_le hG hN) (ebf_le hG hN)
    (fun c hc => (h3 s hs c hc).2.1) (rr := fun a c x => Y (mi a) x * (RR c).fn 27 (rqP s (ra a) c) x) (by fun_prop) (fun a c hc => by
      --> a : Fin (4 + (9 - s));  c : ℕ;  hc : c < dN
      --> ⊢ (RR c).Mode (fun x => Y (mi ↑a) x * (RR c).fn 27 (rqP s (ra ↑a) c) x) (mi ↑a) (nRm s (ra ↑a) c) (nR2 s (ra ↑a) c - nRm s (ra ↑a) c ^ 2)
      have := (G.ok c hc).mode (mi_2 a) 27 (rqP s (ra a) c) fun _ _ => rfl; rw [mi_abs] at this; exact this) (fock_q hG hO hs) (fun a b => by
      --> a b : Fin (4 + (9 - s))
      --> ⊢ (if mi ↑b = mi ↑a then nH s (ra ↑a) (ra ↑b) else 0) = form₁ (PT 20 nW) (UU s ↑a) (UU s ↑b) - ku (fun i => UU s ↑i) (fun i a => PH s ↑i ↑a) a (UU s ↑b) + B0 dN RR (fun c => dTH (dTy c)) (fun c => dBb (dTy c)) dB nDres (UU s ↑a) (UU s ↑b) - dMu s * ∫ (x : Space), UU s (↑a) x * UU s (↑b) x
      rw [fock_UU hG hO hs, eB, O.o a.2 b.2, nH]
      --> ⊢ (if mi ↑b = mi ↑a then nE s (ra ↑a) (ra ↑b) + nB0 s (ra ↑a) (ra ↑b) - if ra ↑a = ra ↑b then dMu s else 0 else 0) = ((if mi ↑a = mi ↑b then nE s (ra ↑a) (ra ↑b) else 0) + if mi ↑a = mi ↑b then nB0 s (ra ↑a) (ra ↑b) else 0) - dMu s * if ↑a = ↑b then 1 else 0
      have : (a : ℕ) = b ↔ mi a = mi b ∧ ra a = ra b := by generalize (a : ℕ) = i; generalize (b : ℕ) = j; clear * -; unfold mi ra; /-> i j : ℕ  ⊢ i = j ↔ ((if i < 2 then 1 else if i < 4 then -1 else 0) = if j < 2 then 1 else if j < 4 then -1 else 0) ∧ (if i < 2 then i else i - 2) = if j < 2 then j else j - 2 -/ grind
      simp only [this, eq_comm (a := mi b)]; by_cases h : mi a = mi b <;> simp [h]) O'
  refine le_trans (le_of_eq ?_) this
  rw [em_eq hG hO hs]; simp only [ku_UU hG hO hs, eB, if_true, Be_eq hs hC hG hN hO, nSpin, sum_range (n := 4 + (9 - s))]; rfl
theorem spin_high : spinE VV (fun i : Fin (4 + (9 - s)) => UU s i) ≤ ∑ i ∈ range (4 + (9 - s)), (nE s (nRa i) (nRa i) + nKu s (nRa i) / 2 + nBe s (nRa i) / 2) + nEM s / 3 := by
  have P := pots hG hO hs hN; have a := P.lower (orbC hG hO hs).orb
  --> P : Pots (fun i => UU s ↑i) (fun i a => PH s ↑i ↑a) (fun i a => LH s ↑i ↑a) om PP
  --> a : (∑ a, ku (fun i => UU s ↑i) (fun i a => PH s ↑i ↑a) a (UU s ↑a) - EE (fun i => UU s ↑i) (fun i a => PH s ↑i ↑a) fun i a => LH s ↑i ↑a) ≤ ∑ i, ∑ a, cl (fun x => UU s (↑i) x * UU s (↑a) x) fun x => UU s (↑i) x * UU s (↑a) x
  have m : 0 ≤ 64 * π / dEta * MM (fun i : Fin (4 + (9 - s)) => UU s i) (fun i a => LH s i a) om :=
    mul_nonneg (div_nonneg (by positivity) (eta_pos hG).le) (sum_nonneg fun _ _ => sum_nonneg fun _ _ => integral_nonneg fun x => mul_nonneg (P.pos x).le (mul_self_nonneg _))
  have b := sum_le_sum (s := univ) fun (i : Fin (4 + (9 - s))) _ => show form₁ VV (UU s i) (UU s i) ≤ nE s (ra i) (ra i) + nKu s (ra i) + nBe s (ra i) / 2 by
    have t := (c1_U hG s i).trial; have w1 := weight_VV; have w2 : Weight (PT 20 nW) := (slow_pf _ _).weight; have w3 := weight_ebf hG
    --> t : Trial (UU s ↑i);  w1 : Weight VV;  w3 : Weight ebf
    have a := fock_UU hG hO hs i i; have b := ebf_le hG hN _ (c1_U hG s i); have h := VW_le hG hN
    --> a : form₁ (PT 20 nW) (UU s ↑i) (UU s ↑i) - ku (fun i => UU s ↑i) (fun i a => PH s ↑i ↑a) i (UU s ↑i) = if mi ↑i = mi ↑i then nE s (ra ↑i) (ra ↑i) else 0
    --> b : 2 * ∫ (x : Space), ebf x * UU s (↑i) x ^ 2 ≤ B0 dN RR (fun c => 8 * dAn c) dVb 0 0 (UU s ↑i) (UU s ↑i)
    --> h : ∀ (x : Space), |VV x - PT 20 nW x| ≤ ebf x
    rw [ku_UU hG hO hs, if_pos rfl, form₁_self w2 t] at a; rw [Be_eq hs hC hG hN hO] at b; rw [form₁_self w1 t]
    --> a : ((∫ (x : Space), gradSq (UU s ↑i) x) / 2 + ∫ (x : Space), PT 20 nW x * UU s (↑i) x ^ 2) - nKu s (ra ↑i) = nE s (ra ↑i) (ra ↑i)
    --> b : 2 * ∫ (x : Space), ebf x * UU s (↑i) x ^ 2 ≤ nBe s (ra ↑i)
    --> ⊢ (∫ (x : Space), gradSq (UU s ↑i) x) / 2 + ∫ (x : Space), VV x * UU s (↑i) x ^ 2 ≤ …
    have I {W} (h : Weight W) : Integrable fun x => W x * UU s i x ^ 2 := by fun_prop
    have := integral_mono (I w1) ((I w2).add (I w3)) fun x => by
      --> x : Space
      --> ⊢ VV x * UU s (↑i) x ^ 2 ≤ ((fun x => PT 20 nW x * UU s (↑i) x ^ 2) + fun x => ebf x * UU s (↑i) x ^ 2) x
      simp only [Pi.add_apply]; /-> ⊢ VV x * UU s (↑i) x ^ 2 ≤ PT 20 nW x * UU s (↑i) x ^ 2 + ebf x * UU s (↑i) x ^ 2 -/ linarith [mul_le_mul_of_nonneg_right (abs_le.1 (h x)).2 (sq_nonneg (UU s i x))]
    --> this : ∫ (x : Space), VV x * UU s (↑i) x ^ 2 ≤ ∫ (x : Space), ((fun x => PT 20 nW x * UU s (↑i) x ^ 2) + fun x => ebf x * UU s (↑i) x ^ 2) x
    erw [integral_add (I w2) (I w3)] at this; /-> this : … ≤ (∫ (a : Space), PT 20 nW a * UU s (↑i) a ^ 2) + ∫ (a : Space), ebf a * UU s (↑i) a ^ 2 -/ linarith
  --> b : ∑ i, form₁ VV (UU s ↑i) (UU s ↑i) ≤ ∑ i, (nE s (ra ↑i) (ra ↑i) + nKu s (ra ↑i) + nBe s (ra ↑i) / 2)
  simp only [ku_UU hG hO hs] at a
  --> a : (∑ x, nKu s (ra ↑x) - …) ≤ …
  rw [spinE, sum_range, ← em_eq hG hO hs, show nRa = ra from rfl]; simp only [sum_add_distrib, ← sum_div] at b ⊢; linarith
omit hs

theorem total_low (hK : Kern.Facts) (hF : Flux.Facts) {α : Fin 13 → Space → ℝ} {β : Fin 12 → Space → ℝ} (a : AreOrbitals α) (b : AreOrbitals β) : nLow + nuclearRepulsion nuclei ≤ hartreeFock nuclei α β := by
  have O {n} {α : Fin n → Space → ℝ} (a : AreOrbitals α) : Orb α := ⟨fun i => .ofTest ⟨(a.1 i).1, (a.1 i).2⟩, a.2⟩
  have L := lap_P hG dPhi; have ta := fun i => ((O a).c i).trial; have tb := fun i => ((O b).c i).trial
  --> L : Lap (PT 8 (nP dPhi)) (PT 8 fun c => plap 0 (RR c).sm (nP dPhi c))
  --> ta : ∀ (i : Fin 13), Trial (α i);  tb : ∀ (i : Fin 12), Trial (β i)
  have h := cl_lower (σ := fun x => ∑ i, α i x ^ 2 + ∑ i, β i x ^ 2) (by fun_prop) L.c.trial
  --> h : (2 * ∫ (x : Space), (∑ i, α i x ^ 2 + ∑ i, β i x ^ 2) * PT 8 (nP dPhi) x) - (∫ (x : Space), gradSq (PT 8 (nP dPhi)) x) / (4 * π) ≤ cl (fun x => ∑ i, α i x ^ 2 + ∑ i, β i x ^ 2) fun x => ∑ i, α i x ^ 2 + ∑ i, β i x ^ 2
  rw [← gdot_self, L.green _ L.c.trial] at h; simp only [mul_comm (PT 8 (fun c => plap _ _ _) _), grad_P hG] at h
  --> h : … - -nGrad dPhi / (4 * π) ≤ …
  have h0 : _ ≤ spinE (ι := Fin 13) _ _ := spin_low (s := 0) (by norm_num) hC hG hN hO hK hF (O a); have h1 : _ ≤ spinE (ι := Fin 12) _ _ := spin_low (s := 1) (by norm_num) hC hG hN hO hK hF (O b)
  --> h0 : nSpin 0 ≤ spinE VV α;  h1 : nSpin 1 ≤ spinE VV β
  unfold VV at h0 h1; rw [hf_eq (O a) (O b) nuclei L.c.trial, nLow]; linear_combination h0 + h1 + h / 2
theorem total_high : hartreeFock nuclei (fun i : Fin 13 => UU 0 i) (fun i : Fin 12 => UU 1 i) ≤ nHigh + nuclearRepulsion nuclei := by
  have L := lap_P hG dJ; have tP := (lap_P hG dPhi).c.trial; have P := pots hG hO two_pos hN
  --> L : Lap (PT 8 (nP dJ)) (PT 8 fun c => plap 0 (RR c).sm (nP dJ c));  tP : Trial (PT 8 (nP dPhi))
  --> P : Pots (fun i => UU 0 ↑i) (fun i a => PH 0 ↑i ↑a) (fun i a => LH 0 ↑i ↑a) om PP
  have h0 : spinE (ι := Fin 13) _ _ ≤ _ := spin_high (s := 0) (by norm_num) hC hG hN hO; have h1 : spinE (ι := Fin 12) _ _ ≤ _ := spin_high (s := 1) (by norm_num) hC hG hN hO
  have cρ : C1c fun x => ∑ i : Fin 13, UU 0 i x ^ 2 + ∑ i : Fin 12, UU 1 i x ^ 2 := by
    simp only [sq]; /-> ⊢ C1c fun x => ∑ x_1, UU 0 (↑x_1) x * UU 0 (↑x_1) x + ∑ x_1, UU 1 (↑x_1) x * UU 1 (↑x_1) x -/ exact .add (.sum _ fun _ _ => (c1_U hG ..).mul (c1_U hG ..)) (.sum _ fun _ _ => (c1_U hG ..).mul (c1_U hG ..))
  have key (ρ) (cρ : C1c ρ) (e : ∀ x, ρ x + PT 8 (fun c => plap 0 (RR c).sm (nP dJ c)) x / (4 * π) = PT 16 nRJ x) : cl ρ ρ / 2 - ∫ x, ρ x * PT 8 (nP dPhi) x ≤
      -nGrad dJ / (8 * π) + ∑ c ∈ range dNT, nVol c * nRJJ c + (∑ c ∈ range dNT, nOm (dNear c) c * (nVol c * nRJ2 c)) * (32 * π) - ∑ c ∈ range dNT, nVol c * nRJP c + (∑ c ∈ range dNT, nVol c * nLJP c) / (4 * π) := by
    have hw (c) (hc : c < dNT) (x) (hx : x ∈ (RR c).set) : om x = nOm (dNear c) c := by simp [om, (gT hG).loc_in hc hx, hc]
    have S := small_of (r := PT 16 nRJ) PP (rapid_pf _ _) P.slow P.pos fun x => (in_or_out dNT RR x).symm.imp (·.pf _ _) fun ⟨c, hc, hx⟩ => ⟨_, (hN.2.2.2.2.2.2.2.1 c hc).1, hw c hc x hx ▸ om_le hx _⟩
    --> S : Small (PT 16 nRJ) (64 * π * ∫ (x : Space), om x * (PT 16 nRJ x * PT 16 nRJ x))
    have e1 : ∫ x, om x * (PT 16 nRJ x * PT 16 nRJ x) = ∑ c ∈ range dNT, nOm (dNear c) c * (nVol c * nRJ2 c) := by
      have := ((gT hG).pf_int (l := 0) (l' := 0) (by simp) (by simp) (fun _ => 16) (fun _ => 16) nRJ nRJ _ hw).2
      --> this : ∫ (x : Space), om x * (Y 0 x * pf dNT RR (fun x => 16) nRJ x * (Y 0 x * pf dNT RR (fun x => 16) nRJ x)) = if 0 = 0 then ∑ c ∈ range dNT, nOm (dNear c) c * ((RR c).vol * (RR c).dot (2 * Int.natAbs 0) 16 16 (nRJ c) (nRJ c)) else 0
      simp only [Y_zero, one_mul, if_true] at this; /-> this : ∫ (x : Space), om x * (pf dNT RR (fun x => 16) nRJ x * pf dNT RR (fun x => 16) nRJ x) = … -/ exact this
    have U := L.upper cρ .zero (K := 0) one_pos (by simp only [e]; exact S) (by simp)
    --> U : (cl (fun x => ρ x + 0) fun x => ρ x + 0) ≤ (((2 * ∫ (x : Space), 0 * PT 8 (nP dJ) x) + ∫ (x : Space), ρ x * PT 8 (nP dJ) x) + ∫ (x : Space), (ρ x + PT 8 (fun c => plap 0 (RR c).sm (nP dJ c)) x / (4 * π)) * PT 8 (nP dJ) x) + (64 * π * ∫ (x : Space), om x * (PT 16 nRJ x * PT 16 nRJ x)) / 1 + 0
    have e2 (g) (t : Trial g) : ∫ x, ρ x * g x = (∫ x, PT 16 nRJ x * g x) - (∫ x, g x * PT 8 (fun c => plap 0 (RR c).sm (nP dJ c)) x) / (4 * π) := by
      rw [← integral_div, ← integral_sub ((rapid_pf _ _).mul_slow t.slow).integrable ((t.rapid.mul_slow L.s).integrable.div_const _)]
      --> ⊢ ∫ (x : Space), ρ x * g x = ∫ (a : Space), pf dNT RR (fun x => 16) nRJ a * g a - g a * PT 8 … a / (4 * π)
      congr 1 with x; have := e x; unfold PT at this ⊢; rw [← this]; /-> x : Space;  this : ρ x + pf dNT RR (fun x => 8) (fun c => plap 0 (RR c).sm (nP dJ c)) x / (4 * π) = pf dNT RR (fun x => 16) nRJ x  ⊢ ρ x * g x = (ρ x + pf dNT RR (fun x => 8) … x / (4 * π)) * g x - g x * pf dNT RR (fun x => 8) (fun c => plap 0 (RR c).sm (nP dJ c)) x / (4 * π) -/ ring
    simp only [add_zero, zero_mul, integral_zero, e, e1] at U; rw [e2 _ L.c.trial, grad_P hG, show ∫ x, PT 16 nRJ x * PT 8 (nP dJ) x = ∑ c ∈ range dNT, nVol c * nRJJ c from int0 hG ..] at U
    --> U : (cl (fun x => ρ x) fun x => ρ x) ≤ 2 * 0 + (∑ c ∈ range dNT, nVol c * nRJJ c - nGrad dJ / (4 * π)) + ∑ c ∈ range dNT, nVol c * nRJJ c + (64 * π * ∑ c ∈ range dNT, nOm (dNear c) c * (nVol c * nRJ2 c)) / 1
    rw [e2 _ tP, show ∫ x, PT 16 nRJ x * PT 8 (nP dPhi) x = ∑ c ∈ range dNT, nVol c * nRJP c from int0 hG ..,
      show ∫ x, PT 8 (nP dPhi) x * PT 8 (fun c => plap 0 (RR c).sm (nP dJ c)) x = ∑ c ∈ range dNT, nVol c * nLJP c from int0 hG ..]
    --> ⊢ cl ρ ρ / 2 - (∑ c ∈ range dNT, nVol c * nRJP c - …) ≤ -nGrad dJ / (8 * π) + ∑ c ∈ range dNT, nVol c * nRJJ c + (∑ c ∈ range dNT, nOm (dNear c) c * (nVol c * nRJ2 c)) * (32 * π) - ∑ c ∈ range dNT, nVol c * nRJP c + (∑ c ∈ range dNT, nVol c * nLJP c) / (4 * π)
    change cl ρ ρ ≤ _ at U; /-> U : cl ρ ρ ≤ 2 * 0 + (∑ c ∈ range dNT, nVol c * nRJJ c - nGrad dJ / (4 * π)) + ∑ c ∈ range dNT, nVol c * nRJJ c + (64 * π * ∑ c ∈ range dNT, nOm (dNear c) c * (nVol c * nRJ2 c)) / 1 -/ linear_combination U / 2
  have k := key _ cρ fun x => by rw [← resJ_eq hG, sum_range, sum_range]
  --> k : (cl (fun x => ∑ i, UU 0 (↑i) x ^ 2 + ∑ i, UU 1 (↑i) x ^ 2) fun x => ∑ i, UU 0 (↑i) x ^ 2 + ∑ i, UU 1 (↑i) x ^ 2) / 2 - ∫ (x : Space), (∑ i, UU 0 (↑i) x ^ 2 + ∑ i, UU 1 (↑i) x ^ 2) * PT 8 (nP dPhi) x ≤ -nGrad dJ / (8 * π) + ∑ c ∈ range dNT, nVol c * nRJJ c + (∑ c ∈ range dNT, nOm (dNear c) c * (nVol c * nRJ2 c)) * (32 * π) - ∑ c ∈ range dNT, nVol c * nRJP c + (∑ c ∈ range dNT, nVol c * nLJP c) / (4 * π)
  unfold VV at h0 h1; rw [hf_eq (u := fun i : Fin 13 => UU 0 i) (v := fun i : Fin 12 => UU 1 i) (orbC hG hO two_pos).orb (orbC hG hO one_lt_two).orb nuclei tP, nHigh, sum_range_succ _ 1, sum_range_one]
  --> h0 : (spinE (fun x => PT 8 (nP dPhi) x - VN nuclei x) fun i => UU 0 ↑i) ≤ …
  --> h1 : (spinE (fun x => PT 8 (nP dPhi) x - VN nuclei x) fun i => UU 1 ↑i) ≤ …  ⊢ (long)
  linear_combination h0 + h1 + k
end HF
end
end

-- Module Main
def Main.Facts : Prop :=
  ((-(310.61 : ℝ)) ≤ ((Numerics.«nLow» + Numerics.«nEnn»))) ∧
  (((Numerics.«nHigh» + Numerics.«nEnn»)) < (-(307.045 : ℝ))) ∧
  True
theorem Facts.Geo (h : _root_.Facts) : Geo.Facts := …  -- left out, as it's much like another proof
theorem Facts.Nuc (h : _root_.Facts) : Nuc.Facts := …  -- left out, as it's much like another proof
theorem Facts.Orbs (h : _root_.Facts) : Orbs.Facts :=
  ⟨h.2.2.2.2.2.2.2.2.2.2.2.2.2.2.2.2.1, h.2.2.2.2.2.2.2.2.2.2.2.2.2.2.2.2.2.1, h.2.2.2.2.2.2.2.2.2.2.2.2.2.2.2.2.2.2.1, trivial⟩
theorem Facts.Kern (h : _root_.Facts) : Kern.Facts := …  -- left out, as it's much like another proof
theorem Facts.Flux (h : _root_.Facts) : Flux.Facts := …  -- left out, as it's much like another proof
theorem Facts.Cert (h : _root_.Facts) : Cert.Facts := …  -- left out, as it's much like another proof
theorem Facts.Main (h : _root_.Facts) : Main.Facts := …  -- left out, as it's much like another proof
section
open HF Numerics in
theorem HF.repulsion : nuclearRepulsion nuclei = nEnn := by
  have d (a b : ℝ) : ‖(!₂[0, 0, a] : Space) - !₂[0, 0, b]‖ = |a - b| := by
    rw [EuclideanSpace.norm_eq]; simp [Fin.sum_univ_three, Real.sqrt_sq_eq_abs]
  simp only [nuclei, nuclearRepulsion, List.map, List.sum_cons, List.sum_nil, d]; norm_num [nEnn, abs_of_pos]
open HF Numerics in
theorem HF.bounds (h : Facts) {lo hi : ℝ} (a : lo ≤ nLow + nEnn) (b : nHigh + nEnn < hi) : Claim lo ∧ ¬Claim hi := by
  rw [← repulsion] at a b
  --> a : lo ≤ nLow + nuclearRepulsion nuclei;  b : nHigh + nuclearRepulsion nuclei < hi
  obtain ⟨α, β, ha, hb, e⟩ := below_of (n := 13) (m := 12) (orbC h.Geo h.Orbs two_pos).orb (orbC h.Geo h.Orbs one_lt_two).orb ((total_high h.Cert h.Geo h.Nuc h.Orbs).trans_lt b)
  --> α : Fin 13 → Space → ℝ;  β : Fin 12 → Space → ℝ;  ha : AreOrbitals α;  hb : AreOrbitals β
  --> e : hartreeFock nuclei α β < hi
  have l : lo ∈ lowerBounds {E | ∃ (α : Fin 13 → Space → ℝ) (β : Fin 12 → Space → ℝ), AreOrbitals α ∧ AreOrbitals β ∧ E = hartreeFock nuclei α β} := by
    rintro _ ⟨α, β, ha, hb, rfl⟩; /-> ha✝ : AreOrbitals α✝;  hb✝ : AreOrbitals β✝;  e : hartreeFock nuclei α✝ β✝ < hi  ⊢ lo ≤ hartreeFock nuclei α β -/ exact a.trans (total_low h.Cert h.Geo h.Nuc h.Orbs h.Kern h.Flux ha hb)
  exact ⟨le_csInf ⟨_, α, β, ha, hb, rfl⟩ l, not_le.2 ((csInf_le ⟨_, l⟩ ⟨α, β, ha, hb, rfl⟩).trans_lt e)⟩

theorem main : Facts → Claim (-310.61) ∧ ¬Claim (-307.045) := fun h => HF.bounds h h.Main.1 h.Main.2.1
end
```
